# A solid monolayer of helium-3: bounds proved in Lean

## Problem

I want rigorous lower and upper bounds on the ground-state energy of a solid monolayer of helium-3 at 0.1 atoms per Å², in kelvin per atom. The atoms are fermions of spin 1/2 that move in a plane, with ħ²/2m = 8.0418 K Å², and interact by the HFD-B pair potential of Aziz, McCourt and Wong (1987). There are 2n² of them in a rectangle of 3.4n Å by 3.4√3 n Å, in the limit of large n. You may not assume that they form a lattice.

## Result

The exact value is between 2.9233 and 17.204. The bounds differ by 83% of the upper one.

## The claim in Lean 4

```lean
import Mathlib

open MeasureTheory

abbrev Space := EuclideanSpace ℝ (Fin 2)

/-- The energy in kelvin of two atoms that are `r` ångström apart. -/
noncomputable def pair (r : ℝ) : ℝ :=
  let x := r / 2.963
  let damping := if x < 1.4826 then Real.exp (-(1.4826 / x - 1) ^ 2) else 1
  10.948 * (184431.01 * Real.exp (-10.43329537 * x - 2.27965105 * x ^ 2) -
    damping * (1.36745214 / x ^ 6 + 0.42123807 / x ^ 8 + 0.17473318 / x ^ 10))

/-- The potential energy of particles at `x`. -/
noncomputable def potential {N : ℕ} (x : Fin N → Space) : ℝ :=
  ∑ i, ∑ j ∈ Finset.Iio i, pair ‖x i - x j‖

/-- `ψ` is a normalised state of `N` fermions, of which the first `up` have spin up. -/
def IsState (N up : ℕ) (ψ : (Fin N → Space) → ℝ) : Prop :=
  ContDiff ℝ (⊤ : ℕ∞) ψ ∧ HasCompactSupport ψ ∧
    (∀ i j : Fin N, i ≠ j → (i.val < up ↔ j.val < up) → ∀ x, ψ (x ∘ Equiv.swap i j) = -ψ x) ∧
    ∫ x, ψ x ^ 2 = 1

noncomputable def kinetic {N : ℕ} (ψ : (Fin N → Space) → ℝ) : ℝ :=
  8.0418 * ∫ x, ∑ i, ∑ k, fderiv ℝ ψ x (Pi.single i (EuclideanSpace.single k 1)) ^ 2

/-- The mean energy of `ψ`, if particles at `x` have the potential energy `V x`. -/
noncomputable def energy {N : ℕ} (V ψ : (Fin N → Space) → ℝ) : ℝ :=
  kinetic ψ + ∫ x, V x * ψ x ^ 2

/-- The arrangements of `N` particles that lie in a box with the given sides. -/
def box (N : ℕ) (side : Space) : Set (Fin N → Space) :=
  {x | ∀ i k, x i k ∈ Set.Icc 0 (side k)}

/-- At every large enough size, every state's energy per atom is at least `bound`. -/
def Claim (bound : ℝ) : Prop :=
  ∀ᶠ n : ℕ in Filter.atTop, ∀ ψ, IsState (2 * n ^ 2) (n ^ 2) ψ →
    Function.support ψ ⊆ box (2 * n ^ 2) !₂[3.4 * n, 3.4 * √3 * n] →
    2 * n ^ 2 * bound ≤ energy potential ψ
```

## Numerical facts

These assertions were checked in ball arithmetic. The proof assumes them, as the proposition `Facts` about exact real numbers, with their definitions in the namespace `Numerics`. A body of `...` stands for an array in the certificate.

```python
# Part 1: enclosures of functions of one variable.
def hn() -> Nat: ...
def hc(k: Nat) -> Real: ...
def hs(k: Nat) -> Real: ...
def vn() -> Nat: ...
def vc(k: Nat) -> Real: ...
def va(k: Nat) -> Real: ...
def wk(k: Nat) -> Real: ...
def cheb(n: Nat, k: Nat) -> Real: ...
def xrep(x: Real) -> Real: return 184431.01 * exp(-10.43329537 * x - 2.27965105 * x ** 2)
def xdmp(x: Real) -> Real: return exp(-(1.4826 / x - 1) ** 2) if x < 1.4826 else 1
def xdsp(x: Real) -> Real: return 1.36745214 / x ** 6 + 0.42123807 / x ** 8 + 0.17473318 / x ** 10
def Vlo(a: Real, b: Real) -> Real: return 10.948*(xrep(b/2.963)-(10000 if a < 0.1234567 else xdmp(b/2.963)*xdsp(a/2.963)))
def Vhi(a: Real, b: Real) -> Real: return 10.948*(xrep(a/2.963)-(0 if a < 0.1234567 else xdmp(a/2.963)*xdsp(b/2.963)))
# Sums of exponentials: 0 is the positive definite minorant, 1 minus its Fourier transform, 2 minus a majorant.
def gn(n: Nat) -> Nat: return hn()+1 if n == 0 else hn() if n == 1 else vn()
@table(3, 32)
def gc(n: Nat, k: Nat) -> Real: return 0 if gn(n) <= k else (0.0013 if k == 0 else hc(k-1)) if n == 0 else -(hc(k)*hs(k)) if n == 1 else -vc(k)
@table(3, 32)
def ga(n: Nat, k: Nat) -> Real: return 0 if gn(n) <= k else (1/1.2 if k == 0 else 1/hs(k-1)) if n == 0 else hs(k) if n == 1 else va(k)
def gup(n: Nat, y: Real, d: Real) -> Real:
    @table(gn(n))
    def e(k: Nat) -> Real: return gc(n,k)*exp(-y*ga(n,k))
    return sum(e(k) for k in range(gn(n)))+d*abs(sum(ga(n,k)*e(k) for k in range(gn(n))))+d**2*sum(ga(n,k)**2*abs(e(k)) for k in range(gn(n)))
assert all(0 <= ga(n,k) for n in range(3) for k in range(gn(n)))
assert all(0 < hs(k) and hs(0) <= hs(k) for k in range(hn()))
assert all(0.0003 <= ga(0,k) for k in range(gn(0)))
assert sum(max(gc(0,k),0)*exp(-10000*ga(0,k)) for k in range(gn(0))) <= 0.0000000015
assert 0 <= sum((hc(k) if k == 0 else min(hc(k),0))*hs(k)*exp(-64*hs(k)) for k in range(hn()))
def g1(i: Nat) -> Real: return (i/100000)**2
assert all(gup(1,g1(i),g1(i+1)-g1(i)) <= 0 for i in range(800000))
def g2(i: Nat) -> Real: return 5.7+i/40000+(i/50000)**2
assert all(gup(0,g2(i)**2,g2(i+1)**2-g2(i)**2) <= Vlo(g2(i),g2(i+1)) for i in range(456000))
def g3(i: Nat) -> Real: return i/250000
assert all(Vhi(g3(i),g3(i+1))+gup(2,g3(i)**2,g3(i+1)**2-g3(i)**2) <= 0 for i in range(5750000))
# Polynomials: 0 is the pair potential, 1 the edge field f, 2 the edge energy, 3 is r f, and the rest are transfers.
@table(24, 25)
def chb(n: Nat, i: Nat) -> Real: return (1 if i == 0 else 0) if n == 0 else (1 if n == 1 else 2)*((0 if i == 0 else chb(n-1,i-1))-3.6*chb(n-1,i))/2.1-(0 if n == 1 else chb(n-2,i))
@table(104, 25)
def raw(n: Nat, i: Nat) -> Real: return sum(cheb(n,k)*chb(k,i) for k in range(24))
def dg(n: Nat) -> Nat: return 24 if n < 3 else 25 if n == 3 else 7
@table(104, 25)
def pc(n: Nat, i: Nat) -> Real: return raw(0,i)/4-(1+i/2)*raw(1,i) if n == 2 else (0 if i == 0 else raw(1,i-1)) if n == 3 else raw(n,i)
@table(104, 25, 25)
def pcb(n: Nat, j: Nat, i: Nat) -> Real: return pc(n,j+i)*choose(j+i,j) if j+i < dg(n) else 0
def poly(n: Nat, r: Real) -> Real: return sum(pc(n,i)*r**i for i in range(dg(n)))
def hor(i: Nat, n: Nat, j: Nat, r: Real, a: Real) -> Real: return a if i == 0 else hor(i-1,n,j,r,a*r+pcb(n,j,i-1))
def tay(n: Nat, r: Real, j: Nat) -> Real: return hor(dg(n)-j,n,j,r,0)
def pdev(n: Nat, r: Real, d: Real) -> Real: return sum(abs(tay(n,r,j))*(d**j-real(0)**j) for j in range(dg(n)))
@table(26, 3)
def bi(j: Nat, c: Nat) -> Real: return choose(j,c)
def mono(c: Nat, j: Nat, d: Real) -> Real: return bi(j,c)*d**(j-c)
def wf(r: Real) -> Real:
    y = max(wk(0)-r,0)
    return y*(wk(1)+y*(wk(2)+y*wk(3)))
def wc(r: Real) -> Real: return min(10,wf(r))
assert wk(0) <= 4.7 and 0 <= wk(1) and 0 <= wk(2) and 0 <= wk(3)
def clamp(x: Real) -> Real: return min(1,max(x,0))
def ims(b: Real, x: Real, y: Real, W: Real) -> Real: return 1700+sin(pi/2*(3*x**2-2*x**3))**2*(W-1700)+6*(y-x)*abs(W-1700)+8.0418*(8*b**2*(3*pi*y*(1-x))**2)
def near(a: Real, b: Real) -> Real: return ims(b,clamp(a**2-2.25),clamp(b**2-2.25),max(poly(0,a)+pdev(0,a,b-a),-wc(b)))+gup(0,a**2,b**2-a**2)-Vlo(a,b)
assert all(near(g3(i),g3(i+1)) <= 0 for i in range(1425000))
def g4(i: Nat) -> Real: return 5.7-4.2*(1-i/400000)**2
assert all(pdev(1,g4(i),g4(i+1)-g4(i)) <= poly(1,g4(i)) for i in range(400000))

# Part 2: the most that the points of a sector, which are not neighbours, can attract.
def sh(m: Nat) -> Real: ...
def bs(m: Nat) -> Real: ...
assert sh(0) <= 1.5 and wk(0) <= sh(3)
assert all(0 <= sh(m) and 0.01 <= bs(m) and bs(m) <= 0.1 and all(sh(m+a)**2+sh(m+b)**2-2*sh(m+a)*sh(m+b)*cos(16*bs(m)) < 2.25 for a in range(2) for b in range(2)) for m in range(3))
def Sm(m: Nat, c: Real, u: Real) -> Real: return min(wc(max(c,sh(m))),(wf(u)+wf(sh(m+1)))/2)
def Sb(m: Nat, R: Real, H: Real, u: Real, v: Real, t: Real) -> Real:
    def c() -> Real: return 2*R*cos(max(-t,t+bs(m)))
    x = cos(max(0,max(t-v,u-t-bs(m))))
    return Sm(m,c(),2*(H/x)) if 2*H <= sh(m+1)*x and c() <= sh(m+1) else 0
def dp(n: Nat, m: Nat, R: Real, H: Real, u: Real, v: Real, e: Real, t: Real, L0: Real, L1: Real, L2: Real, L3: Real, L4: Real, L5: Real, L6: Real, L7: Real, L8: Real, L9: Real, L10: Real, L11: Real, L12: Real, L13: Real, L14: Real, L15: Real) -> Real:
    return L0 if n == 0 else L0 if e < t else dp(n-1,m,R,H,u,v,e,t+bs(m),max(L0,L15+Sb(m,R,H,u,v,t)),L0,L1,L2,L3,L4,L5,L6,L7,L8,L9,L10,L11,L12,L13,L14)
def Qf(R: Real, H: Real, t: Real, e: Real, u: Real, v: Real) -> Real:
    return sum(dp(400,m,R,H,u,v,e,t,0,0,0,0,0,0,0,0,0,0,0,0,0,0,0,0) if 2*R*cos(max(-t,e)) <= sh(m+1) and 2*H <= sh(m+1) else 0 for m in range(3))
def slo(p: Real, e: Real) -> Real: return max(0,sin(p)-e*(abs(cos(p))+e))
hR = 7/640
hB = pi/1080
@table(193)
def Rg(l: Nat) -> Real: return hR*l+0.75
@table(1081)
def Ag(i: Nat) -> Real: return hB*i-pi/2
@table(1081)
def tg(i: Nat) -> Real: return sin(Ag(i))/cos(Ag(i))
@table(193, 1081)
def okn(l: Nat, i: Nat) -> Nat: return 1 if 1.5 <= 2*Rg(l)*(cos(Ag(i))+hB)+2*hR else 0
def imin(l: Nat) -> Nat: ...
def okm(l: Nat, i: Nat, j: Nat) -> Nat: return 1 if imin(l) <= 9*i+8 and imin(l)+9*i <= 9*j+8 and imin(l)+9*j <= 1080 else 0
def Qc(R: Real, a: Real, b: Real, e: Real) -> Real: return Qf(R,2*R*slo(a,e)*slo(b,e),a-e-pi/2,b+e-pi/2,a+b-pi-2*e,a+b-pi+2*e)
@table(65, 121, 121)
def Qt(l: Nat, i: Nat, j: Nat) -> Real: return Qc(Rg(3*l)-hR,hB*(9*i+4),hB*(9*j+4),5*hB) if okm(l,i,j) == 1 else 0
def flag(l: Nat, i: Nat, j: Nat) -> Nat: ...
def Qn(l: Nat, i: Nat, j: Nat) -> Real: return min(Qc(Rg(l)-hR,hB*i,hB*j,hB),Qt(l//3,i//9,j//9)) if flag(l,i,j//64)//2**(j%64)%2 == 1 else Qt(l//3,i//9,j//9)

# Part 3: rings of speeds, directions, and errors of interpolation.
def ns() -> Nat: ...
def tI(k: Nat) -> Nat: ...
def eps(k: Nat) -> Real: ...
def Pr() -> Real: ...
def mu() -> Real: ...
def ker(n: Nat) -> Real: ...
def S1(k: Nat) -> Nat: return tI(k)+tI(k+1) if k < ns() else 256
@table(ns()+1)
def s0(k: Nat) -> Real: return real(1) if k < ns() else 0
@table(ns()+1)
def s1(k: Nat) -> Real: return S1(k)/512
def s2(k: Nat) -> Real: return tI(k)/256*(tI(k+1)/256) if k < ns() else tI(k)/256
@table(ns()+1)
def kap(k: Nat) -> Real: return (8.0418*s2(k)-400*eps(k)-s0(k)*mu())/(2*pi)
assert 0 < ns() and ns() <= 32 and tI(0) == 0 and 0 <= Pr() and mu() <= 80 and all(0 <= eps(k) for k in range(ns()+1))
assert tI(1) == 0
def auto(m: Nat) -> Real: return sum(ker(a)*ker(b) if a+m == b else 0 for a in range(60) for b in range(60))
@table(4)
def lam(m: Nat) -> Real: return auto(0)/auto(m)
assert all(0 < auto(m) for m in range(4))
def PE(n: Nat, m: Real, r: Real, s: Real, d: Real, e: Real) -> Real:
    x = m*m/8
    y = d*m/2+e
    return sum(abs(tay(n,r,j))*(mono(0,j,s)*x+mono(1,j,s)*y+mono(2,j,s)*(d*d)) for j in range(dg(n)))
def PF(n: Nat, m: Real, R: Real, g: Real, b: Real, h: Real) -> Real:
    r = 2*R*cos(b)
    s = 2*g+2*R*h
    d = sqrt((g*(abs(cos(b))+h))**2+((R+g)*h*(abs(sin(b))+h))**2)
    e = (R+g)*h*h/4
    return PE(n,m,r,s,d,e)
def eerr(k: Nat, R: Real, g: Real, b: Real, h: Real, x: Real, y: Real) -> Real:
    return abs(s0(k)*Pr())*((g+2*(R+g)*h)**2/16)+abs(s0(k))*x+abs(s1(k))*y+sum(PF(4+3*k+m,(m+1)*h,R,g,b,h) for m in range(3))
def Ec(k: Nat, R: Real, b: Real, U: Real) -> Real: return kap(k)*b+s0(k)*Pr()*(R*R*sin(2*b)/4)+s0(k)*U
def gam(j: Nat) -> Real: return 2*pi*j/64
def SNf(a: Real, m: Nat) -> Real: return lam(m+1)*sin((m+1)*a)
@table(64, 3)
def SN0(j: Nat, m: Nat) -> Real: return SNf(gam(j),m)
@table(64, 3)
def CS0(j: Nat, m: Nat) -> Real: return lam(m+1)*cos((m+1)*gam(j))
@table(104)
def rim(n: Nat) -> Real: return poly(n,2*2.85)
assert all(0 <= kap(k)+s0(k)*Pr()*(2.85**2/2)+sum(rim(4+3*k+m)*(m+1)*CS0(j,m) for m in range(3)) for k in range(ns()+1) for j in range(64))
hO = pi/16384
def Qo(b: Real) -> Real: return Qf(2.85,2.85*slo(2*b,2*hO),0,b+hO,2*b-pi/2-2*hO,2*b-pi/2+2*hO)
def opn(b: Real) -> Nat:
    q = Qo(b)
    x = PF(2,0,2.85,0,b,hO)
    y = PF(3,hO,2.85,0,b,hO)
    @table(104)
    def p(n: Nat) -> Real: return poly(n,2*2.85*cos(b))
    @table(ns()+1)
    def c(k: Nat) -> Real: return Ec(k,2.85,b,p(2))-eerr(k,2.85,0,b,hO,x,y)-sum(abs(rim(4+3*k+m))*(((m+1)*hO)**2/8) for m in range(3))+eps(k)-s0(k)*q
    @table(64, 3)
    def s(j: Nat, m: Nat) -> Real: return SNf(gam(j)-b,m)
    return 1 if all(0 <= c(k)+s1(k)*p(3)*CS0(j,0)+sum(p(4+3*k+m)*SN0(j,m)-rim(4+3*k+m)*s(j,m) for m in range(3)) for k in range(ns()+1) for j in range(64)) else 0
assert all(5.7*(cos(hO*i)+hO) < 1.5 or opn(hO*i) == 1 for i in range(8194))

# Part 4: the spline field. Quantity q is g, tau, g_R, g_a, g_b, tau_a, tau_b. Index c picks size, deviation or bias.
def cf(a: Nat, l: Nat, i: Nat, j: Nat) -> Real: ...
def BZ(L: Nat, p: Nat, i: Nat, j: Nat) -> Real:
    return cf(0,L,i,j)+4*cf(0,L+1,i,j)+cf(0,L+2,i,j) if p == 0 else 4*cf(0,L+1,i,j)+2*cf(0,L+2,i,j) if p == 1 else 2*cf(0,L+1,i,j)+4*cf(0,L+2,i,j) if p == 2 else cf(0,L+1,i,j)+4*cf(0,L+2,i,j)+cf(0,L+3,i,j)
assert all(BZ(11,3,i,j) == 0 for i in range(33) for j in range(33))
@table(12)
def Am(L: Nat) -> Real: return 22.5/(pi*(0.925+0.175*L))
assert all(not (Am(L) < real(i)+1 and Am(L) < real(j)+4-i and Am(L) < real(k)+4-j and k+Am(L) < 33 and 2*Am(L) < real(k)+4-i and 2*Am(L) < real(j)+1 and j+2*Am(L) < 33 and 4*Am(L) <= 30) or BZ(L,p,i,k) <= BZ(L,p,i,j)+BZ(L,p,j,k) for L in range(12) for p in range(4) for i in range(33) for j in range(33) for k in range(33))
def bm(i: Nat, p: Nat) -> Real:
    return ((real(1) if i == 0 or i == 3 else 23) if p == 0 else (-6 if i == 0 else -30 if i == 1 else real(30) if i == 2 else 6) if p == 1 else (12 if i == 0 or i == 3 else -12) if p == 2 else (-8 if i == 0 else 24 if i == 1 else -24 if i == 2 else 8) if p == 3 else 0)/48
@table(2, 4, 4)
def bmd(d: Nat, i: Nat, p: Nat) -> Real: return bm(i,p) if d == 0 else (p+1)*bm(i,p+1)
def q0(q: Nat) -> Nat: return 1 if q == 2 else 0
def q1(q: Nat) -> Nat: return 1 if q == 3 or q == 5 else 0
def q2(q: Nat) -> Nat: return 1 if q == 4 or q == 6 else 0
@table(7, 15, 33, 33)
def cq(q: Nat, l: Nat, i: Nat, j: Nat) -> Real: return (1 if q < 2 else 40/7 if q == 2 else 30/pi)*cf(1 if q == 1 or 5 <= q else 0,l,i,j)
def bw(d: Nat, u: Real, i: Nat) -> Real: return sum(bmd(d,i,p)*u**p for p in range(4))
@table(2, 193, 4)
def wR(d: Nat, l: Nat, a: Nat) -> Real: return bw(d,l/16-min(l//16,11)-1/2,a)
@table(2, 1081, 4)
def wB(d: Nat, i: Nat, a: Nat) -> Real: return bw(d,i/36-min(i//36,29)-1/2,a)
def mulB(c: Nat, m: Real, d: Real, e: Real, M: Real, D: Real, E: Real) -> Real: return m*M if c == 0 else m*D+d*M if c == 1 else m*E+e*M+d*D
@table(3, 37, 4)
def mo1(c: Nat, K: Nat, p: Nat) -> Real: return mono(c,p,1/2)*(1/K/2)**c
def mo2(c: Nat, p: Nat, r: Nat) -> Real: return mulB(c,mo1(0,36,p),mo1(1,36,p),mo1(2,36,p),mo1(0,16,r),mo1(1,16,r),mo1(2,16,r))
@table(3, 4, 4, 4)
def mo3(c: Nat, s: Nat, p: Nat, r: Nat) -> Real: return mulB(c,mo1(0,36,s),mo1(1,36,s),mo1(2,36,s),mo2(0,p,r),mo2(1,p,r),mo2(2,p,r))
@table(7, 15, 33, 30, 4)
def PA(q: Nat, L: Nat, I: Nat, J: Nat, s: Nat) -> Real: return sum(bmd(q2(q),c,s)*cq(q,L,I,J+c) for c in range(4))
@table(7, 15, 30, 30, 4, 4)
def PB(q: Nat, L: Nat, I: Nat, J: Nat, s: Nat, p: Nat) -> Real: return sum(bmd(q1(q),b,p)*PA(q,L,I+b,J,s) for b in range(4))
def PC(q: Nat, L: Nat, I: Nat, J: Nat, s: Nat, p: Nat, r: Nat) -> Real:
    return sum(bmd(q0(q),a,r)*PB(q,L+a,I,J,s,p) for a in range(4))
@table(3, 7, 12, 30, 30)
def SB0(c: Nat, q: Nat, L: Nat, I: Nat, J: Nat) -> Real: return sum(abs(PC(q,L,I,J,s,p,r))*mo3(c,s,p,r) for s in range(4) for p in range(4) for r in range(4))
def SB1(c: Nat, q: Nat, L: Nat, I: Nat, J: Nat) -> Real: return max(SB0(c,q,(L-1)//2,I,J),SB0(c,q,min(L//2,11),I,J))
def SB2(c: Nat, q: Nat, L: Nat, I: Nat, J: Nat) -> Real: return max(SB1(c,q,L,(I-1)//2,J),SB1(c,q,L,min(I//2,29),J))
@table(3, 7, 25, 61, 61)
def SB3(c: Nat, q: Nat, L: Nat, I: Nat, J: Nat) -> Real: return max(SB2(c,q,L,I,(J-1)//2),SB2(c,q,L,I,min(J//2,29)))
def cl(i: Nat) -> Nat: return i//36+(i+35)//36
def SB(c: Nat, q: Nat, l: Nat, i: Nat, J: Nat) -> Real: return SB3(c,q,l//16+(l+15)//16,cl(i),J)
@table(3, 193)
def RB(c: Nat, l: Nat) -> Real: return abs(Rg(l))+hR if c == 0 else hR/2 if c == 1 else 0
@table(3, 1081)
def TB(c: Nat, i: Nat) -> Real:
    s = cos(Ag(i))-hB
    return (abs(sin(Ag(i)))+hB)/s if c == 0 else 1/s**2*(hB/2) if c == 1 else 1/s**3*(hB/2)**2
def RS(c: Nat, q: Nat, l: Nat, i: Nat, J: Nat) -> Real: return mulB(c,RB(0,l),RB(1,l),RB(2,l),SB(0,q,l,i,J),SB(1,q,l,i,J),SB(2,q,l,i,J))
def fl(n: Nat, x: Real, a: Nat, s: Nat) -> Nat: return a if n == 0 else fl(n-1,x,a+s if a+s <= x else a,s//2)
tiny = pi/10**18
def flo(n: Nat, x: Real) -> Nat: return fl(n,x+tiny,0,2**(n-1))
@table(64)
def cI(j: Nat) -> Nat: return flo(28,67108864*(2+CS0(j,0))-0.3)
@table(64)
def sI(j: Nat) -> Nat: return flo(28,67108864*(2+SN0(j,0))-0.3)
assert all(abs(67108864*(2+CS0(j,0))-cI(j)-1) <= 1 and abs(67108864*(2+SN0(j,0))-sI(j)-1) <= 1 and abs(CS0(j,0)) <= 2 and abs(SN0(j,0)) <= 2 for j in range(64))
@table(1081, 65, 3)
def SN(i: Nat, j: Nat, m: Nat) -> Real: return SNf(-Ag(i)-gam(j),m)
@table(1081, 65)
def CS(i: Nat, j: Nat) -> Real: return lam(1)*cos(-Ag(i)-gam(j))
@table(1081, 65, 4)
def SJ(i: Nat, j: Nat, m: Nat) -> Nat: return flo(31,536870912*(2+(CS(i,j) if m == 3 else SN(i,j,m)))+0.1)
@table(1081, 4)
def wJ(j: Nat, a: Nat) -> Nat: return flo(30,1073741824*wB(0,j,a)+0.4321)
def ok3(l: Nat, i: Nat, j: Nat) -> Nat: return 1 if okn(l,i) == 1 and okn(l,j-i) == 1 and okn(l,1080-j) == 1 else 0
def mulI(x: Nat, y: Nat) -> Nat: return (x+2)*(268435456-y)+(536870912-x)*(y+2)
def GX(x: Nat, y: Nat, e: Nat, t: Nat) -> Nat: return (mulI(x,cI(t))+mulI(y,sI(t)))//67108864+1+e
def flw(n: Nat, x: Real, c: Nat) -> Nat: return fl(21,x+tiny,c-1048576,1048576) if abs(x-c) < 1000000 else flo(n,x)

# Part 5: the inequality at each node of the layer l of circumradius.
# The plain functions are for Lean. The function "fast" repeats them with tables, and is the one that runs.
def PV(l: Nat, i: Nat, n: Nat) -> Real: return poly(n,2*Rg(l)*cos(-Ag(i)))
def E2(l: Nat, i: Nat) -> Real: return PF(2,0,Rg(l),hR,-Ag(i),hB)
def E3(l: Nat, i: Nat) -> Real: return PF(3,hB,Rg(l),hR,-Ag(i),hB)
def EC(l: Nat, i: Nat, k: Nat) -> Real: return Ec(k,Rg(l),-Ag(i),PV(l,i,2))-eerr(k,Rg(l),hR,-Ag(i),hB,E2(l,i),E3(l,i)) if okn(l,i) == 1 else 0
def EV(l: Nat, i: Nat, k: Nat, j: Nat) -> Real: return 65536*(262144-(EC(l,i,k)+s1(k)*PV(l,i,3)*CS(i,j)+sum(PV(l,i,4+3*k+m)*SN(i,j,m) for m in range(3))))
# Integer guesses, which "row" and "good" verify.
def PJ(l: Nat, i: Nat, k: Nat, m: Nat) -> Nat: return 0 if okn(l,i) == 0 else flw(35,65536*(262144-EC(l,i,k))+0.1,17179869184) if m == 4 else flw(31,65536*(16384+(s1(k)*PV(l,i,3) if m == 3 else PV(l,i,4+3*k+m)))+0.1,1073741824)
def EG(l: Nat, i: Nat, k: Nat, j: Nat) -> Nat: return PJ(l,i,k,4)+sum((PJ(l,i,k,m)*(2147483648-SJ(i,j,m))+(2147483648-PJ(l,i,k,m))*SJ(i,j,m))//1073741824 for m in range(4))+14-8589934592 if okn(l,i) == 1 else 0
# The 65 values of a ring are packed four to a word.
def ES(l: Nat, i: Nat, k: Nat) -> Nat: return sum((PJ(l,i,k,m)-1073741824)+(1073741824-PJ(l,i,k,m)) for m in range(4))//32000+1
def EB(l: Nat, i: Nat, k: Nat) -> Nat: return PJ(l,i,k,4)-32768*ES(l,i,k)
def EP(l: Nat, i: Nat, k: Nat, t: Nat) -> Nat: return sum(((EG(l,i,k,min(4*t+u,64))-EB(l,i,k)-1)//ES(l,i,k)+1)*65536**u for u in range(4)) if okn(l,i) == 1 else 0
def EI(l: Nat, i: Nat, k: Nat, j: Nat) -> Nat: return EB(l,i,k)+ES(l,i,k)*(EP(l,i,k,j//4)//65536**(j%4)%65536)
def La(l: Nat, q: Nat, I: Nat, J: Nat) -> Real: return sum(wR(q0(q),l,a)*cq(q,min(l//16,11)+a,I,J) for a in range(4))
def Lb(l: Nat, q: Nat, i: Nat, J: Nat) -> Real: return sum(wB(q1(q),i,a)*La(l,q,min(i//36,29)+a,J) for a in range(4))
def Lc(l: Nat, q: Nat, i: Nat, j: Nat) -> Real: return sum(wB(q2(q),j,a)*Lb(l,q,i,min(j//36,29)+a) for a in range(4))
def D0(l: Nat, c: Nat, i: Nat, J: Nat) -> Real: return SB(c,5,l,i,J)+SB(c,6,l,i,J)+RS(c,2,l,i,J)+3*SB(c,0,l,i,J)+mulB(c,TB(0,i),TB(1,i),TB(2,i),SB(0,4,l,i,J)+SB(0,1,l,i,J),SB(1,4,l,i,J)+SB(1,1,l,i,J),SB(2,4,l,i,J)+SB(2,1,l,i,J))
def D1(l: Nat, c: Nat, i: Nat, J: Nat) -> Real: return SB(c,3,l,i,J)+SB(c,1,l,i,J)+mulB(c,TB(0,i),TB(1,i),TB(2,i),RS(0,2,l,i,J)+SB(0,0,l,i,J),RS(1,2,l,i,J)+SB(1,0,l,i,J),RS(2,2,l,i,J)+SB(2,0,l,i,J))
def eG(l: Nat, i: Nat, J: Nat) -> Real: return 524288*(RS(2,0,l,i,J)+RS(2,1,l,i,J))
def eJ(l: Nat, i: Nat, J: Nat) -> Nat: return flo(32,eG(l,18*i,J)+1.01)
def eI(l: Nat, i: Nat, J: Nat) -> Nat: return eJ(l,cl(i),J)
def Ld(l: Nat, q: Nat, i: Nat, j: Nat) -> Real: return Lc(l,q,i,j) if ok3(l,i,j) == 1 else 0
def GV(l: Nat, q: Nat, i: Nat, j: Nat) -> Real: return 262144*(1024+Rg(l)*Ld(l,q,i,j))
def LJ(l: Nat, q: Nat, i: Nat, J: Nat) -> Nat: return flo(33,4194304*(1024+Rg(l)*Lb(l,q,i,J))+0.4321) if okn(l,i) == 1 and i//36 < J else 0
def gI(l: Nat, q: Nat, i: Nat, j: Nat) -> Nat: return (sum(wJ(j,a)*LJ(l,q,i,min(j//36,29)+a) for a in range(4))+4611686009837453312-4294967296*sum(wJ(j,a) for a in range(4)))//17179869184 if ok3(l,i,j) == 1 else 0
def GD(l: Nat, i: Nat, j: Nat, t: Nat) -> Nat: return GX(gI(l,0,i,j),gI(l,1,i,j),eI(l,i,cl(j)),t)
def tp(l: Nat, i: Nat, j: Nat) -> Nat:
    ux = gI(l,0,i,j)
    uy = gI(l,1,i,j)
    ue = eI(l,i,cl(j))
    u0 = GX(ux,uy,ue,0)
    u1 = GX(ux,uy,ue,1)
    u2 = GX(ux,uy,ue,2)
    u3 = GX(ux,uy,ue,3)
    u4 = GX(ux,uy,ue,4)
    u5 = GX(ux,uy,ue,5)
    … (57 more lines like those above)
    u63 = GX(ux,uy,ue,63)
    def rg(k: Nat) -> Nat:
        s = S1(k)
        ba = EB(l,i,k)
        bb = EB(l,1080-j,k)
        sa = ES(l,i,k)
        sb = ES(l,1080-j,k)
        pa0 = EP(l,i,k,0)
        pa1 = EP(l,i,k,1)
        pa2 = EP(l,i,k,2)
        pa3 = EP(l,i,k,3)
        pa4 = EP(l,i,k,4)
        pa5 = EP(l,i,k,5)
        pa6 = EP(l,i,k,6)
        pa7 = EP(l,i,k,7)
        pa8 = EP(l,i,k,8)
        pa9 = EP(l,i,k,9)
        pa10 = EP(l,i,k,10)
        pa11 = EP(l,i,k,11)
        pa12 = EP(l,i,k,12)
        pa13 = EP(l,i,k,13)
        pa14 = EP(l,i,k,14)
        pa15 = EP(l,i,k,15)
        pa16… (the rest is unrolled code or a table)
def top(l: Nat, i: Nat, j: Nat) -> Nat: return tp(l,i,j) if ok3(l,i,j) == 1 else 0
def dvn(l: Nat, i: Nat, j: Nat) -> Real:
    r = Rg(l)*Lc(l,2,i,j)
    return (Lc(l,5,i,j)+Lc(l,6,i,j)-r-3*Ld(l,0,i,j)-tg(i)*(Lc(l,4,i,j)+Ld(l,1,i,j))-tg(j)*(Lc(l,3,i,j)+Ld(l,1,i,j)+tg(i)*(r+Ld(l,0,i,j)))-(D0(l,2,i,cl(j))+mulB(2,TB(0,j),TB(1,j),TB(2,j),D1(l,0,i,cl(j)),D1(l,1,i,cl(j)),D1(l,2,i,cl(j)))))/2
def net(l: Nat, i: Nat, j: Nat) -> Real: return (real(2322168557862912)-top(l,i,j))/134217728+dvn(l,i,j)-Qn(l,i,j) if ok3(l,i,j) == 1 else 0
def good(l: Nat, i: Nat, j: Nat) -> Nat:
    return 1 if top(l,i,j) != 0 and okm(l//3,i//9,j//9) == 1 and eG(l,i,cl(j)) <= eI(l,i,cl(j)) and all(abs(GV(l,q,i,j)-gI(l,q,i,j)-1) <= 1 and gI(l,q,i,j) <= 536870910 for q in range(2)) and 0 <= net(l,i,j)+net(l,j-i,1080-i)+net(l,1080-j,1080-(j-i)) else 0
def row(l: Nat, i: Nat) -> Nat:
    return 1 if all(EV(l,i,k,j) <= EI(l,i,k,j) for k in range(ns()+1) for j in range(65)) and all(ok3(l,i,j) != 1 or good(l,i,j) == 1 for j in range(1081)) else 0
def layer(l: Nat) -> Nat: return 1 if all(okn(l,i) != 1 or row(l,i) == 1 for i in range(1081)) else 0
def fast(l: Nat) -> Nat:
    @table(1081, 104)
    def PV_(i: Nat, n: Nat) -> Real: return poly(n,2*Rg(l)*cos(-Ag(i)))
    @table(1081)
    def E2_(i: Nat) -> Real: return PF(2,0,Rg(l),hR,-Ag(i),hB)
    @table(1081)
    def E3_(i: Nat) -> Real: return PF(3,hB,Rg(l),hR,-Ag(i),hB)
    @table(1081, ns()+1)
    def EC_(i: Nat, k: Nat) -> Real: return Ec(k,Rg(l),-Ag(i),PV_(i,2))-eerr(k,Rg(l),hR,-Ag(i),hB,E2_(i),E3_(i)) if okn(l,i) == 1 else 0
    def EV_(i: Nat, k: Nat, j: Nat) -> Real: return 65536*(262144-(EC_(i,k)+s1(k)*PV_(i,3)*CS(i,j)+sum(PV_(i,4+3*k+m)*SN(i,j,m) for m in range(3))))
    # Integer guesses, which "row" and "good" verify.
    @table(1081, ns()+1, 5)
    def PJ_(i: Nat, k: Nat, m: Nat) -> Nat: return 0 if okn(l,i) == 0 else flw(35,65536*(262144-EC_(i,k))+0.1,17179869184) if m == 4 else flw(31,65536*(16384+(s1(k)*PV_(i,3) if m == 3 else PV_(i,4+3*k+m)))+0.1,1073741824)
    d… (the rest is unrolled code or a table)
assert all(fast(l) == 1 for l in range(193))
assert 2.9233 < show(mu()-sum(gc(0,k) for k in range(gn(0)))/2-Pr()*(3.4*(3.4*sqrt(3)))/2)

# Part 6: the trial state. Each atom is in one of 38 x 38 tent functions, with a law that depends on three earlier atoms.
def xg(k: Nat, n: Nat) -> Real: ...
def Eup() -> Real: ...
def XI(a: Nat, g: Nat) -> Nat: ...
def YI(a: Nat, g: Nat) -> Nat: ...
def c1(u: Nat, g: Nat) -> Real: ...
def c2(u: Nat, g: Nat) -> Real: ...
def val(u: Nat, a: Nat) -> Real: ...
def Bm(u: Nat, i: Nat) -> Real: ...
def Tm(k: Nat, a: Nat, i: Nat) -> Real: ...
def fa(t: Nat, s: Nat, u: Nat) -> Real: ...
def fb(t: Nat, s: Nat, u: Nat) -> Real: ...
def hx(k: Nat, n: Nat) -> Real: return xg(k,n+1)-xg(k,n)
assert all(0 < hx(k,n) and hx(k,38-n) == hx(k,n) for k in range(2) for n in range(39))
assert all(0 < va(g) for g in range(vn()))
assert -1.695 <= xg(0,0) and xg(0,39) <= 1.695 and -2 <= xg(1,0) and xg(1,39) <= 2
@table(2, 38)
def m1(k: Nat, n: Nat) -> Real: return hx(k,n)/(real(3) if n == 0 else 2)+hx(k,n+1)/(real(3) if n == 37 else 2)
@table(2, 38, 2)
def k1(k: Nat, n: Nat, e: Nat) -> Real: return 8.0418/4/(hx(k,n+e)*m1(k,n))
def n1(n: Nat, e: Nat) -> Nat: return n-1 if e == 0 else min(n+1,37)
def b1(k: Nat, n: Nat) -> Real: return (4*k1(k,n,0) if n == 0 else 0)+(4*k1(k,n,1) if n == 37 else 0)
# J(n) is an n-fold antiderivative of a Gaussian.
def Jg(n: Nat, a: Real, z: Real) -> Real:
    return exp(-z**2*a) if n == 0 else sqrt(pi)/2/sqrt(a)*erf(sqrt(a)*z) if n == 1 else (z*Jg(n-1,a,z)+Jg(n-2,a,z)/(2*a))/(n-1)
# The integral of tent n times F''' is the sum of wt(i,0) F'(x[n+i]) + wt(i,1) F(x[n+i]).
def ws(k: Nat, n: Nat, e: Nat, d: Nat) -> Real:
    h = hx(k,n)
    s = -1 if e == 0 else real(1)
    return ((1+s)/h if d == 0 else -2*s/h**2) if n == 0 else ((s-1)/h if d == 0 else 2*s/h**2) if n == 38 else (s/h if d == 0 else 0)
@table(2, 13, vn(), 40, 40, 3)
def Jt(k: Nat, t: Nat, g: Nat, n: Nat, m: Nat, d: Nat) -> Real: return Jg(4+d,va(g),(1.69999*t if k == 0 else 2.94447*(real(t)-6))+xg(k,n)-xg(k,m))
@table(2, 38, 2, 2, 2)
def wt(k: Nat, n: Nat, i: Nat, e: Nat, d: Nat) -> Real: return (-1)**(i+1)*ws(k,n+i,e,d)
@table(2, 13, 38, 38, vn())
def I1(k: Nat, t: Nat, n: Nat, m: Nat, g: Nat) -> Real:
    return sum(wt(k,m,j,f,c)*((-1)**c*sum(wt(k,n,i,e,d)*Jt(k,t,g,n+i+e,m+j+f,c+d) for i in range(2) for e in range(2) for d in range(2))) for j in range(2) for f in range(2) for c in range(2))/(m1(k,n)*m1(k,m))
@table(13, 38, 38, vn())
def I0(t: Nat, n: Nat, m: Nat, g: Nat) -> Real: return vc(g)*I1(0,t,n,m,g)
def Vb(t: Nat, s: Nat, u: Nat, a: Nat) -> Real: return sum(I0(t,u//38,a//38,g)*I1(1,s,u%38,a%38,g) for g in range(vn()))
def isfar(t: Nat, s: Nat) -> Nat:
    r = t*t+3*((s-6)+(6-s))**2
    return 1 if (t+s)%2 == 0 and 4 < r and r <= 100 and (0 < t or 8 < s) else 0
assert all(isfar(t,s) != 1 or all(Vb(t,s,u,a) <= fa(t,s,u)+fb(t,s,a) for a in range(1444)) for u in range(1444) for t in range(11) for s in range(13))
@table(1444)
def rf(u: Nat) -> Nat: return u//38*38+(37-u%38)
@table(1444)
def ms(u: Nat) -> Real: return m1(0,u//38)*m1(1,u%38)
@table(1444, 4)
def nb(u: Nat, j: Nat) -> Nat: return n1(u//38,j)*38+u%38 if j < 2 else u//38*38+n1(u%38,j-2)
@table(1444, 4)
def ka(u: Nat, j: Nat) -> Real: return k1(0,u//38,j) if j < 2 else k1(1,u%38,j-2)
def bd(u: Nat) -> Real: return b1(0,u//38)+b1(1,u%38)
@table(1444)
def one(u: Nat) -> Real: return bd(u)+sum(fa(t,s,u)+fb(t,s,u) if isfar(t,s) == 1 else 0 for t in range(11) for s in range(13))
@table(1444, 4)
def kI(u: Nat, j: Nat) -> Nat: return flo(40,262144*ka(u,j)+1.01)
def sw(j: Nat) -> Nat: return j if j < 2 else 5-j
assert all(nb(rf(u),j) == rf(nb(u,sw(j))) and 262144*ka(u,j) <= kI(u,j) for u in range(1444) for j in range(4))
assert all(sum(XI(u,g) for g in range(12)) == 16777216 and sum(YI(u,g) for g in range(12)) == 16777216 and all(0 < c1(u,g) and 0 < c2(u,g) and c2(rf(u),11-g) == c2(u,g) and YI(rf(u),11-g) == YI(u,g) for g in range(12)) for u in range(1444))
@table(1444, 1444)
def f1(u: Nat, a: Nat) -> Real: return sum(XI(a,g)*c1(u,g) for g in range(12))/16777216
def f2(u: Nat, b: Nat) -> Real: return sum(YI(b,g)*c2(u,g) for g in range(12))/16777216
@table(2, 1444, 1444)
def lf(k: Nat, u: Nat, a: Nat) -> Real: return log(f1(u,a) if k == 0 else f2(u,a))
def lap(k: Nat, u: Nat, a: Nat) -> Real: return sum(ka(u,j)*(lf(k,nb(u,j),a)-lf(k,u,a)) for j in range(4))+sum(ka(a,j)*(lf(k,u,nb(a,j))-lf(k,u,a)) for j in range(4))
def G1(u: Nat, a: Nat) -> Real: return max(Vb(1,7,u,a),Vb(1,5,rf(u),rf(a)))-lap(0,u,a)+val(u,a)
def G2(u: Nat, b: Nat) -> Real: return (max(Vb(2,6,u,b)+one(u),Vb(2,6,rf(u),rf(b))+one(rf(u)))-lap(1,u,b))/2
@table(4, 1444, 1444)
def mI(k: Nat, a: Nat, u: Nat) -> Nat: return min(33554432,flo(25,2097152*(15.9-15.8/(1+exp(sum(Bm(u,i)*Tm(k,a,i) for i in range(25))/2)))+0.49))
@table(7, 1444, 1444)
def HF(k: Nat, a: Nat, u: Nat) -> Real:
    return f1(u,a)*(mI(k,a,u)/16777216) if k < 4 else f1(u,a) if k == 4 else f1(u,a)*(G1(u,a)/8192+1/2) if k == 5 else f2(u,a)*(G2(u,a)/8192+1/2)
@table(2, 12, 12, 1444)
def WW(k: Nat, e: Nat, g: Nat, u: Nat) -> Real: return ms(u)*(c2(u,e) if k == 0 else c1(u,e))*c1(rf(u),g)
@table(7, 1444, 12, 12)
def CR(k: Nat, a: Nat, g: Nat, e: Nat) -> Real: return sum(HF(k,a,u)*WW(k//6,e,g,u) for u in range(1444))
@table(7, 1444, 12, 12)
def CI(k: Nat, a: Nat, g: Nat, e: Nat) -> Nat: return flo(40,CR(k,a,g,e))
assert all(CI(k,a,g,e) <= CR(k,a,g,e) and CR(k,a,g,e) <= real(CI(k,a,g,e))+1 for a in range(1444) for k in range(7) for g in range(12) for e in range(12))
def AY(k: Nat, a: Nat, b: Nat, g: Nat) -> Nat: return sum(YI(b,e)*CI(k,a,g,e) for e in range(12))//16777216
def AX(a: Nat, b: Nat, g: Nat) -> Nat: return sum(XI(a,e)*CI(6,b,g,e) for e in range(12))//16777216
def AI(b: Nat, a: Nat, k: Nat, g: Nat) -> Nat: return AY(5,a,b,g)+AX(a,b,g) if k == 5 else AY(k,a,b,g) if k < 5 else AY(4,a,nb(b,k-6),g)
def rat(x: Nat, v: Nat) -> Nat: return (x+5)*v//137438953472+1
def lg(r: Nat) -> Nat:
    q = r*r//16777216
    return 2796204+(q+1)*r//50331648+3*r-3*q//2
def sqr(x: Nat, v: Nat, w: Nat) -> Nat:
    m = max(rat(x,v)-16777216,16777216-x*w//137438953472)
    return m*m
def cross(k: Nat, x: Nat, y: Nat) -> Nat: return x*(33554432-y)+y*(33554432-x) if k%2 == 0 else x*y+(33554432-x)*(33554432-y)
def gR(b: Nat, c: Nat) -> Real: return 4398046511104*(Eup()/2+8458+2*sum(ka(c,j) for j in range(4))+sum(ka(b,j) for j in range(4))+val(c,b))
@table(1444, 1444)
def gN(b: Nat, c: Nat) -> Nat: return flo(62,gR(b,c)-0.317)
def VR(a: Nat, c: Nat) -> Real: return 4398046511104*(max(Vb(0,8,rf(c),a),Vb(0,8,rf(a),c))+20)
@table(1444, 1444)
def VN(a: Nat, c: Nat) -> Nat: return flo(62,VR(a,c)+1.1)
assert all(gN(a,c) <= gR(a,c) and VR(a,c) <= VN(a,c) for a in range(1444) for c in range(1444))
# The parents are a, b and rf(c).
def NAI(b: Nat, k: Nat, a: Nat, c: Nat) -> Nat: return sum(XI(c,g)*AI(b,a,k,g) for g in range(12))//16777216
def tot(a: Nat, b: Nat, c: Nat) -> Nat:
    v = 2305843009213693952//NAI(b,4,a,c)+1
    w = 2305843009213693952//(NAI(b,4,a,c)+5)
    return 2147483648*(rat(NAI(b,5,a,c),v)+rat(NAI(rf(b),5,c,a),v))+VN(a,c)+sum(kI(a,j)*lg(rat(NAI(b,4,nb(a,j),c),v))+kI(b,j)*lg(rat(NAI(b,6+j,a,c),v))+kI(c,j)*lg(rat(NAI(b,4,a,nb(c,j)),v))+sqr(NAI(b,j,a,c),v,w)+sqr(NAI(rf(b),j,c,a),v,w)+cross(j,mI(j,b,rf(c)),mI(j,rf(b),rf(a))) for j in range(4))
# This checks "tot" for four values of a at a time, written out because looking up a table is slow.
def slab(b: Nat) -> Nat:
    @table(1444, 12)
    def A(a: Nat, g: Nat) -> Nat: return AI(b,a,4,g)
    @table(1444, 1444)
    def Z(a: Nat, c: Nat) -> Nat: return sum(XI(c,g)*A(a,g) for g in range(12))//16777216
    @table(1444, 12)
    def B0(a: Nat, g: Nat) -> Nat: return AI(rf(b),a,0,g)
    @table(1444, 12)
    def B1(a: Nat, g: Nat) -> Nat: return AI(rf(b),a,1,g)
    @table(1444, 12)
    def B2(a: Nat, g: Nat) -> Nat: return AI(rf(b),a,2,g)
    @table(1444, 12)
    def B3(a: Nat, g: Nat) -> Nat: return AI(rf(b),a,3,g)
    @table(1444, 12)
    def B5(a: Nat, g: Nat) -> Nat: return AI(rf(b),a,5,g)
    def blk(n: Nat) -> Nat:
        kb0 = kI(b,0)
        kb1 = kI(b,1)
        kb2 = kI(b,2)
        kb3 = kI(b,3)
        a0 = 4*n+0
        a0g = gN(rf(b),rf(a0))
        a0x0 = XI(a0,0)
   … (the rest is unrolled code or a table)
assert all(19 <= b%38 or slab(b) == 1 for b in range(1444))
assert show(Eup()) < 17.204
```

The certificate's arrays, by value or by size: hn = 20; hc: 20; hs: 20; wk = [4.35, 1.3511645733784108, 2.2848847718297582, 2.1990449311729385]; cheb: 104 × 24; sh = [1.5, 2.45, 3.3499999999999996, 4.35]; bs = [0.03844896563319003, 0.02637432561330361, 0.018370889456871636]; imin: 65; flag: 193 × 1081 × 17; ns = 25; tI: 26; eps: 26; Pr = 4.382139848508342; mu = 54.324430789890606; ker: 61; cf: 2 × 15 × 33 × 33; vn = 16; vc: 16; va: 16; xg: 2 × 40; XI: 1444 × 12; YI: 1444 × 12; c1: 1444 × 12; c2: 1444 × 12; val: 1444 × 1444; Bm: 1444 × 25; Tm: 4 × 1444 × 25; fa: 11 × 13 × 1444; fb: 11 × 13 × 1444; Eup = 17.2039.

The calls to `show` printed:

```text
[2.923398643019322016625649 +/- 2.90e-25]
[17.20390000000000085833562 +/- 4.80e-24]
```

## Proof

Comments that start with `-->` or `/->` are Lean's own output: what is new in the first goal and its hypotheses before the next tactic, apart from very long entries. In them, … is a subterm that hasn't changed since that goal or hypothesis was last shown.

```lean
-- Left out here: 11 repetitive declarations (ga, hs, ga0, …, fpos).
theorem Facts.sh (F : Facts) : (((Numerics.«sh» (0 : ℕ)) ≤ (1.5 : ℝ)) ∧ ((Numerics.«wk» (0 : ℕ)) ≤ (Numerics.«sh» (3 : ℕ)))) := F.2.2.2.2.2.2.2.2.2.2.2.1
theorem Facts.bs (F : Facts) : (∀ «m» : ℕ, «m» < (3 : ℕ) → (((0 : ℝ) ≤ (Numerics.«sh» «m»)) ∧ (((0.01 : ℝ) ≤ (Numerics.«bs» «m»)) ∧ (((Numerics.«bs» «m») ≤ (0.1 : ℝ)) ∧ (∀ «a» : ℕ, «a» < (2 : ℕ) → (∀ «b» : ℕ, «b» < (2 : ℕ) → (((((Numerics.«sh» («m» + «a»)) ^ (2 : ℕ)) + ((Numerics.«sh» («m» + «b»)) ^ (2 : ℕ))) - ((((2 : ℝ) * (Numerics.«sh» («m» + «a»))) * (Numerics.«sh» («m» + «b»))) * (Real.cos ((16 : ℝ) * (Numerics.«bs» «m»))))) < (2.25 : ℝ)))))))) := F.2.2.2.2.2.2.2.2.2.2.2.2.1
theorem Facts.ring (F : Facts) : (((0 : ℕ) < (Numerics.«ns»)) ∧ (((Numerics.«ns») ≤ (32 : ℕ)) ∧ (((Numerics.«tI» (0 : ℕ)) = (0 : ℕ)) ∧ (((0 : ℝ) ≤ (Numerics.«Pr»)) ∧ (((Numerics.«mu») ≤ (80 : ℝ)) ∧ (∀ «k» : ℕ, «k» < ((Numerics.«ns») + (1 : ℕ)) → ((0 : ℝ) ≤ (Numerics.«eps» «k»)))))))) := F.2.2.2.2.2.2.2.2.2.2.2.2.2.1
theorem Facts.t1 (F : Facts) : ((Numerics.«tI» (1 : ℕ)) = (0 : ℕ)) := F.2.2.2.2.2.2.2.2.2.2.2.2.2.2.1

-- Left out here: 17 repetitive declarations (ker, arc, opn, …, slab).
theorem Facts.high (F : Facts) : (((Numerics.«Eup»)) < (17.204 : ℝ)) := F.2.2.2.2.2.2.2.2.2.2.2.2.2.2.2.2.2.2.2.2.2.2.2.2.2.2.2.2.2.2.2.2.1
set_option maxHeartbeats 1000000

/-! ## The alpha complex (Delaunay triangles of bounded circumradius) of a finite set -/
noncomputable section
open MeasureTheory Real Finset Filter Topology
namespace He
open Classical

def Rc : ℝ := 2.85
lemma Rc_ge : 2.5 ≤ Rc := by norm_num [Rc]
lemma Rc_le : Rc ≤ 3.25 := by norm_num [Rc]
lemma Rc_pos : 0 < Rc := by linarith [Rc_ge]
def dt (a b : ℂ) : ℝ := a.re*b.re+a.im*b.im
def cr (a b : ℂ) : ℝ := a.re*b.im-a.im*b.re
/-- The power of `p` with respect to the circle through `a` with centre `c`. -/
def pw (a c p : ℂ) : ℝ := dt (p-a) (p-a) - 2*dt (p-a) (c-a)
def cen (a b : ℂ) (t : ℝ) : ℂ := a+(b-a)*(1+t*Complex.I)/2
def tc (a b p : ℂ) : ℝ := dt (p-a) (p-b) / cr (b-a) (p-a)
def cc (a b p : ℂ) : ℂ := cen a b (tc a b p)
def tO (a b : ℂ) : ℝ := √(4*Rc^2/‖b-a‖^2-1)
def Emp (X : Finset ℂ) (a c : ℂ) : Prop := ‖c-a‖ ≤ Rc ∧ ∀ p ∈ X, 0 ≤ pw a c p
/-- An edge of the alpha complex. -/
def Act (X : Finset ℂ) (a b : ℂ) : Prop := a ≠ b ∧ ∃ t, Emp X a (cen a b t)
/-- An anticlockwise triangle of the alpha complex. -/
def Tri (X : Finset ℂ) (a b p : ℂ) : Prop := 0 < cr (b-a) (p-a) ∧ Emp X a (cc a b p)
/-- An edge with no triangle on its left. -/
def Op (X : Finset ℂ) (a b : ℂ) : Prop := a ≠ b ∧ Emp X a (cen a b (tO a b))
def Gen (X : Finset ℂ) : Prop := ∀ a ∈ X, ∀ b ∈ X, ∀ p ∈ X, a ≠ b → p ≠ a → p ≠ b →
  cr (b-a) (p-a) ≠ 0 ∧ pw a (cen a b (tO a b)) p ≠ 0 ∧ ∀ q ∈ X, p ≠ q → pw a (cc a b q) p ≠ 0
def Sepd (X : Finset ℂ) : Prop := ∀ a ∈ X, ∀ b ∈ X, a ≠ b → 1.5 ≤ ‖b-a‖
def ex (t : ℝ) : ℂ := ⟨cos t, sin t⟩
@[simp] lemma ex_re (t) : (ex t).re = cos t := rfl
@[simp] lemma ex_im (t) : (ex t).im = sin t := rfl
lemma nsq (a : ℂ) : ‖a‖^2 = dt a a := by rw [Complex.sq_norm]; rfl
@[simp] lemma ex_norm (t) : ‖ex t‖ = 1 := by simp [Complex.norm_eq_sqrt_sq_add_sq]
lemma ex_add (s t) : ex (s+t) = ex s * ex t := by
  apply Complex.ext <;> simp [cos_add, sin_add]; ring
lemma ex_arg (z : ℂ) : z = ‖z‖ * ex z.arg := by apply Complex.ext <;> simp
macro "crd" : tactic => `(tactic| (simp only [pw, dt, cr, cen, Complex.add_re, Complex.add_im, Complex.sub_re, Complex.sub_im, Complex.mul_re, Complex.mul_im, Complex.div_ofNat_re, Complex.div_ofNat_im, Complex.ofReal_re, Complex.ofReal_im, Complex.I_re, Complex.I_im, Complex.one_re, Complex.one_im, Complex.zero_re, Complex.zero_im, Complex.neg_re, Complex.neg_im, Complex.conj_re, Complex.conj_im, Complex.re_ofNat, Complex.im_ofNat, Complex.real_smul, ex_re, ex_im]))
macro "crr" : tactic => `(tactic| first | (apply Complex.ext <;> crd <;> ring1) | (crd <;> ring1))

variable {X : Finset ℂ} {a b c p q x : ℂ} {t s : ℝ}
lemma pw_eq (a c p) : pw a c p = ‖c-p‖^2-‖c-a‖^2 := by rw [nsq, nsq]; /-> ⊢ pw a c p = dt (c - p) (c - p) - dt (c - a) (c - a) -/ crr
lemma pw_zero : pw a c p = 0 ↔ ‖c-p‖ = ‖c-a‖ := by simp [pw_eq, sub_eq_zero]
lemma pw_cen (a b t p) : pw a (cen a b t) p = dt (p-a) (p-b) - t*cr (b-a) (p-a) := by crr
lemma pw_self (a c) : pw a c a = 0 := by crr
lemma pw_cen_self (a b t) : pw a (cen a b t) b = 0 := by crr
lemma pw_tc (h : cr (b-a) (p-a) ≠ 0) : pw a (cen a b t) p = (tc a b p - t)*cr (b-a) (p-a) := by
  rw [pw_cen, tc]; /-> ⊢ dt (p - a) (p - b) - t * cr (b - a) (p - a) = (dt (p - a) (p - b) / cr (b - a) (p - a) - t) * cr (b - a) (p - a) -/ field_simp
lemma pw_cc (h : cr (b-a) (p-a) ≠ 0) : pw a (cc a b p) p = 0 := by simp [cc, pw_tc h]
lemma pw_base (h : pw a c b = 0) : pw b c p = pw a c p := by rw [pw_eq, pw_eq, pw_zero.1 h]
lemma emp_base (h : pw a c b = 0) : Emp X b c ↔ Emp X a c := by simp only [Emp, pw_base h, pw_zero.1 h]
lemma cen_swap (a b t) : cen b a t = cen a b (-t) := by crr
lemma emp_swap : Emp X b (cen b a t) ↔ Emp X a (cen a b (-t)) := by rw [cen_swap, emp_base (pw_cen_self ..)]
lemma tO_swap (a b) : tO b a = tO a b := by simp [tO, norm_sub_rev]
lemma tc_swap (a b p) : tc b a p = -tc a b p := by
  rw [tc, tc, ← div_neg]; /-> ⊢ dt (p - b) (p - a) / cr (a - b) (p - b) = dt (p - a) (p - b) / -cr (b - a) (p - a) -/ congr 1 <;> crr
lemma cr_cyc (a b p : ℂ) : cr (p-b) (a-b) = cr (b-a) (p-a) := by crr
lemma cr_swap (a b : ℂ) : cr b a = -cr a b := by crr
lemma cr_ne (h : cr (b-a) (p-a) ≠ 0) : a ≠ b ∧ p ≠ a ∧ p ≠ b := by
  refine ⟨?_, ?_, ?_⟩ <;> rintro rfl <;> apply h <;> crr
lemma npos (h : a ≠ b) : 0 < ‖b-a‖ := norm_pos_iff.2 (sub_ne_zero.2 h.symm)
lemma exists_cen (h : a ≠ b) (e : pw a c b = 0) : ∃ t, c = cen a b t := by
  have : dt (b-a) (b-a) ≠ 0 := by rw [← nsq]; have := npos h; /-> this : 0 < ‖b - a‖  ⊢ ‖b - a‖ ^ 2 ≠ 0 -/ positivity
  obtain ⟨t, ht⟩ : ∃ t, t * dt (b-a) (b-a) = 2*cr (b-a) (c-a) := ⟨_, div_mul_cancel₀ _ this⟩
  use t
  --> ⊢ c = cen a b t
  apply Complex.ext <;> apply mul_left_cancel₀ this <;> revert e ht <;> crd <;> intro e ht
  --> e : (b.re - a.re) * (b.re - a.re) + (b.im - a.im) * (b.im - a.im) - 2 * ((b.re - a.re) * (c.re - a.re) + (b.im - a.im) * (c.im - a.im)) = 0
  --> ht : t * ((b.re - a.re) * (b.re - a.re) + (b.im - a.im) * (b.im - a.im)) = 2 * ((b.re - a.re) * (c.im - a.im) - (b.im - a.im) * (c.re - a.re))
  --> ⊢ ((b.re - a.re) * (b.re - a.re) + (b.im - a.im) * (b.im - a.im)) * c.re = ((b.re - a.re) * (b.re - a.re) + (b.im - a.im) * (b.im - a.im)) * (a.re + ((b.re - a.re) * (1 + (t * 0 - 0 * 1)) - (b.im - a.im) * (0 + (t * 1 + 0 * 0))) / 2)
  · linear_combination -(b.re-a.re)/2*e + (b.im-a.im)/2*ht
  --> e : (b.re - a.re) * (b.re - a.re) + (b.im - a.im) * (b.im - a.im) - 2 * ((b.re - a.re) * (c.re - a.re) + (b.im - a.im) * (c.im - a.im)) = 0
  --> ht : t * ((b.re - a.re) * (b.re - a.re) + (b.im - a.im) * (b.im - a.im)) = 2 * ((b.re - a.re) * (c.im - a.im) - (b.im - a.im) * (c.re - a.re))
  --> ⊢ ((b.re - a.re) * (b.re - a.re) + (b.im - a.im) * (b.im - a.im)) * c.im = ((b.re - a.re) * (b.re - a.re) + (b.im - a.im) * (b.im - a.im)) * (a.im + ((b.re - a.re) * (0 + (t * 1 + 0 * 0)) + (b.im - a.im) * (1 + (t * 0 - 0 * 1))) / 2)
  · linear_combination -(b.im-a.im)/2*e - (b.re-a.re)/2*ht
lemma tc_uniq (h : cr (b-a) (p-a) ≠ 0) (e : pw a (cen a b t) p = 0) : tc a b p = t := by
  simpa [pw_tc h, h, sub_eq_zero] using e
lemma cc_uniq (h : cr (b-a) (p-a) ≠ 0) (e : pw a c b = 0) (f : pw a c p = 0) : cc a b p = c := by
  obtain ⟨t, rfl⟩ := exists_cen (cr_ne h).1 e
  --> t : ℝ;  e : pw a (cen a b t) b = 0;  f : pw a (cen a b t) p = 0  ⊢ cc a b p = cen a b t
  rw [cc, tc_uniq h f]
lemma cc_cyc (h : cr (b-a) (p-a) ≠ 0) : cc b p a = cc a b p :=
  cc_uniq (by rwa [cr_cyc]) ((pw_base (pw_cen_self ..)).trans (pw_cc h)) ((pw_base (pw_cen_self ..)).trans (pw_self ..))
lemma Tri.cyc (h : Tri X a b p) : Tri X b p a :=
  ⟨by rw [cr_cyc]; exact h.1, by rw [cc_cyc h.1.ne']; /-> ⊢ Emp X b (cc a b p) -/ exact (emp_base (pw_cen_self ..)).2 h.2⟩
lemma tri_cyc (X a b p) : Tri X b p a ↔ Tri X a b p := ⟨fun h => h.cyc.cyc, Tri.cyc⟩
lemma Tri.act (h : Tri X a b p) : Act X a b := ⟨(cr_ne h.1.ne').1, _, h.2⟩
lemma Op.act (h : Op X a b) : Act X a b := ⟨h.1, _, h.2⟩
lemma Act.symm (h : Act X a b) : Act X b a := by
  obtain ⟨h, t, e⟩ := h
  --> h : a ≠ b;  t : ℝ;  e : Emp X a (cen a b t)
  exact ⟨h.symm, _, emp_swap.1 e⟩
lemma act_symm (X a b) : Act X b a ↔ Act X a b := ⟨Act.symm, Act.symm⟩
lemma cen_nsq (a b t) : ‖cen a b t - a‖^2 = ‖b-a‖^2*(1+t^2)/4 := by rw [nsq, nsq]; /-> ⊢ dt (cen a b t - a) (cen a b t - a) = dt (b - a) (b - a) * (1 + t ^ 2) / 4 -/ crr
lemma rad_le (h : a ≠ b) : ‖cen a b t - a‖ ≤ Rc ↔ t^2 ≤ 4*Rc^2/‖b-a‖^2-1 := by
  have := npos h
  --> this : 0 < ‖b - a‖
  rw [← sq_le_sq₀ (norm_nonneg _) Rc_pos.le, cen_nsq, le_sub_iff_add_le, le_div_iff₀ (by positivity)]
  --> ⊢ ‖b - a‖ ^ 2 * (1 + t ^ 2) / 4 ≤ Rc ^ 2 ↔ (t ^ 2 + 1) * ‖b - a‖ ^ 2 ≤ 4 * Rc ^ 2
  constructor <;> intro <;> linarith
lemma Act.tO_sq (h : Act X a b) : tO a b^2 = 4*Rc^2/‖b-a‖^2-1 := by
  obtain ⟨h, t, e, -⟩ := h
  --> h : a ≠ b;  t : ℝ;  e : ‖cen a b t - a‖ ≤ Rc
  exact sq_sqrt ((sq_nonneg t).trans ((rad_le h).1 e))
lemma Act.rad (h : Act X a b) : ‖cen a b (tO a b) - a‖ = Rc := by
  have := npos h.1
  --> this : 0 < ‖b - a‖
  rw [← sq_eq_sq₀ (norm_nonneg _) Rc_pos.le, cen_nsq, h.tO_sq]; field_simp; /-> ⊢ ‖b - a‖ ^ 2 + (4 * Rc ^ 2 - ‖b - a‖ ^ 2) = 4 * Rc ^ 2 -/ ring
lemma Act.le (h : Act X a b) : ‖b-a‖ ≤ 2*Rc := by
  obtain ⟨h, t, e, -⟩ := h
  --> h : a ≠ b;  t : ℝ;  e : ‖cen a b t - a‖ ≤ Rc
  linarith [pw_zero.1 (pw_cen_self a b t), norm_sub_le_norm_sub_add_norm_sub b (cen a b t) a, norm_sub_rev b (cen a b t)]

def cands (X : Finset ℂ) (a b : ℂ) : Finset ℝ := insert (tO a b) ((X.filter fun p => 0 < cr (b-a) (p-a)).image (tc a b))
def hi (X : Finset ℂ) (a b : ℂ) : ℝ := (cands X a b).min' (insert_nonempty ..)
lemma le_hi_iff : t ≤ hi X a b ↔ t ≤ tO a b ∧ ∀ p ∈ X, 0 < cr (b-a) (p-a) → t ≤ tc a b p := by
  refine (le_min'_iff _ _).trans ?_
  --> ⊢ (∀ y ∈ cands X a b, t ≤ y) ↔ t ≤ tO a b ∧ ∀ p ∈ X, 0 < cr (b - a) (p - a) → t ≤ tc a b p
  simp only [cands, forall_mem_insert, forall_mem_image, mem_filter, and_imp]
lemma le_hi (h : a ≠ b) (e : Emp X a (cen a b t)) : t ≤ hi X a b := by
  refine le_hi_iff.2 ⟨le_sqrt_of_sq_le ((rad_le h).1 e.1), fun p hp k => ?_⟩
  --> p : ℂ;  hp : p ∈ X;  k : 0 < cr (b - a) (p - a)  ⊢ t ≤ tc a b p
  have := e.2 p hp
  --> this : 0 ≤ pw a (cen a b t) p
  rw [pw_tc k.ne'] at this; /-> this : 0 ≤ (tc a b p - t) * cr (b - a) (p - a) -/ nlinarith
lemma Act.emp_iff (h : Act X a b) : Emp X a (cen a b t) ↔ t ≤ hi X a b ∧ -t ≤ hi X b a := by
  refine ⟨fun e => ⟨le_hi h.1 e, le_hi h.1.symm (emp_swap.1 e)⟩, ?_⟩
  --> ⊢ t ≤ hi X a b ∧ -t ≤ hi X b a → Emp X a (cen a b t)
  rw [le_hi_iff, le_hi_iff, tO_swap a b]
  --> ⊢ ((t ≤ tO a b ∧ ∀ p ∈ X, 0 < cr (b - a) (p - a) → t ≤ tc a b p) ∧ -t ≤ tO a b ∧ ∀ p ∈ X, 0 < cr (a - b) (p - b) → -t ≤ tc b a p) → Emp X a (cen a b t)
  rintro ⟨⟨h1, h2⟩, h3, h4⟩
  --> h1 : t ≤ tO a b;  h2 : ∀ p ∈ X, 0 < cr (b - a) (p - a) → t ≤ tc a b p;  h3 : -t ≤ tO a b
  --> h4 : ∀ p ∈ X, 0 < cr (a - b) (p - b) → -t ≤ tc b a p
  refine ⟨by rw [rad_le h.1, ← h.tO_sq]; nlinarith, fun p hp => ?_⟩
  --> p : ℂ;  hp : p ∈ X  ⊢ 0 ≤ pw a (cen a b t) p
  rcases lt_trichotomy (cr (b-a) (p-a)) 0 with k | k | k
  --> k : cr (b - a) (p - a) < 0
  · have := h4 p hp (by rw [cr_swap, cr_cyc]; /-> ⊢ 0 < -cr (b - a) (p - a) -/ linarith)
    --> this : -t ≤ tc b a p
    rw [tc_swap] at this; rw [pw_tc k.ne]; /-> this : -t ≤ -tc a b p  ⊢ 0 ≤ (tc a b p - t) * cr (b - a) (p - a) -/ nlinarith
  --> k : cr (b - a) (p - a) = 0
  · obtain ⟨s, e⟩ := h.2
    --> s : ℝ;  e : Emp X a (cen a b s)
    simpa [pw_cen, k] using e.2 p hp
  --> k : 0 < cr (b - a) (p - a)
  · have := h2 p hp k
    --> this : t ≤ tc a b p
    rw [pw_tc k.ne']; /-> ⊢ 0 ≤ (tc a b p - t) * cr (b - a) (p - a) -/ nlinarith
lemma Act.lohi (h : Act X a b) : -hi X a b ≤ hi X b a := by
  obtain ⟨s, e⟩ := h.2
  --> s : ℝ;  e : Emp X a (cen a b s)
  have := h.emp_iff.1 e; /-> this : s ≤ hi X a b ∧ -s ≤ hi X b a -/ linarith [this.1, this.2]
lemma Act.emp (h : Act X a b) : Emp X a (cen a b (hi X a b)) := h.emp_iff.2 ⟨le_rfl, h.lohi⟩
lemma Act.cases (h : Act X a b) : (Op X a b ∧ hi X a b = tO a b) ∨ ∃ p ∈ X, Tri X a b p ∧ hi X a b = tc a b p := by
  have : hi X a b ∈ cands X a b := min'_mem _ _
  simp only [cands, mem_insert, mem_image, mem_filter] at this
  --> this : hi X a b = tO a b ∨ ∃ a_1, (a_1 ∈ X ∧ 0 < cr (b - a) (a_1 - a)) ∧ tc a b a_1 = hi X a b
  rcases this with e | ⟨p, ⟨hp, k⟩, e⟩
  --> e : hi X a b = tO a b
  · exact .inl ⟨⟨h.1, e ▸ h.emp⟩, e⟩
  --> p : ℂ;  e : tc a b p = hi X a b;  hp : p ∈ X;  k : 0 < cr (b - a) (p - a)
  · exact .inr ⟨p, hp, ⟨k, by rw [cc, e]; exact h.emp⟩, e.symm⟩
lemma act_iff : Act X a b ↔ Op X a b ∨ ∃ p ∈ X, Tri X a b p :=
  ⟨fun h => h.cases.imp And.left fun ⟨p, h, k, _⟩ => ⟨p, h, k⟩, fun h => h.elim Op.act fun ⟨_, _, k⟩ => k.act⟩
lemma Op.hi_eq (h : Op X a b) : hi X a b = tO a b := le_antisymm (le_hi_iff.1 le_rfl).1 (le_hi h.1 h.2)
lemma Tri.hi_eq (h : Tri X a b p) (hp : p ∈ X) : hi X a b = tc a b p :=
  le_antisymm ((le_hi_iff.1 le_rfl).2 p hp h.1) (le_hi h.act.1 h.2)
lemma Gen.tight (g : Gen X) (ha : a ∈ X) (hb : b ∈ X) (hp : p ∈ X) (h : Act X a b) (h1 : p ≠ a) (h2 : p ≠ b)
    (e : pw a (cen a b (hi X a b)) p = 0) : ¬ Op X a b ∧ ∀ q ∈ X, Tri X a b q → p = q := by
  obtain ⟨-, g1, g2⟩ := g a ha b hb p hp h.1 h1 h2
  --> g1 : pw a (cen a b (tO a b)) p ≠ 0;  g2 : ∀ q ∈ X, p ≠ q → pw a (cc a b q) p ≠ 0
  exact ⟨fun o => g1 (o.hi_eq ▸ e), fun q hq o => by_contra fun n => g2 q hq n (by rwa [cc, ← o.hi_eq hq])⟩
lemma Gen.split (g : Gen X) (ha : a ∈ X) (hb : b ∈ X) (F : ℝ → ℝ) :
    (if Act X a b then F (hi X a b) else 0) =
      (if Op X a b then F (tO a b) else 0) + ∑ p ∈ X, if Tri X a b p then F (tc a b p) else 0 := by
  by_cases k : ∃ p ∈ X, Tri X a b p
  --> k : ∃ p ∈ X, Tri X a b p
  · obtain ⟨p, hp, k⟩ := k
    --> p : ℂ;  hp : p ∈ X;  k : Tri X a b p
    have n := cr_ne k.1.ne'
    --> n : a ≠ b ∧ p ≠ a ∧ p ≠ b
    have := g.tight ha hb hp k.act n.2.1 n.2.2 (by rw [k.hi_eq hp]; /-> ⊢ pw a (cen a b (tc a b p)) p = 0 -/ exact pw_cc k.1.ne')
    --> this : ¬Op X a b ∧ ∀ q ∈ X, Tri X a b q → p = q
    rw [sum_eq_single_of_mem p hp fun q hq n => if_neg fun o => n (this.2 q hq o).symm]
    --> ⊢ (if Act X a b then F (hi X a b) else 0) = (if Op X a b then F (tO a b) else 0) + if Tri X a b p then F (tc a b p) else 0
    simp [k, k.act, this.1, k.hi_eq hp]
  --> k : ¬∃ p ∈ X, Tri X a b p
  · rw [sum_eq_zero fun p hp => if_neg fun o => k ⟨p, hp, o⟩]
    --> ⊢ (if Act X a b then F (hi X a b) else 0) = (if Op X a b then F (tO a b) else 0) + 0
    by_cases o : Op X a b
    --> o : Op X a b
    · simp [o, o.act, o.hi_eq]
    --> o : ¬Op X a b
    · simp only [act_iff, o, k]; /-> ⊢ (if False ∨ False then F (hi X a b) else 0) = (if False then F (tO a b) else 0) + 0 -/ simp

lemma pw_lerp (x c T p : ℂ) (l : ℝ) : pw x (c+l*(T-c)) p = (1-l)*pw x c p + l*pw x T p := by crr
lemma slide {T : ℂ} (e : Emp X x c) (hT : ‖T-x‖ ≤ Rc) (hp : p ∈ X) (k : pw x T p < 0) :
    ∃ b ∈ X, ∃ l : ℝ, 0 ≤ l ∧ pw x T b < 0 ∧ Emp X x (c+l*(T-c)) ∧ pw x (c+l*(T-c)) b = 0 := by
  obtain ⟨b, hb, m⟩ := (X.filter fun b => pw x T b < 0).exists_min_image (fun b => pw x c b/(pw x c b-pw x T b)) ⟨p, mem_filter.2 ⟨hp, k⟩⟩
  --> b : ℂ;  hb : b ∈ {b ∈ X | pw x T b < 0}
  --> m : ∀ x' ∈ {b ∈ X | pw x T b < 0}, pw x c b / (pw x c b - pw x T b) ≤ pw x c x' / (pw x c x' - pw x T x')
  obtain ⟨hb, k⟩ := mem_filter.1 hb
  --> hb : b ∈ X;  k : pw x T b < 0
  have h0 := e.2 b hb
  --> h0 : 0 ≤ pw x c b
  have h1 : 0 < pw x c b-pw x T b := by linarith
  have l0 := div_nonneg h0 h1.le
  --> l0 : 0 ≤ pw x c b / (pw x c b - pw x T b)
  have l1 : pw x c b/(pw x c b-pw x T b) ≤ 1 := (div_le_one h1).2 (by linarith)
  have l2 := div_mul_cancel₀ (pw x c b) h1.ne'
  --> l2 : pw x c b / (pw x c b - pw x T b) * (pw x c b - pw x T b) = pw x c b
  generalize pw x c b/(pw x c b-pw x T b) = l at *
  --> l : ℝ;  m : ∀ x' ∈ {b ∈ X | pw x T b < 0}, l ≤ pw x c x' / (pw x c x' - pw x T x');  l0 : 0 ≤ l
  --> l1 : l ≤ 1;  l2 : l * (pw x c b - pw x T b) = pw x c b
  refine ⟨b, hb, l, l0, k, ⟨?_, fun q hq => ?_⟩, by rw [pw_lerp]; /-> ⊢ (1 - l) * pw x c b + l * pw x T b = 0 -/ linarith⟩
  --> ⊢ ‖c + ↑l * (T - c) - x‖ ≤ Rc
  · exact mem_closedBall_iff_norm.1 ((convex_closedBall x Rc).add_smul_sub_mem (mem_closedBall_iff_norm.2 e.1) (mem_closedBall_iff_norm.2 hT) ⟨l0, l1⟩)
  --> q : ℂ;  hq : q ∈ X  ⊢ 0 ≤ pw x (c + ↑l * (T - c)) q
  · rw [pw_lerp]
    --> ⊢ 0 ≤ (1 - l) * pw x c q + l * pw x T q
    have := e.2 q hq
    --> this : 0 ≤ pw x c q
    by_cases n : pw x T q < 0
    --> n : pw x T q < 0
    · have := (le_div_iff₀ (by linarith)).1 (m q (mem_filter.2 ⟨hq, n⟩)); /-> this : l * (pw x c q - pw x T q) ≤ pw x c q -/ linarith
    --> n : ¬pw x T q < 0
    · nlinarith
lemma emp_compact (X x) : IsCompact {c | Emp X x c} := by
  refine (isCompact_closedBall x Rc).of_isClosed_subset ?_ fun c h => mem_closedBall_iff_norm.2 h.1
  --> ⊢ IsClosed {c | Emp X x c}
  simp only [Emp, Set.setOf_and, Set.setOf_forall, pw, dt]
  --> ⊢ IsClosed ({a | ‖a - x‖ ≤ Rc} ∩ ⋂ i ∈ X, {x_1 | 0 ≤ (i - x).re * (i - x).re + (i - x).im * (i - x).im - 2 * ((i - x).re * (x_1 - x).re + (i - x).im * (x_1 - x).im)})
  exact (isClosed_le (by fun_prop) (by fun_prop)).inter (isClosed_iInter fun _ => isClosed_iInter fun _ => isClosed_le (by fun_prop) (by fun_prop))
lemma arc_ord {a b c d : ℝ} (h : a^2+b^2 = c^2+d^2) (k : c < a) (hb : 0 < b) (hd : 0 ≤ d) : 0 ≤ a*d-b*c := by
  have : (a*d-b*c)*(b+d) = (a-c)*((a+c)^2+(b+d)^2)/2 := by linear_combination -(a+c)/2*h
  have k := sub_pos.2 k
  --> k : 0 < a - c
  exact nonneg_of_mul_nonneg_left (by rw [this]; positivity) (by positivity : 0 < b+d)
/-- Any nearby point lies in the sector of a triangle or of an open side. -/
lemma Gen.cover (g : Gen X) (hx : x ∈ X) (hp : p ∈ X) (n : x ≠ p) (hr : ‖p-x‖ < 2*Rc) (na : ¬ Act X x p) :
    ∃ a ∈ X, (∃ b ∈ X, Tri X x a b ∧ 0 ≤ cr (a-x) (p-x) ∧ 0 ≤ cr (p-x) (b-x)) ∨
      (Op X x a ∧ 0 ≤ cr (a-x) (p-x) ∧ 0 ≤ cr (p-x) (cen x a (tO x a)-x)) ∨
      (Op X a x ∧ 0 ≤ cr (p-x) (a-x) ∧ 0 ≤ cr (cen x a (-tO x a)-x) (p-x)) := by
  obtain ⟨c, e, m⟩ := (emp_compact X x).exists_isMaxOn (f := fun c => dt (p-x) (c-x))
    ⟨x, by simp [Emp, Rc_pos.le, pw_eq]⟩ (by unfold dt; /-> ⊢ ContinuousOn (fun c => (p - x).re * (c - x).re + (p - x).im * (c - x).im) {c | Emp X x c} -/ fun_prop)
  --> c : ℂ;  e : c ∈ {c | Emp X x c};  m : IsMaxOn (fun c => dt (p - x) (c - x)) {c | Emp X x c} c
  replace m : ∀ d, Emp X x d → dt (p-x) (d-x) ≤ dt (p-x) (c-x) := fun d h => m h
  change Emp X x c at e
  have r0 := npos n
  --> r0 : 0 < ‖p - x‖
  obtain ⟨u, u0, hu⟩ : ∃ u, 0 < u ∧ u*‖p-x‖ = Rc := ⟨_, div_pos Rc_pos r0, div_mul_cancel₀ _ r0.ne'⟩
  have hT : ‖x+u*(p-x)-x‖ = Rc := by simpa [abs_of_pos u0]
  have k : pw x (x+u*(p-x)) p < 0 := by
    have : pw x (x+u*(p-x)) p = (1-2*u)*‖p-x‖^2 := by rw [nsq]; /-> ⊢ pw x (x + ↑u * (p - x)) p = (1 - 2 * u) * dt (p - x) (p - x) -/ crr
    nlinarith
  obtain ⟨a, ha, l, l0, ka, e', ta⟩ := slide e hT.le hp k
  --> a : ℂ;  ha : a ∈ X;  l : ℝ;  l0 : 0 ≤ l;  ka : pw x (x + ↑u * (p - x)) a < 0
  --> e' : Emp X x (c + ↑l * (x + ↑u * (p - x) - c));  ta : pw x (c + ↑l * (x + ↑u * (p - x) - c)) a = 0
  obtain rfl : l = 0 := by
    have h1 := m _ e'
    --> h1 : dt (p - x) (c + ↑l * (x + ↑u * (p - x) - c) - x) ≤ dt (p - x) (c - x)
    have h2 : pw x c p ≤ pw x (c+l*(x+u*(p-x)-c)) p := by unfold pw; /-> ⊢ dt (p - x) (p - x) - 2 * dt (p - x) (c - x) ≤ dt (p - x) (p - x) - 2 * dt (p - x) (c + ↑l * (x + ↑u * (p - x) - c) - x) -/ linarith
    rw [pw_lerp] at h2
    --> h2 : pw x c p ≤ (1 - l) * pw x c p + l * pw x (x + ↑u * (p - x)) p
    have := e.2 p hp
    --> this : 0 ≤ pw x c p
    nlinarith
  simp only [Complex.ofReal_zero, zero_mul, add_zero] at ta
  --> ta : pw x c a = 0
  have xa : x ≠ a := by rintro rfl; /-> ha : x ∈ X;  ka : pw x (x + ↑u * (p - x)) x < 0;  ta : pw x c x = 0  ⊢ False -/ simp [pw_self] at ka
  have key : ∀ b t, x ≠ b → c = cen x b t → (0 < cr (b-x) (p-x) → t = hi X x b) ∧ (cr (b-x) (p-x) < 0 → t = -hi X b x) := by
    rintro b t n rfl
    --> b : ℂ;  t : ℝ;  n : x ≠ b;  m : ∀ (d : ℂ), Emp X x d → dt (p - x) (d - x) ≤ dt (p - x) (cen x b t - x)
    --> e : Emp X x (cen x b t);  e' : Emp X x (cen x b t + ↑0 * (x + ↑u * (p - x) - cen x b t))
    --> ta : pw x (cen x b t) a = 0
    have A : Act X x b := ⟨n, t, e⟩
    have h0 : ∀ s, dt (p-x) (cen x b s-x) = dt (p-x) (b-x)/2 + s*cr (b-x) (p-x)/2 := fun s => by crr
    have h1 := m _ A.emp
    --> h1 : dt (p - x) (cen x b (hi X x b) - x) ≤ dt (p - x) (cen x b t - x)
    have h2 := m _ (emp_swap.1 A.symm.emp)
    --> h2 : dt (p - x) (cen x b (-hi X b x) - x) ≤ dt (p - x) (cen x b t - x)
    rw [h0, h0] at h1 h2
    --> h1 : dt (p - x) (b - x) / 2 + hi X x b * cr (b - x) (p - x) / 2 ≤ dt (p - x) (b - x) / 2 + t * cr (b - x) (p - x) / 2
    --> h2 : dt (p - x) (b - x) / 2 + -hi X b x * cr (b - x) (p - x) / 2 ≤ dt (p - x) (b - x) / 2 + t * cr (b - x) (p - x) / 2
    obtain ⟨h3, h4⟩ := A.emp_iff.1 e
    --> h3 : t ≤ hi X x b;  h4 : -t ≤ hi X b x
    constructor <;> intro h5 <;> nlinarith only [h1, h2, h3, h4, h5]
  obtain ⟨t, ht⟩ := exists_cen xa ta
  --> t : ℝ;  ht : c = cen x a t
  have A : Act X x a := ⟨xa, t, ht ▸ e⟩
  have arc : ‖c-x‖ = Rc → ∀ s : ℝ, s^2 = 1 → 0 < s*cr (a-x) (p-x) → 0 ≤ s*t → 0 ≤ s*cr (p-x) (c-x) := by
    intro h s s1 s2 s3
    --> h : ‖c - x‖ = Rc;  s : ℝ;  s1 : s ^ 2 = 1;  s2 : 0 < s * cr (a - x) (p - x);  s3 : 0 ≤ s * t
    have r1 := npos xa
    --> r1 : 0 < ‖a - x‖
    have L : ∀ z, dt (a-x) z^2+(s*cr (a-x) z)^2 = ‖a-x‖^2*‖z‖^2 := fun z => by rw [mul_pow, s1, nsq, nsq]; /-> z : ℂ  ⊢ dt (a - x) z ^ 2 + 1 * cr (a - x) z ^ 2 = dt (a - x) (a - x) * dt z z -/ crr
    have := arc_ord ((L (x+u*(p-x)-x)).trans (by rw [L (c-x), h, hT])) (by unfold pw at ka ta; /-> ka : dt (a - x) (a - x) - 2 * dt (a - x) (x + ↑u * (p - x) - x) < 0;  ta : dt (a - x) (a - x) - 2 * dt (a - x) (c - x) = 0  ⊢ dt (a - x) (c - x) < dt (a - x) (x + ↑u * (p - x) - x) -/ linarith)
      ((mul_pos u0 s2).trans_eq (by crr)) ((show 0 ≤ s*t*‖a-x‖^2/2 by positivity).trans_eq (by rw [ht, nsq]; /-> ⊢ s * t * dt (a - x) (a - x) / 2 = s * cr (a - x) (cen x a t - x) -/ crr))
    --> this : 0 ≤ dt (a - x) (x + ↑u * (p - x) - x) * (s * cr (a - x) (c - x)) - s * cr (a - x) (x + ↑u * (p - x) - x) * dt (a - x) (c - x)
    exact nonneg_of_mul_nonneg_left (this.trans_eq (by rw [nsq]; crr)) (by positivity : 0 < u*‖a-x‖^2)
  have t0 : 0 ≤ tO x a := sqrt_nonneg _
  rcases (g x hx a ha p hp xa n.symm (by rintro rfl; exact na A)).1.lt_or_gt with s | s
  --> s : cr (a - x) (p - x) < 0
  · have t1 := (key a t xa ht).2 s
    --> t1 : t = -hi X a x
    rcases A.symm.cases with ⟨o, h⟩ | ⟨b, hb, o, h⟩ <;> rw [h] at t1 <;> subst t1
    --> o : Op X a x;  h : hi X a x = tO a x;  ht : c = cen x a (-tO a x)
    --> arc : ‖c - x‖ = Rc → ∀ (s : ℝ), s ^ 2 = 1 → 0 < s * cr (a - x) (p - x) → 0 ≤ s * -tO a x → 0 ≤ s * cr (p - x) (c - x)
    · rw [tO_swap x a] at ht arc
      --> ht : c = cen x a (-tO x a)
      --> arc : ‖c - x‖ = Rc → ∀ (s : ℝ), s ^ 2 = 1 → 0 < s * cr (a - x) (p - x) → 0 ≤ s * -tO x a → 0 ≤ s * cr (p - x) (c - x)
      have := arc (by rw [ht, ← sq_eq_sq₀ (norm_nonneg _) Rc_pos.le, ← A.rad, cen_nsq, cen_nsq]; ring) (-1) (by simp) (by linarith) (by linarith)
      --> this : 0 ≤ -1 * cr (p - x) (c - x)
      exact ⟨a, ha, .inr (.inr ⟨o, by rw [cr_swap]; linarith, by rw [cr_swap, ← ht]; /-> ⊢ 0 ≤ -cr (p - x) (c - x) -/ linarith⟩)⟩
    --> b : ℂ;  hb : b ∈ X;  o : Tri X a x b;  h : hi X a x = tc a x b;  ht : c = cen x a (-tc a x b)
    --> arc : ‖c - x‖ = Rc → ∀ (s : ℝ), s ^ 2 = 1 → 0 < s * cr (a - x) (p - x) → 0 ≤ s * -tc a x b → 0 ≤ s * cr (p - x) (c - x)
    · refine ⟨b, hb, .inl ⟨a, ha, o.cyc, not_lt.1 fun w => ?_, by rw [cr_swap]; /-> ⊢ 0 ≤ -cr (a - x) (p - x) -/ linarith⟩⟩
      --> w : cr (b - x) (p - x) < 0  ⊢ False
      rw [← cen_swap, ← cc, ← cc_cyc o.1.ne'] at ht
      --> ht : c = cc x b a
      have n := cr_ne o.cyc.1.ne'
      --> n : x ≠ b ∧ a ≠ x ∧ a ≠ b
      have B := o.cyc.act.symm
      --> B : Act X b x
      have := g.tight hb hx ha B n.2.2 n.2.1 (by rwa [cen_swap, pw_base (pw_cen_self ..), ← (key b _ n.1 ht).2 w, ← cc, ← ht])
      --> this : ¬Op X b x ∧ ∀ q ∈ X, Tri X b x q → a = q
      obtain ⟨q, hq, o'⟩ := (act_iff.1 B).resolve_left this.1
      --> q : ℂ;  hq : q ∈ X;  o' : Tri X b x q
      obtain rfl := this.2 q hq o'
      --> hq : a ∈ X;  o' : Tri X b x a
      linarith [o'.cyc.1, o.cyc.1, cr_swap (a-x) (b-x)]
  --> s : 0 < cr (a - x) (p - x)
  · have t1 := (key a t xa ht).1 s
    --> t1 : t = hi X x a
    rcases A.cases with ⟨o, h⟩ | ⟨b, hb, o, h⟩ <;> rw [h] at t1 <;> subst t1
    --> o : Op X x a;  h : hi X x a = tO x a;  ht : c = cen x a (tO x a)
    --> arc : ‖c - x‖ = Rc → ∀ (s : ℝ), s ^ 2 = 1 → 0 < s * cr (a - x) (p - x) → 0 ≤ s * tO x a → 0 ≤ s * cr (p - x) (c - x)
    · have := arc (by rw [ht, A.rad]) 1 (by simp) (by linarith) (by linarith)
      --> this : 0 ≤ 1 * cr (p - x) (c - x)
      exact ⟨a, ha, .inr (.inl ⟨o, s.le, by rw [← ht]; /-> ⊢ 0 ≤ cr (p - x) (c - x) -/ linarith⟩)⟩
    --> b : ℂ;  hb : b ∈ X;  o : Tri X x a b;  h : hi X x a = tc x a b;  ht : c = cen x a (tc x a b)
    --> arc : ‖c - x‖ = Rc → ∀ (s : ℝ), s ^ 2 = 1 → 0 < s * cr (a - x) (p - x) → 0 ≤ s * tc x a b → 0 ≤ s * cr (p - x) (c - x)
    · refine ⟨a, ha, .inl ⟨b, hb, o, s.le, not_lt.1 fun w => ?_⟩⟩
      --> w : cr (p - x) (b - x) < 0  ⊢ False
      have n := cr_ne o.1.ne'
      --> n : x ≠ a ∧ b ≠ x ∧ b ≠ a
      obtain ⟨t, ht'⟩ := exists_cen (c := c) n.2.1.symm (ht ▸ pw_cc o.1.ne')
      --> ht' : c = cen x b t
      have B := o.cyc.cyc.act.symm
      --> B : Act X x b
      have := g.tight hx hb ha B n.1.symm n.2.2.symm (by rwa [← (key b _ n.2.1.symm ht').1 (by rw [cr_swap]; linarith), ← ht'])
      --> this : ¬Op X x b ∧ ∀ q ∈ X, Tri X x b q → a = q
      obtain ⟨q, hq, o'⟩ := (act_iff.1 B).resolve_left this.1
      --> q : ℂ;  hq : q ∈ X;  o' : Tri X x b q
      obtain rfl := this.2 q hq o'
      --> hq : a ∈ X;  o' : Tri X x b a
      linarith [o'.1, o.1, cr_swap (a-x) (b-x)]

lemma sin_atan (t : ℝ) : sin (arctan t) = t*cos (arctan t) := by rw [sin_arctan, cos_arctan]; ring
lemma cen_polar (x a t) : a-x = (cen x a t-x)*(2*cos (arctan t) : ℝ)*ex (-arctan t) := by
  have h := sin_sq_add_cos_sq (arctan t)
  --> h : sin (arctan t) ^ 2 + cos (arctan t) ^ 2 = 1
  rw [sin_atan] at h
  --> h : (t * cos (arctan t)) ^ 2 + cos (arctan t) ^ 2 = 1
  apply Complex.ext <;> crd <;> rw [cos_neg, sin_neg, sin_atan]
  · linear_combination (x.re-a.re)*h
  · linear_combination (x.im-a.im)*h
lemma cen_len (x a t) : ‖a-x‖ = 2*‖cen x a t-x‖*cos (arctan t) := by
  rw [cen_polar x a t, norm_mul, norm_mul, ex_norm, Complex.norm_of_nonneg (by linarith [cos_arctan_pos t])]; /-> ⊢ ‖cen x a t - x‖ * (2 * cos (arctan t)) * 1 = 2 * ‖cen x a t - x‖ * cos (arctan t) -/ ring
def Bt (x a b : ℂ) : ℝ := arctan (tc x a b)
def Rad (x a b : ℂ) : ℝ := ‖cc x a b - x‖
lemma Rad_cyc (h : cr (a-x) (b-x) ≠ 0) : Rad a b x = Rad x a b := by
  rw [Rad, cc_cyc h]; /-> ⊢ ‖cc x a b - a‖ = Rad x a b -/ exact pw_zero.1 (pw_cen_self ..)
lemma cc_snd (h : cr (a-x) (b-x) ≠ 0) : cc x a b = cen x b (-tc b x a) := by
  rw [← cen_swap, ← cc]; /-> ⊢ cc x a b = cc b x a -/ exact cc_cyc (by rwa [← cr_cyc])
lemma polar1 (x a b) : a-x = (cc x a b-x)*(2*cos (Bt x a b) : ℝ)*ex (-Bt x a b) := cen_polar ..
lemma polar2 (h : cr (a-x) (b-x) ≠ 0) : b-x = (cc x a b-x)*(2*cos (Bt b x a) : ℝ)*ex (Bt b x a) := by
  rw [cc_snd h, cen_polar x b (-tc b x a), arctan_neg, cos_neg, neg_neg]; /-> ⊢ (cen x b (-tc b x a) - x) * ↑(2 * cos (arctan (tc b x a))) * ex (arctan (tc b x a)) = (cen x b (-tc b x a) - x) * ↑(2 * cos (Bt b x a)) * ex (Bt b x a) -/ rfl
lemma len1 (x a b) : ‖a-x‖ = 2*Rad x a b*cos (Bt x a b) := cen_len ..
lemma len2 (h : cr (a-x) (b-x) ≠ 0) : ‖b-x‖ = 2*Rad x a b*cos (Bt b x a) := by
  rw [Rad, cc_snd h, cen_len x b (-tc b x a), arctan_neg, cos_neg]; /-> ⊢ 2 * ‖cen x b (-tc b x a) - x‖ * cos (arctan (tc b x a)) = 2 * ‖cen x b (-tc b x a) - x‖ * cos (Bt b x a) -/ rfl
lemma Bt_sum (h : 0 < cr (a-x) (b-x)) : Bt x a b + Bt b x a + Bt a b x = π/2 := by
  have e1 := cr_cyc x a b
  --> e1 : cr (b - a) (x - a) = cr (a - x) (b - x)
  have e2 := (cr_cyc b x a).symm
  --> e2 : cr (x - b) (a - b) = cr (a - x) (b - x)
  have h1 : tc x a b*tc b x a+tc x a b*tc a b x+tc b x a*tc a b x = 1 := by
    unfold tc; rw [e1, e2]; field_simp; /-> ⊢ dt (b - x) (b - a) * (dt (a - b) (a - x) + dt (x - a) (x - b)) + dt (a - b) (a - x) * dt (x - a) (x - b) = cr (a - x) (b - x) ^ 2 -/ crr
  have h2 : -tc b x a < tc x a b := by
    unfold tc; rw [e2, ← neg_div]; gcongr
    --> ⊢ -dt (a - b) (a - x) < dt (b - x) (b - a)
    have := pow_pos (npos (cr_ne h.ne').2.2) 2
    --> this : 0 < ‖a - b‖ ^ 2
    rw [nsq] at this; revert this; crd; intro; /-> this✝ : 0 < (a.re - b.re) * (a.re - b.re) + (a.im - b.im) * (a.im - b.im)  ⊢ -((a.re - b.re) * (a.re - x.re) + (a.im - b.im) * (a.im - x.im)) < (b.re - x.re) * (b.re - a.re) + (b.im - x.im) * (b.im - a.im) -/ linarith
  have h3 := arctan_strictMono h2
  --> h3 : arctan (-tc b x a) < arctan (tc x a b)
  rw [arctan_neg] at h3
  --> h3 : -arctan (tc b x a) < arctan (tc x a b)
  unfold Bt
  --> ⊢ arctan (tc x a b) + arctan (tc b x a) + arctan (tc a b x) = π / 2
  generalize tc x a b = u, tc b x a = v, tc a b x = w at *
  --> u v w : ℝ;  h1 : u * v + u * w + v * w = 1;  h2 : -v < u;  h3 : -arctan v < arctan u
  --> ⊢ arctan u + arctan v + arctan w = π / 2
  rw [← sub_eq_zero, ← sin_eq_zero_iff_of_lt_of_lt (by linarith [neg_pi_div_two_lt_arctan w])
    (by linarith [arctan_lt_pi_div_two u, arctan_lt_pi_div_two v, arctan_lt_pi_div_two w])]
  --> ⊢ sin (arctan u + arctan v + arctan w - π / 2) = 0
  simp only [sin_sub_pi_div_two, cos_add, sin_add, sin_atan]
  --> ⊢ -((cos (arctan u) * cos (arctan v) - u * cos (arctan u) * (v * cos (arctan v))) * cos (arctan w) - (u * cos (arctan u) * cos (arctan v) + cos (arctan u) * (v * cos (arctan v))) * (w * cos (arctan w))) = 0
  linear_combination cos (arctan u)*cos (arctan v)*cos (arctan w)*h1
def Ok (R β : ℝ) : Prop := -(π/2) < β ∧ β < π/2 ∧ 1.5 ≤ 2*R*cos β
def Valid (R β₁ β₂ β₃ : ℝ) : Prop := R ≤ Rc ∧ β₁+β₂+β₃ = π/2 ∧ Ok R β₁ ∧ Ok R β₂ ∧ Ok R β₃
lemma Tri.ok (h : Tri X x a b) (s : Sepd X) (hx : x ∈ X) (ha : a ∈ X) : Ok (Rad x a b) (Bt x a b) :=
  ⟨neg_pi_div_two_lt_arctan _, arctan_lt_pi_div_two _, len1 x a b ▸ s x hx a ha h.act.1⟩
lemma Tri.valid (h : Tri X x a b) (s : Sepd X) (hx : x ∈ X) (ha : a ∈ X) (hb : b ∈ X) :
    Valid (Rad x a b) (Bt x a b) (Bt b x a) (Bt a b x) :=
  ⟨h.2.1, Bt_sum h.1, h.ok s hx ha, Rad_cyc h.cyc.cyc.1.ne' ▸ h.cyc.cyc.ok s hb hx, Rad_cyc h.1.ne' ▸ h.cyc.ok s ha hb⟩
lemma sum_cyc (X : Finset ℂ) (F : ℂ → ℂ → ℂ → ℝ)
    (h : ∀ x ∈ X, ∀ a ∈ X, ∀ b ∈ X, Tri X x a b → 0 ≤ F x a b + F a b x + F b x a) :
    0 ≤ ∑ x ∈ X, ∑ a ∈ X, ∑ b ∈ X, if Tri X x a b then F x a b else 0 := by
  have e : ∀ F : ℂ → ℂ → ℂ → ℝ, (∑ x ∈ X, ∑ a ∈ X, ∑ b ∈ X, if Tri X x a b then F a b x else 0) = ∑ x ∈ X, ∑ a ∈ X, ∑ b ∈ X, if Tri X x a b then F x a b else 0 := fun F => by
    --> h : ∀ x ∈ X, ∀ a ∈ X, ∀ b ∈ X, Tri X x a b → 0 ≤ F✝ x a b + F✝ a b x + F✝ b x a
    --> ⊢ (∑ x ∈ X, ∑ a ∈ X, ∑ b ∈ X, if Tri X x a b then F a b x else 0) = …
    rw [sum_comm]; refine sum_congr rfl fun a _ => ?_
    --> a : ℂ;  x✝ : a ∈ X  ⊢ (∑ x ∈ X, …) = ∑ a_1 ∈ X, ∑ b ∈ X, if Tri X a a_1 b then F a a_1 b else 0
    rw [sum_comm]; /-> ⊢ (∑ y ∈ X, ∑ x ∈ X, if Tri X x a y then F a y x else 0) = … -/ simp only [tri_cyc X _ a]
  have : 0 ≤ ∑ x ∈ X, ∑ a ∈ X, ∑ b ∈ X, ((if Tri X x a b then F x a b else 0) + (if Tri X x a b then F a b x else 0) + if Tri X x a b then F b x a else 0) :=
    sum_nonneg fun x hx => sum_nonneg fun a ha => sum_nonneg fun b hb => by
      --> x : ℂ;  hx : x ∈ X;  a : ℂ;  ha : a ∈ X;  b : ℂ;  hb : b ∈ X
      --> ⊢ 0 ≤ ((if Tri X x a b then F x a b else 0) + if Tri X x a b then F a b x else 0) + if Tri X x a b then F b x a else 0
      split_ifs with k
      --> k : Tri X x a b  ⊢ 0 ≤ F x a b + F a b x + F b x a
      exacts [h x hx a ha b hb k, by simp]
  simp only [sum_add_distrib] at this
  --> this : 0 ≤ ((∑ x ∈ X, ∑ x_1 ∈ X, ∑ x_2 ∈ X, if Tri X x x_1 x_2 then F x x_1 x_2 else 0) + ∑ x ∈ X, ∑ x_1 ∈ X, ∑ x_2 ∈ X, if Tri X x x_1 x_2 then F x_1 x_2 x else 0) + ∑ x ∈ X, ∑ x_1 ∈ X, ∑ x_2 ∈ X, if Tri X x x_1 x_2 then F x_2 x x_1 else 0
  linarith [e F, e fun x a b => F a b x]
end He
end

/-! ## A discontinuous vector field, and integration by parts -/
noncomputable section
open MeasureTheory Real Finset Filter Topology
namespace He
open Classical
def NP {α} [MeasureSpace α] (f : α → ℝ) : Prop := Integrable f ∧ ∫ x, f x ≤ 0
section
variable {α : Type*} [MeasureSpace α] {f g : α → ℝ}
lemma NP.zero : NP fun _ : α => 0 := by simp [NP]
lemma NP.add (h : NP f) (k : NP g) : NP fun x => f x+g x :=
  ⟨h.1.add k.1, by rw [integral_add h.1 k.1]; /-> ⊢ (∫ (a : α), f a) + ∫ (a : α), g a ≤ 0 -/ linarith [h.2, k.2]⟩
lemma NP.sum {ι} {s : Finset ι} {f : ι → α → ℝ} (h : ∀ i ∈ s, NP (f i)) : NP fun x => ∑ i ∈ s, f i x :=
  ⟨integrable_finset_sum _ fun i k => (h i k).1, by rw [integral_finset_sum _ fun i k => (h i k).1]; /-> ⊢ ∑ i ∈ s, ∫ (a : α), f i a ≤ 0 -/ exact sum_nonpos fun i k => (h i k).2⟩
lemma NP.ae (h : NP f) (k : f =ᵐ[volume] g) : NP g := ⟨h.1.congr k, integral_congr_ae k ▸ h.2⟩
lemma NP.congr (h : NP f) (k : ∀ x, f x = g x) : NP g := h.ae (.of_forall k)
lemma NP.third (h : NP f) : NP fun x => f x/3 := ⟨h.1.div_const _, by rw [integral_div]; /-> ⊢ (∫ (a : α), f a) / 3 ≤ 0 -/ linarith [h.2]⟩
lemma NP.ite {p : Prop} [Decidable p] (h : p → NP f) : NP fun x => if p then f x else 0 := by
  split_ifs with k
  --> k : p  ⊢ NP fun x => f x
  exacts [h k, .zero]
end
def dv (F : ℂ → ℂ) (y : ℂ) : ℝ := (fderiv ℝ F y 1).re + (fderiv ℝ F y Complex.I).im
def gr (φ : ℂ → ℝ) (y : ℂ) : ℂ := fderiv ℝ φ y 1 + fderiv ℝ φ y Complex.I * Complex.I
variable {F : ℂ → ℂ} {X : Finset ℂ} {x y a b c p : ℂ} {φ : ℂ → ℝ}
lemma int_bdd {f : ℂ → ℝ} {Ω : Set ℂ} (b : Bornology.IsBounded Ω) (h : Continuous f) : IntegrableOn f Ω :=
  (h.continuousOn.integrableOn_compact b.isCompact_closure).mono_set subset_closure
lemma dv_cont (h : ContDiff ℝ 1 F) : Continuous (dv F) := by
  have := h.continuous_fderiv one_ne_zero
  --> this : Continuous (fderiv ℝ F)
  unfold dv; generalize fderiv ℝ F = L at *; /-> L : ℂ → ℂ →L[ℝ] ℂ;  this : Continuous L  ⊢ Continuous fun y => ((L y) 1).re + ((L y) Complex.I).im -/ fun_prop
/-- A field that maps a set into itself has nonpositive total divergence there. -/
lemma flow {Ω : Set ℂ} {K} (h : ContDiff ℝ 1 F) (l : LipschitzWith K F) (m : MeasurableSet Ω) (b : Bornology.IsBounded Ω)
    (e : ∀ᶠ t : ℝ in 𝓝[>] 0, ∀ y ∈ Ω, y+t • F y ∈ Ω) : ∫ y in Ω, dv F y ≤ 0 := by
  have c1 := dv_cont h
  --> c1 : Continuous (dv F)
  let J := fun y => cr (fderiv ℝ F y 1) (fderiv ℝ F y Complex.I)
  have c2 : Continuous J := by
    have := h.continuous_fderiv one_ne_zero
    --> this : Continuous (fderiv ℝ F)
    simp only [J, cr]; generalize fderiv ℝ F = L at this; /-> L : ℂ → ℂ →L[ℝ] ℂ;  this : Continuous L  ⊢ Continuous fun y => ((L y) 1).re * ((L y) Complex.I).im - ((L y) 1).im * ((L y) Complex.I).re -/ fun_prop
  have T : ∀ A B : ℝ, Tendsto (fun t => A+t*B) (𝓝[>] 0) (𝓝 A) := fun A B =>
    (Continuous.tendsto' (by fun_prop) 0 A (by simp)).mono_left nhdsWithin_le_nhds
  refine le_of_tendsto (T _ (∫ y in Ω, J y)) ?_
  --> ⊢ ∀ᶠ (c : ℝ) in 𝓝[>] 0, (∫ (y : ℂ) in Ω, dv F y) + c * ∫ (y : ℂ) in Ω, J y ≤ 0
  filter_upwards [e, self_mem_nhdsWithin, (T 0 K).eventually_lt_const one_pos] with t e (t0 : 0 < t) t1
  --> t : ℝ;  e : ∀ y ∈ Ω, y + t • F y ∈ Ω;  t0 : 0 < t;  t1 : 0 + t * ↑K < 1
  --> ⊢ (∫ (y : ℂ) in Ω, dv F y) + t * ∫ (y : ℂ) in Ω, J y ≤ 0
  have E := integral_image_eq_integral_abs_det_fderiv_smul volume m (f := fun y => y+t • F y)
    (fun y _ => ((hasFDerivAt_id y).add ((h.differentiable one_ne_zero y).hasFDerivAt.const_smul t)).hasFDerivWithinAt)
    (fun u _ v _ k => by
      --> u : ℂ;  x✝¹ : u ∈ Ω;  v : ℂ;  x✝ : v ∈ Ω;  k : (fun y => y + t • F y) u = (fun y => y + t • F y) v
      --> ⊢ u = v
      have h1 : ‖v-u‖ = ‖t • (F u-F v)‖ := by congr 1; rw [smul_sub]; /-> ⊢ v - u = t • F u - t • F v -/ linear_combination -k
      rw [norm_smul, norm_of_nonneg t0.le, norm_sub_rev (F u)] at h1
      --> h1 : ‖v - u‖ = t * ‖F v - F u‖
      have h2 := l.norm_sub_le v u
      --> h2 : ‖F v - F u‖ ≤ ↑K * ‖v - u‖
      by_contra n
      --> n : ¬u = v  ⊢ False
      nlinarith [npos n]) (fun _ => (1:ℝ))
  --> E : ∫ (x : ℂ) in (fun y => y + t • F y) '' Ω, 1 = ∫ (x : ℂ) in Ω, |(ContinuousLinearMap.id ℝ ℂ + t • fderiv ℝ F x).det| • 1
  have h1 : ∫ y in (fun y => y+t • F y) '' Ω, (1:ℝ) ≤ ∫ y in Ω, (1:ℝ) :=
    setIntegral_mono_set (int_bdd b continuous_const) (.of_forall fun _ => zero_le_one) (Set.image_subset_iff.2 e).eventuallyLE
  have D : ∀ y, (ContinuousLinearMap.id ℝ ℂ + t • fderiv ℝ F y).det = 1+t*(dv F y+t*J y) := fun y => by
    --> y : ℂ  ⊢ (ContinuousLinearMap.id ℝ ℂ + t • fderiv ℝ F y).det = 1 + t * (dv F y + t * J y)
    rw [ContinuousLinearMap.det, ← LinearMap.det_toMatrix Complex.basisOneI, Matrix.det_fin_two]
    simp [LinearMap.toMatrix_apply, dv, J, cr]; /-> ⊢ (1 + t * ((fderiv ℝ F y) 1).re) * (1 + t * ((fderiv ℝ F y) Complex.I).im) - t * ((fderiv ℝ F y) Complex.I).re * (t * ((fderiv ℝ F y) 1).im) = 1 + t * (((fderiv ℝ F y) 1).re + ((fderiv ℝ F y) Complex.I).im + t * (((fderiv ℝ F y) 1).re * ((fderiv ℝ F y) Complex.I).im - ((fderiv ℝ F y) 1).im * ((fderiv ℝ F y) Complex.I).re)) -/ ring
  simp only [E, D, smul_eq_mul, mul_one] at h1
  --> h1 : ∫ (x : ℂ) in Ω, |1 + t * (dv F x + t * J x)| ≤ ∫ (y : ℂ) in Ω, 1
  have h2 := ((le_abs_self _).trans abs_integral_le_integral_abs).trans h1
  --> h2 : ∫ (a : ℂ) in Ω, 1 + t * (dv F a + t * J a) ≤ ∫ (y : ℂ) in Ω, 1
  rw [integral_add, integral_const_mul, integral_add, integral_const_mul] at h2
  --> h2 : (∫ (a : ℂ) in Ω, 1) + t * ((∫ (a : ℂ) in Ω, dv F a) + t * ∫ (a : ℂ) in Ω, J a) ≤ ∫ (y : ℂ) in Ω, 1
  · nlinarith only [h2, t0]
  --> h2 : (∫ (a : ℂ) in Ω, 1) + t * ∫ (a : ℂ) in Ω, dv F a + t * J a ≤ ∫ (y : ℂ) in Ω, 1
  --> ⊢ Integrable (dv F) (volume.restrict Ω)
  all_goals exact int_bdd b (by fun_prop)
lemma NP.on {Ω : Set ℂ} (h : ContDiff ℝ 1 F) (m : MeasurableSet Ω) (b : Bornology.IsBounded Ω) (k : ∫ y in Ω, dv F y ≤ 0) : NP (Ω.indicator (dv F)) :=
  ⟨(int_bdd b (dv_cont h)).integrable_indicator m, by rwa [integral_indicator m]⟩
lemma disc (h : ContDiff ℝ 1 F) (s : HasCompactSupport F) (k : ∀ y, pw a c y = 0 → 0 ≤ dt (c-y) (F y)) (n : a ≠ c) :
    NP fun y => if pw a c y ≤ 0 then dv F y else 0 := by
  have e : ∀ y, y ∈ Metric.closedBall c ‖c-a‖ ↔ pw a c y ≤ 0 := fun y => by
    --> y : ℂ  ⊢ y ∈ Metric.closedBall c ‖c - a‖ ↔ pw a c y ≤ 0
    rw [mem_closedBall_iff_norm', pw_eq, sub_nonpos, sq_le_sq₀] <;> positivity
  refine (NP.on (Ω := Metric.closedBall c ‖c-a‖) h measurableSet_closedBall Metric.isBounded_closedBall ?_).congr fun y => by simp only [Set.indicator_apply, e]
  --> ⊢ ∫ (y : ℂ) in Metric.closedBall c ‖c - a‖, dv F y ≤ 0
  have cp := isCompact_closedBall c ‖c-a‖
  --> cp : IsCompact (Metric.closedBall c ‖c - a‖)
  generalize Metric.closedBall c ‖c-a‖ = Ω at *
  --> Ω : Set ℂ;  e : ∀ (y : ℂ), y ∈ Ω ↔ pw a c y ≤ 0;  cp : IsCompact Ω  ⊢ ∫ (y : ℂ) in Ω, dv F y ≤ 0
  obtain ⟨K, l⟩ := h.lipschitzWith_of_hasCompactSupport s one_ne_zero
  --> K : NNReal;  l : LipschitzWith K F
  have cF := h.continuous
  --> cF : Continuous F
  refine le_of_tendsto (x := 𝓝[>] 0) ((Continuous.tendsto' (f := fun d : ℝ => (∫ y in Ω, dv F y) - d*∫ y in Ω, (2:ℝ)) (by fun_prop) 0 _ (by simp)).mono_left nhdsWithin_le_nhds) ?_
  --> ⊢ ∀ᶠ (c : ℝ) in 𝓝[>] 0, (∫ (y : ℂ) in Ω, dv F y) - c * ∫ (y : ℂ) in Ω, 2 ≤ 0
  filter_upwards [self_mem_nhdsWithin] with d (d0 : 0 < d)
  --> d : ℝ;  d0 : 0 < d  ⊢ (∫ (y : ℂ) in Ω, dv F y) - d * ∫ (y : ℂ) in Ω, 2 ≤ 0
  have := flow (F := fun y => F y+d • (c-y)) (by fun_prop) (l.add ((lipschitzWith_smul d).comp ((LipschitzWith.const c).sub .id))) cp.measurableSet cp.isBounded ?_
  --> this : ∫ (y : ℂ) in Ω, dv (fun y => F y + d • (c - y)) y ≤ 0
  · have D : ∀ y, dv (fun y => F y+d • (c-y)) y = dv F y-d*2 := fun y => by
      --> y : ℂ  ⊢ dv (fun y => F y + d • (c - y)) y = dv F y - d * 2
      have : HasFDerivAt (fun y => F y+d • (c-y)) _ y := (h.differentiable one_ne_zero y).hasFDerivAt.add (((hasFDerivAt_id y).const_sub c).const_smul d)
      --> this : HasFDerivAt (fun y => F y + d • (c - y)) (fderiv ℝ F y + d • -ContinuousLinearMap.id ℝ ℂ) y
      rw [dv, this.fderiv]; simp [dv]; /-> ⊢ ((fderiv ℝ F y) 1).re + -d + (((fderiv ℝ F y) Complex.I).im + -d) = ((fderiv ℝ F y) 1).re + ((fderiv ℝ F y) Complex.I).im - d * 2 -/ ring
    simp only [D] at this
    --> this : ∫ (y : ℂ) in Ω, dv F y - d * 2 ≤ 0
    rwa [integral_sub (int_bdd cp.isBounded (dv_cont h)) (int_bdd cp.isBounded continuous_const), integral_const_mul] at this
  --> ⊢ ∀ᶠ (t : ℝ) in 𝓝[>] 0, ∀ y ∈ Ω, y + t • (F y + d • (c - y)) ∈ Ω
  suffices ∀ᶠ t : ℝ in 𝓝 0, ∀ y ∈ Ω, 0 < t → y ∈ Ω → y+t • (F y+d • (c-y)) ∈ Ω from
    eventually_nhdsWithin_iff.2 (this.mono fun t h t0 y hy => h y hy t0 hy)
  refine cp.eventually_forall_of_forall_eventually fun y hy => ?_
  --> y : ℂ;  hy : y ∈ Ω
  --> ⊢ ∀ᶠ (z : ℝ × ℂ) in 𝓝 (0, y), 0 < z.1 → z.2 ∈ Ω → z.2 + z.1 • (F z.2 + d • (c - z.2)) ∈ Ω
  simp only [e] at hy ⊢
  --> hy : pw a c y ≤ 0
  --> ⊢ ∀ᶠ (z : ℝ × ℂ) in 𝓝 (0, y), 0 < z.1 → pw a c z.2 ≤ 0 → pw a c (z.2 + z.1 • (F z.2 + d • (c - z.2))) ≤ 0
  rcases hy.lt_or_eq with hy | hy
  --> hy : pw a c y < 0
  · have : Continuous fun z : ℝ × ℂ => pw a c (z.2+z.1 • (F z.2+d • (c-z.2))) := by unfold pw dt; /-> ⊢ Continuous fun z => (z.2 + z.1 • (F z.2 + d • (c - z.2)) - a).re * (z.2 + z.1 • (F z.2 + d • (c - z.2)) - a).re + (z.2 + z.1 • (F z.2 + d • (c - z.2)) - a).im * (z.2 + z.1 • (F z.2 + d • (c - z.2)) - a).im - 2 * ((z.2 + z.1 • (F z.2 + d • (c - z.2)) - a).re * (c - a).re + (z.2 + z.1 • (F z.2 + d • (c - z.2)) - a).im * (c - a).im) -/ fun_prop
    filter_upwards [(this.tendsto (0, y)).eventually_lt_const (u := 0) (by simpa)] with z hz _ _ using hz.le
  --> hy : pw a c y = 0
  · have : Continuous fun z : ℝ × ℂ => z.1*dt (F z.2+d • (c-z.2)) (F z.2+d • (c-z.2))-2*dt (c-z.2) (F z.2)-2*d*‖c-z.2‖^2 := by unfold dt; /-> ⊢ Continuous fun z => z.1 * ((F z.2 + d • (c - z.2)).re * (F z.2 + d • (c - z.2)).re + (F z.2 + d • (c - z.2)).im * (F z.2 + d • (c - z.2)).im) - 2 * ((c - z.2).re * (F z.2).re + (c - z.2).im * (F z.2).im) - 2 * d * ‖c - z.2‖ ^ 2 -/ fun_prop
    filter_upwards [(this.tendsto (0, y)).eventually_lt_const (u := 0) (by
      --> ⊢ (0, y).1 * dt (F (0, y).2 + d • (c - (0, y).2)) (F (0, y).2 + d • (c - (0, y).2)) - 2 * dt (c - (0, y).2) (F (0, y).2) - 2 * d * ‖c - (0, y).2‖ ^ 2 < 0
      simp only [pw_zero.1 hy]; nlinarith [k y hy, pow_pos (npos n) 2])] with z hz t0 h1
    --> z : ℝ × ℂ
    --> hz : z.1 * dt (F z.2 + d • (c - z.2)) (F z.2 + d • (c - z.2)) - 2 * dt (c - z.2) (F z.2) - 2 * d * ‖c - z.2‖ ^ 2 < 0
    --> t0 : 0 < z.1;  h1 : pw a c z.2 ≤ 0
    exact le_of_eq_of_le (by rw [nsq]; crr) (add_nonpos h1 (mul_neg_of_pos_of_neg t0 hz).le)

lemma dv_dir {N : ℂ} (d : DifferentiableAt ℝ F x) (n : N ≠ 0) (Z : ℂ → ℂ)
    (h : ∀ w, HasDerivAt (fun s : ℝ => F (x+s*(N*w))) (N*Z w) 0) : dv F x = (Z 1).re+(Z Complex.I).im := by
  have e : ∀ w, N*Z w = (N*w).re • fderiv ℝ F x 1+(N*w).im • fderiv ℝ F x Complex.I := fun w => by
    --> w : ℂ  ⊢ N * Z w = (N * w).re • (fderiv ℝ F x) 1 + (N * w).im • (fderiv ℝ F x) Complex.I
    rw [(h w).unique (d.hasFDerivAt.hasLineDerivAt (N*w)), ← map_smul, ← map_smul, ← map_add]; congr 1; /-> ⊢ N * w = (N * w).re • 1 + (N * w).im • Complex.I -/ crr
  apply mul_left_cancel₀ (pow_ne_zero 2 (norm_ne_zero_iff.2 n))
  --> ⊢ ‖N‖ ^ 2 * dv F x = ‖N‖ ^ 2 * ((Z 1).re + (Z Complex.I).im)
  trans dt N (N*Z 1)+cr N (N*Z Complex.I)
  --> ⊢ ‖N‖ ^ 2 * dv F x = dt N (N * Z 1) + cr N (N * Z Complex.I)
  · rw [e, e, nsq, dv]; /-> ⊢ dt N N * (((fderiv ℝ F x) 1).re + ((fderiv ℝ F x) Complex.I).im) = dt N ((N * 1).re • (fderiv ℝ F x) 1 + (N * 1).im • (fderiv ℝ F x) Complex.I) + cr N ((N * Complex.I).re • (fderiv ℝ F x) 1 + (N * Complex.I).im • (fderiv ℝ F x) Complex.I) -/ crr
  --> ⊢ dt N (N * Z 1) + cr N (N * Z Complex.I) = ‖N‖ ^ 2 * ((Z 1).re + (Z Complex.I).im)
  · rw [nsq]; /-> ⊢ dt N (N * Z 1) + cr N (N * Z Complex.I) = dt N N * ((Z 1).re + (Z Complex.I).im) -/ crr
lemma dv_mul (d : DifferentiableAt ℝ F x) (e : DifferentiableAt ℝ φ x) :
    dv (fun y => φ y^2 • F y) x = 2*φ x*dt (gr φ x) (F x)+φ x^2*dv F x := by
  have : HasFDerivAt (fun y => φ y^2 • F y) _ x := (e.hasFDerivAt.pow 2).smul d.hasFDerivAt
  --> this : HasFDerivAt (fun y => φ y ^ 2 • F y) (φ x ^ 2 • fderiv ℝ F x + ((2 • φ x ^ (2 - 1)) • fderiv ℝ φ x).smulRight (F x)) x
  rw [dv, this.fderiv]; simp [dv, gr, dt, sq]; /-> ⊢ φ x * φ x * ((fderiv ℝ F x) 1).re + 2 * φ x * (fderiv ℝ φ x) 1 * (F x).re + (φ x * φ x * ((fderiv ℝ F x) Complex.I).im + 2 * φ x * (fderiv ℝ φ x) Complex.I * (F x).im) = 2 * φ x * ((fderiv ℝ φ x) 1 * (F x).re + (fderiv ℝ φ x) Complex.I * (F x).im) + φ x * φ x * (((fderiv ℝ F x) 1).re + ((fderiv ℝ F x) Complex.I).im) -/ ring
lemma tc_der (h : cr (a-x) (b-x) ≠ 0) {v k : ℂ} (e : v = (x-b)*k) :
    HasDerivAt (fun s : ℝ => tc (x+s*v) a b) ((1+tc x a b^2)*k.im) 0 := by
  have := (((hasDerivAt_id' (0:ℝ)).mul_const (dt (b-x) (b-a)*k.re+cr (a-x) (b-x)*k.im)).const_add (dt (b-x) (b-a))).fun_div
    (((hasDerivAt_id' (0:ℝ)).mul_const (cr (a-x) (b-x)*k.re-dt (b-x) (b-a)*k.im)).const_add (cr (a-x) (b-x))) (by simpa)
  refine (this.congr_deriv ?_).congr_of_eventuallyEq (.of_forall fun s => ?_)
  --> ⊢ (1 * (dt (b - x) (b - a) * k.re + cr (a - x) (b - x) * k.im) * (cr (a - x) (b - x) + 0 * (cr (a - x) (b - x) * k.re - dt (b - x) (b - a) * k.im)) - (dt (b - x) (b - a) + 0 * (dt (b - x) (b - a) * k.re + cr (a - x) (b - x) * k.im)) * (1 * (cr (a - x) (b - x) * k.re - dt (b - x) (b - a) * k.im))) / (cr (a - x) (b - x) + 0 * (cr (a - x) (b - x) * k.re - dt (b - x) (b - a) * k.im)) ^ 2 = (1 + tc x a b ^ 2) * k.im
  · simp only [tc, zero_mul, add_zero]; field_simp; /-> ⊢ cr (a - x) (b - x) * … - dt (b - x) (b - a) * (k.re * cr (a - x) (b - x) - dt (b - x) (b - a) * k.im) = k.im * (cr (a - x) (b - x) ^ 2 + dt (b - x) (b - a) ^ 2) -/ ring
  --> s : ℝ
  --> ⊢ (fun s => tc (x + ↑s * v) a b) s = (fun y => (dt (b - x) (b - a) + y * (dt (b - x) (b - a) * k.re + cr (a - x) (b - x) * k.im)) / (cr (a - x) (b - x) + y * (cr (a - x) (b - x) * k.re - dt (b - x) (b - a) * k.im))) s
  · simp only [tc, e]; /-> ⊢ dt (b - (x + ↑s * ((x - b) * k))) (b - a) / cr (a - (x + ↑s * ((x - b) * k))) (b - (x + ↑s * ((x - b) * k))) = (dt (b - x) (b - a) + s * …) / (cr (a - x) (b - x) + s * …) -/ congr 1 <;> crr
lemma norm_der {f : ℝ → ℂ} {N k : ℂ} (h : HasDerivAt f (N*k) 0) (e : f 0 = N) (n : N ≠ 0) :
    HasDerivAt (fun s => ‖f s‖) (‖N‖*k.re) 0 := by
  have := h.norm_sq.sqrt (by simpa [e])
  --> this : HasDerivAt (fun y => √(‖f y‖ ^ 2)) (2 * inner ℝ (f 0) (N * k) / (2 * √(‖f 0‖ ^ 2))) 0
  simp only [sqrt_sq (norm_nonneg _), e] at this
  --> this : HasDerivAt (fun y => ‖f y‖) (2 * inner ℝ N (N * k) / (2 * ‖N‖)) 0
  refine this.congr_deriv ?_
  --> ⊢ 2 * inner ℝ N (N * k) / (2 * ‖N‖) = ‖N‖ * k.re
  field_simp; rw [nsq, Complex.inner]; /-> ⊢ (N * k * (starRingEnd ℂ) N).re = dt N N * k.re -/ crr
lemma line_der (x v : ℂ) : HasDerivAt (fun s : ℝ => x+s*v) v 0 := by
  simpa using ((hasDerivAt_id' (0:ℝ)).ofReal_comp.mul_const v).const_add x

/-- The vector field: a part `g`, `τ` for each triangle, and a part `f` for each edge. -/
structure Fld where
  g : ℝ × ℝ × ℝ → ℝ
  τ : ℝ × ℝ × ℝ → ℝ
  f : ℝ → ℝ
  cg : ContDiff ℝ 1 g
  cτ : ContDiff ℝ 1 τ
  cf : ContDiff ℝ 1 f
  top : ∀ z : ℝ × ℝ × ℝ, 5 ≤ z.1 → g z = 0 ∧ τ z = 0
  rim : ∀ a b, g (Rc,a,b) = 0
  fpos : ∀ r, 1.5 ≤ r → r ≤ 2*Rc → 0 ≤ f r
  flip : ∀ R a b c, R ≤ Rc → Ok R a → Ok R b → Ok R c → 1.5 ≤ 2*R*(b-a) → 1.5 ≤ 2*R*(c-b) → g (R,a,c) ≤ g (R,a,b)+g (R,b,c)
variable (G : Fld)
def zz (x a b : ℂ) : ℝ × ℝ × ℝ := (Rad x a b, -Bt x a b, Bt b x a)
def Fld.vec (x a b : ℂ) : ℂ := (cc x a b-x)*(G.g (zz x a b)+G.τ (zz x a b)*Complex.I)
def Fld.div (z : ℝ × ℝ × ℝ) (s t : ℝ) : ℝ :=
  (fderiv ℝ G.τ z (0,1,1) - fderiv ℝ G.g z (z.1*(1+s*t),t,s) - (3+s*t)*G.g z - (s+t)*G.τ z)/2
def Fld.df (r : ℝ) : ℝ := -2*G.f r-r*deriv G.f r
lemma cen_ne (h : x ≠ a) (t) : cen x a t-x ≠ 0 := fun e => by
  --> ⊢ False
  have := cen_polar x a t
  --> this : a - x = (cen x a t - x) * ↑(2 * cos (arctan t)) * ex (-arctan t)
  simp [e, sub_eq_zero, h.symm] at this
@[fun_prop] lemma cd_re {n} : ContDiff ℝ n Complex.re := Complex.reCLM.contDiff
@[fun_prop] lemma cd_im {n} : ContDiff ℝ n Complex.im := Complex.imCLM.contDiff
@[fun_prop] lemma cd_of {n} : ContDiff ℝ n Complex.ofReal := Complex.ofRealCLM.contDiff
lemma Fld.vec_cd (h : cr (a-x) (b-x) ≠ 0) : ContDiffAt ℝ 1 (G.vec · a b) x := by
  have h1 : ContDiffAt ℝ 1 (tc · a b) x := .div (by unfold dt; fun_prop) (by unfold cr; fun_prop) h
  have h2 : ContDiffAt ℝ 1 (tc b · a) x := .div (by unfold dt; fun_prop) (by unfold cr; fun_prop) (by rwa [← cr_cyc])
  have h3 : ContDiffAt ℝ 1 (fun x => cc x a b-x) x := by
    have := cd_of.comp_contDiffAt x h1
    --> this : ContDiffAt ℝ 1 (Complex.ofReal ∘ fun x => tc x a b) x
    exact (contDiffAt_id.add (((contDiffAt_const.sub contDiffAt_id).mul (contDiffAt_const.add (this.mul contDiffAt_const))).div_const 2)).sub contDiffAt_id
  have h4 : ContDiffAt ℝ 1 (zz · a b) x := (h3.norm ℝ (cen_ne (cr_ne h).1 _)).prodMk ((contDiff_arctan.comp_contDiffAt x h1).neg.prodMk (contDiff_arctan.comp_contDiffAt x h2))
  exact h3.mul (((cd_of.comp G.cg).comp_contDiffAt x h4).add (((cd_of.comp G.cτ).comp_contDiffAt x h4).mul contDiffAt_const))
lemma Fld.vec_dv (h : cr (a-x) (b-x) ≠ 0) : dv (G.vec · a b) x = G.div (zz x a b) (-tc x a b) (tc b x a) := by
  have n : cc x a b-x ≠ 0 := cen_ne (cr_ne h).1 _
  let A := fun w : ℂ => (tc b x a*w.re-w.im)/2
  let B := fun w : ℂ => (tc x a b*w.re+w.im)/2
  let K := fun w : ℂ => -w*(1+tc x a b*Complex.I)/2+(Complex.I+tc x a b)*A w
  let Z := fun w : ℂ => (Rad x a b*(K w).re, -A w, B w)
  rw [dv_dir ((G.vec_cd h).differentiableAt one_ne_zero) n (fun w => K w*(G.g (zz x a b)+G.τ (zz x a b)*Complex.I)+(fderiv ℝ G.g (zz x a b) (Z w)+fderiv ℝ G.τ (zz x a b) (Z w)*Complex.I))]
  --> ⊢ (K 1 * (↑(G.g (zz x a b)) + ↑(G.τ (zz x a b)) * Complex.I) + (↑((fderiv ℝ G.g (zz x a b)) (Z 1)) + ↑((fderiv ℝ G.τ (zz x a b)) (Z 1)) * Complex.I)).re + (K Complex.I * (↑(G.g (zz x a b)) + ↑(G.τ (zz x a b)) * Complex.I) + (↑((fderiv ℝ G.g (zz x a b)) (Z Complex.I)) + ↑((fderiv ℝ G.τ (zz x a b)) (Z Complex.I)) * Complex.I)).im = …
  · have e1 : Z 1 = (-1/2:ℝ) • ((zz x a b).1*(1+ -tc x a b*tc b x a), tc b x a, -tc x a b) := by
      ext <;> simp [Z, K, A, B, zz] <;> ring
    have e2 : Z Complex.I = (1/2:ℝ) • (0,1,1) := by
      ext <;> simp [Z, K, A, B, -mul_eq_zero] <;> ring
    simp only [e1, e2, map_smul, Fld.div, K, A, smul_eq_mul]; crr
  --> ⊢ ∀ (w : ℂ), HasDerivAt (fun s => G.vec (x + ↑s * ((cc x a b - x) * w)) a b) ((cc x a b - x) * (K w * (↑(G.g (zz x a b)) + ↑(G.τ (zz x a b)) * Complex.I) + (↑((fderiv ℝ G.g (zz x a b)) (Z w)) + ↑((fderiv ℝ G.τ (zz x a b)) (Z w)) * Complex.I))) 0
  intro w
  --> w : ℂ
  have h1 : HasDerivAt (fun s : ℝ => tc (x+s*((cc x a b-x)*w)) a b) ((1+tc x a b^2)*A w) 0 :=
    (tc_der h (k := -w*(1-tc b x a*Complex.I)/2) (by rw [cc_snd h]; crr)).congr_deriv (by simp only [A]; /-> ⊢ (1 + tc x a b ^ 2) * (-w * (1 - ↑(tc b x a) * Complex.I) / 2).im = (1 + tc x a b ^ 2) * ((tc b x a * w.re - w.im) / 2) -/ crr)
  have sw : ∀ y, tc b y a = -tc y b a := fun y => tc_swap ..
  have h2 : HasDerivAt (fun s : ℝ => tc b (x+s*((cc x a b-x)*w)) a) ((1+tc b x a^2)*B w) 0 := by
    simp only [sw]
    --> ⊢ HasDerivAt (fun s => -tc (x + ↑s * ((cc x a b - x) * w)) b a) ((1 + (-tc x b a) ^ 2) * B w) 0
    exact (tc_der (by rwa [cr_swap, neg_ne_zero]) (k := -w*(1+tc x a b*Complex.I)/2) (by rw [cc]; crr)).fun_neg.congr_deriv (by simp only [B]; /-> ⊢ -((1 + tc x b a ^ 2) * (-w * (1 + ↑(tc x a b) * Complex.I) / 2).im) = (1 + (-tc x b a) ^ 2) * ((tc x a b * w.re + w.im) / 2) -/ crr)
  have h3 : HasDerivAt (fun s : ℝ => cc (x+s*((cc x a b-x)*w)) a b-(x+s*((cc x a b-x)*w))) ((cc x a b-x)*K w) 0 := by
    have l := line_der x ((cc x a b-x)*w)
    --> l : HasDerivAt (fun s => x + ↑s * ((cc x a b - x) * w)) ((cc x a b - x) * w) 0
    refine ((l.add (((l.const_sub a).mul ((h1.ofReal_comp.mul_const Complex.I).const_add 1)).div_const 2)).sub l).congr_deriv ?_
    --> ⊢ (cc x a b - x) * w + (-((cc x a b - x) * w) * (1 + ↑(tc (x + ↑0 * ((cc x a b - x) * w)) a b) * Complex.I) + (a - (x + ↑0 * ((cc x a b - x) * w))) * (↑((1 + tc x a b ^ 2) * A w) * Complex.I)) / 2 - (cc x a b - x) * w = (cc x a b - x) * K w
    simp only [Complex.ofReal_zero, zero_mul, add_zero, K, cc]; /-> ⊢ (cen x a (tc x a b) - x) * w + (-((cen x a (tc x a b) - x) * w) * (1 + ↑(tc x a b) * Complex.I) + (a - x) * …) / 2 - (cen x a (tc x a b) - x) * w = (cen x a (tc x a b) - x) * (-w * (1 + ↑(tc x a b) * Complex.I) / 2 + (Complex.I + ↑(tc x a b)) * ↑(A w)) -/ crr
  have h4 : HasDerivAt (fun s : ℝ => zz (x+s*((cc x a b-x)*w)) a b) (Z w) 0 := by
    refine (norm_der h3 (by simp) n).prodMk ((h1.arctan.congr_deriv ?_).neg.prodMk (h2.arctan.congr_deriv ?_)) <;> simp <;> field_simp
  have h5 := (G.cg.differentiable one_ne_zero _).hasFDerivAt.comp_hasDerivAt 0 h4
  --> h5 : HasDerivAt (G.g ∘ fun s => zz (x + ↑s * ((cc x a b - x) * w)) a b) ((fderiv ℝ G.g (zz (x + ↑0 * ((cc x a b - x) * w)) a b)) (Z w)) 0
  have h6 := (G.cτ.differentiable one_ne_zero _).hasFDerivAt.comp_hasDerivAt 0 h4
  --> h6 : HasDerivAt (G.τ ∘ fun s => zz (x + ↑s * ((cc x a b - x) * w)) a b) ((fderiv ℝ G.τ (zz (x + ↑0 * ((cc x a b - x) * w)) a b)) (Z w)) 0
  refine (h3.mul (h5.ofReal_comp.add (h6.ofReal_comp.mul_const Complex.I))).congr_deriv ?_
  simp; /-> ⊢ (cc x a b - x) * K w * … + (cc x a b - x) * … = (cc x a b - x) * (K w * (↑(G.g (zz x a b)) + ↑(G.τ (zz x a b)) * Complex.I) + (↑((fderiv ℝ G.g (zz x a b)) (Z w)) + ↑((fderiv ℝ G.τ (zz x a b)) (Z w)) * Complex.I)) -/ ring
lemma Fld.edge_cd (h : x ≠ a) : ContDiffAt ℝ 1 (fun y => G.f ‖a-y‖ • (a-y)) x := by
  have : ContDiffAt ℝ 1 (fun y => a-y) x := by fun_prop
  exact (G.cf.comp_contDiffAt x (this.norm ℝ (sub_ne_zero.2 h.symm))).smul this
lemma Fld.edge_dv (h : x ≠ a) : dv (fun y => G.f ‖a-y‖ • (a-y)) x = G.df ‖a-x‖ := by
  have n := sub_ne_zero.2 h.symm
  --> n : a - x ≠ 0
  rw [dv_dir ((G.edge_cd h).differentiableAt one_ne_zero) n (fun w => -w*G.f ‖a-x‖-(‖a-x‖*deriv G.f ‖a-x‖*w.re : ℝ))]
  --> ⊢ (-1 * ↑(G.f ‖a - x‖) - ↑(‖a - x‖ * deriv G.f ‖a - x‖ * Complex.re 1)).re + (-Complex.I * ↑(G.f ‖a - x‖) - ↑(‖a - x‖ * deriv G.f ‖a - x‖ * Complex.I.re)).im = G.df ‖a - x‖
  · rw [Fld.df]; /-> ⊢ … = -2 * G.f ‖a - x‖ - ‖a - x‖ * deriv G.f ‖a - x‖ -/ crr
  --> ⊢ ∀ (w : ℂ), HasDerivAt (fun s => G.f ‖a - (x + ↑s * ((a - x) * w))‖ • (a - (x + ↑s * ((a - x) * w)))) ((a - x) * (-w * ↑(G.f ‖a - x‖) - ↑(‖a - x‖ * deriv G.f ‖a - x‖ * w.re))) 0
  intro w
  --> w : ℂ
  have l := ((line_der x ((a-x)*w)).const_sub a).congr_deriv (mul_neg _ _).symm
  --> l : HasDerivAt (fun x_1 => a - (x + ↑x_1 * ((a - x) * w))) ((a - x) * -w) 0
  refine (((G.cf.differentiable one_ne_zero _).hasDerivAt.comp 0 (norm_der l (by simp) n)).smul l).congr_deriv ?_
  --> ⊢ (G.f ∘ fun s => ‖a - (x + ↑s * ((a - x) * w))‖) 0 • ((a - x) * -w) + (deriv G.f ‖a - (x + ↑0 * ((a - x) * w))‖ * (‖a - x‖ * (-w).re)) • (a - (x + ↑0 * ((a - x) * w))) = (a - x) * …
  simp; /-> ⊢ -(↑(G.f ‖a - x‖) * ((a - x) * w)) + -(↑(deriv G.f ‖a - x‖) * (↑‖a - x‖ * ↑w.re) * (a - x)) = (a - x) * (-(w * ↑(G.f ‖a - x‖)) - ↑‖a - x‖ * ↑(deriv G.f ‖a - x‖) * ↑w.re) -/ ring
lemma Fld.vec_top (h : 5 ≤ Rad x a b) : G.vec x a b = 0 := by
  simp [Fld.vec, G.top (zz x a b) h]
lemma rad_prod (h : cr (a-x) (b-x) ≠ 0) : 4*Rad x a b^2*cr (a-x) (b-x)^2 = ‖a-x‖^2*‖b-x‖^2*‖b-a‖^2 := by
  rw [Rad, cc, cen_nsq, tc]; simp only [nsq]; field_simp; /-> ⊢ dt (a - x) (a - x) * (cr (a - x) (b - x) ^ 2 + dt (b - x) (b - a) ^ 2) = dt (a - x) (a - x) * dt (b - x) (b - x) * dt (b - a) (b - a) -/ crr
def Fld.tv (x a b : ℂ) (w : ℝ) (v : ℂ) : ℝ := 2*w*dt v (G.vec x a b)+w^2*G.div (zz x a b) (-tc x a b) (tc b x a)
def Fld.ev (x a : ℂ) (w : ℝ) (v : ℂ) : ℝ := 2*w*dt v (G.f ‖a-x‖ • (a-x))+w^2*G.df ‖a-x‖
def Fld.Z (X : Finset ℂ) (x : ℂ) (w : ℝ) (v : ℂ) : ℝ :=
  ∑ a ∈ X, ((if Act X x a then G.ev x a w v else 0) + ∑ b ∈ X, if Tri X x a b then G.tv x a b w v else 0)
def Fld.pos (φ : ℂ → ℝ) (a b y : ℂ) : ℂ := if 0 < cr (a-y) (b-y) then φ y^2 • G.vec y a b else 0
lemma loc_dv {H : ℂ → ℂ} {d} (e : F =ᶠ[𝓝 y] H) (h : ContDiffAt ℝ 1 H y) (k : dv H y = d) : ContDiffAt ℝ 1 F y ∧ dv F y = d :=
  ⟨h.congr_of_eventuallyEq e, by rw [← k, dv, dv, e.fderiv_eq]⟩
lemma Fld.pos_dv (c : ContDiff ℝ 1 φ) (n : a ≠ b) (ha : φ =ᶠ[𝓝 a] 0) (hb : φ =ᶠ[𝓝 b] 0) (y) :
    ContDiffAt ℝ 1 (G.pos φ a b) y ∧ dv (G.pos φ a b) y = if 0 < cr (a-y) (b-y) then G.tv y a b (φ y) (gr φ y) else 0 := by
  have c1 : Continuous fun y => cr (a-y) (b-y) := by unfold cr; /-> ⊢ Continuous fun y => (a - y).re * (b - y).im - (a - y).im * (b - y).re -/ fun_prop
  split_ifs with h
  --> h : 0 < cr (a - y) (b - y)
  --> ⊢ ContDiffAt ℝ 1 (G.pos φ a b) y ∧ dv (G.pos φ a b) y = G.tv y a b (φ y) (gr φ y)
  · refine loc_dv (H := fun y => φ y^2 • G.vec y a b) (((c1.tendsto y).eventually_const_lt h).mono fun z hz => if_pos hz) ((c.contDiffAt.pow 2).smul (G.vec_cd h.ne')) ?_
    --> ⊢ dv (fun y => φ y ^ 2 • G.vec y a b) y = G.tv y a b (φ y) (gr φ y)
    rw [dv_mul ((G.vec_cd h.ne').differentiableAt one_ne_zero) (c.differentiable one_ne_zero y), G.vec_dv h.ne']; /-> ⊢ 2 * φ y * dt (gr φ y) (G.vec y a b) + φ y ^ 2 * G.div (zz y a b) (-tc y a b) (tc b y a) = G.tv y a b (φ y) (gr φ y) -/ rfl
  --> h : ¬0 < cr (a - y) (b - y)  ⊢ ContDiffAt ℝ 1 (G.pos φ a b) y ∧ dv (G.pos φ a b) y = 0
  refine loc_dv (H := fun _ => 0) ?_ contDiffAt_const (by simp [dv])
  --> ⊢ G.pos φ a b =ᶠ[𝓝 y] fun x => 0
  by_cases h1 : y = a
  --> h1 : y = a
  · subst h1; /-> n : y ≠ b;  ha : φ =ᶠ[𝓝 y] 0;  c1 : Continuous fun y_1 => cr (y - y_1) (b - y_1);  h : ¬0 < cr (y - y) (b - y)  ⊢ G.pos φ y b =ᶠ[𝓝 y] fun x => 0 -/ exact ha.mono fun z hz => by simp [Fld.pos, hz]
  --> h1 : ¬y = a
  by_cases h2 : y = b
  --> h2 : y = b
  · subst h2; /-> n : a ≠ y;  hb : φ =ᶠ[𝓝 y] 0;  c1 : Continuous fun y_1 => cr (a - y_1) (y - y_1);  h : ¬0 < cr (a - y) (y - y)  ⊢ G.pos φ a y =ᶠ[𝓝 y] fun x => 0 -/ exact hb.mono fun z hz => by simp [Fld.pos, hz]
  --> h2 : ¬y = b
  rcases (not_lt.1 h).lt_or_eq with h | h
  --> h : cr (a - y) (b - y) < 0
  · exact ((c1.tendsto y).eventually_lt_const h).mono fun z hz => if_neg hz.not_gt
  --> h : cr (a - y) (b - y) = 0
  have : ∀ᶠ x in 𝓝 y, 4*5^2*cr (a-x) (b-x)^2 < ‖a-x‖^2*‖b-x‖^2*‖b-a‖^2 :=
    ContinuousAt.eventually_lt (by unfold cr; fun_prop) (by fun_prop) (by
      --> ⊢ 4 * 5 ^ 2 * cr (a - y) (b - y) ^ 2 < ‖a - y‖ ^ 2 * ‖b - y‖ ^ 2 * ‖b - a‖ ^ 2
      have := npos h1; have := npos h2; have := npos n; simp only [h]; norm_num; /-> this✝¹ : 0 < ‖a - y‖;  this✝ : 0 < ‖b - y‖;  this : 0 < ‖b - a‖  ⊢ 0 < ‖a - y‖ ^ 2 * ‖b - y‖ ^ 2 * ‖b - a‖ ^ 2 -/ positivity)
  filter_upwards [this] with z hz
  --> z : ℂ;  hz : 4 * 5 ^ 2 * cr (a - z) (b - z) ^ 2 < ‖a - z‖ ^ 2 * ‖b - z‖ ^ 2 * ‖b - a‖ ^ 2
  --> ⊢ G.pos φ a b z = 0
  refine ite_eq_right_iff.2 fun k => ?_
  --> k : 0 < cr (a - z) (b - z)  ⊢ φ z ^ 2 • G.vec z a b = 0
  rw [G.vec_top, smul_zero]
  --> ⊢ 5 ≤ Rad z a b
  contrapose! hz; rw [← rad_prod k.ne']; gcongr; /-> hz : Rad z a b < 5  ⊢ 0 ≤ Rad z a b -/ exact norm_nonneg _
def ang (y c a : ℂ) : ℝ := arctan (cr (c-y) (a-y)/dt (c-y) (a-y))
lemma ang_cen (n : y ≠ a) (t) : ang y (cen y a t) a = -arctan t := by
  have := npos n
  --> this : 0 < ‖a - y‖
  rw [ang, ← arctan_neg, show dt (cen y a t-y) (a-y) = ‖a-y‖^2/2 by rw [nsq]; /-> ⊢ dt (cen y a t - y) (a - y) = dt (a - y) (a - y) / 2 -/ crr]
  --> ⊢ arctan (cr (cen y a t - y) (a - y) / (‖a - y‖ ^ 2 / 2)) = arctan (-t)
  congr 1; field_simp; rw [nsq]; /-> ⊢ cr (cen y a t - y) (a - y) * 2 = -(dt (a - y) (a - y) * t) -/ crr
lemma ang_ok (n : 1.5 ≤ ‖a-y‖) (h : pw y c a = 0) : Ok ‖c-y‖ (ang y c a) ∧ a-y = (c-y)*(2*cos (ang y c a) : ℝ)*ex (ang y c a) := by
  have m : y ≠ a := by rintro rfl; /-> n : 1.5 ≤ ‖y - y‖;  h : pw y c y = 0  ⊢ False -/ norm_num at n
  obtain ⟨t, rfl⟩ := exists_cen m h
  --> t : ℝ;  h : pw y (cen y a t) a = 0
  --> ⊢ Ok ‖cen y a t - y‖ (ang y (cen y a t) a) ∧ a - y = (cen y a t - y) * ↑(2 * cos (ang y (cen y a t) a)) * ex (ang y (cen y a t) a)
  rw [ang_cen m, Ok, cos_neg, ← cen_len]
  --> ⊢ (-(π / 2) < -arctan t ∧ -arctan t < π / 2 ∧ 1.5 ≤ ‖a - y‖) ∧ a - y = (cen y a t - y) * ↑(2 * cos (arctan t)) * ex (-arctan t)
  exact ⟨⟨by linarith [arctan_lt_pi_div_two t], by linarith [neg_pi_div_two_lt_arctan t], n⟩, cen_polar ..⟩
lemma Ok.cos_pos {R β} (h : Ok R β) : 0 < cos β := cos_pos_of_mem_Ioo ⟨h.1, h.2.1⟩
lemma Ok.pos {R β} (h : Ok R β) : 0 < R := by nlinarith [h.cos_pos, h.2.2]
lemma ang_two (na : 1.5 ≤ ‖a-y‖) (nb : 1.5 ≤ ‖b-y‖) (n : 1.5 ≤ ‖b-a‖) (ha : pw y c a = 0) (hb : pw y c b = 0)
    (l : ang y c a ≤ ang y c b) : 1.5 ≤ 2*‖c-y‖*(ang y c b-ang y c a) ∧ 0 < sin (ang y c b-ang y c a) ∧ 0 < cr (a-y) (b-y) := by
  obtain ⟨o1, e1⟩ := ang_ok na ha
  --> o1 : Ok ‖c - y‖ (ang y c a);  e1 : a - y = (c - y) * ↑(2 * cos (ang y c a)) * ex (ang y c a)
  obtain ⟨o2, e2⟩ := ang_ok nb hb
  --> o2 : Ok ‖c - y‖ (ang y c b);  e2 : b - y = (c - y) * ↑(2 * cos (ang y c b)) * ex (ang y c b)
  generalize ang y c a = s, ang y c b = t at *
  --> s t : ℝ;  l : s ≤ t;  o1 : Ok ‖c - y‖ s;  e1 : a - y = (c - y) * ↑(2 * cos s) * ex s
  --> o2 : Ok ‖c - y‖ t;  e2 : b - y = (c - y) * ↑(2 * cos t) * ex t
  --> ⊢ 1.5 ≤ 2 * ‖c - y‖ * (t - s) ∧ 0 < sin (t - s) ∧ 0 < cr (a - y) (b - y)
  have s0 : 0 ≤ sin (t-s) := sin_nonneg_of_nonneg_of_le_pi (by linarith) (by linarith [o1.1, o2.2.1])
  have e : b-a = (c-y)*((2*sin (t-s) : ℝ)*ex (s+t)*Complex.I) := by
    rw [← sub_sub_sub_cancel_right b a y, e1, e2, mul_assoc, mul_assoc, ← mul_sub]; congr 1
    --> ⊢ ↑(2 * cos t) * ex t - ↑(2 * cos s) * ex s = ↑(2 * sin (t - s)) * ex (s + t) * Complex.I
    have := sin_sq s; have := sin_sq t
    --> this✝ : sin s ^ 2 = 1 - cos s ^ 2;  this : sin t ^ 2 = 1 - cos t ^ 2
    apply Complex.ext <;> crd <;> simp only [sin_sub, sin_add, cos_add] <;> grobner
  rw [e, norm_mul, norm_mul, norm_mul, ex_norm, Complex.norm_I, Complex.norm_of_nonneg (by positivity)] at n
  --> n : 1.5 ≤ ‖c - y‖ * (2 * sin (t - s) * 1 * 1)
  have R := o1.pos; have := o1.cos_pos; have := o2.cos_pos
  --> R : 0 < ‖c - y‖;  this✝ : 0 < cos s;  this : 0 < cos t
  have s1 : 0 < sin (t-s) := by nlinarith only [n, R]
  refine ⟨by nlinarith only [n, R, sin_le (sub_nonneg.2 l)], s1, ?_⟩
  --> ⊢ 0 < cr (a - y) (b - y)
  exact (show 0 < 4*‖c-y‖^2*cos s*cos t*sin (t-s) by positivity).trans_eq (by rw [e1, e2, nsq, sin_sub]; /-> ⊢ 4 * dt (c - y) (c - y) * cos s * cos t * (sin t * cos s - cos t * sin s) = cr ((c - y) * ↑(2 * cos s) * ex s) ((c - y) * ↑(2 * cos t) * ex t) -/ crr)
lemma Fld.pos_dt (ha : pw y c a = 0) (hb : pw y c b = 0) (h : 0 < cr (a-y) (b-y)) :
    dt (c-y) (G.pos φ a b y-G.pos φ b a y) = φ y^2*‖c-y‖^2*G.g (‖c-y‖, ang y c a, ang y c b) := by
  obtain rfl := cc_uniq h.ne' ha hb
  --> ha : pw y (cc y a b) a = 0;  hb : pw y (cc y a b) b = 0
  --> ⊢ dt (cc y a b - y) (G.pos φ a b y - G.pos φ b a y) = φ y ^ 2 * ‖cc y a b - y‖ ^ 2 * G.g (‖cc y a b - y‖, ang y (cc y a b) a, ang y (cc y a b) b)
  have e1 : ang y (cc y a b) a = -Bt y a b := ang_cen (cr_ne h.ne').1 _
  have e2 : ang y (cc y a b) b = Bt b y a := by rw [cc_snd h.ne', ang_cen (cr_ne h.ne').2.1.symm]; /-> ⊢ -arctan (-tc b y a) = Bt b y a -/ simp [Bt]
  rw [Fld.pos, Fld.pos, if_pos h, if_neg (by rw [cr_swap]; linarith), e1, e2, Fld.vec, zz, Rad, nsq]; /-> ⊢ dt (cc y a b - y) (φ y ^ 2 • ((cc y a b - y) * (↑(G.g (‖cc y a b - y‖, -Bt y a b, Bt b y a)) + ↑(G.τ (‖cc y a b - y‖, -Bt y a b, Bt b y a)) * Complex.I)) - 0) = φ y ^ 2 * dt (cc y a b - y) (cc y a b - y) * G.g (‖cc y a b - y‖, -Bt y a b, Bt b y a) -/ crr
lemma Fld.flux1 (hR : ‖c-y‖ ≤ Rc) (n1 : 1.5 ≤ ‖a-y‖) (n2 : 1.5 ≤ ‖b-y‖) (n3 : 1.5 ≤ ‖p-y‖) (m1 : 1.5 ≤ ‖b-a‖) (m2 : 1.5 ≤ ‖p-b‖) (m3 : 1.5 ≤ ‖a-p‖)
    (h1 : pw y c a = 0) (h2 : pw y c b = 0) (h3 : pw y c p = 0) (h : 0 < cr (b-a) (p-a))
    (l : ang y c a ≤ ang y c b ∧ ang y c a ≤ ang y c p) :
    0 ≤ dt (c-y) ((G.pos φ a b y-G.pos φ b a y)+(G.pos φ b p y-G.pos φ p b y)+(G.pos φ p a y-G.pos φ a p y)) := by
  obtain ⟨a1, a2, a3⟩ := ang_two n1 n2 m1 h1 h2 l.1
  --> a1 : 1.5 ≤ 2 * ‖c - y‖ * (ang y c b - ang y c a);  a2 : 0 < sin (ang y c b - ang y c a)
  --> a3 : 0 < cr (a - y) (b - y)
  obtain ⟨b1, b2, b3⟩ := ang_two n1 n3 (norm_sub_rev a p ▸ m3) h1 h3 l.2
  --> b1 : 1.5 ≤ 2 * ‖c - y‖ * (ang y c p - ang y c a);  b2 : 0 < sin (ang y c p - ang y c a)
  --> b3 : 0 < cr (a - y) (p - y)
  obtain ⟨o1, e1⟩ := ang_ok n1 h1
  --> o1 : Ok ‖c - y‖ (ang y c a);  e1 : a - y = (c - y) * ↑(2 * cos (ang y c a)) * ex (ang y c a)
  obtain ⟨o2, e2⟩ := ang_ok n2 h2
  --> o2 : Ok ‖c - y‖ (ang y c b);  e2 : b - y = (c - y) * ↑(2 * cos (ang y c b)) * ex (ang y c b)
  obtain ⟨o3, e3⟩ := ang_ok n3 h3
  --> o3 : Ok ‖c - y‖ (ang y c p);  e3 : p - y = (c - y) * ↑(2 * cos (ang y c p)) * ex (ang y c p)
  rcases le_total (ang y c b) (ang y c p) with k | k
  --> k : ang y c b ≤ ang y c p
  · obtain ⟨c1, c2, c3⟩ := ang_two n2 n3 m2 h2 h3 k
    --> c1 : 1.5 ≤ 2 * ‖c - y‖ * (ang y c p - ang y c b);  c2 : 0 < sin (ang y c p - ang y c b)
    --> c3 : 0 < cr (b - y) (p - y)
    have := mul_le_mul_of_nonneg_left (G.flip _ _ _ _ hR o1 o2 o3 a1 c1) (by positivity : 0 ≤ φ y^2*‖c-y‖^2)
    --> this : φ y ^ 2 * ‖c - y‖ ^ 2 * G.g (‖c - y‖, ang y c a, ang y c p) ≤ φ y ^ 2 * ‖c - y‖ ^ 2 * (G.g (‖c - y‖, ang y c a, ang y c b) + G.g (‖c - y‖, ang y c b, ang y c p))
    rw [mul_add, ← G.pos_dt h1 h2 a3, ← G.pos_dt h1 h3 b3, ← G.pos_dt h2 h3 c3, ← sub_nonneg] at this
    --> this : 0 ≤ dt (c - y) (G.pos φ a b y - G.pos φ b a y) + dt (c - y) (G.pos φ b p y - G.pos φ p b y) - dt (c - y) (G.pos φ a p y - G.pos φ p a y)
    exact this.trans_eq (by crr)
  --> k : ang y c p ≤ ang y c b
  · obtain ⟨c1, c2, c3⟩ := ang_two n3 n2 (norm_sub_rev p b ▸ m2) h3 h2 k
    --> c1 : 1.5 ≤ 2 * ‖c - y‖ * (ang y c b - ang y c p);  c2 : 0 < sin (ang y c b - ang y c p)
    --> c3 : 0 < cr (p - y) (b - y)
    have R := o1.pos
    --> R : 0 < ‖c - y‖
    generalize ang y c a = r, ang y c b = s, ang y c p = t at *
    --> r s t : ℝ;  l : r ≤ s ∧ r ≤ t;  a1 : 1.5 ≤ 2 * ‖c - y‖ * (s - r);  a2 : 0 < sin (s - r)
    --> b1 : 1.5 ≤ 2 * ‖c - y‖ * (t - r);  b2 : 0 < sin (t - r);  o1 : Ok ‖c - y‖ r
    --> e1 : a - y = (c - y) * ↑(2 * cos r) * ex r;  o2 : Ok ‖c - y‖ s
    --> e2 : b - y = (c - y) * ↑(2 * cos s) * ex s;  o3 : Ok ‖c - y‖ t
    --> e3 : p - y = (c - y) * ↑(2 * cos t) * ex t;  k : t ≤ s;  c1 : 1.5 ≤ 2 * ‖c - y‖ * (s - t)
    --> c2 : 0 < sin (s - t)
    have E : ∀ u v w N : ℂ, cr (N*v-N*u) (N*w-N*u) = ‖N‖^2*cr (v-u) (w-u) := by intros; rw [nsq]; /-> ⊢ cr (N✝ * v✝ - N✝ * u✝) (N✝ * w✝ - N✝ * u✝) = dt N✝ N✝ * cr (v✝ - u✝) (w✝ - u✝) -/ crr
    have : cr (b-a) (p-a) = ‖c-y‖^2* -(4*sin (s-r)*sin (t-r)*sin (s-t)) := by
      rw [← sub_sub_sub_cancel_right b a y, ← sub_sub_sub_cancel_right p a y, e1, e2, e3, mul_assoc, mul_assoc, mul_assoc, E]; congr 1
      --> ⊢ cr (↑(2 * cos s) * ex s - ↑(2 * cos r) * ex r) (↑(2 * cos t) * ex t - ↑(2 * cos r) * ex r) = …
      clear * -
      have := sin_sq s; have := sin_sq t; have := sin_sq r
      --> this✝¹ : sin s ^ 2 = 1 - cos s ^ 2;  this✝ : sin t ^ 2 = 1 - cos t ^ 2
      --> this : sin r ^ 2 = 1 - cos r ^ 2
      crd; simp only [sin_sub]; /-> ⊢ (2 * cos s * cos s - 0 * sin s - (2 * cos r * cos r - 0 * sin r)) * (2 * cos t * sin t + 0 * cos t - (2 * cos r * sin r + 0 * cos r)) - (2 * cos s * sin s + 0 * cos s - (2 * cos r * sin r + 0 * cos r)) * (2 * cos t * cos t - 0 * sin t - (2 * cos r * cos r - 0 * sin r)) = -(4 * (sin s * cos r - cos s * sin r) * (sin t * cos r - cos t * sin r) * (sin s * cos t - cos s * sin t)) -/ grobner
    refine absurd h (not_lt.2 ?_)
    --> ⊢ cr (b - a) (p - a) ≤ 0
    rw [this, mul_neg, neg_nonpos]; /-> ⊢ 0 ≤ ‖c - y‖ ^ 2 * (4 * sin (s - r) * sin (t - r) * sin (s - t)) -/ positivity
lemma ae_pw (a c : ℂ) : ∀ᵐ y, pw a c y ≠ 0 := by
  filter_upwards [compl_mem_ae_iff.2 (Measure.addHaar_sphere volume c ‖c-a‖)] with y h e
  --> y : ℂ;  h : y ∈ (Metric.sphere c ‖c - a‖)ᶜ;  e : pw a c y = 0  ⊢ False
  exact h (by rw [mem_sphere_iff_norm, norm_sub_rev, pw_zero.1 e])
lemma emp_insert : Emp (insert y X) y c ↔ Emp X y c := by simp [Emp, pw_self]
lemma tri_ind (h1 : pw a (cen a b (hi X a b)) y ≠ 0) (h2 : pw b (cen b a (hi X b a)) y ≠ 0) (z : ℝ) :
    (if Tri X y a b then z else 0) = (if Act X a b then if pw a (cen a b (hi X a b)) y ≤ 0 then if 0 < cr (a-y) (b-y) then z else 0 else 0 else 0)
      - (if Act X a b then if pw b (cen b a (hi X b a)) y ≤ 0 then if 0 < cr (a-y) (b-y) then z else 0 else 0 else 0) := by
  simp only [← tri_cyc X y a b, ← cr_cyc y a b]
  --> ⊢ (if Tri X a b y then z else 0) = (if Act X a b then if pw a (cen a b (hi X a b)) y ≤ 0 then if 0 < cr (b - a) (y - a) then z else 0 else 0 else 0) - if Act X a b then if pw b (cen b a (hi X b a)) y ≤ 0 then if 0 < cr (b - a) (y - a) then z else 0 else 0 else 0
  by_cases A : Act X a b
  swap
  --> A : ¬Act X a b
  · simp [A, mt Tri.act A]
  --> A : Act X a b
  by_cases k : 0 < cr (b-a) (y-a)
  swap
  --> k : ¬0 < cr (b - a) (y - a)
  · simp [k, Tri]
  --> k : 0 < cr (b - a) (y - a)
  rw [cen_swap a b, pw_base (pw_cen_self ..)] at h2 ⊢
  --> h2 : pw a (cen a b (-hi X b a)) y ≠ 0
  --> ⊢ (if Tri X a b y then z else 0) = … - if Act X a b then if pw a (cen a b (-hi X b a)) y ≤ 0 then … else 0 else 0
  have e : ∀ u, u*cr (b-a) (y-a) ≤ 0 ↔ u ≤ 0 := fun u => by constructor <;> intro <;> nlinarith
  rw [pw_tc k.ne'] at h2
  --> h2 : (tc a b y - -hi X b a) * cr (b - a) (y - a) ≠ 0
  replace h2 := left_ne_zero_of_mul h2
  --> h2 : tc a b y - -hi X b a ≠ 0
  have := A.lohi
  --> this : -hi X a b ≤ hi X b a
  simp only [A, k, Tri, cc, A.emp_iff, pw_tc k.ne', e, if_true, true_and]
  --> ⊢ (if tc a b y ≤ hi X a b ∧ -tc a b y ≤ hi X b a then z else 0) = (if tc a b y - hi X a b ≤ 0 then z else 0) - if tc a b y - -hi X b a ≤ 0 then z else 0
  clear e h1; grind
lemma sum_cyc_eq (X : Finset ℂ) (F : ℂ → ℂ → ℂ → ℝ) : (∑ x ∈ X, ∑ a ∈ X, ∑ b ∈ X, if Tri X x a b then (F x a b+F a b x+F b x a)/3 else 0) = ∑ x ∈ X, ∑ a ∈ X, ∑ b ∈ X, if Tri X x a b then F x a b else 0 := by
  have h1 := sum_cyc X (fun x a b => (F x a b+F a b x+F b x a)/3-F x a b) (by intros; /-> x✝ : ℂ;  a✝⁴ : x✝ ∈ X;  a✝³ : ℂ;  a✝² : a✝³ ∈ X;  b✝ : ℂ;  a✝¹ : b✝ ∈ X;  a✝ : Tri X x✝ a✝³ b✝  ⊢ 0 ≤ (F x✝ a✝³ b✝ + F a✝³ b✝ x✝ + F b✝ x✝ a✝³) / 3 - F x✝ a✝³ b✝ + ((F a✝³ b✝ x✝ + F b✝ x✝ a✝³ + F x✝ a✝³ b✝) / 3 - F a✝³ b✝ x✝) + ((F b✝ x✝ a✝³ + F x✝ a✝³ b✝ + F a✝³ b✝ x✝) / 3 - F b✝ x✝ a✝³) -/ linarith)
  --> h1 : 0 ≤ ∑ x ∈ X, ∑ a ∈ X, ∑ b ∈ X, if Tri X x a b then (F x a b + F a b x + F b x a) / 3 - F x a b else 0
  have h2 := sum_cyc X (fun x a b => F x a b-(F x a b+F a b x+F b x a)/3) (by intros; /-> x✝ : ℂ;  a✝⁴ : x✝ ∈ X;  a✝³ : ℂ;  a✝² : a✝³ ∈ X;  b✝ : ℂ;  a✝¹ : b✝ ∈ X;  a✝ : Tri X x✝ a✝³ b✝  ⊢ 0 ≤ F x✝ a✝³ b✝ - (F x✝ a✝³ b✝ + F a✝³ b✝ x✝ + F b✝ x✝ a✝³) / 3 + (F a✝³ b✝ x✝ - (F a✝³ b✝ x✝ + F b✝ x✝ a✝³ + F x✝ a✝³ b✝) / 3) + (F b✝ x✝ a✝³ - (F b✝ x✝ a✝³ + F x✝ a✝³ b✝ + F a✝³ b✝ x✝) / 3) -/ linarith)
  --> h2 : 0 ≤ ∑ x ∈ X, ∑ a ∈ X, ∑ b ∈ X, if Tri X x a b then F x a b - (F x a b + F a b x + F b x a) / 3 else 0
  simp only [← sum_filter, sum_sub_distrib] at *
  --> h1 : 0 ≤ ∑ x ∈ X, ∑ x_1 ∈ X, ∑ x_2 ∈ X with Tri X x x_1 x_2, (F x x_1 x_2 + F x_1 x_2 x + F x_2 x x_1) / 3 - ∑ x ∈ X, ∑ x_1 ∈ X, ∑ x_2 ∈ X with Tri X x x_1 x_2, F x x_1 x_2
  --> h2 : 0 ≤ ∑ x ∈ X, ∑ x_1 ∈ X, ∑ x_2 ∈ X with Tri X x x_1 x_2, F x x_1 x_2 - ∑ x ∈ X, ∑ x_1 ∈ X, ∑ x_2 ∈ X with Tri X x x_1 x_2, (F x x_1 x_2 + F x_1 x_2 x + F x_2 x x_1) / 3
  --> ⊢ ∑ x ∈ X, ∑ x_1 ∈ X, ∑ a ∈ X with Tri X x x_1 a, (F x x_1 a + F x_1 a x + F a x x_1) / 3 = ∑ x ∈ X, ∑ x_1 ∈ X, ∑ a ∈ X with Tri X x x_1 a, F x x_1 a
  linarith
lemma ite_sub0 (p : Prop) [Decidable p] (a b : ℝ) : (if p then a-b else 0) = (if p then a else 0)-(if p then b else 0) := by split_ifs <;> simp
lemma dv_add {H} (h : ContDiff ℝ 1 F) (k : ContDiff ℝ 1 H) (y) : dv (fun y => F y+H y) y = dv F y+dv H y := by
  simp [dv, fderiv_fun_add (h.differentiable one_ne_zero y) (k.differentiable one_ne_zero y)]; /-> ⊢ ((fderiv ℝ F y) 1).re + ((fderiv ℝ H y) 1).re + (((fderiv ℝ F y) Complex.I).im + ((fderiv ℝ H y) Complex.I).im) = ((fderiv ℝ F y) 1).re + ((fderiv ℝ F y) Complex.I).im + (((fderiv ℝ H y) 1).re + ((fderiv ℝ H y) Complex.I).im) -/ ring
lemma dv_sub {H} (h : ContDiff ℝ 1 F) (k : ContDiff ℝ 1 H) (y) : dv (fun y => F y-H y) y = dv F y-dv H y := by
  simp [dv, fderiv_fun_sub (h.differentiable one_ne_zero y) (k.differentiable one_ne_zero y)]; /-> ⊢ ((fderiv ℝ F y) 1).re - ((fderiv ℝ H y) 1).re + (((fderiv ℝ F y) Complex.I).im - ((fderiv ℝ H y) Complex.I).im) = ((fderiv ℝ F y) 1).re + ((fderiv ℝ F y) Complex.I).im - (((fderiv ℝ H y) 1).re + ((fderiv ℝ H y) Complex.I).im) -/ ring
lemma near0 (h : ∀ y, φ y ≠ 0 → 1.5 ≤ ‖a-y‖) : φ =ᶠ[𝓝 a] 0 := by
  filter_upwards [Metric.ball_mem_nhds a one_pos] with y hy
  --> y : ℂ;  hy : y ∈ Metric.ball a 1  ⊢ φ y = 0 y
  by_contra n
  --> n : ¬φ y = 0 y  ⊢ False
  linarith [h y n, mem_ball_iff_norm'.1 hy]
lemma Fld.slice_tri (g : Gen X) (cd : ContDiff ℝ 1 φ) (cs : HasCompactSupport φ) (s : Sepd X) (h : ∀ a ∈ X, ∀ y, φ y ≠ 0 → 1.5 ≤ ‖a-y‖) :
    NP fun y => ∑ a ∈ X, ∑ b ∈ X, if Tri X y a b then G.tv y a b (φ y) (gr φ y) else 0 := by
  have P := fun {a b} (ha : a ∈ X) (hb : b ∈ X) n => G.pos_dv cd n (near0 (h a ha)) (near0 (h b hb))
  --> P : ∀ {a b : ℂ}, a ∈ X → b ∈ X → a ≠ b → ∀ (y : ℂ), ContDiffAt ℝ 1 (G.pos φ a b) y ∧ dv (G.pos φ a b) y = if 0 < cr (a - y) (b - y) then G.tv y a b (φ y) (gr φ y) else 0
  have P1 := fun {a b} (ha : a ∈ X) (hb : b ∈ X) n => contDiff_iff_contDiffAt.2 fun y => (P ha hb n y).1
  --> P1 : ∀ {a b : ℂ}, a ∈ X → b ∈ X → a ≠ b → ContDiff ℝ 1 (G.pos φ a b)
  let H := fun a b y => G.pos φ a b y-G.pos φ b a y
  have H1 : ∀ {a b}, a ∈ X → b ∈ X → a ≠ b → ContDiff ℝ 1 (H a b) := fun ha hb n => (P1 ha hb n).sub (P1 hb ha n.symm)
  have H0 : ∀ a b y, φ y = 0 → H a b y = 0 := fun a b y e => by simp [H, Fld.pos, e]
  have H2 : ∀ a b, HasCompactSupport (H a b) := fun a b => cs.mono fun y => mt (H0 a b y)
  let J := fun y a b c => if pw a c y ≤ 0 then dv (H a b) y else 0
  have N1 : NP fun y => ∑ a ∈ X, ∑ b ∈ X, if Op X a b then J y a b (cen a b (tO a b)) else 0 := by
    refine .sum fun a ha => .sum fun b hb => .ite fun o => disc (H1 ha hb o.1) (H2 a b) (fun y e => ?_) (sub_ne_zero.1 (cen_ne o.1 _)).symm
    --> a : ℂ;  ha : a ∈ X;  b : ℂ;  hb : b ∈ X;  o : Op X a b;  y : ℂ;  e : pw a (cen a b (tO a b)) y = 0
    --> ⊢ 0 ≤ dt (cen a b (tO a b) - y) (H a b y)
    have : ∀ u v, pw a (cen a b (tO a b)) u = 0 → pw a (cen a b (tO a b)) v = 0 → dt (cen a b (tO a b)-y) (G.pos φ u v y) = 0 := fun u v hu hv => by
      --> u v : ℂ;  hu : pw a (cen a b (tO a b)) u = 0;  hv : pw a (cen a b (tO a b)) v = 0
      --> ⊢ dt (cen a b (tO a b) - y) (G.pos φ u v y) = 0
      unfold Fld.pos; split_ifs with k
      --> k : 0 < cr (u - y) (v - y)  ⊢ dt (cen a b (tO a b) - y) (φ y ^ 2 • G.vec y u v) = 0
      · rw [Fld.vec, zz, Rad, cc_uniq k.ne' ((pw_base e).trans hu) ((pw_base e).trans hv), pw_zero.1 e, o.act.rad, G.rim]; /-> ⊢ dt (cen a b (tO a b) - y) (φ y ^ 2 • ((cen a b (tO a b) - y) * (↑0 + ↑(G.τ (Rc, -Bt y u v, Bt v y u)) * Complex.I))) = 0 -/ crr
      --> k : ¬0 < cr (u - y) (v - y)  ⊢ dt (cen a b (tO a b) - y) 0 = 0
      · crr
    exact (sub_eq_zero.2 ((this a b (pw_self ..) (pw_cen_self ..)).trans (this b a (pw_cen_self ..) (pw_self ..)).symm)).ge.trans_eq (by simp only [H]; /-> ⊢ dt (cen a b (tO a b) - y) (G.pos φ a b y) - dt (cen a b (tO a b) - y) (G.pos φ b a y) = dt (cen a b (tO a b) - y) (G.pos φ a b y - G.pos φ b a y) -/ crr)
  have N2 : NP fun y => ∑ a ∈ X, ∑ b ∈ X, ∑ p ∈ X, if Tri X a b p then (J y a b (cc a b p)+J y b p (cc b p a)+J y p a (cc p a b))/3 else 0 := by
    refine .sum fun a ha => .sum fun b hb => .sum fun p hp => .ite fun o => .third ?_
    --> a : ℂ;  ha : a ∈ X;  b : ℂ;  hb : b ∈ X;  p : ℂ;  hp : p ∈ X;  o : Tri X a b p
    --> ⊢ NP fun y => J y a b (cc a b p) + J y b p (cc b p a) + J y p a (cc p a b)
    have d1 := H1 ha hb o.act.1
    --> d1 : ContDiff ℝ 1 (H a b)
    have d2 := H1 hb hp o.cyc.act.1
    --> d2 : ContDiff ℝ 1 (H b p)
    have d3 := H1 hp ha o.cyc.cyc.act.1
    --> d3 : ContDiff ℝ 1 (H p a)
    have t2 : pw a (cc a b p) b = 0 := pw_cen_self ..
    have t3 := pw_cc o.1.ne'
    --> t3 : pw a (cc a b p) p = 0
    refine (disc (a := a) (c := cc a b p) ((d1.add d2).add d3) (((H2 a b).add (H2 b p)).add (H2 p a)) (fun y e => ?_) (sub_ne_zero.1 (cen_ne o.act.1 _)).symm).congr fun y => ?_
    --> y : ℂ;  e : pw a (cc a b p) y = 0  ⊢ 0 ≤ dt (cc a b p - y) (H a b y + H b p y + H p a y)
    · by_cases z : φ y = 0
      --> z : φ y = 0
      · simp [H0, z, dt]
      --> z : ¬φ y = 0
      have h1 := (pw_base e).trans (pw_self ..)
      --> h1 : pw y (cc a b p) a = 0
      have h2 := (pw_base e).trans t2
      --> h2 : pw y (cc a b p) b = 0
      have h3 := (pw_base e).trans t3
      --> h3 : pw y (cc a b p) p = 0
      have hR := (pw_zero.1 e).trans_le o.2.1
      --> hR : ‖cc a b p - y‖ ≤ Rc
      have n1 := h a ha y z; have n2 := h b hb y z; have n3 := h p hp y z
      --> n1 : 1.5 ≤ ‖a - y‖;  n2 : 1.5 ≤ ‖b - y‖;  n3 : 1.5 ≤ ‖p - y‖
      have m1 := s a ha b hb o.act.1; have m2 := s b hb p hp o.cyc.act.1; have m3 := s p hp a ha o.cyc.cyc.act.1
      --> m1 : 1.5 ≤ ‖b - a‖;  m2 : 1.5 ≤ ‖p - b‖;  m3 : 1.5 ≤ ‖a - p‖
      have : ∀ u v w : ℝ, (u ≤ v ∧ u ≤ w) ∨ (v ≤ w ∧ v ≤ u) ∨ (w ≤ u ∧ w ≤ v) := by clear * -; grind
      rcases this (ang y (cc a b p) a) (ang y (cc a b p) b) (ang y (cc a b p) p) with l | l | l
      --> l : ang y (cc a b p) a ≤ ang y (cc a b p) b ∧ ang y (cc a b p) a ≤ ang y (cc a b p) p
      · exact G.flux1 hR n1 n2 n3 m1 m2 m3 h1 h2 h3 o.1 l
      --> l : ang y (cc a b p) b ≤ ang y (cc a b p) p ∧ ang y (cc a b p) b ≤ ang y (cc a b p) a
      · exact (G.flux1 (φ := φ) hR n2 n3 n1 m2 m3 m1 h2 h3 h1 o.cyc.1 l).trans_eq (by simp only [H]; congr 1; /-> ⊢ G.pos φ b p y - G.pos φ p b y + (G.pos φ p a y - G.pos φ a p y) + (G.pos φ a b y - G.pos φ b a y) = G.pos φ a b y - G.pos φ b a y + (G.pos φ b p y - G.pos φ p b y) + (G.pos φ p a y - G.pos φ a p y) -/ ring)
      --> l : ang y (cc a b p) p ≤ ang y (cc a b p) a ∧ ang y (cc a b p) p ≤ ang y (cc a b p) b
      · exact (G.flux1 (φ := φ) hR n3 n1 n2 m3 m1 m2 h3 h1 h2 o.cyc.cyc.1 l).trans_eq (by simp only [H]; congr 1; /-> ⊢ G.pos φ p a y - G.pos φ a p y + (G.pos φ a b y - G.pos φ b a y) + (G.pos φ b p y - G.pos φ p b y) = G.pos φ a b y - G.pos φ b a y + (G.pos φ b p y - G.pos φ p b y) + (G.pos φ p a y - G.pos φ a p y) -/ ring)
    --> y : ℂ  ⊢ (if pw a (cc a b p) y ≤ 0 then dv (fun x => H a b x + H b p x + H p a x) y else 0) = …
    · rw [dv_add (d1.add d2) d3, dv_add d1 d2, cc_cyc o.cyc.1.ne', cc_cyc o.1.ne']
      --> ⊢ (if pw a (cc a b p) y ≤ 0 then dv (H a b) y + dv (H b p) y + dv (H p a) y else 0) = J y a b (cc a b p) + J y b p (cc a b p) + J y p a (cc a b p)
      simp only [J, pw_base t2, pw_base t3, ite_add_zero]
  refine (N1.add N2).ae ?_
  --> ⊢ (fun x => (∑ a ∈ X, ∑ b ∈ X, if Op X a b then J x a b (cen a b (tO a b)) else 0) + ∑ a ∈ X, ∑ b ∈ X, ∑ p ∈ X, if Tri X a b p then (J x a b (cc a b p) + J x b p (cc b p a) + J x p a (cc p a b)) / 3 else 0) =ᵐ[volume] …
  filter_upwards [X.eventually_all.2 fun a _ => X.eventually_all.2 fun b _ => ae_pw a (cen a b (hi X a b))] with y hy
  --> y : ℂ;  hy : ∀ i ∈ X, ∀ i_1 ∈ X, pw i (cen i i_1 (hi X i i_1)) y ≠ 0
  --> ⊢ ((∑ a ∈ X, ∑ b ∈ X, if Op X a b then J y a b (cen a b (tO a b)) else 0) + ∑ a ∈ X, ∑ b ∈ X, ∑ p ∈ X, if Tri X a b p then (J y a b (cc a b p) + J y b p (cc b p a) + J y p a (cc p a b)) / 3 else 0) = …
  rw [sum_cyc_eq X fun a b p => J y a b (cc a b p)]
  --> ⊢ (… + ∑ x ∈ X, ∑ a ∈ X, ∑ b ∈ X, if Tri X x a b then J y x a (cc x a b) else 0) = …
  let T := fun a b => if 0 < cr (a-y) (b-y) then G.tv y a b (φ y) (gr φ y) else 0
  let I := fun a b (z : ℝ) => if Act X a b then if pw a (cen a b (hi X a b)) y ≤ 0 then z else 0 else 0
  trans ∑ a ∈ X, ∑ b ∈ X, (I a b (T a b)-I a b (T b a))
  --> ⊢ … = ∑ a ∈ X, ∑ b ∈ X, (I a b (T a b) - I a b (T b a))
  · simp only [← sum_add_distrib]
    --> ⊢ ∑ x ∈ X, ∑ x_1 ∈ X, ((if Op X x x_1 then J y x x_1 (cen x x_1 (tO x x_1)) else 0) + ∑ b ∈ X, if Tri X x x_1 b then J y x x_1 (cc x x_1 b) else 0) = …
    refine sum_congr rfl fun a ha => sum_congr rfl fun b hb => (g.split ha hb fun t => J y a b (cen a b t)).symm.trans ?_
    --> a : ℂ;  ha : a ∈ X;  b : ℂ;  hb : b ∈ X
    --> ⊢ (if Act X a b then J y a b (cen a b (hi X a b)) else 0) = I a b (T a b) - I a b (T b a)
    simp only [I, ← ite_sub0]
    --> ⊢ … = if Act X a b then if pw a (cen a b (hi X a b)) y ≤ 0 then T a b - T b a else 0 else 0
    refine ite_congr rfl (fun A => ?_) fun _ => rfl
    --> A : Act X a b
    --> ⊢ J y a b (cen a b (hi X a b)) = if pw a (cen a b (hi X a b)) y ≤ 0 then T a b - T b a else 0
    simp only [J, H, T]
    --> ⊢ (if pw a (cen a b (hi X a b)) y ≤ 0 then dv (fun y => G.pos φ a b y - G.pos φ b a y) y else 0) = if pw a (cen a b (hi X a b)) y ≤ 0 then (if 0 < cr (a - y) (b - y) then G.tv y a b (φ y) (gr φ y) else 0) - if 0 < cr (b - y) (a - y) then G.tv y b a (φ y) (gr φ y) else 0 else 0
    rw [dv_sub (P1 ha hb A.1) (P1 hb ha A.1.symm), (P ha hb A.1 y).2, (P hb ha A.1.symm y).2]
  --> ⊢ ∑ a ∈ X, ∑ b ∈ X, (I a b (T a b) - I a b (T b a)) = …
  trans ∑ a ∈ X, ∑ b ∈ X, (I a b (T a b)-I b a (T a b))
  --> ⊢ ∑ a ∈ X, ∑ b ∈ X, (I a b (T a b) - I a b (T b a)) = ∑ a ∈ X, ∑ b ∈ X, (I a b (T a b) - I b a (T a b))
  · simp only [sum_sub_distrib]; congr 1; /-> ⊢ ∑ x ∈ X, ∑ x_1 ∈ X, I x x_1 (T x_1 x) = ∑ x ∈ X, ∑ x_1 ∈ X, I x_1 x (T x x_1) -/ exact sum_comm
  --> ⊢ ∑ a ∈ X, ∑ b ∈ X, (I a b (T a b) - I b a (T a b)) = …
  refine sum_congr rfl fun a ha => sum_congr rfl fun b hb => ?_
  --> a : ℂ;  ha : a ∈ X;  b : ℂ;  hb : b ∈ X
  --> ⊢ I a b (T a b) - I b a (T a b) = if Tri X y a b then G.tv y a b (φ y) (gr φ y) else 0
  rw [tri_ind (hy a ha b hb) (hy b hb a ha)]; /-> ⊢ I a b (T a b) - I b a (T a b) = (if Act X a b then if pw a (cen a b (hi X a b)) y ≤ 0 then if 0 < cr (a - y) (b - y) then G.tv y a b (φ y) (gr φ y) else 0 else 0 else 0) - if Act X a b then if pw b (cen b a (hi X b a)) y ≤ 0 then if 0 < cr (a - y) (b - y) then G.tv y a b (φ y) (gr φ y) else 0 else 0 else 0 -/ simp only [I, T, act_symm X a b]
lemma meas_act {α ι} [MeasurableSpace α] [Countable ι] (S : Finset ι) {x : α → ι → ℂ} {a b : α → ℂ} (h : Measurable x) (ha : Measurable a) (hb : Measurable b) :
    (∀ p, Measurable p → Measurable fun z => Tri (S.image (x z)) (a z) (b z) (p z)) ∧ Measurable fun z => Act (S.image (x z)) (a z) (b z) := by
  have E : ∀ t, Measurable t → Measurable fun z => Emp (S.image (x z)) (a z) (cen (a z) (b z) (t z)) := fun t ht => by
    --> t : α → ℝ;  ht : Measurable t
    --> ⊢ Measurable fun z => Emp (image (x z) S) (a z) (cen (a z) (b z) (t z))
    simp only [Emp, forall_mem_image, pw, dt, cen]; /-> ⊢ Measurable fun z => ‖a z + (b z - a z) * (1 + ↑(t z) * Complex.I) / 2 - a z‖ ≤ Rc ∧ ∀ ⦃x_1 : ι⦄, x_1 ∈ S → 0 ≤ (x z x_1 - a z).re * (x z x_1 - a z).re + (x z x_1 - a z).im * (x z x_1 - a z).im - 2 * ((x z x_1 - a z).re * (a z + (b z - a z) * (1 + ↑(t z) * Complex.I) / 2 - a z).re + (x z x_1 - a z).im * (a z + (b z - a z) * (1 + ↑(t z) * Complex.I) / 2 - a z).im) -/ fun_prop
  have T : ∀ p, Measurable p → Measurable fun z => Tri (S.image (x z)) (a z) (b z) (p z) := fun p hp =>
    .and (by unfold cr; fun_prop) (E _ (by unfold tc dt cr; /-> p : α → ℂ;  hp : Measurable p  ⊢ Measurable fun z => ((p z - a z).re * (p z - b z).re + (p z - a z).im * (p z - b z).im) / ((b z - a z).re * (p z - a z).im - (b z - a z).im * (p z - a z).re) -/ fun_prop))
  refine ⟨T, ?_⟩
  --> ⊢ Measurable fun z => Act (image (x z) S) (a z) (b z)
  simp only [act_iff, exists_mem_image]
  --> ⊢ Measurable fun z => Op (image (x z) S) (a z) (b z) ∨ ∃ x_1 ∈ S, Tri (image (x z) S) (a z) (b z) (x z x_1)
  exact .or (.and (by fun_prop) (E _ (by unfold tO; fun_prop))) (.exists fun i => measurable_const.and (T _ (by fun_prop)))
lemma Act.shrink (h : Act X a y) {l : ℝ} (l0 : 0 ≤ l) (l1 : l < 1) : Act X a (y+l • (a-y)) := by
  obtain ⟨n, t, e⟩ := h
  --> n : a ≠ y;  t : ℝ;  e : Emp X a (cen a y t)
  have l2 := sub_pos.2 l1
  --> l2 : 0 < 1 - l
  refine ⟨fun k => smul_ne_zero l2.ne' (sub_ne_zero.2 n) (Eq.trans (by crr) (sub_eq_zero.2 k)), t, ?_, fun p hp => ?_⟩
  --> ⊢ ‖cen a (y + l • (a - y)) t - a‖ ≤ Rc
  · rw [show cen a (y+l • (a-y)) t-a = (1-l) • (cen a y t-a) by crr, norm_smul, norm_of_nonneg l2.le]
    --> ⊢ (1 - l) * ‖cen a y t - a‖ ≤ Rc
    nlinarith [e.1, Rc_pos]
  --> p : ℂ;  hp : p ∈ X  ⊢ 0 ≤ pw a (cen a (y + l • (a - y)) t) p
  · have := e.2 p hp
    --> this : 0 ≤ pw a (cen a y t) p
    exact (show 0 ≤ l*‖p-a‖^2+(1-l)*pw a (cen a y t) p by positivity).trans_eq (by rw [nsq]; /-> ⊢ l * dt (p - a) (p - a) + (1 - l) * pw a (cen a y t) p = pw a (cen a (y + l • (a - y)) t) p -/ crr)
lemma Fld.slice_edge (cd : ContDiff ℝ 1 φ) (cs : HasCompactSupport φ) (h : ∀ y, φ y ≠ 0 → 1.5 ≤ ‖a-y‖) :
    NP fun y => if Act X y a then G.ev y a (φ y) (gr φ y) else 0 := by
  let F := fun y => φ y^2 • G.f ‖a-y‖ • (a-y)
  have c1 : ContDiff ℝ 1 F := contDiff_iff_contDiffAt.2 fun y => by
    --> y : ℂ  ⊢ ContDiffAt ℝ 1 F y
    rcases eq_or_ne y a with rfl | n
    --> h : ∀ (y_1 : ℂ), φ y_1 ≠ 0 → 1.5 ≤ ‖y - y_1‖
    · exact (contDiffAt_const (c := 0)).congr_of_eventuallyEq ((near0 h).mono fun z hz => by simp [F, hz])
    --> n : y ≠ a
    · exact (cd.contDiffAt.pow 2).smul (G.edge_cd n)
  obtain ⟨K, l⟩ := c1.lipschitzWith_of_hasCompactSupport (cs.mono fun y => mt fun e => by simp [F, e]) one_ne_zero
  --> K : NNReal;  l : LipschitzWith K F
  have m : MeasurableSet {y | Act X y a} := by
    simpa using (meas_act X.attach (x := fun _ i => i.1) (b := fun _ => a) measurable_const measurable_id measurable_const).2
  have b : Bornology.IsBounded {y | Act X y a} := Metric.isBounded_closedBall.subset fun y h => mem_closedBall_iff_norm'.2 (Act.le h)
  refine (NP.on c1 m b (flow c1 l m b ?_)).congr fun y => ?_
  --> ⊢ ∀ᶠ (t : ℝ) in 𝓝[>] 0, ∀ y ∈ {y | Act X y a}, y + t • F y ∈ {y | Act X y a}
  · obtain ⟨C, hC⟩ := (cs.mono (f' := fun y => φ y^2*G.f ‖a-y‖) fun y => mt fun e => by simp [e]).exists_bound_of_continuous
      (by have := cd.continuous; have := G.cf.continuous; /-> this✝ : Continuous φ;  this : Continuous G.f  ⊢ Continuous fun y => φ y ^ 2 * G.f ‖a - y‖ -/ fun_prop)
    --> C : ℝ;  hC : ∀ (x : ℂ), ‖φ x ^ 2 * G.f ‖a - x‖‖ ≤ C
    filter_upwards [self_mem_nhdsWithin, nhdsWithin_le_nhds (((continuous_mul_const C).tendsto 0).eventually_lt_const (u := 1) (by simp))] with t (t0 : 0 < t) (t1 : t*C < 1) y (A : Act X y a)
    --> t : ℝ;  t0 : 0 < t;  t1 : t * C < 1;  y : ℂ;  A : Act X y a  ⊢ Act X (y + t • F y) a
    by_cases z : φ y = 0
    --> z : φ y = 0
    · simpa [F, z]
    --> z : ¬φ y = 0
    have := G.fpos _ (h y z) A.le
    --> this : 0 ≤ G.f ‖a - y‖
    simp only [F, smul_smul]
    --> ⊢ Act X (y + (t * (φ y ^ 2 * G.f ‖a - y‖)) • (a - y)) a
    exact (A.symm.shrink (by positivity) (by nlinarith only [(le_abs_self _).trans (hC y), t0, t1])).symm
  --> y : ℂ  ⊢ {y | Act X y a}.indicator (dv F) y = if Act X y a then G.ev y a (φ y) (gr φ y) else 0
  · refine ite_congr rfl (fun A => ?_) fun _ => rfl
    --> A : Act X y a  ⊢ dv F y = G.ev y a (φ y) (gr φ y)
    rw [dv_mul ((G.edge_cd A.1).differentiableAt one_ne_zero) (cd.differentiable one_ne_zero y), G.edge_dv A.1]; /-> ⊢ 2 * φ y * dt (gr φ y) (G.f ‖a - y‖ • (a - y)) + φ y ^ 2 * G.df ‖a - y‖ = G.ev y a (φ y) (gr φ y) -/ rfl
/-- Integration by parts in one particle: every jump of the field has the right sign. -/
lemma Fld.slice (g : Gen X) (cd : ContDiff ℝ 1 φ) (cs : HasCompactSupport φ) (s : Sepd X) (h : ∀ a ∈ X, ∀ y, φ y ≠ 0 → 1.5 ≤ ‖a-y‖) :
    NP fun y => G.Z (insert y X) y (φ y) (gr φ y) := by
  refine ((NP.sum fun a ha => G.slice_edge (X := X) cd cs (h a ha)).add (G.slice_tri g cd cs s h)).congr fun y => ?_
  --> y : ℂ
  --> ⊢ ((∑ i ∈ X, if Act X y i then G.ev y i (φ y) (gr φ y) else 0) + ∑ a ∈ X, ∑ b ∈ X, if Tri X y a b then G.tv y a b (φ y) (gr φ y) else 0) = G.Z (insert y X) y (φ y) (gr φ y)
  rw [Fld.Z, sum_insert_zero (by simp [Act, Tri, cr]), ← sum_add_distrib]
  --> ⊢ ∑ x ∈ X, ((if Act X y x then G.ev y x (φ y) (gr φ y) else 0) + ∑ b ∈ X, if Tri X y x b then G.tv y x b (φ y) (gr φ y) else 0) = ∑ x ∈ X, ((if Act (insert y X) y x then G.ev y x (φ y) (gr φ y) else 0) + ∑ b ∈ insert y X, if Tri (insert y X) y x b then G.tv y x b (φ y) (gr φ y) else 0)
  refine sum_congr rfl fun a _ => ?_
  --> a : ℂ;  x✝ : a ∈ X
  --> ⊢ ((if Act X y a then G.ev y a (φ y) (gr φ y) else 0) + ∑ b ∈ X, if Tri X y a b then G.tv y a b (φ y) (gr φ y) else 0) = (if Act (insert y X) y a then G.ev y a (φ y) (gr φ y) else 0) + ∑ b ∈ insert y X, if Tri (insert y X) y a b then G.tv y a b (φ y) (gr φ y) else 0
  rw [sum_insert_zero (by simp [Tri, cr])]
  --> ⊢ … = … + ∑ x ∈ X, if Tri (insert y X) y a x then G.tv y a x (φ y) (gr φ y) else 0
  have e1 : Act (insert y X) y a ↔ Act X y a := by simp only [Act, emp_insert]
  have e2 : ∀ b, Tri (insert y X) y a b ↔ Tri X y a b := fun b => by simp only [Tri, emp_insert]
  simp only [e1, e2]
end He
end

/-! ## Voronoi cones and areas -/
noncomputable section
open MeasureTheory Real Finset Filter Topology
namespace He
open Classical
variable {X : Finset ℂ} {x y a b c p z : ℂ} {θ β : ℝ}
def sl (x a z : ℂ) : ℝ := 2*dt (a-x) z/‖a-x‖^2
/-- The gauge of the Voronoi cell of `x`, cut off at radius `Rc`. -/
def gg (X : Finset ℂ) (x z : ℂ) : ℝ := max (‖z‖/Rc) ((insert x X).sup' (insert_nonempty ..) fun a => sl x a z)
@[fun_prop] lemma gg_cont (X x) : Continuous (gg X x) :=
  .max (by fun_prop) (.finset_sup'_apply _ fun a _ => by unfold sl dt; /-> ⊢ Continuous fun z => 2 * ((a - x).re * z.re + (a - x).im * z.im) / ‖a - x‖ ^ 2 -/ fun_prop)
@[fun_prop] lemma ex_cont : Continuous ex := by
  rw [show ex = fun t => (cos t : ℝ)+(sin t : ℝ)*Complex.I from funext fun t => by crr]; /-> ⊢ Continuous fun t => ↑(cos t) + ↑(sin t) * Complex.I -/ fun_prop
lemma gg_pos (X x θ) : 0 < gg X x (ex θ) := lt_max_of_lt_left (by simp [Rc_pos])
def rho (X : Finset ℂ) (x : ℂ) (θ : ℝ) : ℝ := (gg X x (ex θ))⁻¹
lemma rho_pos (X x θ) : 0 < rho X x θ := inv_pos.2 (gg_pos ..)
@[fun_prop] lemma rho_cont (X x) : Continuous (rho X x) := .inv₀ (by fun_prop) fun _ => (gg_pos ..).ne'
lemma pw_sl (x a z) (r : ℝ) : pw x (x+r*z) a = ‖a-x‖^2*(1-r*sl x a z) := by
  rcases eq_or_ne x a with rfl | n
  --> ⊢ pw x (x + ↑r * z) x = ‖x - x‖ ^ 2 * (1 - r * sl x x z)
  · simp [pw_self]
  --> n : x ≠ a
  have := npos n
  --> this : 0 < ‖a - x‖
  unfold sl; field_simp; rw [nsq]; /-> ⊢ pw x (x + ↑r * z) a = dt (a - x) (a - x) - r * 2 * dt (a - x) z -/ crr
lemma le_rho {r : ℝ} (h : 0 < r) : r ≤ rho X x θ ↔ Emp X x (x+r*ex θ) := by
  rw [rho, le_inv_comm₀ h (gg_pos ..), gg, max_le_iff, sup'_le_iff, ← emp_insert, Emp]
  --> ⊢ (‖ex θ‖ / Rc ≤ r⁻¹ ∧ ∀ b ∈ insert x X, sl x b (ex θ) ≤ r⁻¹) ↔ ‖x + ↑r * ex θ - x‖ ≤ Rc ∧ ∀ p ∈ insert x X, 0 ≤ pw x (x + ↑r * ex θ) p
  refine and_congr (by simp [abs_of_pos h, inv_le_inv₀ Rc_pos h]) (forall₂_congr fun a _ => ?_)
  --> a : ℂ;  x✝ : a ∈ insert x X  ⊢ sl x a (ex θ) ≤ r⁻¹ ↔ 0 ≤ pw x (x + ↑r * ex θ) a
  rcases eq_or_ne x a with rfl | n
  --> x✝ : x ∈ insert x X  ⊢ sl x x (ex θ) ≤ r⁻¹ ↔ 0 ≤ pw x (x + ↑r * ex θ) x
  · simp [pw_self, sl, h.le]
  --> n : x ≠ a
  rw [pw_sl, mul_nonneg_iff_of_pos_left (pow_pos (npos n) 2), ← one_div, le_div_iff₀' h, sub_nonneg]
lemma rho_emp (X x θ) : Emp X x (x+rho X x θ*ex θ) := (le_rho (rho_pos ..)).1 le_rfl
lemma rho_cases (X x θ) : rho X x θ = Rc ∨ ∃ a ∈ X, x ≠ a ∧ pw x (x+rho X x θ*ex θ) a = 0 := by
  rcases (show gg X x (ex θ) = _ ∨ gg X x (ex θ) = _ from max_choice _ _) with e | e
  --> e : gg X x (ex θ) = ‖ex θ‖ / Rc
  · simp [rho, e]
  --> e : gg X x (ex θ) = (insert x X).sup' ⋯ fun a => sl x a (ex θ)
  obtain ⟨a, ha, k⟩ := exists_mem_eq_sup' (insert_nonempty x X) fun a => sl x a (ex θ)
  --> a : ℂ;  ha : a ∈ insert x X;  k : ((insert x X).sup' ⋯ fun a => sl x a (ex θ)) = sl x a (ex θ)
  have p := gg_pos X x θ
  --> p : 0 < gg X x (ex θ)
  rw [e, k] at p
  --> p : 0 < sl x a (ex θ)
  have n : x ≠ a := by rintro rfl; /-> ha : x ∈ insert x X;  k : ((insert x X).sup' ⋯ fun a => sl x a (ex θ)) = sl x x (ex θ);  p : 0 < sl x x (ex θ)  ⊢ False -/ simp [sl] at p
  exact .inr ⟨a, mem_of_mem_insert_of_ne ha n.symm, n, by rw [pw_sl, rho, e, k]; /-> ⊢ ‖a - x‖ ^ 2 * (1 - (sl x a (ex θ))⁻¹ * sl x a (ex θ)) = 0 -/ simp [p.ne']⟩
lemma ray_cen (x a : ℂ) (h : 0 < cos β) : x+(‖a-x‖/(2*cos β) : ℝ)*ex ((a-x).arg+β) = cen x a (tan β) := by
  have := ex_arg (a-x)
  --> this : a - x = ↑‖a - x‖ * ex (a - x).arg
  generalize ‖a-x‖ = r, (a-x).arg = t at *
  --> r t : ℝ;  this : a - x = ↑r * ex t  ⊢ x + ↑(r / (2 * cos β)) * ex (t + β) = cen x a (tan β)
  rw [cen, this, ex_add, tan_eq_sin_div_cos]; /-> ⊢ x + ↑(r / (2 * cos β)) * (ex t * ex β) = x + ↑r * ex t * (1 + ↑(sin β / cos β) * Complex.I) / 2 -/ apply Complex.ext <;> crd <;> field_simp <;> ring
def Cone (X : Finset ℂ) (x a : ℂ) (β : ℝ) : Prop := Act X x a ∧ β ∈ Set.Icc (-arctan (hi X a x)) (arctan (hi X x a))
lemma Cone.mem (h : Cone X x a β) : β ∈ Set.Ioo (-(π/2)) (π/2) :=
  ⟨(neg_lt_neg (arctan_lt_pi_div_two _)).trans_le h.2.1, h.2.2.trans_lt (arctan_lt_pi_div_two _)⟩
lemma Cone.rho_eq (h : Cone X x a β) (ha : a ∈ X) : rho X x ((a-x).arg+β) = ‖a-x‖/(2*cos β) := by
  have c := cos_pos_of_mem_Ioo h.mem
  --> c : 0 < cos β
  have n := npos h.1.1
  --> n : 0 < ‖a - x‖
  have r0 : 0 < ‖a-x‖/(2*cos β) := by positivity
  apply le_antisymm
  --> ⊢ rho X x ((a - x).arg + β) ≤ ‖a - x‖ / (2 * cos β)
  · have h1 := (rho_emp X x ((a-x).arg+β)).2 a ha
    --> h1 : 0 ≤ pw x (x + ↑(rho X x ((a - x).arg + β)) * ex ((a - x).arg + β)) a
    have h2 := pw_cen_self x a (tan β)
    --> h2 : pw x (cen x a (tan β)) a = 0
    rw [← ray_cen x a c, pw_sl, mul_eq_zero_iff_left (by positivity)] at h2
    --> h2 : 1 - ‖a - x‖ / (2 * cos β) * sl x a (ex ((a - x).arg + β)) = 0
    rw [pw_sl, mul_nonneg_iff_of_pos_left (by positivity)] at h1
    --> h1 : 0 ≤ 1 - rho X x ((a - x).arg + β) * sl x a (ex ((a - x).arg + β))
    linear_combination ‖a-x‖/(2*cos β)*h1+rho X x ((a-x).arg+β)*h2
  --> ⊢ ‖a - x‖ / (2 * cos β) ≤ rho X x ((a - x).arg + β)
  · rw [le_rho r0, ray_cen x a c, h.1.emp_iff]
    --> ⊢ tan β ≤ hi X x a ∧ -tan β ≤ hi X a x
    constructor <;> rw [← arctan_strictMono.le_iff_le] <;> simp only [arctan_neg, arctan_tan h.mem.1 h.mem.2] <;> linarith [h.2.1, h.2.2]
lemma ex_per : Function.Periodic ex (2*π) := fun t => by simp [ex]
def rel (x a : ℂ) (θ : ℝ) : ℝ := toIocMod two_pi_pos (-π) (θ-(a-x).arg)
lemma ex_rel (x a θ) : ex ((a-x).arg+rel x a θ) = ex θ := by
  rw [rel, toIocMod, ← add_sub_assoc, add_sub_cancel, ex_per.sub_zsmul_eq]
lemma rel_eq (h : β ∈ Set.Ioc (-π) π) (e : ex θ = ex ((a-x).arg+β)) : rel x a θ = β := by
  obtain ⟨k, hk⟩ := Real.Angle.angle_eq_iff_two_pi_dvd_sub.1 (Real.Angle.cos_sin_inj (θ := θ) (ψ := (a-x).arg+β) (by rw [← ex_re, e, ex_re]) (by rw [← ex_im, e, ex_im]))
  --> k : ℤ;  hk : θ - ((a - x).arg + β) = 2 * π * ↑k
  exact (toIocMod_eq_iff _).2 ⟨⟨h.1, by linarith [h.2]⟩, k, by rw [zsmul_eq_mul]; /-> ⊢ θ - (a - x).arg = β + ↑k * (2 * π) -/ linarith⟩
lemma cone_cases (X x θ) : rho X x θ = Rc ∨ ∃ a ∈ X, Cone X x a (rel x a θ) := by
  refine (rho_cases X x θ).imp_right fun ⟨a, ha, n, e⟩ => ⟨a, ha, ?_⟩
  --> x✝ : ∃ a ∈ X, x ≠ a ∧ pw x (x + ↑(rho X x θ) * ex θ) a = 0;  a : ℂ;  ha : a ∈ X;  n : x ≠ a
  --> e : pw x (x + ↑(rho X x θ) * ex θ) a = 0
  obtain ⟨t, ht⟩ := exists_cen n e
  --> t : ℝ;  ht : x + ↑(rho X x θ) * ex θ = cen x a t
  have e := ht ▸ rho_emp X x θ
  --> e : Emp X x (cen x a t)
  have A : Act X x a := ⟨n, t, e⟩
  have k := ray_cen x a (cos_arctan_pos t)
  --> k : x + ↑(‖a - x‖ / (2 * cos (arctan t))) * ex ((a - x).arg + arctan t) = cen x a (tan (arctan t))
  rw [tan_arctan, ← ht, add_right_inj] at k
  --> k : ↑(‖a - x‖ / (2 * cos (arctan t))) * ex ((a - x).arg + arctan t) = ↑(rho X x θ) * ex θ
  have k2 := congrArg norm k
  --> k2 : ‖↑(‖a - x‖ / (2 * cos (arctan t))) * ex ((a - x).arg + arctan t)‖ = ‖↑(rho X x θ) * ex θ‖
  rw [norm_mul, norm_mul, ex_norm, ex_norm, Complex.norm_of_nonneg (by have := cos_arctan_pos t; positivity), Complex.norm_of_nonneg (rho_pos ..).le, mul_one, mul_one] at k2
  --> k2 : ‖a - x‖ / (2 * cos (arctan t)) = rho X x θ
  rw [k2, mul_right_inj' (by simp [(rho_pos X x θ).ne'])] at k
  --> k : ex ((a - x).arg + arctan t) = ex θ
  rw [rel_eq ⟨by linarith [neg_pi_div_two_lt_arctan t, pi_pos], by linarith [arctan_lt_pi_div_two t, pi_pos]⟩ k.symm]
  --> ⊢ Cone X x a (arctan t)
  rw [A.emp_iff] at e
  --> e : t ≤ hi X x a ∧ -t ≤ hi X a x
  exact ⟨A, by rw [← arctan_neg]; exact arctan_mono (neg_le.1 e.2), arctan_mono e.1⟩
lemma ae_dt (n : z ≠ 0) : ∀ᵐ θ, dt z (ex θ) ≠ 0 := by
  filter_upwards [(Set.countable_range fun k : ℤ => z.arg+(2*k+1)*π/2).ae_notMem volume] with θ h e
  --> θ : ℝ;  h : θ ∉ Set.range fun k => z.arg + (2 * ↑k + 1) * π / 2;  e : dt z (ex θ) = 0  ⊢ False
  have : ‖z‖*cos (θ-z.arg) = 0 := by
    rw [← e, cos_sub]; conv_rhs => rw [ex_arg z]
    --> ⊢ ‖z‖ * (cos θ * cos z.arg + sin θ * sin z.arg) = dt (↑‖z‖ * ex z.arg) (ex θ)
    crr
  obtain ⟨k, hk⟩ := cos_eq_zero_iff.1 ((mul_eq_zero.1 this).resolve_left (by simpa))
  --> k : ℤ;  hk : θ - z.arg = (2 * ↑k + 1) * π / 2
  exact h ⟨k, by simp only; /-> ⊢ z.arg + (2 * ↑k + 1) * π / 2 = θ -/ linarith⟩
lemma cone_uniq (ha : a ∈ X) (hb : b ∈ X) : ∀ᵐ θ, Cone X x a (rel x a θ) → Cone X x b (rel x b θ) → b = a := by
  by_cases n : b = a
  --> n : b = a
  · simp [n]
  --> n : ¬b = a
  filter_upwards [ae_dt (z := (starRingEnd ℂ) ((b-x)⁻¹-(a-x)⁻¹)) (by rw [map_ne_zero]; simpa [sub_eq_zero])] with θ h h1 h2
  --> θ : ℝ;  h : dt ((starRingEnd ℂ) ((b - x)⁻¹ - (a - x)⁻¹)) (ex θ) ≠ 0;  h1 : Cone X x a (rel x a θ)
  --> h2 : Cone X x b (rel x b θ)
  have : ∀ a ∈ X, Cone X x a (rel x a θ) → rho X x θ*sl x a (ex θ) = 1 := fun a ha h => by
    --> ha✝ : a✝ ∈ X;  n : ¬b = a✝;  h✝ : dt ((starRingEnd ℂ) ((b - x)⁻¹ - (a✝ - x)⁻¹)) (ex θ) ≠ 0
    --> h1 : Cone X x a✝ (rel x a✝ θ);  h : Cone X x a (rel x a θ)  ⊢ rho X x θ * sl x a (ex θ) = 1
    have e := pw_cen_self x a (tan (rel x a θ))
    --> e : pw x (cen x a (tan (rel x a θ))) a = 0
    rw [← ray_cen x a (cos_pos_of_mem_Ioo h.mem), ← h.rho_eq ha, rho, ex_rel, pw_sl, mul_eq_zero_iff_left (pow_pos (npos h.1.1) 2).ne'] at e
    --> e : 1 - (gg X x (ex θ))⁻¹ * sl x a (ex θ) = 0
    exact (sub_eq_zero.1 e).symm
  have e := mul_left_cancel₀ (rho_pos ..).ne' ((this a ha h1).trans (this b hb h2).symm)
  --> e : sl x a (ex θ) = sl x b (ex θ)
  refine absurd ?_ h
  --> ⊢ dt ((starRingEnd ℂ) ((b - x)⁻¹ - (a - x)⁻¹)) (ex θ) = 0
  simp only [sl, Complex.sq_norm, dt, ex_re, ex_im] at e
  --> e : 2 * ((a - x).re * cos θ + (a - x).im * sin θ) / Complex.normSq (a - x) = 2 * ((b - x).re * cos θ + (b - x).im * sin θ) / Complex.normSq (b - x)
  generalize a-x = u, b-x = v at e ⊢
  --> u v : ℂ
  --> e : 2 * (u.re * cos θ + u.im * sin θ) / Complex.normSq u = 2 * (v.re * cos θ + v.im * sin θ) / Complex.normSq v
  --> ⊢ dt ((starRingEnd ℂ) (v⁻¹ - u⁻¹)) (ex θ) = 0
  crd; simp only [Complex.inv_re, Complex.inv_im]; /-> ⊢ (v.re / Complex.normSq v - u.re / Complex.normSq u) * cos θ + -(-v.im / Complex.normSq v - -u.im / Complex.normSq u) * sin θ = 0 -/ linear_combination -e/2
lemma cones {L : ℝ → ℝ} (c : Continuous L) (p : Function.Periodic L (2*π)) (h : ∀ θ, rho X x θ = Rc → 0 ≤ L θ) :
    (∑ a ∈ X, if Act X x a then ∫ β in (-arctan (hi X a x))..arctan (hi X x a), L ((a-x).arg+β) else 0) ≤ ∫ θ in -π..π, L θ := by
  have I : ∀ a ∈ X, IntervalIntegrable (fun θ => if Cone X x a (rel x a θ) then L θ else 0) volume (-π) π := fun a _ => by
    --> a : ℂ;  x✝ : a ∈ X
    --> ⊢ IntervalIntegrable (fun θ => if Cone X x a (rel x a θ) then L θ else 0) volume (-π) π
    have m : Measurable (rel x a) := by unfold rel; simp only [toIocMod_eq_sub_fract_mul]; /-> ⊢ Measurable fun θ => -π + 2 * π - Int.fract ((-π + 2 * π - (θ - (a - x).arg)) / (2 * π)) * (2 * π) -/ fun_prop
    have : MeasurableSet {θ | Cone X x a (rel x a θ)} := (MeasurableSet.const _).inter (m measurableSet_Icc)
    exact intervalIntegrable_iff.2 (c.integrableOn_uIoc.indicator this)
  have pp : -π ≤ π := by linarith [pi_pos]
  refine le_of_eq_of_le ?_ (intervalIntegral.integral_mono_ae pp (.sum X I) (c.intervalIntegrable ..) ?_)
  --> ⊢ … = ∫ (u : ℝ) in -π..π, (∑ i ∈ X, fun θ => if Cone X x i (rel x i θ) then L θ else 0) u
  · simp only [Finset.sum_apply]
    --> ⊢ … = ∫ (u : ℝ) in -π..π, ∑ c ∈ X, if Cone X x c (rel x c u) then L u else 0
    rw [intervalIntegral.integral_finset_sum I]
    --> ⊢ … = ∑ i ∈ X, ∫ (x_1 : ℝ) in -π..π, if Cone X x i (rel x i x_1) then L x_1 else 0
    refine sum_congr rfl fun a _ => ?_
    --> a : ℂ;  x✝ : a ∈ X
    --> ⊢ (if Act X x a then … else 0) = ∫ (x_1 : ℝ) in -π..π, if Cone X x a (rel x a x_1) then L x_1 else 0
    split_ifs with A
    swap
    --> A : ¬Act X x a  ⊢ 0 = ∫ (x_1 : ℝ) in -π..π, if Cone X x a (rel x a x_1) then L x_1 else 0
    · simp [Cone, A]
    --> A : Act X x a
    --> ⊢ ∫ (β : ℝ) in -arctan (hi X a x)..arctan (hi X x a), L ((a - x).arg + β) = ∫ (x_1 : ℝ) in -π..π, if Cone X x a (rel x a x_1) then L x_1 else 0
    have P : Function.Periodic (fun θ => if Cone X x a (rel x a θ) then L θ else 0) (2*π) := fun θ => by
      --> θ : ℝ
      --> ⊢ (fun θ => if Cone X x a (rel x a θ) then L θ else 0) (θ + 2 * π) = (fun θ => if Cone X x a (rel x a θ) then L θ else 0) θ
      have : rel x a (θ+2*π) = rel x a θ := by rw [rel, add_sub_right_comm, toIocMod_add_right]; /-> ⊢ toIocMod two_pi_pos (-π) (θ - (a - x).arg) = rel x a θ -/ rfl
      simp only [this, p θ]
    have e := P.intervalIntegral_add_eq (-π) ((a-x).arg+ -π)
    --> e : (∫ (x_1 : ℝ) in -π..-π + 2 * π, if Cone X x a (rel x a x_1) then L x_1 else 0) = ∫ (x_1 : ℝ) in (a - x).arg + -π..(a - x).arg + -π + 2 * π, if Cone X x a (rel x a x_1) then L x_1 else 0
    rw [add_assoc, show -π+2*π = π by ring, ← intervalIntegral.integral_comp_add_left] at e
    --> e : (∫ (x_1 : ℝ) in -π..π, …) = ∫ (x_1 : ℝ) in -π..π, if Cone X x a (rel x a ((a - x).arg + x_1)) then L ((a - x).arg + x_1) else 0
    rw [e, intervalIntegral.integral_of_le pp, intervalIntegral.integral_of_le (by rw [← arctan_neg]; exact arctan_mono A.symm.lohi), ← integral_Icc_eq_integral_Ioc, ← integral_indicator measurableSet_Icc, ← integral_indicator measurableSet_Ioc]
    --> ⊢ ∫ (x_1 : ℝ), (Set.Icc (-arctan (hi X a x)) (arctan (hi X x a))).indicator (fun t => L ((a - x).arg + t)) x_1 ∂volume = ∫ (x_1 : ℝ), (Set.Ioc (-π) π).indicator (fun x_2 => if Cone X x a (rel x a ((a - x).arg + x_2)) then L ((a - x).arg + x_2) else 0) x_1 ∂volume
    congr 1; ext β
    --> β : ℝ
    --> ⊢ … (fun t => L ((a - x).arg + t)) β = (Set.Ioc (-π) π).indicator (fun x_1 => if Cone X x a (rel x a ((a - x).arg + x_1)) then L ((a - x).arg + x_1) else 0) β
    by_cases k : β ∈ Set.Ioc (-π) π
    --> k : β ∈ Set.Ioc (-π) π
    · rw [Set.indicator_of_mem k, rel_eq k rfl]; /-> ⊢ … = if Cone X x a β then L ((a - x).arg + β) else 0 -/ simp [Set.indicator_apply, Cone, A]
    --> k : β ∉ Set.Ioc (-π) π
    · rw [Set.indicator_of_notMem k, Set.indicator_of_notMem]
      --> ⊢ β ∉ Set.Icc (-arctan (hi X a x)) (arctan (hi X x a))
      intro h; have := Cone.mem ⟨A, h⟩
      --> h : β ∈ Set.Icc (-arctan (hi X a x)) (arctan (hi X x a));  this : β ∈ Set.Ioo (-(π / 2)) (π / 2)
      --> ⊢ False
      exact k ⟨by linarith [this.1], by linarith [this.2]⟩
  --> ⊢ (∑ i ∈ X, fun θ => if Cone X x i (rel x i θ) then L θ else 0) ≤ᵐ[volume] L
  filter_upwards [X.eventually_all.2 fun a ha => X.eventually_all.2 fun b hb => cone_uniq (x := x) ha hb] with θ u
  --> θ : ℝ;  u : ∀ i ∈ X, ∀ i_1 ∈ X, Cone X x i (rel x i θ) → Cone X x i_1 (rel x i_1 θ) → i_1 = i
  --> ⊢ (∑ i ∈ X, fun θ => if Cone X x i (rel x i θ) then L θ else 0) θ ≤ L θ
  simp only [Finset.sum_apply]
  --> ⊢ (∑ c ∈ X, if Cone X x c (rel x c θ) then L θ else 0) ≤ L θ
  by_cases k : ∃ a ∈ X, Cone X x a (rel x a θ)
  --> k : ∃ a ∈ X, Cone X x a (rel x a θ)
  · obtain ⟨a, ha, k⟩ := k
    --> a : ℂ;  ha : a ∈ X;  k : Cone X x a (rel x a θ)
    rw [sum_eq_single_of_mem a ha fun b hb n => if_neg fun o => n (u a ha b hb k o), if_pos k]
  --> k : ¬∃ a ∈ X, Cone X x a (rel x a θ)
  · rw [sum_eq_zero fun a ha => if_neg fun o => k ⟨a, ha, o⟩]
    --> ⊢ 0 ≤ L θ
    exact h θ ((cone_cases X x θ).resolve_right k)
lemma area (X x) : ∫ θ in -π..π, rho X x θ^2/2 = volume.real {c | Emp X x c} := by
  have m := (emp_compact X x).measurableSet
  --> m : MeasurableSet {c | Emp X x c}
  rw [intervalIntegral.integral_of_le (by linarith [pi_pos]), integral_Ioc_eq_integral_Ioo, integral_eq_lintegral_of_nonneg_ae (.of_forall fun _ => by positivity) (by fun_prop), measureReal_def,
    ← lintegral_indicator_one m, ← lintegral_add_left_eq_self _ x, ← Complex.lintegral_comp_polarCoord_symm]
  --> ⊢ (∫⁻ (a : ℝ) in Set.Ioo (-π) π, ENNReal.ofReal (rho X x a ^ 2 / 2) ∂volume).toReal = (∫⁻ (p : ℝ × ℝ) in polarCoord.target, ENNReal.ofReal p.1 • {c | Emp X x c}.indicator 1 (x + ↑Complex.polarCoord.symm p)).toReal
  have e : ∀ p : ℝ × ℝ, Complex.polarCoord.symm p = p.1*ex p.2 := fun p => by rw [Complex.polarCoord_symm_apply]; /-> p : ℝ × ℝ  ⊢ ↑p.1 * (↑(cos p.2) + ↑(sin p.2) * Complex.I) = ↑p.1 * ex p.2 -/ crr
  simp only [e, polarCoord_target, Measure.volume_eq_prod, ← Measure.prod_restrict, smul_eq_mul]
  --> ⊢ … = (∫⁻ (p : ℝ × ℝ), ENNReal.ofReal p.1 * {c | Emp X x c}.indicator 1 (x + ↑p.1 * ex p.2) ∂(volume.restrict (Set.Ioi 0)).prod (volume.restrict (Set.Ioo (-π) π))).toReal
  rw [lintegral_prod_symm']
  swap
  --> ⊢ Measurable fun p => ENNReal.ofReal p.1 * {c | Emp X x c}.indicator 1 (x + ↑p.1 * ex p.2)
  · exact Measurable.mul (by fun_prop) ((measurable_one.indicator m).comp (by fun_prop : Measurable fun p : ℝ × ℝ => x+p.1*ex p.2))
  --> ⊢ … = (∫⁻ (y : ℝ) in Set.Ioo (-π) π, ∫⁻ (x_1 : ℝ) in Set.Ioi 0, ENNReal.ofReal (x_1, y).1 * {c | Emp X x c}.indicator 1 (x + ↑(x_1, y).1 * ex (x_1, y).2)).toReal
  congr 2; ext θ
  --> θ : ℝ
  --> ⊢ ENNReal.ofReal (rho X x θ ^ 2 / 2) = ∫⁻ (x_1 : ℝ) in Set.Ioi 0, ENNReal.ofReal (x_1, θ).1 * {c | Emp X x c}.indicator 1 (x + ↑(x_1, θ).1 * ex (x_1, θ).2)
  trans ∫⁻ r in Set.Ioc 0 (rho X x θ), ENNReal.ofReal r
  --> ⊢ ENNReal.ofReal (rho X x θ ^ 2 / 2) = ∫⁻ (r : ℝ) in Set.Ioc 0 (rho X x θ), ENNReal.ofReal r
  · rw [← ofReal_integral_eq_lintegral_ofReal (μ := volume.restrict (Set.Ioc 0 (rho X x θ))) continuous_id'.integrableOn_Ioc (ae_restrict_of_forall_mem measurableSet_Ioc fun _ h => h.1.le), ← intervalIntegral.integral_of_le (rho_pos ..).le]; /-> ⊢ ENNReal.ofReal (rho X x θ ^ 2 / 2) = ENNReal.ofReal (∫ (x : ℝ) in 0..rho X x θ, x) -/ simp
  --> ⊢ ∫⁻ (r : ℝ) in Set.Ioc 0 (rho X x θ), ENNReal.ofReal r = …
  rw [← lintegral_indicator measurableSet_Ioc, ← lintegral_indicator measurableSet_Ioi]
  --> ⊢ ∫⁻ (a : ℝ), (Set.Ioc 0 (rho X x θ)).indicator ENNReal.ofReal a = ∫⁻ (a : ℝ), (Set.Ioi 0).indicator (fun x_1 => …) a
  congr 1; ext r
  --> r : ℝ  ⊢ (Set.Ioc 0 (rho X x θ)).indicator ENNReal.ofReal r = (Set.Ioi 0).indicator … r
  by_cases h : 0 < r
  --> h : 0 < r
  · simp [Set.indicator_apply, h, le_rho h]
  --> h : ¬0 < r
  · simp [h]
lemma areas {A B : ℝ} (A0 : 0 ≤ A) (B0 : 0 ≤ B) (h : ∀ x ∈ X, x.re ∈ Set.Icc 0 A ∧ x.im ∈ Set.Icc 0 B) :
    ∑ x ∈ X, volume.real {c | Emp X x c} ≤ (A+8)*(B+8) := by
  have v : volume (Complex.measurableEquivRealProd ⁻¹' Set.Icc (-4) (A+4) ×ˢ Set.Icc (-4) (B+4)) = .ofReal ((A+8)*(B+8)) := by
    rw [Complex.volume_preserving_equiv_real_prod.measure_preimage_equiv, Measure.volume_eq_prod, Measure.prod_prod, volume_Icc, volume_Icc, ← ENNReal.ofReal_mul (by linarith)]; congr 1; /-> ⊢ (A + 4 - -4) * (B + 4 - -4) = (A + 8) * (B + 8) -/ ring
  rw [← measureReal_biUnion_finset₀ _ (fun x _ => (emp_compact X x).nullMeasurableSet) (fun x _ => (emp_compact X x).measure_lt_top.ne)]
  --> ⊢ volume.real (⋃ b ∈ X, {c | Emp X b c}) ≤ (A + 8) * (B + 8)
  · refine ENNReal.toReal_le_of_le_ofReal (by positivity) (v ▸ measure_mono (Set.iUnion₂_subset fun x hx c e => ?_))
    --> x : ℂ;  hx : x ∈ X;  c : ℂ;  e : c ∈ {c | Emp X x c}
    --> ⊢ c ∈ ⇑Complex.measurableEquivRealProd ⁻¹' Set.Icc (-4) (A + 4) ×ˢ Set.Icc (-4) (B + 4)
    have h1 := abs_le.1 ((Complex.abs_re_le_norm _).trans (e.1.trans Rc_le))
    --> h1 : -3.25 ≤ (c - x).re ∧ (c - x).re ≤ 3.25
    have h2 := abs_le.1 ((Complex.abs_im_le_norm _).trans (e.1.trans Rc_le))
    --> h2 : -3.25 ≤ (c - x).im ∧ (c - x).im ≤ 3.25
    simp only [Complex.sub_re, Complex.sub_im] at h1 h2
    --> h1 : -3.25 ≤ c.re - x.re ∧ c.re - x.re ≤ 3.25;  h2 : -3.25 ≤ c.im - x.im ∧ c.im - x.im ≤ 3.25
    obtain ⟨⟨_, _⟩, _, _⟩ := h x hx
    --> left✝¹ : 0 ≤ x.re;  right✝¹ : x.re ≤ A;  left✝ : 0 ≤ x.im;  right✝ : x.im ≤ B
    change (_ ≤ c.re ∧ c.re ≤ _) ∧ _ ≤ c.im ∧ c.im ≤ _
    --> ⊢ (-4 ≤ c.re ∧ c.re ≤ A + 4) ∧ -4 ≤ c.im ∧ c.im ≤ B + 4
    refine ⟨⟨?_, ?_⟩, ?_, ?_⟩ <;> linarith [h1.1, h1.2, h2.1, h2.2]
  --> ⊢ (↑X).Pairwise (Function.onFun (AEDisjoint volume) fun x => {c | Emp X x c})
  intro a ha b hb n
  --> a : ℂ;  ha : a ∈ ↑X;  b : ℂ;  hb : b ∈ ↑X;  n : a ≠ b
  --> ⊢ Function.onFun (AEDisjoint volume) (fun x => {c | Emp X x c}) a b
  refine measure_mono_null (fun c e => ?_) (Measure.addHaar_affineSubspace volume (AffineSubspace.perpBisector a b) (by simpa))
  --> c : ℂ;  e : c ∈ (fun x => {c | Emp X x c}) a ∩ (fun x => {c | Emp X x c}) b
  --> ⊢ c ∈ ↑(AffineSubspace.perpBisector a b)
  have h1 := e.1.2 b hb
  --> h1 : 0 ≤ pw a c b
  have h2 := e.2.2 a ha
  --> h2 : 0 ≤ pw b c a
  rw [SetLike.mem_coe, AffineSubspace.mem_perpBisector_iff_dist_eq, dist_eq_norm, dist_eq_norm, ← pw_zero]
  --> ⊢ pw b c a = 0
  rw [pw_eq] at *; /-> h1 : 0 ≤ ‖c - b‖ ^ 2 - ‖c - a‖ ^ 2;  h2 : 0 ≤ ‖c - a‖ ^ 2 - ‖c - b‖ ^ 2  ⊢ ‖c - a‖ ^ 2 - ‖c - b‖ ^ 2 = 0 -/ linarith

/-- The cones of the edges at `x` share out the area of its cell and a density `k + K'`. -/
lemma share {K K' : ℝ → ℝ} {k P : ℝ} (d : ∀ θ, HasDerivAt K (K' θ) θ) (c : Continuous K') (p : Function.Periodic K (2*π))
    (h : ∀ θ, 0 ≤ k+K' θ+P*(Rc^2/2)) :
    (∑ a ∈ X, if Act X x a then (k*arctan (hi X x a)+K ((a-x).arg+arctan (hi X x a))+P*‖a-x‖^2/8*hi X x a)+
      (k*arctan (hi X a x)-K ((a-x).arg-arctan (hi X a x))+P*‖a-x‖^2/8*hi X a x) else 0) ≤ 2*π*k+P*volume.real {c | Emp X x c} := by
  refine le_of_eq_of_le (sum_congr rfl fun a ha => ite_congr rfl (fun A => ?_) fun _ => rfl)
    ((cones (X := X) (x := x) (L := fun θ => k+K' θ+P*(rho X x θ^2/2)) (by fun_prop) (fun θ => ?_) (fun θ e => e ▸ h θ)).trans_eq ?_)
  --> a : ℂ;  ha : a ∈ X;  A : Act X x a
  --> ⊢ … = ∫ (β : ℝ) in -arctan (hi X a x)..arctan (hi X x a), k + K' ((a - x).arg + β) + P * (rho X x ((a - x).arg + β) ^ 2 / 2)
  · rw [intervalIntegral.integral_eq_sub_of_hasDerivAt (f := fun β => k*β+K ((a-x).arg+β)+P*‖a-x‖^2/8*tan β) _ (Continuous.intervalIntegrable (by fun_prop) ..)]
    --> ⊢ … = k * arctan (hi X x a) + K ((a - x).arg + arctan (hi X x a)) + P * ‖a - x‖ ^ 2 / 8 * tan (arctan (hi X x a)) - (k * -arctan (hi X a x) + K ((a - x).arg + -arctan (hi X a x)) + P * ‖a - x‖ ^ 2 / 8 * tan (-arctan (hi X a x)))
    · simp only [tan_neg, tan_arctan, ← sub_eq_add_neg]; /-> ⊢ … = … + P * ‖a - x‖ ^ 2 / 8 * hi X x a - (k * -arctan (hi X a x) + K ((a - x).arg - arctan (hi X a x)) + P * ‖a - x‖ ^ 2 / 8 * -hi X a x) -/ ring
    --> ⊢ ∀ x_1 ∈ Set.uIcc (-arctan (hi X a x)) (arctan (hi X x a)), HasDerivAt (fun β => k * β + K ((a - x).arg + β) + P * ‖a - x‖ ^ 2 / 8 * tan β) (k + K' ((a - x).arg + x_1) + P * (rho X x ((a - x).arg + x_1) ^ 2 / 2)) x_1
    intro β h
    --> β : ℝ;  h : β ∈ Set.uIcc (-arctan (hi X a x)) (arctan (hi X x a))
    --> ⊢ HasDerivAt … (k + K' ((a - x).arg + β) + P * (rho X x ((a - x).arg + β) ^ 2 / 2)) β
    rw [Set.uIcc_of_le (by rw [← arctan_neg]; exact arctan_mono A.symm.lohi)] at h
    --> h : β ∈ Set.Icc (-arctan (hi X a x)) (arctan (hi X x a))
    have C : Cone X x a β := ⟨A, h⟩
    refine ((((hasDerivAt_id' β).const_mul k).add ((d _).comp_const_add _ β)).add ((hasDerivAt_tan_of_mem_Ioo C.mem).const_mul _)).congr_deriv ?_
    --> ⊢ k * 1 + K' ((a - x).arg + β) + P * ‖a - x‖ ^ 2 / 8 * (1 / cos β ^ 2) = k + K' ((a - x).arg + β) + …
    rw [C.rho_eq ha]; /-> ⊢ … = k + K' ((a - x).arg + β) + P * ((‖a - x‖ / (2 * cos β)) ^ 2 / 2) -/ ring
  --> θ : ℝ
  --> ⊢ (fun θ => k + K' θ + P * (rho X x θ ^ 2 / 2)) (θ + 2 * π) = (fun θ => k + K' θ + P * (rho X x θ ^ 2 / 2)) θ
  · have := (d _).comp_add_const θ (2*π)
    --> this : HasDerivAt (fun x => K (x + 2 * π)) (K' (θ + 2 * π)) θ
    simp only [p _] at this
    --> this : HasDerivAt (fun x => K x) (K' (θ + 2 * π)) θ
    simp only [this.unique (d θ), rho, ex_per θ]
  --> ⊢ ∫ (θ : ℝ) in -π..π, k + K' θ + P * (rho X x θ ^ 2 / 2) = 2 * π * k + P * volume.real {c | Emp X x c}
  · rw [intervalIntegral.integral_add, intervalIntegral.integral_add, intervalIntegral.integral_const_mul, area, intervalIntegral.integral_eq_sub_of_hasDerivAt fun θ _ => d θ, ← p (-π)]
    --> ⊢ (∫ (x : ℝ) in -π..π, k) + (K π - K (-π + 2 * π)) + P * volume.real {c | Emp X x c} = …
    · simp only [intervalIntegral.integral_const, smul_eq_mul]; /-> ⊢ (π - -π) * k + (K π - K (-π + 2 * π)) + P * volume.real {c | Emp X x c} = … -/ ring_nf
    --> ⊢ IntervalIntegrable K' volume (-π) π
    all_goals exact Continuous.intervalIntegrable (by fun_prop) ..
end He
end

/-! ## Charging the attraction of non-neighbours to sectors -/
noncomputable section
open MeasureTheory Real Finset Filter Topology
namespace He
open Classical
variable {X : Finset ℂ} {x y a b c p z : ℂ} {Sh : ℝ → ℝ → ℝ → ℝ} {q q' : ℝ}
lemma pack {ι} (T : Finset ι) (x : ι → ℂ) (z : ℂ) (r : ℝ) (n m : ℕ) (hn : 2*r < n*1.06) (h : ∀ i ∈ T, ‖x i-z‖ ≤ r)
    (k : ∀ i ∈ T, #{j ∈ T | ‖x j-x i‖ < 1.5} ≤ m) : #T ≤ m*(n*n) := by
  have F : ∀ u, |u| ≤ r → ⌊(u+r)/1.06⌋₊ ∈ range n ∧ ∀ v, |v| ≤ r → ⌊(v+r)/1.06⌋₊ = ⌊(u+r)/1.06⌋₊ → (v-u)^2 ≤ 1.06^2 := by
    have p : ∀ u, |u| ≤ r → 0 ≤ (u+r)/1.06 := fun u hu => by have := abs_le.1 hu; /-> u : ℝ;  hu : |u| ≤ r;  this : -r ≤ u ∧ u ≤ r  ⊢ 0 ≤ (u + r) / 1.06 -/ apply div_nonneg <;> linarith [this.1]
    refine fun u hu => ⟨mem_range.2 ((Nat.floor_lt (p u hu)).2 ((div_lt_iff₀ (by norm_num)).2 (by linarith [le_abs_self u]))), fun v hv e => ?_⟩
    --> u : ℝ;  hu : |u| ≤ r;  v : ℝ;  hv : |v| ≤ r;  e : ⌊(v + r) / 1.06⌋₊ = ⌊(u + r) / 1.06⌋₊
    obtain ⟨a, b⟩ := (Nat.floor_eq_iff (p v hv)).1 e
    --> a : ↑⌊(u + r) / 1.06⌋₊ ≤ (v + r) / 1.06;  b : (v + r) / 1.06 < ↑⌊(u + r) / 1.06⌋₊ + 1
    obtain ⟨c, d⟩ := (Nat.floor_eq_iff (p u hu)).1 rfl
    --> c : ↑⌊(u + r) / 1.06⌋₊ ≤ (u + r) / 1.06;  d : (u + r) / 1.06 < ↑⌊(u + r) / 1.06⌋₊ + 1
    generalize ⌊(u+r)/1.06⌋₊ = k at a b c d
    --> k : ℕ;  a : ↑k ≤ (v + r) / 1.06;  b : (v + r) / 1.06 < ↑k + 1;  c : ↑k ≤ (u + r) / 1.06
    --> d : (u + r) / 1.06 < ↑k + 1
    norm_num at a b c d
    --> a : ↑k ≤ (v + r) / (53 / 50);  b : (v + r) / (53 / 50) < ↑k + 1;  c : ↑k ≤ (u + r) / (53 / 50)
    --> d : (u + r) / (53 / 50) < ↑k + 1
    apply sq_le_sq' <;> linarith
  have h1 := fun i hi => (Complex.abs_re_le_norm _).trans (h i hi)
  --> h1 : ∀ i ∈ T, |(x i - z).re| ≤ r
  have h2 := fun i hi => (Complex.abs_im_le_norm _).trans (h i hi)
  --> h2 : ∀ i ∈ T, |(x i - z).im| ≤ r
  refine (card_le_mul_card_image (f := fun i => (⌊((x i-z).re+r)/1.06⌋₊, ⌊((x i-z).im+r)/1.06⌋₊)) T m (forall_mem_image.2 fun i hi => ?_)).trans (Nat.mul_le_mul_left _ ?_)
  --> i : ι;  hi : i ∈ T
  --> ⊢ #({a ∈ T | (⌊((x a - z).re + r) / 1.06⌋₊, ⌊((x a - z).im + r) / 1.06⌋₊) = (⌊((x i - z).re + r) / 1.06⌋₊, ⌊((x i - z).im + r) / 1.06⌋₊)}) ≤ m
  · refine (card_le_card fun j hj => ?_).trans (k i hi)
    --> j : ι
    --> hj : j ∈ {a ∈ T | (⌊((x a - z).re + r) / 1.06⌋₊, ⌊((x a - z).im + r) / 1.06⌋₊) = (⌊((x i - z).re + r) / 1.06⌋₊, ⌊((x i - z).im + r) / 1.06⌋₊)}
    --> ⊢ j ∈ {j ∈ T | ‖x j - x i‖ < 1.5}
    rw [mem_filter, Prod.mk.injEq] at hj
    --> hj : j ∈ T ∧ ⌊((x j - z).re + r) / 1.06⌋₊ = ⌊((x i - z).re + r) / 1.06⌋₊ ∧ ⌊((x j - z).im + r) / 1.06⌋₊ = ⌊((x i - z).im + r) / 1.06⌋₊
    refine mem_filter.2 ⟨hj.1, lt_of_pow_lt_pow_left₀ 2 (by norm_num) ?_⟩
    --> ⊢ ‖x j - x i‖ ^ 2 < 1.5 ^ 2
    have := add_le_add ((F _ (h1 i hi)).2 _ (h1 j hj.1) hj.2.1) ((F _ (h2 i hi)).2 _ (h2 j hj.1) hj.2.2)
    --> this : ((x j - z).re - (x i - z).re) ^ 2 + ((x j - z).im - (x i - z).im) ^ 2 ≤ 1.06 ^ 2 + 1.06 ^ 2
    exact lt_of_le_of_lt (le_of_eq_of_le (by rw [nsq]; crr) this) (by norm_num)
  --> ⊢ #(image (fun i => (⌊((x i - z).re + r) / 1.06⌋₊, ⌊((x i - z).im + r) / 1.06⌋₊)) T) ≤ n * n
  · exact (card_le_card (t := range n ×ˢ range n) (image_subset_iff.2 fun i hi => mem_product.2 ⟨(F _ (h1 i hi)).1, (F _ (h2 i hi)).1⟩)).trans (by simp)
lemma Sepd.deg (s : Sepd X) (x) : #{a ∈ X | Act X x a} ≤ 169 :=
  pack _ id x (2*Rc) 13 1 (by norm_num; linarith [Rc_le]) (fun _ h => (mem_filter.1 h).2.le) fun a ha =>
    card_le_one_iff_subset_singleton.2 ⟨a, fun b hb => mem_singleton.2 (by
      --> ⊢ b = a
      simp only [mem_filter] at ha hb
      --> ha : a ∈ X ∧ Act X x a;  hb : (b ∈ X ∧ Act X x b) ∧ ‖id b - id a‖ < 1.5
      by_contra n; /-> n : ¬b = a  ⊢ False -/ exact (s a ha.1 b hb.1.1 (Ne.symm n)).not_gt hb.2)⟩
/-- `q` bounds the total share of any separated points in a sector. -/
def QB (Sh : ℝ → ℝ → ℝ → ℝ) (R H t0 t1 th q : ℝ) : Prop := ∀ (s : Finset ℂ) (r θ : ℂ → ℝ),
  (∀ p ∈ s, ∀ p' ∈ s, p ≠ p' → 1.5 ≤ ‖r p'*ex (θ p')-r p*ex (θ p)‖) → (∀ p ∈ s, t0 ≤ θ p ∧ θ p ≤ t1 ∧ 0 < cos (θ p-th) ∧ 0 ≤ cos (θ p)) →
  ∑ p ∈ s, Sh (r p) (2*R*cos (θ p)) (2*(H/cos (θ p-th))) ≤ q
def Low (X : Finset ℂ) (x c z : ℂ) : Prop := ∀ y ∈ X, ∀ d, Emp X y d → pw x c z ≤ pw y d z
def Good (Sh : ℝ → ℝ → ℝ → ℝ) (X : Finset ℂ) (x p : ℂ) (v : ℝ) : Prop := ∃ (c e : ℂ) (d : ℝ),
  Emp X x c ∧ p-x = ‖p-x‖*e ∧ Low X x c (x+d*e) ∧ Sh ‖p-x‖ (2*dt e (c-x)) (2*d) ≤ v
lemma Good.mono (h : Good Sh X x p q) (k : q ≤ q') : Good Sh X x p q' := by
  obtain ⟨c, e, d, h1, h2, h3, h4⟩ := h
  --> c e : ℂ;  d : ℝ;  h1 : Emp X x c;  h2 : p - x = ↑‖p - x‖ * e;  h3 : Low X x c (x + ↑d * e)
  --> h4 : Sh ‖p - x‖ (2 * dt e (c - x)) (2 * d) ≤ q
  exact ⟨c, e, d, h1, h2, h3, h4.trans k⟩
lemma Good.pair {w : ℝ} (h : Good Sh X x p q) (k : Good Sh X p x q') (hx : x ∈ X) (hp : p ∈ X) (n : x ≠ p) (na : ¬ Act X x p)
    (S : ∀ c c' u u', c ≤ ‖p-x‖ → c' ≤ ‖p-x‖ → u+u' ≤ 2*‖p-x‖ → w ≤ Sh ‖p-x‖ c u+Sh ‖p-x‖ c' u') : w ≤ q+q' := by
  obtain ⟨c, e, d, h1, h2, h3, h4⟩ := h
  --> c e : ℂ;  d : ℝ;  h1 : Emp X x c;  h2 : p - x = ↑‖p - x‖ * e;  h3 : Low X x c (x + ↑d * e)
  --> h4 : Sh ‖p - x‖ (2 * dt e (c - x)) (2 * d) ≤ q
  obtain ⟨c', e', d', k1, k2, k3, k4⟩ := k
  --> c' e' : ℂ;  d' : ℝ;  k1 : Emp X p c';  k2 : x - p = ↑‖x - p‖ * e';  k3 : Low X p c' (p + ↑d' * e')
  --> k4 : Sh ‖x - p‖ (2 * dt e' (c' - p)) (2 * d') ≤ q'
  have r0 := npos n
  --> r0 : 0 < ‖p - x‖
  rw [norm_sub_rev] at k2 k4
  --> k2 : x - p = ↑‖p - x‖ * e';  k4 : Sh ‖p - x‖ (2 * dt e' (c' - p)) (2 * d') ≤ q'
  have e1 : dt e e = 1 := by
    have := congrArg norm h2
    --> this : ‖p - x‖ = ‖↑‖p - x‖ * e‖
    rw [norm_mul, Complex.norm_of_nonneg r0.le, left_eq_mul₀ r0.ne'] at this
    --> this : ‖e‖ = 1
    simp [← nsq, this]
  generalize ‖p-x‖ = r at *
  --> r : ℝ;  S : ∀ (c c' u u' : ℝ), c ≤ r → c' ≤ r → u + u' ≤ 2 * r → w ≤ Sh r c u + Sh r c' u'
  --> h2 : p - x = ↑r * e;  h4 : Sh r (2 * dt e (c - x)) (2 * d) ≤ q;  k2 : x - p = ↑r * e'
  --> k4 : Sh r (2 * dt e' (c' - p)) (2 * d') ≤ q';  r0 : 0 < r
  obtain rfl : e' = -e := mul_left_cancel₀ (Complex.ofReal_ne_zero.2 r0.ne') (by linear_combination -h2-k2)
  have a1 : 0 < pw x c p := (h1.2 p hp).lt_of_ne' fun e => by
    --> h3 : Low X x c (x + ↑d * e✝);  e1 : dt e✝ e✝ = 1;  h2 : p - x = ↑r * e✝
    --> h4 : Sh r (2 * dt e✝ (c - x)) (2 * d) ≤ q;  k3 : Low X p c' (p + ↑d' * -e✝);  k2 : x - p = ↑r * -e✝
    --> k4 : Sh r (2 * dt (-e✝) (c' - p)) (2 * d') ≤ q';  e : pw x c p = 0  ⊢ False
    obtain ⟨t, rfl⟩ := exists_cen n e
    --> t : ℝ;  h1 : Emp X x (cen x p t);  h3 : Low X x (cen x p t) (x + ↑d * e✝)
    --> h4 : Sh r (2 * dt e✝ (cen x p t - x)) (2 * d) ≤ q;  e : pw x (cen x p t) p = 0
    exact na ⟨n, t, h1⟩
  have a2 := k1.2 x hx
  --> a2 : 0 ≤ pw p c' x
  have a3 := h3 p hp c' k1
  --> a3 : pw x c (x + ↑d * e) ≤ pw p c' (x + ↑d * e)
  have a4 := k3 x hx c h1
  --> a4 : pw p c' (p + ↑d' * -e) ≤ pw x c (p + ↑d' * -e)
  have P : ∀ (x c e z : ℂ) (t : ℝ), dt e e = 1 → z-x = t*e → pw x c z = t*(t-2*dt e (c-x)) := fun x c e z t h k => by
    --> hx : x✝ ∈ X;  n : x✝ ≠ p;  na : ¬Act X x✝ p;  h1 : Emp X x✝ c✝;  h3 : Low X x✝ c✝ (x✝ + ↑d * e✝)
    --> e1 : dt e✝ e✝ = 1;  h2 : p - x✝ = ↑r * e✝;  h4 : Sh r (2 * dt e✝ (c✝ - x✝)) (2 * d) ≤ q
    --> k3 : Low X p c' (p + ↑d' * -e✝);  k2 : x✝ - p = ↑r * -e✝
    --> k4 : Sh r (2 * dt (-e✝) (c' - p)) (2 * d') ≤ q';  a1 : 0 < pw x✝ c✝ p;  a2 : 0 ≤ pw p c' x✝
    --> a3 : pw x✝ c✝ (x✝ + ↑d * e✝) ≤ pw p c' (x✝ + ↑d * e✝)
    --> a4 : pw p c' (p + ↑d' * -e✝) ≤ pw x✝ c✝ (p + ↑d' * -e✝);  z : ℂ;  t : ℝ;  h : dt e e = 1
    --> k : z - x = ↑t * e  ⊢ pw x c z = t * (t - 2 * dt e (c - x))
    rw [pw, k]; revert h; crd; intro h; /-> h : e.re * e.re + e.im * e.im = 1  ⊢ (t * e.re - 0 * e.im) * (t * e.re - 0 * e.im) + (t * e.im + 0 * e.re) * (t * e.im + 0 * e.re) - 2 * ((t * e.re - 0 * e.im) * (c.re - x.re) + (t * e.im + 0 * e.re) * (c.im - x.im)) = t * (t - 2 * (e.re * (c.re - x.re) + e.im * (c.im - x.im))) -/ linear_combination t^2*h
  have e2 : dt (-e) (-e) = 1 := by rw [← e1]; /-> ⊢ dt (-e) (-e) = dt e e -/ crr
  rw [P _ _ _ _ _ e1 h2] at a1
  --> a1 : 0 < r * (r - 2 * dt e (c - x))
  rw [P _ _ _ _ _ e2 k2] at a2
  --> a2 : 0 ≤ r * (r - 2 * dt (-e) (c' - p))
  rw [P x _ _ _ d e1 (by ring), P p _ _ _ (r-d) e2 (by push_cast; linear_combination k2)] at a3
  --> a3 : d * (d - 2 * dt e (c - x)) ≤ (r - d) * (r - d - 2 * dt (-e) (c' - p))
  rw [P p _ _ _ d' e2 (by ring), P x _ _ _ (r-d') e1 (by push_cast; linear_combination h2)] at a4
  --> a4 : d' * (d' - 2 * dt (-e) (c' - p)) ≤ (r - d') * (r - d' - 2 * dt e (c - x))
  generalize 2*dt e (c-x) = u, 2*dt (-e) (c'-p) = u' at *
  --> u u' : ℝ;  h4 : Sh r u (2 * d) ≤ q;  k4 : Sh r u' (2 * d') ≤ q';  a1 : 0 < r * (r - u)
  --> a2 : 0 ≤ r * (r - u');  a3 : d * (d - u) ≤ (r - d) * (r - d - u')
  --> a4 : d' * (d' - u') ≤ (r - d') * (r - d' - u)
  have b1 : u < r := by nlinarith only [a1, r0]
  have b2 : u' ≤ r := by nlinarith only [a2, r0]
  exact (S _ _ _ _ b1.le b2 (by nlinarith only [a3, a4, b1, b2])).trans (add_le_add h4 k4)
def Pays (Sh : ℝ → ℝ → ℝ → ℝ) (X : Finset ℂ) (x : ℂ) (P : ℂ → Prop) (q : ℝ) : Prop :=
  ∃ v : ℂ → ℝ, (∀ p, 0 ≤ v p) ∧ (∀ p ∈ X, P p → Good Sh X x p (v p)) ∧ ∑ p ∈ X, v p ≤ q
variable {P Q : ℂ → Prop}
lemma Pays.add (h : Pays Sh X x P q) (k : Pays Sh X x Q q') : Pays Sh X x (fun p => P p ∨ Q p) (q+q') := by
  obtain ⟨u, u0, u1, u2⟩ := h
  --> u : ℂ → ℝ;  u0 : ∀ (p : ℂ), 0 ≤ u p;  u1 : ∀ p ∈ X, P p → Good Sh X x p (u p);  u2 : ∑ p ∈ X, u p ≤ q
  obtain ⟨v, v0, v1, v2⟩ := k
  --> v : ℂ → ℝ;  v0 : ∀ (p : ℂ), 0 ≤ v p;  v1 : ∀ p ∈ X, Q p → Good Sh X x p (v p);  v2 : ∑ p ∈ X, v p ≤ q'
  exact ⟨fun p => u p+v p, fun p => add_nonneg (u0 p) (v0 p), fun p hp h => h.elim (fun h => (u1 p hp h).mono (by simp [v0]))
    (fun h => (v1 p hp h).mono (by simp [u0])), by rw [sum_add_distrib]; /-> ⊢ ∑ x ∈ X, u x + ∑ x ∈ X, v x ≤ q + q' -/ linarith⟩
lemma Pays.ite {o : Prop} (h : o → Pays Sh X x P q) : Pays Sh X x (fun p => o ∧ P p) (if o then q else 0) := by
  split_ifs with k
  --> k : o  ⊢ Pays Sh X x (fun p => o ∧ P p) q
  · simpa [k] using h k
  --> k : ¬o  ⊢ Pays Sh X x (fun p => o ∧ P p) 0
  · exact ⟨0, by simp [k]⟩
lemma Pays.sum {s : Finset ℂ} {P : ℂ → ℂ → Prop} {q : ℂ → ℝ} (h : ∀ a ∈ s, Pays Sh X x (P a) (q a)) :
    Pays Sh X x (fun p => ∃ a ∈ s, P a p) (∑ a ∈ s, q a) := by
  induction s using Finset.induction_on with
  --> h : ∀ a ∈ ∅, Pays Sh X x (P a) (q a)  ⊢ Pays Sh X x (fun p => ∃ a ∈ ∅, P a p) (∑ a ∈ ∅, q a)
  | empty => exact ⟨0, by simp⟩
  --> a : ℂ;  n : a ∉ s
  --> ih : (∀ a ∈ s, Pays Sh X x (P a) (q a)) → Pays Sh X x (fun p => ∃ a ∈ s, P a p) (∑ a ∈ s, q a)
  --> h : ∀ a_1 ∈ insert a s, Pays Sh X x (P a_1) (q a_1)
  --> ⊢ Pays Sh X x (fun p => ∃ a_1 ∈ insert a s, P a_1 p) (∑ a ∈ insert a s, q a)
  | insert a s n ih => rw [forall_mem_insert] at h; /-> h : Pays Sh X x (P a) (q a) ∧ ∀ x_1 ∈ s, Pays Sh X x (P x_1) (q x_1) -/ simpa [n] using h.1.add (ih h.2)
lemma pay (S0 : ∀ r c u, 0 ≤ Sh r c u) (s : Sepd X) (e : Emp X x c) (n : c-x ≠ 0) {ra rb α β H th : ℝ} (la : Low X x c a) (lb : Low X x c b)
    (ea : a-x = (c-x)*ra*ex α) (eb : b-x = (c-x)*rb*ex β) (a0 : 0 < ra) (b0 : 0 < rb) (a1 : -(π/2) < α) (ab : α ≤ β) (b1 : β < π/2)
    (H0 : α < β → 0 < H) (Ha : H = ‖c-x‖*ra*cos (α-th)) (Hb : H = ‖c-x‖*rb*cos (β-th)) (Q : QB Sh ‖c-x‖ H α β th q) :
    Pays Sh X x (fun p => 0 ≤ cr (a-x) (p-x) ∧ 0 ≤ cr (p-x) (b-x) ∧ (cr (a-x) (p-x) ≠ 0 ∨ cr (p-x) (b-x) ≠ 0)) q := by
  have R0 := norm_pos_iff.2 n
  --> R0 : 0 < ‖c - x‖
  have eN := ex_arg (c-x)
  --> eN : c - x = ↑‖c - x‖ * ex (c - x).arg
  generalize ‖c-x‖ = R, (c-x).arg = ω at *
  --> R ω : ℝ;  Ha : H = R * ra * cos (α - th);  Hb : H = R * rb * cos (β - th);  Q : QB Sh R H α β th q
  --> R0 : 0 < R;  eN : c - x = ↑R * ex ω
  obtain ⟨θ, hθ, ep⟩ : ∃ θ : ℂ → ℝ, (∀ p, θ p ∈ Set.Ioc (-π) (-π+2*π)) ∧ ∀ p, p-x = ex ω*(‖p-x‖*ex (θ p)) :=
    ⟨fun p => toIocMod two_pi_pos (-π) ((p-x).arg-ω), fun p => toIocMod_mem_Ioc .., fun p => by
      --> p : ℂ  ⊢ p - x = ex ω * (↑‖p - x‖ * ex ((fun p => toIocMod two_pi_pos (-π) ((p - x).arg - ω)) p))
      simp only [toIocMod]; /-> ⊢ p - x = ex ω * (↑‖p - x‖ * ex ((p - x).arg - ω - toIocDiv two_pi_pos (-π) ((p - x).arg - ω) • (2 * π))) -/ rw [ex_per.sub_zsmul_eq, mul_left_comm, ← ex_add, add_sub_cancel, ← ex_arg]⟩
  have C : ∀ r r' s t : ℝ, cr (ex ω*(r*ex s)) (ex ω*(r'*ex t)) = r*r'*sin (t-s) := fun r r' s t => by
    --> r r' s t : ℝ  ⊢ cr (ex ω * (↑r * ex s)) (ex ω * (↑r' * ex t)) = r * r' * sin (t - s)
    rw [← mul_one (_*sin _), ← sin_sq_add_cos_sq ω, sin_sub]; /-> ⊢ … = r * r' * (sin t * cos s - cos t * sin s) * (sin ω ^ 2 + cos ω ^ 2) -/ crr
  replace ea : a-x = ex ω*((R*ra : ℝ)*ex α) := by rw [ea, eN]; push_cast; /-> ⊢ ↑R * ex ω * ↑ra * ex α = ex ω * (↑R * ↑ra * ex α) -/ ring
  replace eb : b-x = ex ω*((R*rb : ℝ)*ex β) := by rw [eb, eN]; push_cast; /-> ⊢ ↑R * ex ω * ↑rb * ex β = ex ω * (↑R * ↑rb * ex β) -/ ring
  set P := fun p => 0 ≤ cr (a-x) (p-x) ∧ 0 ≤ cr (p-x) (b-x) ∧ (cr (a-x) (p-x) ≠ 0 ∨ cr (p-x) (b-x) ≠ 0)
  --> ⊢ Pays Sh X x P q
  have key : ∀ p, P p → (α ≤ θ p ∧ θ p ≤ β ∧ 0 < cos (θ p-th) ∧ 0 ≤ cos (θ p)) ∧ Low X x c (x+(H/cos (θ p-th) : ℝ)*(ex ω*ex (θ p))) := by
    intro p h
    --> p : ℂ;  h : P p
    have r0 : 0 < ‖p-x‖ := npos (by rintro rfl; /-> h : P x  ⊢ False -/ simp [P, cr] at h)
    simp only [P] at h
    --> h : 0 ≤ cr (a - x) (p - x) ∧ 0 ≤ cr (p - x) (b - x) ∧ (cr (a - x) (p - x) ≠ 0 ∨ cr (p - x) (b - x) ≠ 0)
    rw [ea, eb, ep p, C, C, mul_nonneg_iff_of_pos_left (by positivity), mul_nonneg_iff_of_pos_left (by positivity)] at h
    --> h : 0 ≤ sin (θ p - α) ∧ 0 ≤ sin (β - θ p) ∧ (R * ra * ‖p - x‖ * sin (θ p - α) ≠ 0 ∨ ‖p - x‖ * (R * rb) * sin (β - θ p) ≠ 0)
    obtain ⟨t0, t1⟩ := hθ p
    --> t0 : -π < θ p;  t1 : θ p ≤ -π + 2 * π
    generalize θ p = t at h t0 t1
    --> t : ℝ
    --> h : 0 ≤ sin (t - α) ∧ 0 ≤ sin (β - t) ∧ (R * ra * ‖p - x‖ * sin (t - α) ≠ 0 ∨ ‖p - x‖ * (R * rb) * sin (β - t) ≠ 0)
    --> t0 : -π < t;  t1 : t ≤ -π + 2 * π
    --> ⊢ (α ≤ t ∧ t ≤ β ∧ 0 < cos (t - th) ∧ 0 ≤ cos t) ∧ Low X x c (x + ↑(H / cos (t - th)) * (ex ω * ex t))
    obtain ⟨h1, h2, h3⟩ := h
    --> h1 : 0 ≤ sin (t - α);  h2 : 0 ≤ sin (β - t)
    --> h3 : R * ra * ‖p - x‖ * sin (t - α) ≠ 0 ∨ ‖p - x‖ * (R * rb) * sin (β - t) ≠ 0
    have pos : ∀ u v, 0 < u → 0 < v → 0 < sin (β-t)*u+sin (t-α)*v := fun u v hu hv => by
      --> u v : ℝ;  hu : 0 < u;  hv : 0 < v  ⊢ 0 < sin (β - t) * u + sin (t - α) * v
      rcases h3 with h | h
      --> h : R * ra * ‖p - x‖ * sin (t - α) ≠ 0
      · have := h1.lt_of_ne' (right_ne_zero_of_mul h); /-> this : 0 < sin (t - α) -/ positivity
      --> h : ‖p - x‖ * (R * rb) * sin (β - t) ≠ 0
      · have := h2.lt_of_ne' (right_ne_zero_of_mul h); /-> this : 0 < sin (β - t) -/ positivity
    replace ab : α < β := ab.lt_of_ne (by rintro rfl; have := pos 1 1 one_pos one_pos; rw [sin_sub, sin_sub] at this; linarith)
    have s0 : 0 < sin (β-α) := sin_pos_of_pos_of_lt_pi (by linarith) (by linarith)
    have I : ∀ u, sin (β-α)*cos (t-u) = sin (β-t)*cos (α-u)+sin (t-α)*cos (β-u) := fun u => by simp only [sin_sub, cos_sub]; /-> u : ℝ  ⊢ (sin β * cos α - cos β * sin α) * (cos t * cos u + sin t * sin u) = (sin β * cos t - cos β * sin t) * (cos α * cos u + sin α * sin u) + (sin t * cos α - cos t * sin α) * (cos β * cos u + sin β * sin u) -/ ring
    have cp : ∀ u, 0 < cos (α-u) → 0 < cos (β-u) → 0 < cos (t-u) := fun u h k => pos_of_mul_pos_right (I u ▸ pos _ _ h k) s0.le
    have c0 := cp 0 (cos_pos_of_mem_Ioo ⟨by linarith, by linarith⟩) (cos_pos_of_mem_Ioo ⟨by linarith, by linarith⟩)
    --> c0 : 0 < cos (t - 0)
    obtain ⟨t2, t3⟩ := abs_lt.1 (not_le.1 fun h : π/2 ≤ |t| => c0.not_ge (by simpa using cos_nonpos_of_pi_div_two_le_of_le h (abs_le.2 ⟨by linarith, by linarith⟩)))
    --> t2 : -(π / 2) < t;  t3 : t < π / 2
    have c1 := cp th (pos_of_mul_pos_right (Ha ▸ H0 ab) (by positivity)) (pos_of_mul_pos_right (Hb ▸ H0 ab) (by positivity))
    --> c1 : 0 < cos (t - th)
    refine ⟨⟨not_lt.1 fun h => h1.not_gt (sin_neg_of_neg_of_neg_pi_lt (by linarith) (by linarith)),
      not_lt.1 fun h => h2.not_gt (sin_neg_of_neg_of_neg_pi_lt (by linarith) (by linarith)), c1, by simpa using c0.le⟩, fun y hy d hd => ?_⟩
    --> y : ℂ;  hy : y ∈ X;  d : ℂ;  hd : Emp X y d
    --> ⊢ pw x c (x + ↑(H / cos (t - th)) * (ex ω * ex t)) ≤ pw y d (x + ↑(H / cos (t - th)) * (ex ω * ex t))
    have ca := pos_of_mul_pos_right (Ha ▸ H0 ab) (by positivity)
    --> ca : 0 < cos (α - th)
    have cb := pos_of_mul_pos_right (Hb ▸ H0 ab) (by positivity)
    --> cb : 0 < cos (β - th)
    obtain ⟨u, v, u0, v0, uv, E⟩ : ∃ u v : ℝ, 0 ≤ u ∧ 0 ≤ v ∧ u = 1-v ∧ (H/cos (t-th) : ℝ)*(ex ω*ex t) = u*(a-x)+v*(b-x) := by
      have := H0 ab
      --> this : 0 < H
      refine ⟨sin (β-t)*(H/(R*ra))/(sin (β-α)*cos (t-th)), sin (t-α)*(H/(R*rb))/(sin (β-α)*cos (t-th)), by positivity, by positivity, ?_, ?_⟩
      --> ⊢ sin (β - t) * (H / (R * ra)) / (sin (β - α) * cos (t - th)) = 1 - sin (t - α) * (H / (R * rb)) / (sin (β - α) * cos (t - th))
      · nth_rw 1 [Ha]; rw [Hb]; field_simp; /-> ⊢ sin (β - t) * cos (α - th) = sin (β - α) * cos (t - th) - sin (t - α) * cos (β - th) -/ linarith [I th]
      --> ⊢ ↑(H / cos (t - th)) * (ex ω * ex t) = ↑(sin (β - t) * (H / (R * ra)) / (sin (β - α) * cos (t - th))) * (a - x) + ↑(sin (t - α) * (H / (R * rb)) / (sin (β - α) * cos (t - th))) * (b - x)
      · rw [ea, eb]; /-> ⊢ ↑(H / cos (t - th)) * (ex ω * ex t) = … * (ex ω * (↑(R * ra) * ex α)) + … * (ex ω * (↑(R * rb) * ex β)) -/ apply Complex.ext <;> crd <;> field_simp <;> simp only [sin_sub] <;> ring
    rw [E, ← sub_nonneg]
    --> ⊢ 0 ≤ pw y d (x + (↑u * (a - x) + ↑v * (b - x))) - pw x c (x + (↑u * (a - x) + ↑v * (b - x)))
    exact (add_nonneg (mul_nonneg u0 (sub_nonneg.2 (la y hy d hd))) (mul_nonneg v0 (sub_nonneg.2 (lb y hy d hd)))).trans_eq (by rw [uv]; /-> ⊢ (1 - v) * (pw y d a - pw x c a) + v * (pw y d b - pw x c b) = pw y d (x + (↑(1 - v) * (a - x) + ↑v * (b - x))) - pw x c (x + (↑(1 - v) * (a - x) + ↑v * (b - x))) -/ crr)
  clear_value P
  refine ⟨fun p => if P p then Sh ‖p-x‖ (2*R*cos (θ p)) (2*(H/cos (θ p-th))) else 0, fun p => ite_nonneg (S0 ..) le_rfl, fun p _ h => ?_, ?_⟩
  --> p : ℂ;  x✝ : p ∈ X;  h : P p
  --> ⊢ Good Sh X x p ((fun p => if P p then Sh ‖p - x‖ (2 * R * cos (θ p)) (2 * (H / cos (θ p - th))) else 0) p)
  · refine ⟨c, _, _, e, (ep p).trans (by ring), (key p h).2, le_of_eq ?_⟩
    --> ⊢ Sh ‖p - x‖ (2 * dt (ex ω * ex (θ p)) (c - x)) (2 * (H / cos (θ p - th))) = … p
    simp only [if_pos h]; congr 1
    --> ⊢ 2 * dt (ex ω * ex (θ p)) (c - x) = 2 * R * cos (θ p)
    rw [← mul_one (_*cos _), ← sin_sq_add_cos_sq ω, eN]; /-> ⊢ 2 * dt (ex ω * ex (θ p)) (↑R * ex ω) = 2 * R * cos (θ p) * (sin ω ^ 2 + cos ω ^ 2) -/ crr
  --> ⊢ ∑ p ∈ X, (fun p => if P p then Sh ‖p - x‖ (2 * R * cos (θ p)) (2 * (H / cos (θ p - th))) else 0) p ≤ q
  · rw [← sum_filter]
    --> ⊢ ∑ a ∈ X with P a, Sh ‖a - x‖ (2 * R * cos (θ a)) (2 * (H / cos (θ a - th))) ≤ q
    refine Q _ _ _ (fun p hp p' hp' n => (s p (mem_filter.1 hp).1 p' (mem_filter.1 hp').1 n).trans_eq ?_) fun p hp => (key p (mem_filter.1 hp).2).1
    --> p : ℂ;  hp : p ∈ {a ∈ X | P a};  p' : ℂ;  hp' : p' ∈ {a ∈ X | P a};  n : p ≠ p'
    --> ⊢ ‖p' - p‖ = ‖↑‖p' - x‖ * ex (θ p') - ↑‖p - x‖ * ex (θ p)‖
    conv_lhs => rw [← sub_sub_sub_cancel_right p' p x, ep p, ep p', ← mul_sub, norm_mul, ex_norm, one_mul]
lemma low_mem (ha : a ∈ X) (h : pw x c a = 0) : Low X x c a := fun _ _ _ e => h ▸ e.2 a ha
lemma low_cen (h : ‖c-x‖ = Rc) : Low X x c c := fun y _ d e => by
  --> ⊢ pw x c c ≤ pw y d c
  rw [pw_eq, pw_eq, h, sub_self, norm_zero]; /-> ⊢ 0 ^ 2 - Rc ^ 2 ≤ ‖d - c‖ ^ 2 - ‖d - y‖ ^ 2 -/ nlinarith [e.1, norm_nonneg (d-y), sq_nonneg ‖d-c‖]
def QT (Sh : ℝ → ℝ → ℝ → ℝ) (R a b : ℝ) := QB Sh R (2*R*cos a*cos b) (-a) b (b-a)
def QO (Sh : ℝ → ℝ → ℝ → ℝ) (β q : ℝ) := QB Sh Rc (Rc*sin (2*β)) 0 β (2*β-π/2) q
lemma QB.mirror {R H a b t} (h : QB Sh R H a b t q) : QB Sh R H (-b) (-a) (-t) q := fun s r θ h1 h2 => by
  --> ⊢ ∑ p ∈ s, Sh (r p) (2 * R * cos (θ p)) (2 * (H / cos (θ p - -t))) ≤ q
  have e : ∀ u, cos (-u-t) = cos (u- -t) := fun u => by rw [← cos_neg]; congr 1; /-> u : ℝ  ⊢ -(-u - t) = u - -t -/ ring
  simpa only [e, cos_neg] using h s r (fun p => -θ p) (fun p hp p' hp' n => (h1 p hp p' hp' n).trans_eq (by
    --> p : ℂ;  hp : p ∈ s;  p' : ℂ;  hp' : p' ∈ s;  n : p ≠ p'
    --> ⊢ ‖↑(r p') * ex (θ p') - ↑(r p) * ex (θ p)‖ = ‖↑(r p') * ex (-θ p') - ↑(r p) * ex (-θ p)‖
    rw [← Complex.norm_conj]; congr 1; apply Complex.ext <;> simp)) fun p hp => by
    --> p : ℂ;  hp : p ∈ s  ⊢ a ≤ -θ p ∧ -θ p ≤ b ∧ 0 < cos (-θ p - t) ∧ 0 ≤ cos (-θ p)
    obtain ⟨_, _, _⟩ := h2 p hp; /-> left✝¹ : -b ≤ θ p;  left✝ : θ p ≤ -a;  right✝ : 0 < cos (θ p - -t) ∧ 0 ≤ cos (θ p) -/ exact ⟨by linarith, by linarith, by rwa [e, cos_neg]⟩
lemma pay_all (S0 : ∀ r c u, 0 ≤ Sh r c u) (g : Gen X) (s : Sepd X) (hx : x ∈ X) (q : ℂ → ℂ → ℝ) (o : ℂ → ℝ)
    (hq : ∀ a ∈ X, ∀ b ∈ X, Tri X x a b → QT Sh (Rad x a b) (Bt x a b) (Bt b x a) (q a b))
    (ho : ∀ a ∈ X, Act X x a → QO Sh (arctan (tO x a)) (o a)) :
    Pays Sh X x (fun p => x ≠ p ∧ ‖p-x‖ < 2*Rc ∧ ¬ Act X x p)
      (∑ a ∈ X, ((if Op X x a then o a else 0)+(if Op X a x then o a else 0)+∑ b ∈ X, if Tri X x a b then q a b else 0)) := by
  have cp : ∀ t, 0 < 2*cos (arctan t) := fun t => by linarith [cos_arctan_pos t]
  have lo : ∀ t, -(π/2) < -arctan t := fun t => neg_lt_neg (arctan_lt_pi_div_two t)
  have T := fun a (ha : a ∈ X) b (hb : b ∈ X) (t : Tri X x a b) => pay S0 s t.2 (cen_ne t.act.1 _) (low_mem ha (pw_cen_self ..)) (low_mem hb (pw_cc t.1.ne'))
    (polar1 ..) (polar2 t.1.ne') (cp _) (cp _) (lo _) (by linarith [Bt_sum t.1, (t.cyc.ok s ha hb).2.1]) (arctan_lt_pi_div_two _)
    (fun _ => mul_pos (mul_pos (mul_pos two_pos (t.ok s hx ha).pos) (cos_arctan_pos _)) (cos_arctan_pos _))
    (by rw [← cos_neg (_-_)]; unfold Rad Bt; ring_nf) (by unfold Rad Bt; ring_nf) (hq a ha b hb t)
  --> T : ∀ a ∈ X, ∀ b ∈ X, Tri X x a b → Pays Sh X x (fun p => 0 ≤ cr (a - x) (p - x) ∧ 0 ≤ cr (p - x) (b - x) ∧ (cr (a - x) (p - x) ≠ 0 ∨ cr (p - x) (b - x) ≠ 0)) (q a b)
  have e0 : ∀ z : ℂ, z = z*(1:ℝ)*ex 0 := fun z => by apply Complex.ext <;> simp
  have H0 : ∀ t, 0 < arctan t → 0 < Rc*sin (2*arctan t) := fun t h => mul_pos Rc_pos (sin_pos_of_pos_of_lt_pi (by linarith) (by linarith [lo t]))
  have t0 : ∀ a, 0 ≤ arctan (tO x a) := fun a => arctan_nonneg.2 (sqrt_nonneg _)
  have L := fun a (ha : a ∈ X) (t : Op X x a) => pay S0 s t.2 (cen_ne t.1 _) (low_mem ha (pw_cen_self ..)) (low_cen t.act.rad)
    (cen_polar ..) (e0 _) (cp _) one_pos (lo _) (by linarith [t0 a]) pi_div_two_pos (fun _ => H0 (tO x a) (by linarith))
    (th := -(2*arctan (tO x a)-π/2)) (q := o a)
    (by rw [t.act.rad, sub_neg_eq_add, ← add_sub_assoc, cos_sub_pi_div_two, sin_two_mul]; /-> a : ℂ;  ha : a ∈ X;  t : Op X x a  ⊢ Rc * (2 * sin (arctan (tO x a)) * cos (arctan (tO x a))) = Rc * (2 * cos (arctan (tO x a))) * sin (-arctan (tO x a) + 2 * arctan (tO x a)) -/ ring_nf)
    (by rw [t.act.rad, sub_neg_eq_add, zero_add, cos_sub_pi_div_two]; ring) (by simpa only [neg_zero, t.act.rad] using (ho a ha t.act).mirror)
  --> L : ∀ a ∈ X, Op X x a → Pays Sh X x (fun p => 0 ≤ cr (a - x) (p - x) ∧ 0 ≤ cr (p - x) (cen x a (tO x a) - x) ∧ (cr (a - x) (p - x) ≠ 0 ∨ cr (p - x) (cen x a (tO x a) - x) ≠ 0)) (o a)
  have r : ∀ {a}, Op X a x → ‖cen x a (-tO x a)-x‖ = Rc := fun t => by
    --> t : Op X a✝ x  ⊢ ‖cen x a✝ (-tO x a✝) - x‖ = Rc
    rw [← cen_swap, tO_swap, pw_zero.1 (pw_cen_self ..), t.act.rad]
  have R := fun a (ha : a ∈ X) (t : Op X a x) => pay (c := cen x a (-tO x a)) S0 s (by rw [tO_swap]; exact emp_swap.1 t.2) (cen_ne t.1.symm _) (low_cen (r t)) (low_mem ha (pw_cen_self ..))
    (e0 _) (by simpa only [arctan_neg, cos_neg, neg_neg] using cen_polar x a (-tO x a)) one_pos (cp (tO x a)) (by linarith [pi_pos]) (t0 a) (arctan_lt_pi_div_two _) (H0 _) (th := 2*arctan (tO x a)-π/2)
    (by rw [r t, zero_sub, cos_neg, cos_sub_pi_div_two]; /-> a : ℂ;  ha : a ∈ X;  t : Op X a x  ⊢ Rc * sin (2 * arctan (tO x a)) = Rc * 1 * sin (2 * arctan (tO x a)) -/ ring)
    (by rw [r t, ← sub_add, cos_add_pi_div_two, ← sin_neg, sin_two_mul]; ring_nf) (q := o a) (by rw [r t]; /-> a : ℂ;  ha : a ∈ X;  t : Op X a x  ⊢ QB Sh Rc (Rc * sin (2 * arctan (tO x a))) 0 (arctan (tO x a)) (2 * arctan (tO x a) - π / 2) (o a) -/ exact ho a ha t.act.symm)
  --> R : ∀ a ∈ X, Op X a x → Pays Sh X x (fun p => 0 ≤ cr (cen x a (-tO x a) - x) (p - x) ∧ 0 ≤ cr (p - x) (a - x) ∧ (cr (cen x a (-tO x a) - x) (p - x) ≠ 0 ∨ cr (p - x) (a - x) ≠ 0)) (o a)
  obtain ⟨v, v0, v1, v2⟩ := Pays.sum fun a ha => ((Pays.ite (L a ha)).add (.ite (R a ha))).add (.sum fun b hb => .ite (T a ha b hb))
  --> v : ℂ → ℝ;  v0 : ∀ (p : ℂ), 0 ≤ v p
  --> v2 : ∑ p ∈ X, v p ≤ ∑ a ∈ X, (((if Op X x a then o a else 0) + if Op X a x then o a else 0) + ∑ a_1 ∈ X, if Tri X x a a_1 then q a a_1 else 0)
  refine ⟨v, v0, fun p hp ⟨n, l, na⟩ => v1 p hp ?_, v2⟩
  --> p : ℂ;  hp : p ∈ X;  x✝ : (fun p => x ≠ p ∧ ‖p - x‖ < 2 * Rc ∧ ¬Act X x p) p;  n : x ≠ p
  --> l : ‖p - x‖ < 2 * Rc;  na : ¬Act X x p  ⊢ (long)
  obtain ⟨a, ha, k⟩ := g.cover hx hp n l na
  --> a : ℂ;  ha : a ∈ X
  --> k : (∃ b ∈ X, Tri X x a b ∧ 0 ≤ cr (a - x) (p - x) ∧ 0 ≤ cr (p - x) (b - x)) ∨ Op X x a ∧ 0 ≤ cr (a - x) (p - x) ∧ 0 ≤ cr (p - x) (cen x a (tO x a) - x) ∨ Op X a x ∧ 0 ≤ cr (p - x) (a - x) ∧ 0 ≤ cr (cen x a (-tO x a) - x) (p - x)
  --> ⊢ (long)
  have z := fun A : Act X x a => (g x hx a ha p hp A.1 n.symm (by rintro rfl; exact na A)).1
  --> z : Act X x a → cr (a - x) (p - x) ≠ 0  ⊢ (long)
  refine ⟨a, ha, ?_⟩
  --> ⊢ (Op X x a ∧ 0 ≤ cr (a - x) (p - x) ∧ 0 ≤ cr (p - x) (cen x a (tO x a) - x) ∧ (cr (a - x) (p - x) ≠ 0 ∨ cr (p - x) (cen x a (tO x a) - x) ≠ 0) ∨ Op X a x ∧ 0 ≤ cr (cen x a (-tO x a) - x) (p - x) ∧ 0 ≤ cr (p - x) (a - x) ∧ (cr (cen x a (-tO x a) - x) (p - x) ≠ 0 ∨ cr (p - x) (a - x) ≠ 0)) ∨ ∃ a_1 ∈ X, Tri X x a a_1 ∧ 0 ≤ cr (a - x) (p - x) ∧ 0 ≤ cr (p - x) (a_1 - x) ∧ (cr (a - x) (p - x) ≠ 0 ∨ cr (p - x) (a_1 - x) ≠ 0)
  rcases k with ⟨b, hb, t, u, v⟩ | ⟨t, u, v⟩ | ⟨t, u, v⟩
  --> v0 : ∀ (p : ℂ), 0 ≤ v✝ p;  v2 : ∑ p ∈ X, v✝ p ≤ …;  b : ℂ;  hb : b ∈ X;  t : Tri X x a b
  --> u : 0 ≤ cr (a - x) (p - x);  v : 0 ≤ cr (p - x) (b - x)
  · exact .inr ⟨b, hb, t, u, v, .inl (z t.act)⟩
  --> v0 : ∀ (p : ℂ), 0 ≤ v✝ p;  v2 : ∑ p ∈ X, v✝ p ≤ …;  t : Op X x a;  u : 0 ≤ cr (a - x) (p - x)
  --> v : 0 ≤ cr (p - x) (cen x a (tO x a) - x)
  · exact .inl (.inl ⟨t, u, v, .inl (z t.act)⟩)
  --> v0 : ∀ (p : ℂ), 0 ≤ v✝ p;  v2 : ∑ p ∈ X, v✝ p ≤ …;  t : Op X a x;  u : 0 ≤ cr (p - x) (a - x)
  --> v : 0 ≤ cr (cen x a (-tO x a) - x) (p - x)
  · exact .inl (.inr ⟨t, v, u, .inr (by rw [cr_swap, neg_ne_zero]; /-> ⊢ cr (a - x) (p - x) ≠ 0 -/ exact z t.act.symm)⟩)
end He
end

/-! ## The pointwise bound on the local energy -/
noncomputable section
open MeasureTheory Real Finset Filter Topology
namespace He
open Classical
structure Dat extends Fld where
  (Sh : ℝ → ℝ → ℝ → ℝ) (w Wp : ℝ → ℝ) (P μ : ℝ) (ns : ℕ) (s0 s1 s2 eps : ℕ → ℝ) (Φ : ℕ → ℝ → ℝ → ℝ)
def Dat.kap (C : Dat) (k : ℕ) : ℝ := (8.0418*C.s2 k-400*C.eps k-C.s0 k*C.μ)/(2*π)
/-- The energy of a half sector, of angle `β` and area `A`. -/
def Dat.Eh (C : Dat) (k : ℕ) (r β A α : ℝ) : ℝ :=
  C.kap k*β+C.s0 k*C.P*A+C.s0 k*(C.Wp r/4+C.df r/2)+C.s1 k*(C.f r*r*cos α)+C.Φ k r α
def Dat.E (C : Dat) (k : ℕ) (R β α : ℝ) : ℝ := C.Eh k (2*R*cos β) β (R*R*sin (2*β)/4) α
def Dat.Cor (C : Dat) (R a b c : ℝ) : Prop := ∀ k ≤ C.ns, ∀ γ, C.s0 k*c ≤ C.E k R a (a+γ)+C.E k R b (b-γ)+
  2*C.s1 k*(R*C.g (R,-a,b)*cos γ+R*C.τ (R,-a,b)*sin γ)+C.s0 k*C.div (R,-a,b) (-tan a) (tan b)
def Dat.Net (C : Dat) (R a b v : ℝ) : Prop := ∃ c q, C.Cor R a b c ∧ QT C.Sh R a b q ∧ v ≤ c-q
structure Dat.Cert (C : Dat) : Prop where
  P0 : 0 ≤ C.P
  S0 : ∀ r c u, 0 ≤ C.Sh r c u
  S1 : ∀ r, 1.5 ≤ r → ∀ c c' u u', c ≤ r → c' ≤ r → u+u' ≤ 2*r → C.w r ≤ C.Sh r c u+C.Sh r c' u'
  w0 : ∀ r, 4.7 ≤ r → C.w r = 0
  eps0 : ∀ k ≤ C.ns, 0 ≤ C.eps k
  s00 : C.s0 0 = 1
  rings : ∀ a b c : ℝ, 0 ≤ c → (∀ k ≤ C.ns, 0 ≤ C.s0 k*a+C.s1 k*b+C.s2 k*c) → ∀ s, 0 ≤ s → 0 ≤ a+s*b+s^2*c
  odd : ∀ k r α, C.Φ k r (-α) = -C.Φ k r α
  per : ∀ k r, Function.Periodic (C.Φ k r) (2*π)
  arc : ∀ k ≤ C.ns, ∃ K', (∀ θ, HasDerivAt (C.Φ k (2*Rc)) (K' θ) θ) ∧ Continuous K' ∧ ∀ θ, 0 ≤ C.kap k+K' θ+C.s0 k*C.P*(Rc^2/2)
  opn : ∀ β, 0 ≤ β → Ok Rc β → ∃ q, QO C.Sh β q ∧ ∀ k ≤ C.ns, ∀ α, C.s0 k*q ≤ C.E k Rc β α-C.Φ k (2*Rc) (α-β)+C.eps k
  tri : ∀ R a b c, Valid R a b c → ∃ u v w, C.Net R a b u ∧ C.Net R c a v ∧ C.Net R b c w ∧ 0 ≤ u+v+w
variable {C : Dat} {X : Finset ℂ} {x a b : ℂ}
def Dat.cm (C : Dat) (x a b : ℂ) : ℝ := sSup {c | C.Cor (Rad x a b) (Bt x a b) (Bt b x a) c}
def Dat.qm (C : Dat) (x a b : ℂ) : ℝ := sInf {c | QT C.Sh (Rad x a b) (Bt x a b) (Bt b x a) c}
lemma Dat.Cert.net (h : C.Cert) {v} (k : C.Net (Rad x a b) (Bt x a b) (Bt b x a) v) :
    C.Cor (Rad x a b) (Bt x a b) (Bt b x a) (C.cm x a b) ∧ QT C.Sh (Rad x a b) (Bt x a b) (Bt b x a) (C.qm x a b) ∧ v ≤ C.cm x a b-C.qm x a b := by
  unfold Dat.cm Dat.qm
  --> ⊢ C.Cor (Rad x a b) (Bt x a b) (Bt b x a) (sSup {c | C.Cor (Rad x a b) (Bt x a b) (Bt b x a) c}) ∧ QT C.Sh (Rad x a b) (Bt x a b) (Bt b x a) (sInf {c | QT C.Sh (Rad x a b) (Bt x a b) (Bt b x a) c}) ∧ v ≤ sSup {c | C.Cor (Rad x a b) (Bt x a b) (Bt b x a) c} - sInf {c | QT C.Sh (Rad x a b) (Bt x a b) (Bt b x a) c}
  generalize Rad x a b = R, Bt x a b = s, Bt b x a = t at *
  --> R s t : ℝ;  k : C.Net R s t v
  --> ⊢ C.Cor R s t (sSup {c | C.Cor R s t c}) ∧ QT C.Sh R s t (sInf {c | QT C.Sh R s t c}) ∧ v ≤ sSup {c | C.Cor R s t c} - sInf {c | QT C.Sh R s t c}
  obtain ⟨c, q, k1, k2, k3⟩ := k
  --> c q : ℝ;  k1 : C.Cor R s t c;  k2 : QT C.Sh R s t q;  k3 : v ≤ c - q
  have b1 : BddAbove {c | C.Cor R s t c} := ⟨_, fun c k => le_of_eq_of_le (by simp [h.s00]) (k 0 (by simp) 0)⟩
  have b2 : BddBelow {c | QT C.Sh R s t c} := ⟨0, fun c k => k ∅ 0 0 (by simp) (by simp)⟩
  refine ⟨IsClosed.csSup_mem ?_ ⟨c, k1⟩ b1, IsClosed.csInf_mem ?_ ⟨q, k2⟩ b2, by linarith [le_csSup b1 k1, csInf_le b2 k2]⟩
  --> ⊢ IsClosed {c | C.Cor R s t c}
  · change IsClosed {c | C.Cor R s t c}
    simp only [Dat.Cor, Set.setOf_forall]
    --> ⊢ IsClosed (⋂ i, ⋂ (_ : i ≤ C.ns), ⋂ i_1, {x | C.s0 i * x ≤ C.E i R s (s + i_1) + C.E i R t (t - i_1) + 2 * C.s1 i * (R * C.g (R, -s, t) * cos i_1 + R * C.τ (R, -s, t) * sin i_1) + C.s0 i * C.div (R, -s, t) (-tan s) (tan t)})
    repeat refine isClosed_iInter fun _ => ?_
    --> x✝² : ℕ;  x✝¹ : x✝² ≤ C.ns
    --> ⊢ IsClosed {x | C.s0 x✝² * x ≤ C.E x✝² R s (s + x✝) + C.E x✝² R t (t - x✝) + 2 * C.s1 x✝² * (R * C.g (R, -s, t) * cos x✝ + R * C.τ (R, -s, t) * sin x✝) + C.s0 x✝² * C.div (R, -s, t) (-tan s) (tan t)}
    exact isClosed_le (by fun_prop) continuous_const
  --> ⊢ IsClosed {c | QT C.Sh R s t c}
  · change IsClosed {c | QT C.Sh R s t c}
    simp only [QT, QB, Set.setOf_forall]
    --> ⊢ IsClosed (⋂ i, ⋂ i_1, ⋂ i_2, ⋂ (_ : ∀ p ∈ i, ∀ p' ∈ i, p ≠ p' → 1.5 ≤ ‖↑(i_1 p') * ex (i_2 p') - ↑(i_1 p) * ex (i_2 p)‖), ⋂ (_ : ∀ p ∈ i, -s ≤ i_2 p ∧ i_2 p ≤ t ∧ 0 < cos (i_2 p - (t - s)) ∧ 0 ≤ cos (i_2 p)), {x | ∑ p ∈ i, C.Sh (i_1 p) (2 * R * cos (i_2 p)) (2 * (2 * R * cos s * cos t / cos (i_2 p - (t - s)))) ≤ x})
    repeat refine isClosed_iInter fun _ => ?_
    --> x✝⁴ : Finset ℂ;  x✝³ x✝² : ℂ → ℝ
    --> x✝¹ : ∀ p ∈ x✝⁴, ∀ p' ∈ x✝⁴, p ≠ p' → 1.5 ≤ ‖↑(x✝³ p') * ex (x✝² p') - ↑(x✝³ p) * ex (x✝² p)‖
    --> x✝ : ∀ p ∈ x✝⁴, -s ≤ x✝² p ∧ x✝² p ≤ t ∧ 0 < cos (x✝² p - (t - s)) ∧ 0 ≤ cos (x✝² p)
    --> ⊢ IsClosed {x | ∑ p ∈ x✝⁴, C.Sh (x✝³ p) (2 * R * cos (x✝² p)) (2 * (2 * R * cos s * cos t / cos (x✝² p - (t - s)))) ≤ x}
    exact isClosed_Ici
lemma per_ex {f : ℝ → ℝ} (p : Function.Periodic f (2*π)) {s t s' t'} (e : ex s = ex t) (h : s'-t' = s-t) : f s' = f t' := by
  obtain ⟨k, hk⟩ := Real.Angle.angle_eq_iff_two_pi_dvd_sub.1 (Real.Angle.cos_sin_inj (θ := s) (ψ := t) (by rw [← ex_re, e, ex_re]) (by rw [← ex_im, e, ex_im]))
  --> k : ℤ;  hk : s - t = 2 * π * ↑k
  rw [← p.int_mul k t']; congr 1; /-> ⊢ s' = t' + ↑k * (2 * π) -/ linarith
lemma arg_cen (n : x ≠ a) (t) : ex ((a-x).arg+arctan t) = ex (cen x a t-x).arg := by
  have c := cos_arctan_pos t
  --> c : 0 < cos (arctan t)
  have k := eq_sub_of_add_eq' (ray_cen x a c)
  --> k : ↑(‖a - x‖ / (2 * cos (arctan t))) * ex ((a - x).arg + arctan t) = cen x a (tan (arctan t)) - x
  rw [tan_arctan, show ‖a-x‖/(2*cos (arctan t)) = ‖cen x a t-x‖ by rw [cen_len x a t]; field_simp] at k
  --> k : ↑‖cen x a t - x‖ * ex ((a - x).arg + arctan t) = cen x a t - x
  exact mul_left_cancel₀ (by simpa using cen_ne n t) (k.trans (ex_arg _))
lemma Dat.E_eq (k) {r R t} (e : r = 2*R*cos (arctan t)) (α) : C.E k R (arctan t) α = C.Eh k r (arctan t) (r^2/8*t) α := by
  rw [Dat.E, e, sin_two_mul, sin_atan]; congr 1; /-> ⊢ R * R * (2 * (t * cos (arctan t)) * cos (arctan t)) / 4 = (2 * R * cos (arctan t)) ^ 2 / 8 * t -/ ring
lemma Act.len (A : Act X x a) : ‖a-x‖ = 2*Rc*cos (arctan (tO x a)) := by rw [cen_len x a (tO x a), A.rad]
def Fld.F (G : Fld) (X : Finset ℂ) (x v : ℂ) : ℝ :=
  ∑ a ∈ X, ((if Act X x a then 2*dt v (G.f ‖a-x‖ • (a-x)) else 0) + ∑ b ∈ X, if Tri X x a b then 2*dt v (G.vec x a b) else 0)
def Fld.dF (G : Fld) (X : Finset ℂ) (x : ℂ) : ℝ :=
  ∑ a ∈ X, ((if Act X x a then G.df ‖a-x‖ else 0) + ∑ b ∈ X, if Tri X x a b then G.div (zz x a b) (-tc x a b) (tc b x a) else 0)
lemma Fld.Z_eq (G : Fld) (w s : ℝ) (v) : G.Z X x w (s*v) = w*s*G.F X x v+w^2*G.dF X x := by
  have : ∀ z, dt (s*v) z = s*dt v z := fun z => by crr
  simp only [Fld.Z, Fld.F, Fld.dF, Fld.ev, Fld.tv, this, ← sum_filter, sum_add_distrib, ← mul_sum]; ring
lemma dt_ex (φ z) : dt (ex φ) z = ‖z‖*cos (z.arg-φ) := by
  conv_lhs => rw [ex_arg z]
  --> ⊢ dt (ex φ) (↑‖z‖ * ex z.arg) = ‖z‖ * cos (z.arg - φ)
  rw [cos_sub]; /-> ⊢ dt (ex φ) (↑‖z‖ * ex z.arg) = ‖z‖ * (cos z.arg * cos φ + sin z.arg * sin φ) -/ crr
lemma Dat.Cert.star (h : C.Cert) (g : Gen X) (s : Sepd X) (hx : x ∈ X) (c : ℂ → ℂ → ℝ) (o : ℂ → ℝ) {k} (hk : k ≤ C.ns) (φ : ℝ)
    (hc : ∀ a ∈ X, ∀ b ∈ X, Tri X x a b → C.Cor (Rad x a b) (Bt x a b) (Bt b x a) (c a b))
    (ho : ∀ a ∈ X, Act X x a → ∀ α, C.s0 k*o a ≤ C.E k Rc (arctan (tO x a)) α-C.Φ k (2*Rc) (α-arctan (tO x a))+C.eps k) :
    0 ≤ C.s0 k*(C.dF X x+(∑ a ∈ X, if Act X x a then C.Wp ‖a-x‖/2 else 0)+C.P*volume.real {c | Emp X x c}-C.μ-
      ∑ a ∈ X, ((if Op X x a then o a else 0)+(if Op X a x then o a else 0)+∑ b ∈ X, if Tri X x a b then c a b else 0))+C.s1 k*C.F X x (ex φ)+C.s2 k*8.0418 := by
  obtain ⟨K', d, cK, pos⟩ := h.arc k hk
  --> K' : ℝ → ℝ;  d : ∀ (θ : ℝ), HasDerivAt (C.Φ k (2 * Rc)) (K' θ) θ;  cK : Continuous K'
  --> pos : ∀ (θ : ℝ), 0 ≤ C.kap k + K' θ + C.s0 k * C.P * (Rc ^ 2 / 2)
  have S := share (X := X) (x := x) (fun θ => (d _).comp_sub_const θ φ) (by fun_prop) ((h.per k _).sub_const φ) fun θ => pos _
  --> S : (∑ a ∈ X, if Act X x a then C.kap k * arctan (hi X x a) + C.Φ k (2 * Rc) ((a - x).arg + arctan (hi X x a) - φ) + C.s0 k * C.P * ‖a - x‖ ^ 2 / 8 * hi X x a + (C.kap k * arctan (hi X a x) - C.Φ k (2 * Rc) ((a - x).arg - arctan (hi X a x) - φ) + C.s0 k * C.P * ‖a - x‖ ^ 2 / 8 * hi X a x) else 0) ≤ 2 * π * C.kap k + C.s0 k * C.P * volume.real {c | Emp X x c}
  let L := fun (a : ℂ) t => C.Eh k ‖a-x‖ (arctan t) (‖a-x‖^2/8*t) (-((a-x).arg-φ))+C.Φ k (2*Rc) ((a-x).arg+arctan t-φ)
  let R := fun (a : ℂ) t => C.Eh k ‖a-x‖ (arctan t) (‖a-x‖^2/8*t) ((a-x).arg-φ)-C.Φ k (2*Rc) ((a-x).arg-arctan t-φ)
  have e1 := sum_congr rfl fun a ha => g.split hx ha fun t => L a t+C.eps k
  --> e1 : (∑ a ∈ X, if Act X x a then L a (hi X x a) + C.eps k else 0) = ∑ a ∈ X, ((if Op X x a then L a (tO x a) + C.eps k else 0) + ∑ p ∈ X, if Tri X x a p then L a (tc x a p) + C.eps k else 0)
  have e2 := sum_congr rfl fun a ha => g.split ha hx fun t => R a t+C.eps k
  --> e2 : (∑ a ∈ X, if Act X a x then R a (hi X a x) + C.eps k else 0) = ∑ a ∈ X, ((if Op X a x then R a (tO a x) + C.eps k else 0) + ∑ p ∈ X, if Tri X a x p then R a (tc a x p) + C.eps k else 0)
  rw [sum_add_distrib] at e1 e2
  --> e1 : … = (∑ x_1 ∈ X, if Op X x x_1 then L x_1 (tO x x_1) + C.eps k else 0) + ∑ x_1 ∈ X, ∑ p ∈ X, if Tri X x x_1 p then L x_1 (tc x x_1 p) + C.eps k else 0
  --> e2 : … = (∑ x_1 ∈ X, if Op X x_1 x then R x_1 (tO x_1 x) + C.eps k else 0) + ∑ x_1 ∈ X, ∑ p ∈ X, if Tri X x_1 x p then R x_1 (tc x_1 x p) + C.eps k else 0
  rw [sum_comm] at e2
  --> e2 : … = … + ∑ y ∈ X, ∑ x_1 ∈ X, if Tri X x_1 x y then R x_1 (tc x_1 x y) + C.eps k else 0
  simp only [act_symm X x, ← tri_cyc X _ x] at e2
  --> e2 : (∑ x_1 ∈ X, if Act X x x_1 then R x_1 (hi X x_1 x) + C.eps k else 0) = … + ∑ x_1 ∈ X, ∑ x_2 ∈ X, if Tri X x x_1 x_2 then R x_2 (tc x_2 x x_1) + C.eps k else 0
  have ep := h.eps0 k hk
  --> ep : 0 ≤ C.eps k
  have i1 : (∑ a ∈ X, if Op X x a then C.s0 k*o a else 0) ≤ ∑ a ∈ X, if Op X x a then L a (tO x a)+C.eps k else 0 := by
    refine sum_le_sum fun a ha => ?_
    --> a : ℂ;  ha : a ∈ X
    --> ⊢ (if Op X x a then C.s0 k * o a else 0) ≤ if Op X x a then L a (tO x a) + C.eps k else 0
    split_ifs with t; swap; /-> t : ¬Op X x a  ⊢ 0 ≤ 0 -/ rfl
    --> t : Op X x a  ⊢ C.s0 k * o a ≤ L a (tO x a) + C.eps k
    refine (ho a ha t.act (-((a-x).arg-φ))).trans_eq ?_
    --> ⊢ C.E k Rc (arctan (tO x a)) (-((a - x).arg - φ)) - C.Φ k (2 * Rc) (-((a - x).arg - φ) - arctan (tO x a)) + C.eps k = L a (tO x a) + C.eps k
    rw [C.E_eq k t.act.len, sub_eq_add_neg (C.Eh ..), ← h.odd]; simp only [L]; congr 3; /-> ⊢ -(-((a - x).arg - φ) - arctan (tO x a)) = (a - x).arg + arctan (tO x a) - φ -/ ring
  have i2 : (∑ a ∈ X, if Op X a x then C.s0 k*o a else 0) ≤ ∑ a ∈ X, if Op X a x then R a (tO a x)+C.eps k else 0 := by
    refine sum_le_sum fun a ha => ?_
    --> a : ℂ;  ha : a ∈ X
    --> ⊢ (if Op X a x then C.s0 k * o a else 0) ≤ if Op X a x then R a (tO a x) + C.eps k else 0
    split_ifs with t; swap; /-> t : ¬Op X a x  ⊢ 0 ≤ 0 -/ rfl
    --> t : Op X a x  ⊢ C.s0 k * o a ≤ R a (tO a x) + C.eps k
    refine (ho a ha t.act.symm ((a-x).arg-φ)).trans_eq ?_
    --> ⊢ C.E k Rc (arctan (tO x a)) ((a - x).arg - φ) - C.Φ k (2 * Rc) ((a - x).arg - φ - arctan (tO x a)) + C.eps k = R a (tO a x) + C.eps k
    rw [C.E_eq k t.act.symm.len, tO_swap, sub_right_comm _ φ]
  have i3 : (∑ a ∈ X, ∑ b ∈ X, if Tri X x a b then C.s0 k*(c a b+(-1)*C.div (zz x a b) (-tc x a b) (tc b x a))+(-2*C.s1 k)*dt (ex φ) (C.vec x a b) else 0) ≤ ∑ a ∈ X, ∑ b ∈ X, if Tri X x a b then (L a (tc x a b)+C.eps k)+(R b (tc b x a)+C.eps k) else 0 := by
    refine sum_le_sum fun a ha => sum_le_sum fun b hb => ?_
    --> a : ℂ;  ha : a ∈ X;  b : ℂ;  hb : b ∈ X  ⊢ (if Tri X x a b then … else 0) ≤ …
    split_ifs with t; swap; /-> t : ¬Tri X x a b  ⊢ 0 ≤ 0 -/ rfl
    --> t : Tri X x a b
    --> ⊢ C.s0 k * (c a b + -1 * C.div (zz x a b) (-tc x a b) (tc b x a)) + -2 * C.s1 k * dt (ex φ) (C.vec x a b) ≤ L a (tc x a b) + C.eps k + (R b (tc b x a) + C.eps k)
    have n := cr_ne t.1.ne'
    --> n : x ≠ a ∧ b ≠ x ∧ b ≠ a
    have a1 : _ = ex (cc x a b-x).arg := arg_cen n.1 (tc x a b)
    --> a1 : ex ((a - x).arg + arctan (tc x a b)) = ex (cc x a b - x).arg
    have a2 := arg_cen n.2.1.symm (-tc b x a)
    --> a2 : ex ((b - x).arg + arctan (-tc b x a)) = ex (cen x b (-tc b x a) - x).arg
    rw [← cc_snd t.1.ne', arctan_neg] at a2
    --> a2 : ex ((b - x).arg + -arctan (tc b x a)) = ex (cc x a b - x).arg
    have H := hc a ha b hb t k hk (φ-(cc x a b-x).arg)
    --> H : C.s0 k * c a b ≤ C.E k (Rad x a b) (Bt x a b) (Bt x a b + (φ - (cc x a b - x).arg)) + C.E k (Rad x a b) (Bt b x a) (Bt b x a - (φ - (cc x a b - x).arg)) + 2 * C.s1 k * (Rad x a b * C.g (Rad x a b, -Bt x a b, Bt b x a) * cos (φ - (cc x a b - x).arg) + Rad x a b * C.τ (Rad x a b, -Bt x a b, Bt b x a) * sin (φ - (cc x a b - x).arg)) + C.s0 k * C.div (Rad x a b, -Bt x a b, Bt b x a) (-tan (Bt x a b)) (tan (Bt b x a))
    have V : dt (ex φ) (C.vec x a b) = Rad x a b*C.g (zz x a b)*cos (φ-(cc x a b-x).arg)+Rad x a b*C.τ (zz x a b)*sin (φ-(cc x a b-x).arg) := by
      conv_lhs => rw [Fld.vec, ex_arg (cc x a b-x)]
      --> ⊢ dt (ex φ) (↑‖cc x a b - x‖ * ex (cc x a b - x).arg * (↑(C.g (zz x a b)) + ↑(C.τ (zz x a b)) * Complex.I)) = …
      rw [cos_sub, sin_sub, Rad]; /-> ⊢ … = ‖cc x a b - x‖ * C.g (zz x a b) * (cos φ * cos (cc x a b - x).arg + sin φ * sin (cc x a b - x).arg) + ‖cc x a b - x‖ * C.τ (zz x a b) * (sin φ * cos (cc x a b - x).arg - cos φ * sin (cc x a b - x).arg) -/ crr
    generalize (cc x a b-x).arg = ω at a1 a2 H V
    --> ω : ℝ;  a1 : ex ((a - x).arg + arctan (tc x a b)) = ex ω
    --> a2 : ex ((b - x).arg + -arctan (tc b x a)) = ex ω
    --> H : C.s0 k * c a b ≤ C.E k (Rad x a b) (Bt x a b) (Bt x a b + (φ - ω)) + C.E k (Rad x a b) (Bt b x a) (Bt b x a - (φ - ω)) + 2 * C.s1 k * (… * cos (φ - ω) + … * sin (φ - ω)) + …
    --> V : dt (ex φ) (C.vec x a b) = Rad x a b * C.g (zz x a b) * cos (φ - ω) + Rad x a b * C.τ (zz x a b) * sin (φ - ω)
    rw [← zz, ← V, Bt, Bt, tan_arctan, tan_arctan, C.E_eq k (len1 x a b), C.E_eq k (len2 t.1.ne')] at H
    --> H : C.s0 k * c a b ≤ C.Eh k ‖a - x‖ (arctan (tc x a b)) (‖a - x‖ ^ 2 / 8 * tc x a b) (arctan (tc x a b) + (φ - ω)) + C.Eh k ‖b - x‖ (arctan (tc b x a)) (‖b - x‖ ^ 2 / 8 * tc b x a) (arctan (tc b x a) - (φ - ω)) + 2 * C.s1 k * dt (ex φ) (C.vec x a b) + C.s0 k * C.div (zz x a b) (-tc x a b) (tc b x a)
    have p : ∀ r β A, Function.Periodic (C.Eh k r β A) (2*π) := fun r β A α => by simp [Dat.Eh, h.per k r α]
    rw [per_ex (s' := arctan (tc x a b)+(φ-ω)) (t' := -((a-x).arg-φ)) (p _ _ _) a1 (by ring), per_ex (s' := arctan (tc b x a)-(φ-ω)) (t' := (b-x).arg-φ) (p _ _ _) a2.symm (by ring)] at H
    --> H : C.s0 k * c a b ≤ C.Eh k ‖a - x‖ (arctan (tc x a b)) (‖a - x‖ ^ 2 / 8 * tc x a b) (-((a - x).arg - φ)) + C.Eh k ‖b - x‖ (arctan (tc b x a)) (‖b - x‖ ^ 2 / 8 * tc b x a) ((b - x).arg - φ) + … + …
    simp only [L, R]
    --> ⊢ … ≤ C.Eh k ‖a - x‖ (arctan (tc x a b)) (‖a - x‖ ^ 2 / 8 * tc x a b) (-((a - x).arg - φ)) + C.Φ k (2 * Rc) ((a - x).arg + arctan (tc x a b) - φ) + C.eps k + (C.Eh k ‖b - x‖ (arctan (tc b x a)) (‖b - x‖ ^ 2 / 8 * tc b x a) ((b - x).arg - φ) - C.Φ k (2 * Rc) ((b - x).arg - arctan (tc b x a) - φ) + C.eps k)
    rw [per_ex (t' := (b-x).arg-arctan (tc b x a)-φ) (h.per k _) (a1.trans a2.symm) (by ring)]
    --> ⊢ … ≤ … + … + C.eps k + (C.Eh k ‖b - x‖ (arctan (tc b x a)) (‖b - x‖ ^ 2 / 8 * tc b x a) ((b - x).arg - φ) - C.Φ k (2 * Rc) ((b - x).arg - arctan (tc b x a) - φ) + C.eps k)
    linarith only [H, ep]
  have i4 : (∑ a ∈ X, if Act X x a then C.eps k else 0) ≤ 169*C.eps k := by
    rw [← sum_filter, sum_const, nsmul_eq_mul]; gcongr; /-> ⊢ ↑(#({a ∈ X | Act X x a})) ≤ 169 -/ exact_mod_cast s.deg x
  replace S : (∑ a ∈ X, ((if Act X x a then L a (hi X x a)+C.eps k else 0)+(if Act X x a then R a (hi X a x)+C.eps k else 0)-2*(if Act X x a then C.eps k else 0)-
      C.s0 k*((if Act X x a then C.Wp ‖a-x‖/2 else 0)+if Act X x a then C.df ‖a-x‖ else 0)-C.s1 k*if Act X x a then 2*dt (ex φ) (C.f ‖a-x‖ • (a-x)) else 0)) ≤ _ :=
    le_of_eq_of_le (sum_congr rfl fun a _ => by
      --> a : ℂ;  x✝ : a ∈ X  ⊢ (long)
      split_ifs; swap; /-> h✝ : ¬Act X x a  ⊢ 0 + 0 - 2 * 0 - C.s0 k * (0 + 0) - C.s1 k * 0 = 0 -/ ring
      --> h✝ : Act X x a  ⊢ (long)
      rw [show dt (ex φ) (C.f ‖a-x‖ • (a-x)) = C.f ‖a-x‖*dt (ex φ) (a-x) by crr]
      simp only [L, R, Dat.Eh, h.odd, cos_neg, dt_ex]; ring) S
  --> S : ∑ a ∈ X, ((((if Act X x a then L a (hi X x a) + C.eps k else 0) + if Act X x a then R a (hi X a x) + C.eps k else 0) - 2 * if Act X x a then C.eps k else 0) - C.s0 k * ((if Act X x a then C.Wp ‖a - x‖ / 2 else 0) + if Act X x a then C.df ‖a - x‖ else 0) - C.s1 k * if Act X x a then 2 * dt (ex φ) (C.f ‖a - x‖ • (a - x)) else 0) ≤ …
  rw [Dat.kap, mul_div_cancel₀ _ two_pi_pos.ne'] at S
  --> S : … ≤ 8.0418 * C.s2 k - 400 * C.eps k - C.s0 k * C.μ + …
  generalize hL : (fun a t => L a t+C.eps k) = L', hR : (fun a t => R a t+C.eps k) = R'
  --> L' R' : ℂ → ℝ → ℝ;  hL : (fun a t => L a t + C.eps k) = L';  hR : (fun a t => R a t + C.eps k) = R'
  simp only [funext_iff] at hL hR
  --> hL : ∀ (x : ℂ) (x_1 : ℝ), L x x_1 + C.eps k = L' x x_1
  --> hR : ∀ (x : ℂ) (x_1 : ℝ), R x x_1 + C.eps k = R' x x_1
  simp only [hL, hR] at e1 e2 i1 i2 i3 S
  --> e1 : (∑ x_1 ∈ X, if Act X x x_1 then L' x_1 (hi X x x_1) else 0) = (∑ x_1 ∈ X, if Op X x x_1 then L' x_1 (tO x x_1) else 0) + ∑ x_1 ∈ X, ∑ x_2 ∈ X, if Tri X x x_1 x_2 then L' x_1 (tc x x_1 x_2) else 0
  --> e2 : (∑ x_1 ∈ X, if Act X x x_1 then R' x_1 (hi X x_1 x) else 0) = (∑ x_1 ∈ X, if Op X x_1 x then R' x_1 (tO x_1 x) else 0) + ∑ x_1 ∈ X, ∑ x_2 ∈ X, if Tri X x x_1 x_2 then R' x_2 (tc x_2 x x_1) else 0
  --> i1 : (∑ a ∈ X, if Op X x a then C.s0 k * o a else 0) ≤ ∑ x_1 ∈ X, if Op X x x_1 then L' x_1 (tO x x_1) else 0
  --> i2 : (∑ a ∈ X, if Op X a x then C.s0 k * o a else 0) ≤ ∑ x_1 ∈ X, if Op X x_1 x then R' x_1 (tO x_1 x) else 0
  --> i3 : … ≤ ∑ x_1 ∈ X, ∑ x_2 ∈ X, if Tri X x x_1 x_2 then L' x_1 (tc x x_1 x_2) + R' x_2 (tc x_2 x x_1) else 0
  --> S : ∑ x_1 ∈ X, ((((if Act X x x_1 then L' x_1 (hi X x x_1) else 0) + if Act X x x_1 then R' x_1 (hi X x_1 x) else 0) - 2 * if Act X x x_1 then C.eps k else 0) - C.s0 k * ((if Act X x x_1 then C.Wp ‖x_1 - x‖ / 2 else 0) + if Act X x x_1 then C.df ‖x_1 - x‖ else 0) - C.s1 k * if Act X x x_1 then 2 * dt (ex φ) (C.f ‖x_1 - x‖ • (x_1 - x)) else 0) ≤ …
  simp only [Fld.F, Fld.dF, ite_add_zero, ← mul_ite_zero, sum_add_distrib, sum_sub_distrib, ← mul_sum] at i1 i2 i3 S ⊢
  --> i1 : (C.s0 k * ∑ i ∈ X, if Op X x i then o i else 0) ≤ ∑ x_1 ∈ X, if Op X x x_1 then L' x_1 (tO x x_1) else 0
  --> i2 : (C.s0 k * ∑ i ∈ X, if Op X i x then o i else 0) ≤ ∑ x_1 ∈ X, if Op X x_1 x then R' x_1 (tO x_1 x) else 0
  --> S : (((∑ x_1 ∈ X, if Act X x x_1 then L' x_1 (hi X x x_1) else 0) + ∑ x_1 ∈ X, …) - 2 * ∑ i ∈ X, if Act X x i then C.eps k else 0) - C.s0 k * ((∑ x_1 ∈ X, if Act X x x_1 then C.Wp ‖x_1 - x‖ / 2 else 0) + ∑ x_1 ∈ X, …) - C.s1 k * (2 * ∑ i ∈ X, if Act X x i then dt (ex φ) (C.f ‖i - x‖ • (i - x)) else 0) ≤ …
  --> ⊢ (long)
  linarith only [e1, e2, i1, i2, i3, i4, S, ep]
lemma Dat.Cert.site (h : C.Cert) (g : Gen X) (s : Sepd X) (hx : x ∈ X) (v : ℂ) : ∃ q, Pays C.Sh X x (fun p => x ≠ p ∧ ‖p-x‖ < 2*Rc ∧ ¬ Act X x p) q ∧
    q+C.μ+(∑ a ∈ X, ∑ b ∈ X, if Tri X x a b then C.cm x a b-C.qm x a b else 0) ≤
    8.0418*‖v‖^2+C.Z X x 1 v+(∑ a ∈ X, if Act X x a then C.Wp ‖a-x‖/2 else 0)+C.P*volume.real {c | Emp X x c} := by
  have T := fun a ha b hb (t : Tri X x a b) => h.net (h.tri _ _ _ _ (t.valid s hx ha hb)).choose_spec.choose_spec.choose_spec.1
  --> T : ∀ (a : ℂ) (ha : a ∈ X) (b : ℂ) (hb : b ∈ X) (t : Tri X x a b), C.Cor (Rad x a b) (Bt x a b) (Bt b x a) (C.cm x a b) ∧ QT C.Sh (Rad x a b) (Bt x a b) (Bt b x a) (C.qm x a b) ∧ ⋯.choose ≤ C.cm x a b - C.qm x a b
  have O := fun a ha (A : Act X x a) => h.opn (arctan (tO x a)) (arctan_nonneg.2 (sqrt_nonneg _)) ⟨neg_pi_div_two_lt_arctan _, arctan_lt_pi_div_two _, A.len ▸ s x hx a ha A.1⟩
  --> O : ∀ a ∈ X, Act X x a → ∃ q, QO C.Sh (arctan (tO x a)) q ∧ ∀ k ≤ C.ns, ∀ (α : ℝ), C.s0 k * q ≤ C.E k Rc (arctan (tO x a)) α - C.Φ k (2 * Rc) (α - arctan (tO x a)) + C.eps k
  choose! o o1 o2 using O
  --> o : ℂ → ℝ;  o1 : ∀ a ∈ X, Act X x a → QO C.Sh (arctan (tO x a)) (o a)
  --> o2 : ∀ a ∈ X, Act X x a → ∀ k ≤ C.ns, ∀ (α : ℝ), C.s0 k * o a ≤ C.E k Rc (arctan (tO x a)) α - C.Φ k (2 * Rc) (α - arctan (tO x a)) + C.eps k
  refine ⟨_, pay_all h.S0 g s hx (C.qm x) o (fun a ha b hb t => (T a ha b hb t).2.1) o1, ?_⟩
  --> ⊢ (∑ a ∈ X, (((if Op X x a then o a else 0) + if Op X a x then o a else 0) + ∑ b ∈ X, if Tri X x a b then C.qm x a b else 0) + C.μ + …) ≤ …
  have := h.rings _ _ _ (by norm_num) (fun k hk => h.star g s hx (C.cm x) o hk v.arg (fun a ha b hb t => (T a ha b hb t).1) fun a ha A => o2 a ha A k hk) _ (norm_nonneg v)
  --> this : 0 ≤ (C.dF X x + ∑ a ∈ X, if Act X x a then C.Wp ‖a - x‖ / 2 else 0) + C.P * volume.real {c | Emp X x c} - C.μ - ∑ a ∈ X, (((if Op X x a then o a else 0) + if Op X a x then o a else 0) + ∑ b ∈ X, if Tri X x a b then C.cm x a b else 0) + ‖v‖ * C.F X x (ex v.arg) + ‖v‖ ^ 2 * 8.0418
  have e := C.Z_eq (X := X) (x := x) 1 ‖v‖ (ex v.arg)
  --> e : C.Z X x 1 (↑‖v‖ * ex v.arg) = 1 * ‖v‖ * C.F X x (ex v.arg) + 1 ^ 2 * C.dF X x
  rw [← ex_arg] at e
  --> e : C.Z X x 1 v = 1 * ‖v‖ * C.F X x (ex v.arg) + 1 ^ 2 * C.dF X x
  simp only [ite_sub0, sum_add_distrib, sum_sub_distrib] at this ⊢
  --> this : 0 ≤ … - (((∑ x_1 ∈ X, if Op X x x_1 then o x_1 else 0) + ∑ x_1 ∈ X, if Op X x_1 x then o x_1 else 0) + ∑ x_1 ∈ X, ∑ b ∈ X, if Tri X x x_1 b then C.cm x x_1 b else 0) + ‖v‖ * C.F X x (ex v.arg) + ‖v‖ ^ 2 * 8.0418
  --> ⊢ (((∑ x_1 ∈ X, if Op X x x_1 then o x_1 else 0) + ∑ x_1 ∈ X, if Op X x_1 x then o x_1 else 0) + ∑ x_1 ∈ X, ∑ b ∈ X, if Tri X x x_1 b then C.qm x x_1 b else 0) + C.μ + ((∑ x_1 ∈ X, ∑ x_2 ∈ X, if Tri X x x_1 x_2 then C.cm x x_1 x_2 else 0) - ∑ x_1 ∈ X, ∑ x_2 ∈ X, if Tri X x x_1 x_2 then C.qm x x_1 x_2 else 0) ≤ …
  linarith only [e, this]
/-- The lower bound on the local energy of any generic, separated configuration. -/
lemma Dat.Cert.point (h : C.Cert) (g : Gen X) (s : Sepd X) (v : ℂ → ℂ) {A B : ℝ} (A0 : 0 ≤ A) (B0 : 0 ≤ B) (bx : ∀ x ∈ X, x.re ∈ Set.Icc 0 A ∧ x.im ∈ Set.Icc 0 B)
    {W : ℝ → ℝ} (hW : ∀ r, 1.5 ≤ r → -C.w r ≤ W r ∧ (r ≤ 2*Rc → C.Wp r ≤ W r)) :
    C.μ*#X-C.P*((A+8)*(B+8)) ≤ ∑ x ∈ X, (8.0418*‖v x‖^2+C.Z X x 1 (v x)+∑ a ∈ X, if x = a then 0 else W ‖a-x‖/2) := by
  choose! q q1 q2 using fun x hx => h.site g s (x := x) hx (v x)
  --> q : ℂ → ℝ;  q1 : ∀ x ∈ X, Pays C.Sh X x (fun p => x ≠ p ∧ ‖p - x‖ < 2 * Rc ∧ ¬Act X x p) (q x)
  --> q2 : ∀ x ∈ X, (q x + C.μ + ∑ a ∈ X, ∑ b ∈ X, if Tri X x a b then C.cm x a b - C.qm x a b else 0) ≤ (8.0418 * ‖v x‖ ^ 2 + C.Z X x 1 (v x) + ∑ a ∈ X, if Act X x a then C.Wp ‖a - x‖ / 2 else 0) + C.P * volume.real {c | Emp X x c}
  choose! u u0 u1 u2 using q1
  --> u : ℂ → ℂ → ℝ;  u0 : ∀ x ∈ X, ∀ (p : ℂ), 0 ≤ u x p
  --> u1 : ∀ x ∈ X, ∀ p ∈ X, (fun p => x ≠ p ∧ ‖p - x‖ < 2 * Rc ∧ ¬Act X x p) p → Good C.Sh X x p (u x p)
  --> u2 : ∀ x ∈ X, ∑ p ∈ X, u x p ≤ q x
  have i1 := sum_le_sum q2
  --> i1 : ∑ i ∈ X, (q i + C.μ + ∑ a ∈ X, ∑ b ∈ X, if Tri X i a b then C.cm i a b - C.qm i a b else 0) ≤ ∑ i ∈ X, ((8.0418 * ‖v i‖ ^ 2 + C.Z X i 1 (v i) + ∑ a ∈ X, if Act X i a then C.Wp ‖a - i‖ / 2 else 0) + C.P * volume.real {c | Emp X i c})
  have i2 := sum_le_sum u2
  --> i2 : ∑ i ∈ X, ∑ p ∈ X, u i p ≤ ∑ i ∈ X, q i
  have i3 := mul_le_mul_of_nonneg_left (areas A0 B0 bx) h.P0
  --> i3 : C.P * ∑ x ∈ X, volume.real {c | Emp X x c} ≤ C.P * ((A + 8) * (B + 8))
  have i4 := sum_cyc X (fun x a b => C.cm x a b-C.qm x a b) fun x hx a ha b hb t => by
    --> x : ℂ;  hx : x ∈ X;  a : ℂ;  ha : a ∈ X;  b : ℂ;  hb : b ∈ X;  t : Tri X x a b
    --> ⊢ 0 ≤ C.cm x a b - C.qm x a b + (C.cm a b x - C.qm a b x) + (C.cm b x a - C.qm b x a)
    obtain ⟨u, v, w, h1, h2, h3, h4⟩ := h.tri _ _ _ _ (t.valid s hx ha hb)
    --> q2 : ∀ x ∈ X, … ≤ (8.0418 * ‖v✝ x‖ ^ 2 + C.Z X x 1 (v✝ x) + …) + C.P * volume.real {c | Emp X x c}
    --> u0 : ∀ x ∈ X, ∀ (p : ℂ), 0 ≤ u✝ x p
    --> u1 : ∀ x ∈ X, ∀ p ∈ X, (fun p => x ≠ p ∧ ‖p - x‖ < 2 * Rc ∧ ¬Act X x p) p → Good C.Sh X x p (u✝ x p)
    --> u2 : ∀ x ∈ X, ∑ p ∈ X, u✝ x p ≤ q x
    --> i1 : … ≤ ∑ i ∈ X, ((8.0418 * ‖v✝ i‖ ^ 2 + C.Z X i 1 (v✝ i) + …) + C.P * volume.real {c | Emp X i c})
    --> i2 : ∑ i ∈ X, ∑ p ∈ X, u✝ i p ≤ ∑ i ∈ X, q i;  u v w : ℝ
    --> h1 : C.Net (Rad x a b) (Bt x a b) (Bt b x a) u;  h2 : C.Net (Rad x a b) (Bt a b x) (Bt x a b) v
    --> h3 : C.Net (Rad x a b) (Bt b x a) (Bt a b x) w;  h4 : 0 ≤ u + v + w
    rw [← Rad_cyc t.1.ne'] at h2
    --> h2 : C.Net (Rad a b x) (Bt a b x) (Bt x a b) v
    rw [Rad_cyc t.cyc.cyc.1.ne'] at h3
    --> h3 : C.Net (Rad b x a) (Bt b x a) (Bt a b x) w
    linarith only [h4, (h.net h1).2.2, (h.net h2).2.2, (h.net h3).2.2]
  --> i4 : 0 ≤ ∑ x ∈ X, ∑ a ∈ X, ∑ b ∈ X, if Tri X x a b then C.cm x a b - C.qm x a b else 0
  let F := fun x a => (if x = a then 0 else W ‖a-x‖/2)+u x a-if Act X x a then C.Wp ‖a-x‖/2 else 0
  have i5 : 0 ≤ ∑ x ∈ X, ∑ a ∈ X, (F x a+F a x) := sum_nonneg fun x hx => sum_nonneg fun a ha => by
    --> x : ℂ;  hx : x ∈ X;  a : ℂ;  ha : a ∈ X  ⊢ 0 ≤ F x a + F a x
    have p1 := u0 x hx a; have p2 := u0 a ha x
    --> p1 : 0 ≤ u x a;  p2 : 0 ≤ u a x
    rcases eq_or_ne x a with rfl | n
    --> ha : x ∈ X;  p1 p2 : 0 ≤ u x x  ⊢ 0 ≤ F x x + F x x
    · simp [F, Act, p1]
    --> n : x ≠ a
    have r := s x hx a ha n
    --> r : 1.5 ≤ ‖a - x‖
    simp only [F, n, n.symm, if_false, act_symm X x a, norm_sub_rev x a]
    --> ⊢ 0 ≤ (W ‖a - x‖ / 2 + u x a - if Act X x a then C.Wp ‖a - x‖ / 2 else 0) + (W ‖a - x‖ / 2 + u a x - if Act X x a then C.Wp ‖a - x‖ / 2 else 0)
    split_ifs with t
    --> t : Act X x a
    --> ⊢ 0 ≤ W ‖a - x‖ / 2 + u x a - C.Wp ‖a - x‖ / 2 + (W ‖a - x‖ / 2 + u a x - C.Wp ‖a - x‖ / 2)
    · linarith only [(hW _ r).2 t.le, p1, p2]
    --> t : ¬Act X x a  ⊢ 0 ≤ W ‖a - x‖ / 2 + u x a - 0 + (W ‖a - x‖ / 2 + u a x - 0)
    by_cases l : ‖a-x‖ < 2*Rc
    --> l : ‖a - x‖ < 2 * Rc
    · linarith only [(hW _ r).1, (u1 x hx a ha ⟨n, l, t⟩).pair (u1 a ha x hx ⟨n.symm, by rwa [norm_sub_rev], mt Act.symm t⟩) hx ha n t (h.S1 _ r)]
    --> l : ¬‖a - x‖ < 2 * Rc
    · linarith only [(hW _ r).1, p1, p2, h.w0 ‖a-x‖ (by linarith only [l, Rc_ge])]
  simp only [sum_add_distrib] at i5
  --> i5 : 0 ≤ ∑ x ∈ X, ∑ x_1 ∈ X, F x x_1 + ∑ x ∈ X, ∑ x_1 ∈ X, F x_1 x
  rw [← sum_comm (f := F)] at i5
  --> i5 : 0 ≤ ∑ x ∈ X, ∑ x_1 ∈ X, F x x_1 + ∑ x ∈ X, ∑ y ∈ X, F x y
  simp only [F, sum_add_distrib, sum_sub_distrib, ← mul_sum, sum_const, nsmul_eq_mul] at i1 i5 ⊢
  --> i1 : (∑ x ∈ X, q x + ↑(#X) * C.μ + ∑ x ∈ X, ∑ a ∈ X, ∑ b ∈ X, if Tri X x a b then C.cm x a b - C.qm x a b else 0) ≤ (8.0418 * ∑ i ∈ X, ‖v i‖ ^ 2 + ∑ x ∈ X, C.Z X x 1 (v x) + ∑ x ∈ X, ∑ a ∈ X, if Act X x a then C.Wp ‖a - x‖ / 2 else 0) + C.P * ∑ i ∈ X, volume.real {c | Emp X i c}
  --> i5 : 0 ≤ ((∑ x ∈ X, ∑ x_1 ∈ X, if x = x_1 then 0 else W ‖x_1 - x‖ / 2) + ∑ x ∈ X, ∑ x_1 ∈ X, u x x_1 - ∑ x ∈ X, ∑ x_1 ∈ X, if Act X x x_1 then C.Wp ‖x_1 - x‖ / 2 else 0) + ((∑ x ∈ X, ∑ x_1 ∈ X, if x = x_1 then 0 else W ‖x_1 - x‖ / 2) + ∑ x ∈ X, ∑ x_1 ∈ X, u x x_1 - ∑ x ∈ X, ∑ x_1 ∈ X, if Act X x x_1 then C.Wp ‖x_1 - x‖ / 2 else 0)
  --> ⊢ … ≤ 8.0418 * ∑ i ∈ X, ‖v i‖ ^ 2 + ∑ x ∈ X, C.Z X x 1 (v x) + ∑ x ∈ X, …
  linarith only [i1, i2, i3, i4, i5]
end He
end

/-! ## The potential, and positive definite functions -/
noncomputable section
open MeasureTheory Real Finset Filter Topology
namespace He
def BM {α} [MeasurableSpace α] (f : α → ℝ) : Prop := Measurable f ∧ ∃ C, ∀ x, |f x| ≤ C
section
variable {α β : Type*} [MeasurableSpace α] [MeasurableSpace β] {f g : α → ℝ}
lemma BM.const (c) : BM fun _ : α => c := ⟨measurable_const, _, fun _ => le_rfl⟩
lemma BM.add (h : BM f) (k : BM g) : BM fun x => f x+g x := …  -- left out, as it's much like another proof
lemma BM.sub (h : BM f) (k : BM g) : BM fun x => f x-g x := …  -- left out, as it's much like another proof
lemma abs_mul_le {a b c d : ℝ} (h : |a| ≤ c) (k : |b| ≤ d) : |a*b| ≤ c*d := by
  rw [abs_mul]; exact mul_le_mul h k (abs_nonneg _) ((abs_nonneg _).trans h)
lemma BM.mul (h : BM f) (k : BM g) : BM fun x => f x*g x :=
  ⟨h.1.mul k.1, _, fun x => abs_mul_le (h.2.choose_spec x) (k.2.choose_spec x)⟩
lemma BM.comp (h : BM f) {u : β → α} (k : Measurable u) : BM fun x => f (u x) := ⟨h.1.comp k, _, fun _ => h.2.choose_spec _⟩
lemma BM.sum {ι} {s : Finset ι} {f : ι → α → ℝ} (h : ∀ i ∈ s, BM (f i)) : BM fun x => ∑ i ∈ s, f i x := by
  rw [← Finset.sum_fn]; exact sum_induction _ BM (fun _ _ => BM.add) (.const 0) h
lemma BM.int (h : BM f) {μ : Measure α} (k : Integrable g μ) : Integrable (fun x => f x*g x) μ :=
  k.bdd_mul h.1.aestronglyMeasurable (.of_forall h.2.choose_spec)
end
def rep (x : ℝ) : ℝ := 184431.01 * exp (-10.43329537 * x - 2.27965105 * x ^ 2)
def dmp (x : ℝ) : ℝ := if x < 1.4826 then exp (-(1.4826 / x - 1) ^ 2) else 1
def dsp (x : ℝ) : ℝ := 1.36745214 / x ^ 6 + 0.42123807 / x ^ 8 + 0.17473318 / x ^ 10
lemma pair_eq (r) : pair r = 10.948*(rep (r/2.963)-dmp (r/2.963)*dsp (r/2.963)) := rfl
lemma rep_pos (x) : 0 ≤ rep x := by unfold rep; /-> ⊢ 0 ≤ 184431.01 * rexp (-10.43329537 * x - 2.27965105 * x ^ 2) -/ positivity
lemma dsp_pos (x) : 0 ≤ dsp x := by unfold dsp; positivity
lemma dmp_pos (x) : 0 ≤ dmp x := by unfold dmp; positivity
lemma dmp_le (x) : dmp x ≤ 1 := by unfold dmp; split_ifs <;> simp [sq_nonneg]
lemma rep_anti {x y} (h : 0 ≤ x) (k : x ≤ y) : rep y ≤ rep x := by simp only [rep, neg_mul]; gcongr
lemma dsp_anti {x y} (h : 0 < x) (k : x ≤ y) : dsp y ≤ dsp x := by unfold dsp; gcongr
lemma dmp_mono {x y} (h : 0 < x) (k : x ≤ y) : dmp x ≤ dmp y := by
  by_cases l : y < 1.4826
  --> l : y < 1.4826
  · rw [dmp, dmp, if_pos l, if_pos (k.trans_lt l)]
    --> ⊢ rexp (-(1.4826 / x - 1) ^ 2) ≤ rexp (-(1.4826 / y - 1) ^ 2)
    have : 0 ≤ 1.4826/y-1 := sub_nonneg.2 ((one_le_div (by linarith)).2 l.le)
    gcongr
  --> l : ¬y < 1.4826
  · exact (dmp_le x).trans_eq (if_neg l).symm
lemma att_le {x} (h : 0 ≤ x) : dmp x*dsp x ≤ 10000 := by
  rcases h.eq_or_lt with rfl | h
  --> h : 0 ≤ 0  ⊢ dmp 0 * dsp 0 ≤ 10000
  · simp [dsp]
  --> h : 0 < x
  rcases le_total 0.5 x with k | k
  --> k : 0.5 ≤ x
  · exact (mul_le_mul (dmp_le x) (dsp_anti (by norm_num) k) (dsp_pos x) zero_le_one).trans (by norm_num [dsp])
  --> k : x ≤ 0.5
  rw [dmp, if_pos (by linarith)]
  --> ⊢ rexp (-(1.4826 / x - 1) ^ 2) * dsp x ≤ 10000
  have u2 : 2 ≤ x⁻¹ := by rw [le_inv_comm₀ two_pos h]; /-> ⊢ x ≤ 2⁻¹ -/ linarith
  simp only [dsp, div_eq_mul_inv, ← inv_pow]
  --> ⊢ rexp (-(1.4826 * x⁻¹ - 1) ^ 2) * (1.36745214 * x⁻¹ ^ 6 + 0.42123807 * x⁻¹ ^ 8 + 0.17473318 * x⁻¹ ^ 10) ≤ 10000
  generalize x⁻¹ = u at u2
  --> u : ℝ;  u2 : 2 ≤ u
  --> ⊢ rexp (-(1.4826 * u - 1) ^ 2) * (1.36745214 * u ^ 6 + 0.42123807 * u ^ 8 + 0.17473318 * u ^ 10) ≤ 10000
  have e : u ≤ 2*exp (u/2-1) := by linarith [add_one_le_exp (u/2-1)]
  have u1 : 1 ≤ u := by linarith
  calc _ ≤ exp (-((10:ℕ)*(u/2-1)))*(2*u^10) := by
        gcongr exp (-?_)*?_
        --> ⊢ ↑10 * (u / 2 - 1) ≤ (1.4826 * u - 1) ^ 2
        · push_cast; /-> ⊢ 10 * (u / 2 - 1) ≤ (1.4826 * u - 1) ^ 2 -/ nlinarith
        --> ⊢ 1.36745214 * u ^ 6 + 0.42123807 * u ^ 8 + 0.17473318 * u ^ 10 ≤ 2 * u ^ 10
        · linarith [pow_le_pow_right₀ u1 (show 6 ≤ 10 by simp), pow_le_pow_right₀ u1 (show 8 ≤ 10 by simp), one_le_pow₀ (n := 10) u1]
    _ ≤ exp (-((10:ℕ)*(u/2-1)))*(2*(2*exp (u/2-1))^10) := by gcongr
    _ ≤ _ := by rw [exp_neg, exp_nat_mul]; field_simp; /-> ⊢ 2 ^ 11 ≤ 10000 -/ norm_num
lemma pair_bm {α} [MeasurableSpace α] {f : α → ℝ} (m : Measurable f) (h : ∀ x, 0 ≤ f x) : BM fun x => pair (f x) := by
  have : Measurable dmp := .ite measurableSet_Iio (by fun_prop) measurable_const
  simp only [pair_eq]
  --> ⊢ BM fun x => 10.948 * (rep (f x / 2.963) - dmp (f x / 2.963) * dsp (f x / 2.963))
  refine ⟨by unfold rep dsp; fun_prop, 11*(rep 0+10000), fun x => ?_⟩
  --> x : α
  --> ⊢ |(fun x => 10.948 * (rep (f x / 2.963) - dmp (f x / 2.963) * dsp (f x / 2.963))) x| ≤ 11 * (rep 0 + 10000)
  have k : 0 ≤ f x/2.963 := div_nonneg (h x) (by norm_num)
  dsimp only; generalize f x/2.963 = y at k ⊢
  --> y : ℝ;  k : 0 ≤ y  ⊢ |10.948 * (rep y - dmp y * dsp y)| ≤ 11 * (rep 0 + 10000)
  rw [abs_le]; /-> ⊢ -(11 * (rep 0 + 10000)) ≤ 10.948 * (rep y - dmp y * dsp y) ∧ 10.948 * (rep y - dmp y * dsp y) ≤ 11 * (rep 0 + 10000) -/ constructor <;> linarith [rep_anti le_rfl k, rep_pos y, att_le k, mul_nonneg (dmp_pos y) (dsp_pos y)]
lemma pair_far {r} (h : 100 ≤ r) : -(1.05e-8*(10000/r^2)^3) ≤ pair r := by
  have k : 30 ≤ r/2.963 := by rw [le_div_iff₀] <;> linarith
  rw [pair_eq, show r^2 = (r/2.963)^2*2.963^2 by ring]
  --> ⊢ -(105e-10 * (10000 / ((r / 2.963) ^ 2 * 2.963 ^ 2)) ^ 3) ≤ 10.948 * (rep (r / 2.963) - dmp (r / 2.963) * dsp (r / 2.963))
  generalize r/2.963 = x at k
  --> x : ℝ;  k : 30 ≤ x
  --> ⊢ -(105e-10 * (10000 / (x ^ 2 * 2.963 ^ 2)) ^ 3) ≤ 10.948 * (rep x - dmp x * dsp x)
  have : dsp x ≤ 1.36745214/x^6+0.42123807/30^2/x^6+0.17473318/30^4/x^6 := by
    rw [show dsp x = 1.36745214/x^6+0.42123807/x^2/x^6+0.17473318/x^4/x^6 by unfold dsp; ring]; /-> ⊢ 1.36745214 / x ^ 6 + 0.42123807 / x ^ 2 / x ^ 6 + 0.17473318 / x ^ 4 / x ^ 6 ≤ … -/ gcongr
  have p : 0 ≤ x⁻¹^6 := by positivity
  have := (mul_le_of_le_one_left (dsp_pos x) (dmp_le x)).trans this
  --> this : dmp x * dsp x ≤ 1.36745214 / x ^ 6 + 0.42123807 / 30 ^ 2 / x ^ 6 + 0.17473318 / 30 ^ 4 / x ^ 6
  ring_nf at this ⊢; /-> this : dmp x * dsp x ≤ x⁻¹ ^ 6 * (55400776119809 / 40500000000000)  ⊢ x⁻¹ ^ 6 * (-10500000000000000000000 / 676690234146109500409) ≤ dmp x * dsp x * (-2737 / 250) + rep x * (2737 / 250) -/ linarith [rep_pos x]
lemma pair_neg {r} (h : 9 ≤ r) : pair r ≤ 0 := by
  have k : 3 ≤ r/2.963 := by rw [le_div_iff₀] <;> linarith
  rw [pair_eq]
  --> ⊢ 10.948 * (rep (r / 2.963) - dmp (r / 2.963) * dsp (r / 2.963)) ≤ 0
  generalize r/2.963 = x at k
  --> x : ℝ;  k : 3 ≤ x  ⊢ 10.948 * (rep x - dmp x * dsp x) ≤ 0
  rw [dmp, if_neg (by linarith)]
  --> ⊢ 10.948 * (rep x - 1 * dsp x) ≤ 0
  suffices rep x ≤ dsp x by linarith
  calc rep x ≤ 184431.01*(exp 1^20*exp x^6)⁻¹ := by
        rw [← exp_nat_mul, ← exp_nat_mul, ← exp_add, ← exp_neg, rep]; gcongr; push_cast; /-> ⊢ -10.43329537 * x - 2.27965105 * x ^ 2 ≤ -(20 * 1 + 6 * x) -/ nlinarith
    _ ≤ 184431.01*(2^20*x^6)⁻¹ := by gcongr <;> linarith [add_one_le_exp x, add_one_le_exp 1]
    _ = 184431.01/2^20/x^6+0+0 := by ring
    _ ≤ _ := by unfold dsp; /-> ⊢ 184431.01 / 2 ^ 20 / x ^ 6 + 0 + 0 ≤ 1.36745214 / x ^ 6 + 0.42123807 / x ^ 8 + 0.17473318 / x ^ 10 -/ gcongr ?_/_+?_+?_ <;> first | positivity | norm_num

def PD (f : ℝ → ℝ) : Prop := ∀ N (x : Fin N → ℂ), 0 ≤ ∑ i, ∑ j, f (‖x i-x j‖^2)
lemma gauss_ft {s : ℝ} (h : 0 < s) (z : ℂ) : Integrable (fun k : ℂ => s*exp (-‖k‖^2*s)*cos (2*dt k z)) ∧
    ∫ k : ℂ, s*exp (-‖k‖^2*s)*cos (2*dt k z) = π*exp (-‖z‖^2*s⁻¹) := by
  have i := GaussianFourier.integrable_cexp_neg_mul_sq_norm_add (b := s) h (2*Complex.I) z
  --> i : Integrable (fun v => Complex.exp (-↑s * ↑‖v‖ ^ 2 + 2 * Complex.I * ↑(inner ℝ z v))) volume
  have e := GaussianFourier.integral_cexp_neg_mul_sq_norm_add (b := s) h (2*Complex.I) z
  --> e : ∫ (v : ℂ), Complex.exp (-↑s * ↑‖v‖ ^ 2 + 2 * Complex.I * ↑(inner ℝ z v)) = (↑π / ↑s) ^ (↑(Module.finrank ℝ ℂ) / 2) * Complex.exp ((2 * Complex.I) ^ 2 * ↑‖z‖ ^ 2 / (4 * ↑s))
  have : ∀ k : ℂ, s*exp (-‖k‖^2*s)*cos (2*dt k z) = s*RCLike.re (Complex.exp (-s*‖k‖^2+2*Complex.I*inner ℝ z k)) := fun k => by
    --> k : ℂ  ⊢ … = s * RCLike.re (Complex.exp (-↑s * ↑‖k‖ ^ 2 + 2 * Complex.I * ↑(inner ℝ z k)))
    rw [RCLike.re_to_complex, Complex.exp_re, mul_assoc, ← Complex.ofReal_pow, Complex.inner]; /-> ⊢ s * (rexp (-‖k‖ ^ 2 * s) * cos (2 * dt k z)) = s * (rexp (-↑s * ↑(‖k‖ ^ 2) + 2 * Complex.I * ↑(k * (starRingEnd ℂ) z).re).re * cos (-↑s * ↑(‖k‖ ^ 2) + 2 * Complex.I * ↑(k * (starRingEnd ℂ) z).re).im) -/ congr 3 <;> crr
  simp only [this]
  --> ⊢ Integrable (fun k => s * RCLike.re (Complex.exp (-↑s * ↑‖k‖ ^ 2 + 2 * Complex.I * ↑(inner ℝ z k)))) volume ∧ ∫ (k : ℂ), s * RCLike.re (Complex.exp (-↑s * ↑‖k‖ ^ 2 + 2 * Complex.I * ↑(inner ℝ z k))) = π * rexp (-‖z‖ ^ 2 * s⁻¹)
  refine ⟨i.re.const_mul s, ?_⟩
  --> ⊢ ∫ (k : ℂ), s * RCLike.re (Complex.exp (-↑s * ↑‖k‖ ^ 2 + 2 * Complex.I * ↑(inner ℝ z k))) = π * rexp (-‖z‖ ^ 2 * s⁻¹)
  rw [integral_const_mul, integral_re i, e, Complex.finrank_real_complex, Nat.cast_ofNat, div_self two_ne_zero, Complex.cpow_one,
    show (2*Complex.I)^2*‖z‖^2/(4*s) = (-‖z‖^2*s⁻¹ : ℝ) by rw [mul_pow, Complex.I_sq]; push_cast; ring, ← Complex.ofReal_exp, ← Complex.ofReal_div, ← Complex.ofReal_mul, RCLike.re_to_complex, Complex.ofReal_re]
  --> ⊢ s * (π / s * rexp (-‖z‖ ^ 2 * s⁻¹)) = π * rexp (-‖z‖ ^ 2 * s⁻¹)
  field_simp
lemma gauss_pd {ι} (T : Finset ι) (c s : ι → ℝ) (h : ∀ k ∈ T, 0 < s k) (p : ∀ u, 0 ≤ u → 0 ≤ ∑ k ∈ T, c k*s k*exp (-u*s k)) :
    PD fun y => ∑ k ∈ T, c k*exp (-y*(s k)⁻¹) := fun N x => by
  --> ⊢ 0 ≤ ∑ i, ∑ j, (fun y => ∑ k ∈ T, c k * rexp (-y * (s k)⁻¹)) (‖x i - x j‖ ^ 2)
  have : 0 ≤ ∫ v : ℂ, ∑ q ∈ univ ×ˢ univ ×ˢ T, c q.2.2*(s q.2.2*exp (-‖v‖^2*s q.2.2)*cos (2*dt v (x q.1-x q.2.1))) := integral_nonneg fun v => by
    --> v : ℂ
    --> ⊢ 0 v ≤ ∑ q ∈ univ ×ˢ univ ×ˢ T, c q.2.2 * (s q.2.2 * rexp (-‖v‖ ^ 2 * s q.2.2) * cos (2 * dt v (x q.1 - x q.2.1)))
    refine (mul_nonneg (add_nonneg (mul_self_nonneg (∑ i, cos (2*dt v (x i)))) (mul_self_nonneg (∑ i, sin (2*dt v (x i))))) (p _ (sq_nonneg ‖v‖))).trans_eq ?_
    --> ⊢ ((∑ i, cos (2 * dt v (x i))) * ∑ i, cos (2 * dt v (x i)) + (∑ i, sin (2 * dt v (x i))) * ∑ i, sin (2 * dt v (x i))) * ∑ k ∈ T, c k * s k * rexp (-‖v‖ ^ 2 * s k) = …
    rw [sum_mul_sum, sum_mul_sum]
    --> ⊢ (∑ i, ∑ j, cos (2 * dt v (x i)) * cos (2 * dt v (x j)) + ∑ i, ∑ j, sin (2 * dt v (x i)) * sin (2 * dt v (x j))) * … = …
    simp only [sum_product, ← sum_add_distrib, sum_mul, ← cos_sub]
    --> ⊢ ∑ x_1, ∑ i, cos (2 * dt v (x x_1) - 2 * dt v (x i)) * … = ∑ x_1, ∑ x_2, ∑ x_3 ∈ T, c x_3 * (s x_3 * rexp (-‖v‖ ^ 2 * s x_3) * cos (2 * dt v (x x_1 - x x_2)))
    simp only [mul_sum]
    --> ⊢ ∑ x_1, ∑ x_2, ∑ i ∈ T, cos (2 * dt v (x x_1) - 2 * dt v (x x_2)) * (c i * s i * rexp (-‖v‖ ^ 2 * s i)) = …
    refine sum_congr rfl fun i _ => sum_congr rfl fun j _ => sum_congr rfl fun k _ => ?_
    --> i : Fin N;  x✝² : i ∈ univ;  j : Fin N;  x✝¹ : j ∈ univ;  k : ι;  x✝ : k ∈ T
    --> ⊢ cos (2 * dt v (x i) - 2 * dt v (x j)) * (c k * s k * rexp (-‖v‖ ^ 2 * s k)) = c k * (s k * rexp (-‖v‖ ^ 2 * s k) * cos (2 * dt v (x i - x j)))
    crd; /-> ⊢ cos (2 * (v.re * (x i).re + v.im * (x i).im) - 2 * (v.re * (x j).re + v.im * (x j).im)) * (c k * s k * rexp (-‖v‖ ^ 2 * s k)) = c k * (s k * rexp (-‖v‖ ^ 2 * s k) * cos (2 * (v.re * ((x i).re - (x j).re) + v.im * ((x i).im - (x j).im)))) -/ ring_nf
  have m : ∀ q : Fin N × Fin N × ι, q ∈ univ ×ˢ univ ×ˢ T → 0 < s q.2.2 := fun q hq => h _ (by simpa using hq)
  rw [integral_finset_sum _ fun q hq => (gauss_ft (m q hq) _).1.const_mul _] at this
  --> this : 0 ≤ ∑ i ∈ univ ×ˢ univ ×ˢ T, ∫ (a : ℂ), c i.2.2 * (s i.2.2 * rexp (-‖a‖ ^ 2 * s i.2.2) * cos (2 * dt a (x i.1 - x i.2.1)))
  refine nonneg_of_mul_nonneg_right (this.trans_eq ?_) pi_pos
  --> ⊢ ∑ i ∈ univ ×ˢ univ ×ˢ T, ∫ (a : ℂ), c i.2.2 * (s i.2.2 * rexp (-‖a‖ ^ 2 * s i.2.2) * cos (2 * dt a (x i.1 - x i.2.1))) = π * …
  simp only [sum_product, mul_sum]
  --> ⊢ ∑ x_1, ∑ x_2, ∑ x_3 ∈ T, ∫ (a : ℂ), c x_3 * (s x_3 * rexp (-‖a‖ ^ 2 * s x_3) * cos (2 * dt a (x x_1 - x x_2))) = ∑ x_1, ∑ x_2, ∑ i ∈ T, π * (c i * rexp (-‖x x_1 - x x_2‖ ^ 2 * (s i)⁻¹))
  refine sum_congr rfl fun i _ => sum_congr rfl fun j _ => sum_congr rfl fun k hk => ?_
  --> i : Fin N;  x✝¹ : i ∈ univ;  j : Fin N;  x✝ : j ∈ univ;  k : ι;  hk : k ∈ T
  --> ⊢ ∫ (a : ℂ), c k * (s k * rexp (-‖a‖ ^ 2 * s k) * cos (2 * dt a (x i - x j))) = π * (c k * rexp (-‖x i - x j‖ ^ 2 * (s k)⁻¹))
  rw [integral_const_mul, (gauss_ft (h k hk) _).2]; /-> ⊢ c k * (π * rexp (-‖x i - x j‖ ^ 2 * (s k)⁻¹)) = π * (c k * rexp (-‖x i - x j‖ ^ 2 * (s k)⁻¹)) -/ ring
def tl (y : ℝ) : ℝ := if 10000 ≤ y then 1.2e-8*(10000/y)^3 else 0
lemma tl_bm : BM tl := ⟨.ite measurableSet_Ici (by fun_prop) measurable_const, 1.2e-8*(10000/10000)^3, fun y => by
  --> ⊢ |tl y| ≤ 12e-9 * (10000 / 10000) ^ 3
  unfold tl; split_ifs
  --> h✝ : 10000 ≤ y  ⊢ |12e-9 * (10000 / y) ^ 3| ≤ 12e-9 * (10000 / 10000) ^ 3
  · rw [abs_of_pos (by positivity)]; /-> ⊢ 12e-9 * (10000 / y) ^ 3 ≤ 12e-9 * (10000 / 10000) ^ 3 -/ gcongr
  --> h✝ : ¬10000 ≤ y  ⊢ |0| ≤ 12e-9 * (10000 / 10000) ^ 3
  · norm_num⟩
lemma tl_pd : PD fun y => 0.0013*exp (-y*1.2⁻¹)-tl y := fun N x => by
  --> ⊢ 0 ≤ ∑ i, ∑ j, (fun y => 13e-4 * rexp (-y * 1.2⁻¹) - tl y) (‖x i - x j‖ ^ 2)
  have e : ∀ y, ∀ᶠ M in atTop, tl y ≤ ∑ n ∈ range M, 3.6e-8/(4^n)^3*exp (-y*(40000*4^n)⁻¹) := fun y => by
    --> y : ℝ
    --> ⊢ ∀ᶠ (M : ℕ) in atTop, tl y ≤ ∑ n ∈ range M, 36e-9 / (4 ^ n) ^ 3 * rexp (-y * (40000 * 4 ^ n)⁻¹)
    unfold tl; split_ifs with h
    swap
    --> h : ¬10000 ≤ y
    --> ⊢ ∀ᶠ (M : ℕ) in atTop, 0 ≤ ∑ n ∈ range M, 36e-9 / (4 ^ n) ^ 3 * rexp (-y * (40000 * 4 ^ n)⁻¹)
    · exact .of_forall fun _ => by positivity
    --> h : 10000 ≤ y  ⊢ ∀ᶠ (M : ℕ) in atTop, 12e-9 * (10000 / y) ^ 3 ≤ …
    obtain ⟨n, h1, h2⟩ := exists_nat_pow_near (show 1 ≤ y/10000 by linarith) (show (1:ℝ) < 4 by simp)
    --> n : ℕ;  h1 : 4 ^ n ≤ y / 10000;  h2 : y / 10000 < 4 ^ (n + 1)
    filter_upwards [eventually_gt_atTop n] with M hM
    --> M : ℕ;  hM : n < M
    refine le_trans ?_ (single_le_sum (fun _ _ => by positivity) (mem_range.2 hM))
    --> ⊢ 12e-9 * (10000 / y) ^ 3 ≤ 36e-9 / (4 ^ n) ^ 3 * rexp (-y * (40000 * 4 ^ n)⁻¹)
    have : 1/3 ≤ exp (-y*(40000*4^n)⁻¹) := le_trans (by linarith [exp_neg_one_gt_d9]) (exp_le_exp (x := -1).2 (by rw [le_mul_inv_iff₀ (by positivity)]; rw [pow_succ] at h2; /-> h2 : y / 10000 < 4 ^ n * 4  ⊢ -1 * (40000 * 4 ^ n) ≤ -y -/ linarith))
    calc _ = 3.6e-8/(y/10000)^3*(1/3) := by ring
      _ ≤ _ := by gcongr
  obtain ⟨M, hM⟩ := (eventually_all.2 fun i => eventually_all.2 fun j => e (‖x i-x j‖^2)).exists
  --> M : ℕ
  --> hM : ∀ (i i_1 : Fin N), tl (‖x i - x i_1‖ ^ 2) ≤ ∑ n ∈ range M, 36e-9 / (4 ^ n) ^ 3 * rexp (-‖x i - x i_1‖ ^ 2 * (40000 * 4 ^ n)⁻¹)
  have g : ∑ n ∈ range M, 3.6e-8/(4^n)^3*(40000*4^n) ≤ (0.00156:ℝ) := by
    have : ∀ n : ℕ, 3.6e-8/(4^n)^3*(40000*4^n) = 0.00144*(1/(4*4):ℝ)^n := fun n => by rw [div_pow, mul_pow]; field_simp; /-> n : ℕ  ⊢ 36e-9 * 40000 = 144e-5 * 1 ^ n -/ norm_num
    simp only [this, ← mul_sum]
    --> ⊢ 144e-5 * ∑ i ∈ range M, (1 / (4 * 4)) ^ i ≤ 156e-5
    rw [geom_sum_eq (by norm_num)]
    --> ⊢ 144e-5 * (((1 / (4 * 4)) ^ M - 1) / (1 / (4 * 4) - 1)) ≤ 156e-5
    have : 0 ≤ (1/16:ℝ)^M := by positivity
    norm_num; /-> ⊢ 9 / 6250 * (((1 / 16) ^ M - 1) / -(15 / 16)) ≤ 39 / 25000 -/ linarith
  refine (gauss_pd (range (M+1)) (fun n => n.casesOn 0.0013 fun n => -(3.6e-8/(4^n)^3)) (fun n => n.casesOn 1.2 fun n => 40000*4^n)
    (by rintro (_|n) _ <;> norm_num) (fun u hu => ?_) N x).trans (sum_le_sum fun i _ => sum_le_sum fun j _ => ?_)
  --> u : ℝ;  hu : 0 ≤ u
  --> ⊢ 0 ≤ ∑ k ∈ range (M + 1), ((Nat.casesOn k 13e-4 fun n => -(36e-9 / (4 ^ n) ^ 3)) * Nat.casesOn k 1.2 fun n => 40000 * 4 ^ n) * rexp (-u * Nat.casesOn k 1.2 fun n => 40000 * 4 ^ n)
  · simp only [sum_range_succ', neg_mul, sum_neg_distrib, Nat.rec_zero]
    --> ⊢ 0 ≤ -∑ x ∈ range M, 36e-9 / (4 ^ x) ^ 3 * (40000 * 4 ^ x) * rexp (-(u * (40000 * 4 ^ x))) + 13e-4 * 1.2 * rexp (-(u * 1.2))
    rw [le_neg_add_iff_le]
    --> ⊢ … ≤ 13e-4 * 1.2 * rexp (-(u * 1.2))
    refine le_trans ?_ ((mul_le_mul_of_nonneg_right g (exp_pos (-(u*1.2))).le).trans_eq (by ring))
    --> ⊢ … ≤ (∑ n ∈ range M, 36e-9 / (4 ^ n) ^ 3 * (40000 * 4 ^ n)) * rexp (-(u * 1.2))
    rw [sum_mul]; gcongr with n; /-> n : ℕ;  a✝ : n ∈ range M  ⊢ 1.2 ≤ 40000 * 4 ^ n -/ linarith [one_le_pow₀ (n := n) (show (1:ℝ) ≤ 4 by simp)]
  --> i : Fin N;  x✝¹ : i ∈ univ;  j : Fin N;  x✝ : j ∈ univ
  --> ⊢ (fun y => ∑ k ∈ range (M + 1), (Nat.casesOn k 13e-4 fun n => -(36e-9 / (4 ^ n) ^ 3)) * rexp (-y * (Nat.casesOn k 1.2 fun n => 40000 * 4 ^ n)⁻¹)) (‖x i - x j‖ ^ 2) ≤ …
  · have := hM i j
    --> this : tl (‖x i - x j‖ ^ 2) ≤ ∑ n ∈ range M, 36e-9 / (4 ^ n) ^ 3 * rexp (-‖x i - x j‖ ^ 2 * (40000 * 4 ^ n)⁻¹)
    simp only [sum_range_succ', neg_mul, sum_neg_distrib, Nat.rec_zero] at this ⊢; /-> this : tl (‖x i - x j‖ ^ 2) ≤ ∑ x_1 ∈ range M, 36e-9 / (4 ^ x_1) ^ 3 * rexp (-(‖x i - x j‖ ^ 2 * (40000 * 4 ^ x_1)⁻¹))  ⊢ -∑ x_1 ∈ range M, 36e-9 / (4 ^ x_1) ^ 3 * rexp (-(‖x i - x j‖ ^ 2 * (40000 * 4 ^ x_1)⁻¹)) + 13e-4 * rexp (-(‖x i - x j‖ ^ 2 * 1.2⁻¹)) ≤ 13e-4 * rexp (-(‖x i - x j‖ ^ 2 * 1.2⁻¹)) - tl (‖x i - x j‖ ^ 2) -/ linarith
lemma sum_sym {N} (f : Fin N → Fin N → ℝ) (h : ∀ i j, f i j = f j i) : ∑ i, ∑ j, f i j = 2*∑ i, ∑ j ∈ Iio i, f i j+∑ i, f i i := by
  have : ∀ i j, f i j = (if j < i then f i j else 0)+(if i < j then f j i else 0)+if j = i then f i i else 0 := by grind
  rw [sum_congr rfl fun i _ => sum_congr rfl fun j _ => this i j]
  simp only [sum_add_distrib]
  rw [sum_comm (f := fun i j => if i < j then f j i else 0)]
  simp only [sum_ite_eq', mem_univ, if_true]
  simp only [← sum_filter, filter_gt_eq_Iio]; ring
end He
end

/-! ## From the pointwise bound to every state, by IMS localisation -/
noncomputable section
open MeasureTheory Real Finset Filter Topology
namespace He
open Classical Function
variable {N : ℕ} {φ U V : (Fin N → ℂ) → ℝ} {C : Dat} {X : Finset ℂ}
def pd (φ : (Fin N → ℂ) → ℝ) (x : Fin N → ℂ) (i : Fin N) : ℂ := fderiv ℝ φ x (Pi.single i 1)+fderiv ℝ φ x (Pi.single i Complex.I)*Complex.I
def ed (U φ : (Fin N → ℂ) → ℝ) (x : Fin N → ℂ) : ℝ := 8.0418*∑ i, ‖pd φ x i‖^2+U x*φ x^2
lemma pd_cont (c : ContDiff ℝ 1 φ) (i) : Continuous (pd φ · i) := by
  have := c.continuous_fderiv one_ne_zero
  --> this : Continuous (fderiv ℝ φ)
  unfold pd; generalize fderiv ℝ φ = L at this; /-> L : (Fin N → ℂ) → (Fin N → ℂ) →L[ℝ] ℝ;  this : Continuous L  ⊢ Continuous fun x => ↑((L x) (Pi.single i 1)) + ↑((L x) (Pi.single i Complex.I)) * Complex.I -/ fun_prop
lemma ed_int (c : ContDiff ℝ 1 φ) (s : HasCompactSupport φ) (b : BM U) : Integrable (ed U φ) := by
  have := pd_cont c
  --> this : ∀ (i : Fin N), Continuous fun x => pd φ x i
  exact (Continuous.integrable_of_hasCompactSupport (by fun_prop) ((s.fderiv ℝ).mono fun x => mt fun e => by simp [pd, e])).add
    (b.int ((c.continuous.pow 2).integrable_of_hasCompactSupport (s.mono fun x => mt fun e => by simp [e])))
lemma fub (i : Fin N) (h : Integrable U) {Q : (Fin N → ℂ) → Prop} (q : ∀ᵐ x, Q x) (k : ∀ x, Q x → ∫ y, U (update x i y) ≤ 0) : ∫ x, U x ≤ 0 := by
  cases N with | zero => exact i.elim0 | succ n => ?_
  --> n : ℕ;  U : (Fin (n + 1) → ℂ) → ℝ;  i : Fin (n + 1);  Q : (Fin (n + 1) → ℂ) → Prop
  --> q : ∀ᵐ (x : Fin (n + 1) → ℂ), Q x;  k : ∀ (x : Fin (n + 1) → ℂ), Q x → ∫ (y : ℂ), U (update x i y) ≤ 0
  --> ⊢ ∫ (x : Fin (n + 1) → ℂ), U x ≤ 0
  have m := (volume_preserving_piFinSuccAbove (fun _ => ℂ) i).symm
  --> m : MeasurePreserving (⇑(MeasurableEquiv.piFinSuccAbove (fun x => ℂ) i).symm) volume volume
  rw [← m.integral_comp', Measure.volume_eq_prod, integral_prod_symm _ (by exact m.integrable_comp_of_integrable h)]
  --> ⊢ ∫ (y : Fin n → ℂ) (x : ℂ), U ((MeasurableEquiv.piFinSuccAbove (fun x => ℂ) i).symm (x, y)) ≤ 0
  refine integral_nonpos_of_ae ((Measure.ae_ae_of_ae_prod ((m.comp Measure.measurePreserving_swap).quasiMeasurePreserving.ae q)).mono fun z hz => ?_)
  --> z : Fin n → ℂ
  --> hz : ∀ᵐ (y : ℂ), Q ((⇑(MeasurableEquiv.piFinSuccAbove (fun x => ℂ) i).symm ∘ Prod.swap) (z, y))
  --> ⊢ (fun y => ∫ (x : ℂ), U ((MeasurableEquiv.piFinSuccAbove (fun x => ℂ) i).symm (x, y))) z ≤ 0 z
  obtain ⟨y, hy⟩ := hz.exists
  --> y : ℂ;  hy : Q ((⇑(MeasurableEquiv.piFinSuccAbove (fun x => ℂ) i).symm ∘ Prod.swap) (z, y))
  simpa [Fin.insertNthEquiv] using k _ hy
lemma ae_upd (i : Fin N) (m : Measurable U) (h : ∀ x, ∀ᵐ y, U (update x i y) ≠ 0) : ∀ᵐ x, U x ≠ 0 := by
  cases N with | zero => exact i.elim0 | succ n => ?_
  --> n : ℕ;  U : (Fin (n + 1) → ℂ) → ℝ;  i : Fin (n + 1)
  --> h : ∀ (x : Fin (n + 1) → ℂ), ∀ᵐ (y : ℂ), U (update x i y) ≠ 0  ⊢ ∀ᵐ (x : Fin (n + 1) → ℂ), U x ≠ 0
  have : ∀ᵐ z ∂volume.prod volume, U ((MeasurableEquiv.piFinSuccAbove (fun _ => ℂ) i).symm (Prod.swap z)) ≠ 0 :=
    (Measure.ae_prod_iff_ae_ae (Measurable.setOf (by fun_prop))).2 (.of_forall fun z => by simpa [Fin.insertNthEquiv] using h (i.insertNth 0 z))
  --> this : ∀ᵐ (z : (Fin n → ℂ) × ℂ) ∂volume.prod volume, U ((MeasurableEquiv.piFinSuccAbove (fun x => ℂ) i).symm z.swap) ≠ 0
  simpa only [comp_apply, Prod.swap_swap, MeasurableEquiv.symm_apply_apply] using (Measure.measurePreserving_swap.comp (volume_preserving_piFinSuccAbove (fun _ => ℂ) i)).quasiMeasurePreserving.ae this
lemma ae_gen : ∀ᵐ x : Fin N → ℂ, ∀ S : Finset (Fin N), Gen (S.image x) := by
  have : ∀ᵐ x : Fin N → ℂ, ∀ i j k, i ≠ k → j ≠ k → (if x i = x j then 1 else cr (x j-x i) (x k-x i)) ≠ 0 ∧
      pw (x i) (cen (x i) (x j) (tO (x i) (x j))) (x k) ≠ 0 ∧ ∀ l, l ≠ k → pw (x i) (cc (x i) (x j) (x l)) (x k) ≠ 0 := by
    simp only [Filter.eventually_all, eventually_and]
    --> ⊢ ∀ (i i_1 i_2 : Fin N), i ≠ i_2 → i_1 ≠ i_2 → (∀ᵐ (x : Fin N → ℂ), (if x i = x i_1 then 1 else cr (x i_1 - x i) (x i_2 - x i)) ≠ 0) ∧ (∀ᵐ (x : Fin N → ℂ), pw (x i) (cen (x i) (x i_1) (tO (x i) (x i_1))) (x i_2) ≠ 0) ∧ ∀ (i_5 : Fin N), i_5 ≠ i_2 → ∀ᵐ (x : Fin N → ℂ), pw (x i) (cc (x i) (x i_1) (x i_5)) (x i_2) ≠ 0
    refine fun i j k n m => ⟨ae_upd k (.ite (Measurable.setOf (by fun_prop)) measurable_const (by unfold cr; fun_prop)) fun x => ?_,
      ae_upd k (by unfold pw dt cen tO; fun_prop) fun x => by simpa [n, m] using ae_pw _ _,
      fun l o => ae_upd k (by unfold pw cc tc cr dt cen; fun_prop) fun x => by simpa [n, m, o] using ae_pw _ _⟩
    --> i j k : Fin N;  n : i ≠ k;  m : j ≠ k;  x : Fin N → ℂ
    --> ⊢ ∀ᵐ (y : ℂ), (if update x k y i = update x k y j then 1 else cr (update x k y j - update x k y i) (update x k y k - update x k y i)) ≠ 0
    simp only [update_of_ne n, update_of_ne m, update_self]
    --> ⊢ ∀ᵐ (y : ℂ), (if x i = x j then 1 else cr (x j - x i) (y - x i)) ≠ 0
    generalize x i = a, x j = b
    --> a b : ℂ  ⊢ ∀ᵐ (y : ℂ), (if a = b then 1 else cr (b - a) (y - a)) ≠ 0
    split_ifs with e
    --> e : a = b  ⊢ ∀ᵐ (y : ℂ), 1 ≠ 0
    · simp
    --> e : ¬a = b  ⊢ ∀ᵐ (y : ℂ), cr (b - a) (y - a) ≠ 0
    filter_upwards [compl_mem_ae_iff.2 (Measure.addHaar_affineSubspace volume (AffineSubspace.perpBisector (a+Complex.I*(b-a)) (a+Complex.I*(a-b))) (by simp; grind))] with y h z
    --> y : ℂ;  h : y ∈ (↑(AffineSubspace.perpBisector (a + Complex.I * (b - a)) (a + Complex.I * (a - b))))ᶜ
    --> z : cr (b - a) (y - a) = 0  ⊢ False
    apply h
    --> ⊢ y ∈ ↑(AffineSubspace.perpBisector (a + Complex.I * (b - a)) (a + Complex.I * (a - b)))
    rw [SetLike.mem_coe, AffineSubspace.mem_perpBisector_iff_dist_eq, dist_eq_norm, dist_eq_norm, ← pw_zero, ← mul_eq_zero_of_right (-4) z]; /-> ⊢ pw (a + Complex.I * (a - b)) y (a + Complex.I * (b - a)) = -4 * cr (b - a) (y - a) -/ crr
  filter_upwards [this] with x h S
  --> x : Fin N → ℂ
  --> h : ∀ (i j k : Fin N), i ≠ k → j ≠ k → (if x i = x j then 1 else cr (x j - x i) (x k - x i)) ≠ 0 ∧ pw (x i) (cen (x i) (x j) (tO (x i) (x j))) (x k) ≠ 0 ∧ ∀ (l : Fin N), l ≠ k → pw (x i) (cc (x i) (x j) (x l)) (x k) ≠ 0
  --> S : Finset (Fin N)
  simp only [Gen, forall_mem_image]
  --> ⊢ ∀ ⦃x_1 : Fin N⦄, x_1 ∈ S → ∀ ⦃x_2 : Fin N⦄, x_2 ∈ S → ∀ ⦃x_3 : Fin N⦄, x_3 ∈ S → x x_1 ≠ x x_2 → x x_3 ≠ x x_1 → x x_3 ≠ x x_2 → cr (x x_2 - x x_1) (x x_3 - x x_1) ≠ 0 ∧ pw (x x_1) (cen (x x_1) (x x_2) (tO (x x_1) (x x_2))) (x x_3) ≠ 0 ∧ ∀ ⦃x_4 : Fin N⦄, x_4 ∈ S → x x_3 ≠ x x_4 → pw (x x_1) (cc (x x_1) (x x_2) (x x_4)) (x x_3) ≠ 0
  intro i _ j _ k _ n1 n2 n3
  --> i : Fin N;  a✝² : i ∈ S;  j : Fin N;  a✝¹ : j ∈ S;  k : Fin N;  a✝ : k ∈ S;  n1 : x i ≠ x j
  --> n2 : x k ≠ x i;  n3 : x k ≠ x j
  --> ⊢ cr (x j - x i) (x k - x i) ≠ 0 ∧ pw (x i) (cen (x i) (x j) (tO (x i) (x j))) (x k) ≠ 0 ∧ ∀ ⦃x_1 : Fin N⦄, x_1 ∈ S → x k ≠ x x_1 → pw (x i) (cc (x i) (x j) (x x_1)) (x k) ≠ 0
  obtain ⟨a, b, c⟩ := h i j k (ne_of_apply_ne x n2.symm) (ne_of_apply_ne x n3.symm)
  --> a : (if x i = x j then 1 else cr (x j - x i) (x k - x i)) ≠ 0
  --> b : pw (x i) (cen (x i) (x j) (tO (x i) (x j))) (x k) ≠ 0
  --> c : ∀ (l : Fin N), l ≠ k → pw (x i) (cc (x i) (x j) (x l)) (x k) ≠ 0
  exact ⟨by rwa [if_neg n1] at a, b, fun l _ n => c l (ne_of_apply_ne x n.symm)⟩
lemma Fld.div_cont (G : Fld) : Continuous fun z : (ℝ × ℝ × ℝ) × ℝ × ℝ => G.div z.1 z.2.1 z.2.2 := by
  have := G.cg.continuous; have := G.cτ.continuous
  --> this✝ : Continuous G.g;  this : Continuous G.τ
  have a := G.cg.continuous_fderiv one_ne_zero; have b := G.cτ.continuous_fderiv one_ne_zero
  --> a : Continuous (fderiv ℝ G.g);  b : Continuous (fderiv ℝ G.τ)
  unfold Fld.div; generalize fderiv ℝ G.g = L, fderiv ℝ G.τ = M at a b; /-> L M : ℝ × ℝ × ℝ → ℝ × ℝ × ℝ →L[ℝ] ℝ;  a : Continuous L;  b : Continuous M  ⊢ Continuous fun z => ((M z.1) (0, 1, 1) - (L z.1) (z.1.1 * (1 + z.2.1 * z.2.2), z.2.2, z.2.1) - (3 + z.2.1 * z.2.2) * G.g z.1 - (z.2.1 + z.2.2) * G.τ z.1) / 2 -/ fun_prop
lemma t_bd {x a t} (h : Emp X x (cen x a t)) (k : 1.5 ≤ ‖a-x‖) : |t| ≤ 7 := by
  have h1 := pow_le_pow_left₀ (norm_nonneg _) (h.1.trans Rc_le) 2
  --> h1 : ‖cen x a t - x‖ ^ 2 ≤ 3.25 ^ 2
  have h2 := pow_le_pow_left₀ (by norm_num) k 2
  --> h2 : 1.5 ^ 2 ≤ ‖a - x‖ ^ 2
  rw [cen_nsq] at h1
  --> h1 : ‖a - x‖ ^ 2 * (1 + t ^ 2) / 4 ≤ 3.25 ^ 2
  exact abs_le_of_sq_le_sq (by nlinarith only [h1, h2, sq_nonneg t]) (by simp)
lemma int_ite {E} [NormedAddCommGroup E] [ProperSpace E] [MeasurableSpace E] [BorelSpace E] (s : HasCompactSupport φ) {P : (Fin N → ℂ) → Prop} (m : Measurable P)
    (u : (Fin N → ℂ) → E) (mu : Measurable u) (F : (Fin N → ℂ) × E → ℝ) (c : Continuous F) (z : ∀ x e, φ x = 0 → F (x,e) = 0)
    (b : ∀ x, φ x ≠ 0 → P x → ‖u x‖ ≤ 7) : Integrable fun x => if P x then F (x, u x) else 0 := by
  obtain ⟨K, hK⟩ := (IsCompact.prod s (isCompact_closedBall (0:E) 7)).exists_bound_of_continuousOn c.continuousOn
  --> K : ℝ;  hK : ∀ x ∈ tsupport φ ×ˢ Metric.closedBall 0 7, ‖F x‖ ≤ K
  refine (Measure.integrableOn_of_bounded (M := |K|) s.measure_lt_top.ne (Measurable.ite m.setOf (by fun_prop) measurable_const).aestronglyMeasurable (.of_forall fun x => ?_)).integrable_of_forall_notMem_eq_zero
    fun x hx => by simp [z _ _ (image_eq_zero_of_notMem_tsupport hx)]
  --> x : Fin N → ℂ  ⊢ ‖if P x then F (x, u x) else 0‖ ≤ |K|
  by_cases e : φ x = 0
  --> e : φ x = 0
  · simp [z, e]
  --> e : ¬φ x = 0
  split_ifs with p
  --> p : P x  ⊢ ‖F (x, u x)‖ ≤ |K|
  · exact (hK (x, u x) ⟨subset_tsupport φ e, by simpa using b x e p⟩).trans (le_abs_self K)
  --> p : ¬P x  ⊢ ‖0‖ ≤ |K|
  · simp
lemma sep_inj {S : Finset (Fin N)} {x : Fin N → ℂ} (h : ∀ i ∈ S, ∀ j ∈ S, i ≠ j → 1.5 ≤ ‖x j-x i‖) : Set.InjOn x S ∧ Sepd (S.image x) := by
  refine ⟨fun i hi j hj e => by_contra fun n => by have := h i hi j hj n; norm_num [e] at this, ?_⟩
  --> ⊢ Sepd (image x S)
  simp only [Sepd, forall_mem_image]
  --> ⊢ ∀ ⦃x_1 : Fin N⦄, x_1 ∈ S → ∀ ⦃x_2 : Fin N⦄, x_2 ∈ S → x x_1 ≠ x x_2 → 1.5 ≤ ‖x x_2 - x x_1‖
  exact fun i hi j hj n => h i hi j hj (ne_of_apply_ne x n)
lemma Fld.ibp (G : Fld) (c : ContDiff ℝ 1 φ) (s : HasCompactSupport φ) {S : Finset (Fin N)} (h : ∀ x, φ x ≠ 0 → ∀ i ∈ S, ∀ j ∈ S, i ≠ j → 1.5 ≤ ‖x j-x i‖)
    (i) (hi : i ∈ S) : NP fun x : Fin N → ℂ => G.Z (S.image x) (x i) (φ x) (pd φ x i) := by
  refine (and_iff_left_of_imp fun I => fub i I ae_gen fun x g => ?_).2 ?_
  --> I : Integrable (fun x => G.Z (image x S) (x i) (φ x) (pd φ x i)) volume;  x : Fin N → ℂ
  --> g : ∀ (S : Finset (Fin N)), Gen (image x S)
  --> ⊢ ∫ (y : ℂ), G.Z (image (update x i y) S) (update x i y i) (φ (update x i y)) (pd φ (update x i y) i) ≤ 0
  · by_cases z : ∀ y, φ (update x i y) = 0
    --> z : ∀ (y : ℂ), φ (update x i y) = 0
    · simp [z, Fld.Z, Fld.ev, Fld.tv]
    --> z : ¬∀ (y : ℂ), φ (update x i y) = 0
    obtain ⟨y, z⟩ := not_forall.1 z
    --> y : ℂ;  z : ¬φ (update x i y) = 0
    refine le_of_eq_of_le ?_ (G.slice (φ := fun y => φ (update x i y)) (g (S.erase i)) (c.comp (contDiff_update 1 x i)) (s.comp_isClosedEmbedding (isClosedEmbedding_update x i))
      (sep_inj fun j hj k hk n => by rw [mem_erase] at hj hk; simpa [hj.1, hk.1] using h _ z j hj.2 k hk.2 n).2
      (forall_mem_image.2 fun j hj y z => by rw [mem_erase] at hj; simpa [hj.1] using h _ z i hi j hj.2 hj.1.symm)).2
    --> ⊢ … = ∫ (x_1 : ℂ), (fun y => G.Z (insert y (image x (S.erase i))) y (φ (update x i y)) (gr (fun y => φ (update x i y)) y)) x_1
    congr 1; ext y; rw [update_self]; congr 1
    --> z : ¬φ (update x i y✝) = 0  ⊢ image (update x i y) S = insert y (image x (S.erase i))
    · conv_lhs => rw [← insert_erase hi, image_insert, update_self]
      --> ⊢ insert y (image (update x i y) (S.erase i)) = insert y (image x (S.erase i))
      exact congrArg _ (image_congr fun j hj => update_of_ne (ne_of_mem_erase hj) ..)
    --> z : ¬φ (update x i y✝) = 0  ⊢ pd φ (update x i y) i = gr (fun y => φ (update x i y)) y
    · have : HasFDerivAt (fun y => φ (update x i y)) _ y := (c.differentiable one_ne_zero _).hasFDerivAt.comp y (hasFDerivAt_update x y)
      --> this : HasFDerivAt (fun y => φ (update x i y)) (fderiv ℝ φ (update x i y) ∘SL ContinuousLinearMap.pi (Pi.single i (ContinuousLinearMap.id ℝ ℂ))) y
      have e : ∀ v : ℂ, ContinuousLinearMap.pi (φ := fun _ => ℂ) (Pi.single i (.id ℝ ℂ)) v = Pi.single i v := fun v => by
        --> v : ℂ  ⊢ (ContinuousLinearMap.pi (Pi.single i (ContinuousLinearMap.id ℝ ℂ))) v = Pi.single i v
        ext j; /-> j : Fin N  ⊢ (ContinuousLinearMap.pi (Pi.single i (ContinuousLinearMap.id ℝ ℂ))) v j = Pi.single i v j -/ by_cases e : j = i <;> simp [e]
      simp only [gr, this.fderiv, ContinuousLinearMap.comp_apply, e, pd]
  --> ⊢ Integrable (fun x => G.Z (image x S) (x i) (φ x) (pd φ x i)) volume
  have M := fun j => meas_act S (x := fun x : Fin N → ℂ => x) measurable_id (measurable_pi_apply i) (measurable_pi_apply j)
  --> M : ∀ (j : Fin N), (∀ (p : (Fin N → ℂ) → ℂ), Measurable p → Measurable fun z => Tri (image z S) (z i) (z j) (p z)) ∧ Measurable fun z => Act (image z S) (z i) (z j)
  have c1 := c.continuous; have c2 := pd_cont c i; have c3 := G.cf.continuous; have c4 := G.cf.continuous_deriv le_rfl
  --> c1 : Continuous φ;  c2 : Continuous fun x => pd φ x i;  c3 : Continuous G.f
  --> c4 : Continuous (deriv G.f)
  have c5 := G.cg.continuous; have c6 := G.cτ.continuous
  --> c5 : Continuous G.g;  c6 : Continuous G.τ
  have : Integrable fun x : Fin N → ℂ => ∑ j ∈ S, ((if Act (S.image x) (x i) (x j) then G.ev (x i) (x j) (φ x) (pd φ x i) else 0)+
      ∑ k ∈ S, if Tri (S.image x) (x i) (x j) (x k) then G.tv (x i) (x j) (x k) (φ x) (pd φ x i) else 0) := by
    refine integrable_finset_sum _ fun j hj => .add ?_ (integrable_finset_sum _ fun k hk => ?_)
    --> j : Fin N;  hj : j ∈ S
    --> ⊢ Integrable (fun x => if Act (image x S) (x i) (x j) then G.ev (x i) (x j) (φ x) (pd φ x i) else 0) volume
    · exact int_ite s (M j).2 (fun _ => (0:ℝ)) measurable_const (fun z => G.ev (z.1 i) (z.1 j) (φ z.1) (pd φ z.1 i))
        (by unfold Fld.ev Fld.df dt; fun_prop) (fun x _ e => by simp [Fld.ev, e]) (by simp)
    --> j : Fin N;  hj : j ∈ S;  k : Fin N;  hk : k ∈ S  ⊢ Integrable (fun x => …) volume
    let Z := fun z : (Fin N → ℂ) × ℂ × ℝ × ℝ => (‖z.2.1‖, -arctan z.2.2.1, arctan z.2.2.2)
    have c7 : Continuous Z := by fun_prop
    refine int_ite s ((M j).1 _ (measurable_pi_apply k)) (fun x => (cc (x i) (x j) (x k)-x i, tc (x i) (x j) (x k), tc (x k) (x i) (x j))) (by unfold cc cen tc dt cr; fun_prop)
      (fun z => 2*φ z.1*dt (pd φ z.1 i) (z.2.1*(G.g (Z z)+G.τ (Z z)*Complex.I))+φ z.1^2*G.div (Z z) (-z.2.2.1) z.2.2.2)
      (.add (by unfold dt; fun_prop) (.mul (by fun_prop) (G.div_cont.comp (f := fun z => (Z z, -z.2.2.1, z.2.2.2)) (by fun_prop)))) (fun x _ e => by simp [e]) fun x z t => ?_
    --> x : Fin N → ℂ;  z : φ x ≠ 0;  t : Tri (image x S) (x i) (x j) (x k)
    --> ⊢ ‖(cc (x i) (x j) (x k) - x i, tc (x i) (x j) (x k), tc (x k) (x i) (x j))‖ ≤ 7
    exact max_le (by linarith [t.2.1, Rc_le]) (max_le (t_bd t.2 (h x z i hi j hj (ne_of_apply_ne x t.act.1))) (t_bd t.cyc.cyc.2 (h x z k hk i hi (ne_of_apply_ne x t.cyc.cyc.act.1))))
  refine this.congr (.of_forall fun x => ?_)
  --> x : Fin N → ℂ
  --> ⊢ (fun x => ∑ j ∈ S, ((if Act (image x S) (x i) (x j) then G.ev (x i) (x j) (φ x) (pd φ x i) else 0) + ∑ k ∈ S, if Tri (image x S) (x i) (x j) (x k) then G.tv (x i) (x j) (x k) (φ x) (pd φ x i) else 0)) x = … x
  by_cases z : φ x = 0
  --> z : φ x = 0
  · simp [z, Fld.Z, Fld.ev, Fld.tv]
  --> z : ¬φ x = 0
  simp only [Fld.Z, sum_image (sep_inj (h x z)).1]
lemma greedy {μ : ℝ} (hμ : μ ≤ 80) (Γ : Fin N → Fin N → Prop) (A : Finset (Fin N)) : ∃ S : Finset (Fin N), (∀ i ∈ S, ∀ j ∈ S, ¬ Γ i j) ∧
    ∀ (x : Fin N → ℂ) (t : Fin N → Fin N → ℝ), (∀ i j, t i j = t j i) → (∀ i, t i i = 0) → (∀ i j, i ≠ j → ¬ Γ i j → 1.5 ≤ ‖x j-x i‖) →
    (∀ i j, (if Γ i j then 850 else 0)-(if ‖x j-x i‖ ≤ 4.7 then 5 else 0) ≤ t i j) → ∑ i ∈ S, ∑ j ∈ S, t i j-μ*#S ≤ ∑ i ∈ A, ∑ j ∈ A, t i j-μ*#A := by
  induction A using Finset.eraseInduction with | H A ih => ?_
  --> ih : ∀ s ∈ A, ∃ S, (∀ i ∈ S, ∀ j ∈ S, ¬Γ i j) ∧ ∀ (x : Fin N → ℂ) (t : Fin N → Fin N → ℝ), (∀ (i j : Fin N), t i j = t j i) → (∀ (i : Fin N), t i i = 0) → (∀ (i j : Fin N), i ≠ j → ¬Γ i j → 1.5 ≤ ‖x j - x i‖) → (∀ (i j : Fin N), ((if Γ i j then 850 else 0) - if ‖x j - x i‖ ≤ 4.7 then 5 else 0) ≤ t i j) → ∑ i ∈ S, ∑ j ∈ S, t i j - μ * ↑(#S) ≤ ∑ i ∈ A.erase s, ∑ j ∈ A.erase s, t i j - μ * ↑(#(A.erase s))
  by_cases h : ∀ i ∈ A, ∀ j ∈ A, ¬ Γ i j
  --> h : ∀ i ∈ A, ∀ j ∈ A, ¬Γ i j
  · exact ⟨A, h, by simp⟩
  --> h : ¬∀ i ∈ A, ∀ j ∈ A, ¬Γ i j
  push Not at h
  --> h : ∃ i ∈ A, ∃ j ∈ A, Γ i j
  obtain ⟨a, ha, b, hb, g⟩ := h
  --> a : Fin N;  ha : a ∈ A;  b : Fin N;  hb : b ∈ A;  g : Γ a b
  obtain ⟨i, hi, m⟩ := A.exists_max_image (fun i => #{j ∈ A | Γ i j}) ⟨a, ha⟩
  --> i : Fin N;  hi : i ∈ A;  m : ∀ x' ∈ A, #({j ∈ A | Γ x' j}) ≤ #({j ∈ A | Γ i j})
  obtain ⟨S, s1, s2⟩ := ih i hi
  --> S : Finset (Fin N);  s1 : ∀ i ∈ S, ∀ j ∈ S, ¬Γ i j
  --> s2 : ∀ (x : Fin N → ℂ) (t : Fin N → Fin N → ℝ), (∀ (i j : Fin N), t i j = t j i) → (∀ (i : Fin N), t i i = 0) → (∀ (i j : Fin N), i ≠ j → ¬Γ i j → 1.5 ≤ ‖x j - x i‖) → (∀ (i j : Fin N), ((if Γ i j then 850 else 0) - if ‖x j - x i‖ ≤ 4.7 then 5 else 0) ≤ t i j) → ∑ i ∈ S, ∑ j ∈ S, t i j - μ * ↑(#S) ≤ ∑ i_1 ∈ A.erase i, ∑ j ∈ A.erase i, t i_1 j - μ * ↑(#(A.erase i))
  refine ⟨S, s1, fun x t t1 t2 t3 t4 => (s2 x t t1 t2 t3 t4).trans ?_⟩
  --> x : Fin N → ℂ;  t : Fin N → Fin N → ℝ;  t1 : ∀ (i j : Fin N), t i j = t j i
  --> t2 : ∀ (i : Fin N), t i i = 0;  t3 : ∀ (i j : Fin N), i ≠ j → ¬Γ i j → 1.5 ≤ ‖x j - x i‖
  --> t4 : ∀ (i j : Fin N), ((if Γ i j then 850 else 0) - if ‖x j - x i‖ ≤ 4.7 then 5 else 0) ≤ t i j
  --> ⊢ ∑ i_1 ∈ A.erase i, ∑ j ∈ A.erase i, t i_1 j - μ * ↑(#(A.erase i)) ≤ ∑ i ∈ A, ∑ j ∈ A, t i j - μ * ↑(#A)
  have h1 : 1 ≤ #{j ∈ A | Γ i j} := (card_pos.2 ⟨b, mem_filter.2 ⟨hb, g⟩⟩).trans_le (m a ha)
  have h2 := pack {j ∈ A | ‖x j-x i‖ ≤ 4.7} x (x i) 4.7 9 (#{j ∈ A | Γ i j}+1) (by norm_num) (by simp) fun j hj =>
    le_trans ((card_le_card fun k hk => by
      --> j : Fin N;  hj : j ∈ {j ∈ A | ‖x j - x i‖ ≤ 4.7};  k : Fin N
      --> hk : k ∈ {j_1 ∈ {j ∈ A | ‖x j - x i‖ ≤ 4.7} | ‖x j_1 - x j‖ < 1.5}  ⊢ k ∈ insert j ({k ∈ A | Γ j k})
      simp only [mem_filter, mem_insert] at hk ⊢
      --> hk : (k ∈ A ∧ ‖x k - x i‖ ≤ 4.7) ∧ ‖x k - x j‖ < 1.5  ⊢ k = j ∨ k ∈ A ∧ Γ j k
      exact or_iff_not_imp_left.2 fun n => ⟨hk.1.1, by_contra fun g => (t3 j k (Ne.symm n) g).not_gt hk.2⟩).trans (card_insert_le j {k ∈ A | Γ j k})) (Nat.succ_le_succ (m j (mem_filter.1 hj).1))
  --> h2 : #({j ∈ A | ‖x j - x i‖ ≤ 4.7}) ≤ (#({j ∈ A | Γ i j}) + 1) * (9 * 9)
  have h3 := sum_le_sum fun j (_ : j ∈ A) => t4 i j
  --> h3 : ∑ i_1 ∈ A, ((if Γ i i_1 then 850 else 0) - if ‖x i_1 - x i‖ ≤ 4.7 then 5 else 0) ≤ ∑ i_1 ∈ A, t i i_1
  simp only [sum_sub_distrib, ← sum_filter, sum_const, nsmul_eq_mul] at h3
  --> h3 : ↑(#({a ∈ A | Γ i a})) * 850 - ↑(#({a ∈ A | ‖x a - x i‖ ≤ 4.7})) * 5 ≤ ∑ i_1 ∈ A, t i i_1
  simp only [sum_erase_eq_sub hi, sum_sub_distrib, t2, ← t1 i, cast_card_erase_of_mem hi]
  --> ⊢ ∑ x ∈ A, ∑ j ∈ A, t x j - ∑ x ∈ A, t i x - (∑ x ∈ A, t i x - 0) - μ * (↑(#A) - 1) ≤ ∑ i ∈ A, ∑ j ∈ A, t i j - μ * ↑(#A)
  rify at h1 h2; /-> h1 : 1 ≤ ↑(#({j ∈ A | Γ i j}));  h2 : ↑(#({j ∈ A | ‖x j - x i‖ ≤ 4.7})) ≤ (↑(#({j ∈ A | Γ i j})) + 1) * (9 * 9) -/ linarith only [h1, h2, h3, hμ]
def Adm (A B : ℝ) (φ : (Fin N → ℂ) → ℝ) : Prop := ContDiff ℝ 1 φ ∧ HasCompactSupport φ ∧ ∀ x, φ x ≠ 0 → ∀ i, (x i).re ∈ Set.Icc 0 A ∧ (x i).im ∈ Set.Icc 0 B
/-- What is needed to reduce to states with a hard core. -/
structure Core (C : Dat) (W W1 θ : ℝ → ℝ) : Prop where
  cert : C.Cert
  mu : C.μ ≤ 80
  b : BM fun z : ℂ => W ‖z‖
  b1 : BM fun z : ℂ => W1 ‖z‖
  le1 : ∀ r, 1.5 ≤ r → -C.w r ≤ W1 r ∧ (r ≤ 2*Rc → C.Wp r ≤ W1 r)
  w10 : ∀ r, C.w r ≤ 10
  cd : ContDiff ℝ 1 θ
  z : ∀ r, 0 ≤ r → r < 1.5 → θ (r^2) = 0
  le : ∀ r, 0 ≤ r → sin (θ (r^2))^2*W1 r+cos (θ (r^2))^2*1700+8.0418*(8*r^2*deriv θ (r^2)^2) ≤ W r
variable {A B : ℝ} {W W1 θ : ℝ → ℝ}
lemma Core.hard (h : Core C W W1 θ) (A0 : 0 ≤ A) (B0 : 0 ≤ B) (a : Adm A B φ) {S : Finset (Fin N)} (k : ∀ x, φ x ≠ 0 → ∀ i ∈ S, ∀ j ∈ S, i ≠ j → 1.5 ≤ ‖x j-x i‖)
    (b : BM U) (l : ∀ x, φ x ≠ 0 → (∑ i ∈ S, ∑ j ∈ S, if i = j then 0 else W1 ‖x j-x i‖/2)-C.μ*#S+C.P*((A+8)*(B+8)) ≤ U x) : 0 ≤ ∫ x, ed U φ x := by
  have I := NP.sum (C.ibp a.1 a.2.1 k)
  --> I : NP fun x => ∑ i ∈ S, C.Z (image x S) (x i) (φ x) (pd φ x i)
  suffices 0 ≤ ∫ x, (ed U φ x+∑ i ∈ S, C.Z (S.image x) (x i) (φ x) (pd φ x i)) by
    --> this : 0 ≤ ∫ (x : Fin N → ℂ), ed U φ x + ∑ i ∈ S, C.Z (image x S) (x i) (φ x) (pd φ x i)
    rw [integral_add (ed_int a.1 a.2.1 b) I.1] at this; /-> this : 0 ≤ (∫ (a : Fin N → ℂ), ed U φ a) + ∫ (a : Fin N → ℂ), ∑ i ∈ S, C.Z (image a S) (a i) (φ a) (pd φ a i) -/ linarith [I.2]
  refine integral_nonneg_of_ae (ae_gen.mono fun x g => ?_)
  --> x : Fin N → ℂ;  g : ∀ (S : Finset (Fin N)), Gen (image x S)
  --> ⊢ 0 x ≤ (fun x => ed U φ x + ∑ i ∈ S, C.Z (image x S) (x i) (φ x) (pd φ x i)) x
  by_cases z : φ x = 0
  --> z : φ x = 0
  · simp [z, Fld.Z, Fld.ev, Fld.tv, ed]; /-> ⊢ 0 ≤ 8.0418 * ∑ i, ‖pd φ x i‖ ^ 2 -/ positivity
  --> z : ¬φ x = 0
  obtain ⟨inj, s⟩ := sep_inj (k x z)
  --> inj : Set.InjOn x ↑S;  s : Sepd (image x S)
  obtain ⟨v, hv⟩ : ∃ v : ℂ → ℂ, ∀ i ∈ S, pd φ x i = φ x*v (x i) := ⟨extend (fun i : S => x i) (fun i => pd φ x i/φ x) 0, fun i hi => by
    --> i : Fin N;  hi : i ∈ S
    --> ⊢ pd φ x i = ↑(φ x) * Function.extend (fun i => x ↑i) (fun i => pd φ x ↑i / ↑(φ x)) 0 (x i)
    rw [Injective.extend_apply (f := fun i : S => x i) inj.injective _ _ ⟨i, hi⟩, mul_div_cancel₀]; /-> ⊢ ↑(φ x) ≠ 0 -/ simpa⟩
  have h1 := h.cert.point (g S) s v A0 B0 (forall_mem_image.2 fun i _ => a.2.2 x z i) h.le1
  --> h1 : C.μ * ↑(#(image x S)) - C.P * ((A + 8) * (B + 8)) ≤ ∑ x_1 ∈ image x S, (8.0418 * ‖v x_1‖ ^ 2 + C.Z (image x S) x_1 1 (v x_1) + ∑ a ∈ image x S, if x_1 = a then 0 else W1 ‖a - x_1‖ / 2)
  simp only [sum_image inj, card_image_of_injOn inj] at h1
  --> h1 : C.μ * ↑(#S) - C.P * ((A + 8) * (B + 8)) ≤ ∑ x_1 ∈ S, (8.0418 * ‖v (x x_1)‖ ^ 2 + C.Z (image x S) (x x_1) 1 (v (x x_1)) + ∑ x_2 ∈ S, if x x_1 = x x_2 then 0 else W1 ‖x x_2 - x x_1‖ / 2)
  have e1 : (∑ i ∈ S, ∑ j ∈ S, if x i = x j then 0 else W1 ‖x j-x i‖/2) = ∑ i ∈ S, ∑ j ∈ S, if i = j then 0 else W1 ‖x j-x i‖/2 :=
    sum_congr rfl fun i hi => sum_congr rfl fun j hj => by simp only [inj.eq_iff hi hj]
  rw [sum_add_distrib, e1] at h1
  --> h1 : … ≤ ∑ x_1 ∈ S, (8.0418 * ‖v (x x_1)‖ ^ 2 + …) + ∑ i ∈ S, ∑ j ∈ S, if i = j then 0 else W1 ‖x j - x i‖ / 2
  have e2 : φ x^2*∑ i ∈ S, (8.0418*‖v (x i)‖^2+C.Z (S.image x) (x i) 1 (v (x i))) = 8.0418*∑ i ∈ S, ‖pd φ x i‖^2+∑ i ∈ S, C.Z (S.image x) (x i) (φ x) (pd φ x i) := by
    simp only [mul_sum, ← sum_add_distrib]
    --> ⊢ ∑ i ∈ S, φ x ^ 2 * … = ∑ x_1 ∈ S, (8.0418 * ‖pd φ x x_1‖ ^ 2 + C.Z (image x S) (x x_1) (φ x) (pd φ x x_1))
    refine sum_congr rfl fun i hi => ?_
    --> i : Fin N;  hi : i ∈ S  ⊢ … = 8.0418 * ‖pd φ x i‖ ^ 2 + C.Z (image x S) (x i) (φ x) (pd φ x i)
    have := C.Z_eq (X := S.image x) (x := x i) 1 1 (v (x i))
    --> this : C.Z (image x S) (x i) 1 (↑1 * v (x i)) = 1 * 1 * C.F (image x S) (x i) (v (x i)) + 1 ^ 2 * C.dF (image x S) (x i)
    rw [Complex.ofReal_one, one_mul] at this
    --> this : C.Z (image x S) (x i) 1 (v (x i)) = 1 * 1 * C.F (image x S) (x i) (v (x i)) + 1 ^ 2 * C.dF (image x S) (x i)
    rw [hv i hi, this, Fld.Z_eq, nsq, nsq]; /-> ⊢ φ x ^ 2 * (8.0418 * dt (v (x i)) (v (x i)) + (1 * 1 * C.F (image x S) (x i) (v (x i)) + 1 ^ 2 * C.dF (image x S) (x i))) = 8.0418 * dt (↑(φ x) * v (x i)) (↑(φ x) * v (x i)) + (φ x * φ x * C.F (image x S) (x i) (v (x i)) + φ x ^ 2 * C.dF (image x S) (x i)) -/ crr
  have h2 : ∑ i ∈ S, ‖pd φ x i‖^2 ≤ ∑ i, ‖pd φ x i‖^2 := sum_le_univ_sum_of_nonneg fun _ => sq_nonneg _
  simp only [ed, Pi.zero_apply]
  --> ⊢ 0 ≤ 8.0418 * ∑ i, ‖pd φ x i‖ ^ 2 + U x * φ x ^ 2 + ∑ i ∈ S, C.Z (image x S) (x i) (φ x) (pd φ x i)
  linear_combination φ x^2*h1+φ x^2*l x z+e2+8.0418*h2
def PP (N : ℕ) : Finset (Fin N × Fin N) := {e | e.2 < e.1}
lemma sum_PP (f : Fin N × Fin N → ℝ) : ∑ e ∈ PP N, f e = ∑ i, ∑ j ∈ Iio i, f (i,j) := sum_finset_product _ _ _ (by simp [PP])
def pot (T : Fin N × Fin N → ℝ → ℝ) (K : ℝ) (x : Fin N → ℂ) : ℝ := ∑ e ∈ PP N, T e ‖x e.1-x e.2‖+K
lemma pot_bm {T : Fin N × Fin N → ℝ → ℝ} (K) (h : ∀ e, BM fun z : ℂ => T e ‖z‖) : BM (pot T K) :=
  .add (.sum fun e _ => (h e).comp (by fun_prop)) (.const K)
lemma Core.done (h : Core C W W1 θ) (A0 : 0 ≤ A) (B0 : 0 ≤ B) (a : Adm A B φ) (T : Fin N × Fin N → ℝ → ℝ) (b : ∀ e, BM fun z : ℂ => T e ‖z‖)
    (k : ∀ e ∈ PP N, (T e = fun _ => 1700) ∨ T e = W1 ∧ ∀ x, φ x ≠ 0 → 1.5 ≤ ‖x e.1-x e.2‖) : 0 ≤ ∫ x, ed (pot T (C.P*((A+8)*(B+8))-C.μ*N)) φ x := by
  obtain ⟨Γ, hΓ⟩ : ∃ Γ : Fin N → Fin N → Prop, ∀ i j, Γ i j ↔ i ≠ j ∧ T (max i j, min i j) = fun _ => 1700 := ⟨_, fun _ _ => .rfl⟩
  --> Γ : Fin N → Fin N → Prop;  hΓ : ∀ (i j : Fin N), Γ i j ↔ i ≠ j ∧ T (max i j, min i j) = fun x => 1700
  obtain ⟨S, s1, s2⟩ := greedy h.mu Γ univ
  --> S : Finset (Fin N);  s1 : ∀ i ∈ S, ∀ j ∈ S, ¬Γ i j
  --> s2 : ∀ (x : Fin N → ℂ) (t : Fin N → Fin N → ℝ), (∀ (i j : Fin N), t i j = t j i) → (∀ (i : Fin N), t i i = 0) → (∀ (i j : Fin N), i ≠ j → ¬Γ i j → 1.5 ≤ ‖x j - x i‖) → (∀ (i j : Fin N), ((if Γ i j then 850 else 0) - if ‖x j - x i‖ ≤ 4.7 then 5 else 0) ≤ t i j) → ∑ i ∈ S, ∑ j ∈ S, t i j - C.μ * ↑(#S) ≤ ∑ i, ∑ j, t i j - C.μ * ↑(#univ)
  have F : ∀ x, φ x ≠ 0 → ∀ i j, i ≠ j → ¬ Γ i j → T (max i j, min i j) = W1 ∧ 1.5 ≤ ‖x j-x i‖ := fun x z i j n g => by
    --> x : Fin N → ℂ;  z : φ x ≠ 0;  i j : Fin N;  n : i ≠ j;  g : ¬Γ i j
    --> ⊢ T (max i j, min i j) = W1 ∧ 1.5 ≤ ‖x j - x i‖
    refine ((k (max i j, min i j) (mem_filter.2 ⟨mem_univ _, min_lt_max.2 n⟩)).resolve_left fun e => g ((hΓ i j).2 ⟨n, e⟩)).imp_right fun u => ?_
    --> u : ∀ (x : Fin N → ℂ), φ x ≠ 0 → 1.5 ≤ ‖x (max i j, min i j).1 - x (max i j, min i j).2‖
    --> ⊢ 1.5 ≤ ‖x j - x i‖
    rcases le_total i j with l | l <;> simpa [l, norm_sub_rev (x i)] using u x z
  refine h.hard A0 B0 a (S := S) (fun x z i hi j hj n => (F x z i j n (s1 i hi j hj)).2) (pot_bm _ b) fun x z => ?_
  --> x : Fin N → ℂ;  z : φ x ≠ 0
  --> ⊢ (∑ i ∈ S, ∑ j ∈ S, if i = j then 0 else W1 ‖x j - x i‖ / 2) - C.μ * ↑(#S) + C.P * ((A + 8) * (B + 8)) ≤ pot T … x
  let t := fun i j => if i = j then 0 else T (max i j, min i j) ‖x j-x i‖/2
  have t1 : ∀ i j, t i j = t j i := fun i j => by simp only [t, eq_comm (a := i), max_comm i, min_comm i, norm_sub_rev (x i)]
  have t2 : ∀ i, t i i = 0 := fun i => if_pos rfl
  have := s2 x t t1 t2 (fun i j n g => (F x z i j n g).2) fun i j => by
    --> i j : Fin N  ⊢ ((if Γ i j then 850 else 0) - if ‖x j - x i‖ ≤ 4.7 then 5 else 0) ≤ t i j
    by_cases n : i = j
    --> n : i = j
    · norm_num [n, hΓ, t]
    --> n : ¬i = j
    by_cases g : Γ i j
    --> g : Γ i j
    · simp only [t, g, n, ((hΓ i j).1 g).2]; /-> ⊢ ((if True then 850 else 0) - if ‖x j - x i‖ ≤ 4.7 then 5 else 0) ≤ if False then 0 else 1700 / 2 -/ split_ifs <;> norm_num at *
    --> g : ¬Γ i j
    obtain ⟨e, r⟩ := F x z i j n g
    --> e : T (max i j, min i j) = W1;  r : 1.5 ≤ ‖x j - x i‖
    simp only [t, g, n, e, if_false]
    --> ⊢ (0 - if ‖x j - x i‖ ≤ 4.7 then 5 else 0) ≤ W1 ‖x j - x i‖ / 2
    split_ifs with l
    --> l : ‖x j - x i‖ ≤ 4.7  ⊢ 0 - 5 ≤ W1 ‖x j - x i‖ / 2
    · linarith [(h.le1 _ r).1, h.w10 ‖x j-x i‖]
    --> l : ¬‖x j - x i‖ ≤ 4.7  ⊢ 0 - 0 ≤ W1 ‖x j - x i‖ / 2
    · linarith [(h.le1 _ r).1, h.cert.w0 _ (not_le.1 l).le]
  --> this : ∑ i ∈ S, ∑ j ∈ S, t i j - C.μ * ↑(#S) ≤ ∑ i, ∑ j, t i j - C.μ * ↑(#univ)
  have e1 : (∑ i ∈ S, ∑ j ∈ S, if i = j then 0 else W1 ‖x j-x i‖/2) = ∑ i ∈ S, ∑ j ∈ S, t i j :=
    sum_congr rfl fun i hi => sum_congr rfl fun j hj => ite_congr rfl (fun _ => rfl) fun n => by rw [(F x z i j n (s1 i hi j hj)).1]
  have e2 : ∑ e ∈ PP N, T e ‖x e.1-x e.2‖ = ∑ i, ∑ j, t i j := by
    simp only [sum_sym t t1, t2, sum_PP, sum_const_zero, add_zero, mul_sum]
    --> ⊢ ∑ x_1, ∑ x_2 < x_1, T (x_1, x_2) ‖x x_1 - x x_2‖ = ∑ x, ∑ i < x, 2 * t x i
    refine sum_congr rfl fun i _ => sum_congr rfl fun j hj => ?_
    --> i : Fin N;  x✝ : i ∈ univ;  j : Fin N;  hj : j ∈ Iio i  ⊢ T (i, j) ‖x i - x j‖ = 2 * t i j
    rw [mem_Iio] at hj
    --> hj : j < i
    simp [t, hj.ne', hj.le, norm_sub_rev (x i)]; /-> ⊢ T (i, j) ‖x j - x i‖ = 2 * (T (i, j) ‖x j - x i‖ / 2) -/ ring
  rw [card_fin] at this
  --> this : ∑ i ∈ S, ∑ j ∈ S, t i j - C.μ * ↑(#S) ≤ ∑ i, ∑ j, t i j - C.μ * ↑N
  rw [pot, e1, e2]; /-> ⊢ ∑ i ∈ S, ∑ j ∈ S, t i j - C.μ * ↑(#S) + C.P * ((A + 8) * (B + 8)) ≤ ∑ i, ∑ j, t i j + … -/ linarith
lemma ims (c : ContDiff ℝ 1 φ) (d : ContDiff ℝ 1 V) (x i) :
    ‖pd (fun x => sin (V x)*φ x) x i‖^2+‖pd (fun x => cos (V x)*φ x) x i‖^2 = ‖pd φ x i‖^2+φ x^2*‖pd V x i‖^2 := by
  have c := (c.differentiable one_ne_zero x).hasFDerivAt
  --> c : HasFDerivAt φ (fderiv ℝ φ x) x
  have d := (d.differentiable one_ne_zero x).hasFDerivAt
  --> d : HasFDerivAt V (fderiv ℝ V x) x
  rw [← mul_one (_+_*_), ← sin_sq_add_cos_sq (V x)]
  --> ⊢ … = (‖pd φ x i‖ ^ 2 + φ x ^ 2 * ‖pd V x i‖ ^ 2) * (sin (V x) ^ 2 + cos (V x) ^ 2)
  simp only [pd, (d.sin.fun_mul c).fderiv, (d.cos.fun_mul c).fderiv, nsq, ContinuousLinearMap.add_apply, ContinuousLinearMap.smul_apply, smul_eq_mul]; crr
lemma ims_pair (c : ContDiff ℝ 1 θ) {i j : Fin N} (n : i ≠ j) (x) :
    ∑ k, ‖pd (fun x => θ (‖x i-x j‖^2)) x k‖^2 = 8*‖x i-x j‖^2*deriv θ (‖x i-x j‖^2)^2 := by
  have : HasFDerivAt (fun x : Fin N → ℂ => θ (‖x i-x j‖^2)) _ x :=
    (c.differentiable one_ne_zero _).hasDerivAt.comp_hasFDerivAt x ((hasFDerivAt_apply i x).fun_sub (hasFDerivAt_apply j x)).norm_sq
  --> this : HasFDerivAt (fun x => θ (‖x i - x j‖ ^ 2)) (deriv θ (‖x i - x j‖ ^ 2) • 2 • (innerSL ℝ) (x i - x j) ∘SL (ContinuousLinearMap.proj i - ContinuousLinearMap.proj j)) x
  simp only [pd, this.fderiv]
  --> ⊢ ∑ x_1, ‖↑((deriv θ (‖x i - x j‖ ^ 2) • 2 • (innerSL ℝ) (x i - x j) ∘SL (ContinuousLinearMap.proj i - ContinuousLinearMap.proj j)) (Pi.single x_1 1)) + ↑((deriv θ (‖x i - x j‖ ^ 2) • 2 • (innerSL ℝ) (x i - x j) ∘SL (ContinuousLinearMap.proj i - ContinuousLinearMap.proj j)) (Pi.single x_1 Complex.I)) * Complex.I‖ ^ 2 = …
  generalize deriv θ _ = d
  --> d : ℝ
  --> ⊢ ∑ x_1, ‖↑((d • …) (Pi.single x_1 1)) + ↑((d • …) (Pi.single x_1 Complex.I)) * Complex.I‖ ^ 2 = 8 * ‖x i - x j‖ ^ 2 * d ^ 2
  simp only [nsq, dt]
  rw [Fintype.sum_eq_add i j n fun k h => by simp [h.1, h.2]]
  simp [n, n.symm]; /-> ⊢ d * (2 * ((x i).re - (x j).re)) * (d * (2 * ((x i).re - (x j).re))) + d * (2 * ((x i).im - (x j).im)) * (d * (2 * ((x i).im - (x j).im))) + (d * (2 * ((x j).re - (x i).re)) * (d * (2 * ((x j).re - (x i).re))) + d * (2 * ((x j).im - (x i).im)) * (d * (2 * ((x j).im - (x i).im)))) = 8 * (((x i).re - (x j).re) * ((x i).re - (x j).re) + ((x i).im - (x j).im) * ((x i).im - (x j).im)) * d ^ 2 -/ ring
lemma Core.induct (h : Core C W W1 θ) (A0 : 0 ≤ A) (B0 : 0 ≤ B) (E : Finset (Fin N × Fin N)) (hE : E ⊆ PP N) (a : Adm A B φ) (T : Fin N × Fin N → ℝ → ℝ) (b : ∀ e, BM fun z : ℂ => T e ‖z‖)
    (w : ∀ e ∈ E, T e = W) (k : ∀ e ∈ PP N, e ∉ E → (T e = fun _ => 1700) ∨ T e = W1 ∧ ∀ x, φ x ≠ 0 → 1.5 ≤ ‖x e.1-x e.2‖) : 0 ≤ ∫ x, ed (pot T (C.P*((A+8)*(B+8))-C.μ*N)) φ x := by
  induction E using Finset.induction_on generalizing φ T with
  --> hE : ∅ ⊆ PP N;  w : ∀ e ∈ ∅, T e = W
  --> k : ∀ e ∈ PP N, e ∉ ∅ → (T e = fun x => 1700) ∨ T e = W1 ∧ ∀ (x : Fin N → ℂ), φ x ≠ 0 → 1.5 ≤ ‖x e.1 - x e.2‖
  | empty => exact h.done A0 B0 a T b fun e he => k e he (by simp)
  | insert e E n ih => ?_
  --> e : Fin N × Fin N;  n : e ∉ E
  --> ih : ∀ {φ : (Fin N → ℂ) → ℝ}, E ⊆ PP N → Adm A B φ → ∀ (T : Fin N × Fin N → ℝ → ℝ), (∀ (e : Fin N × Fin N), BM fun z => T e ‖z‖) → (∀ e ∈ E, T e = W) → (∀ e ∈ PP N, e ∉ E → (T e = fun x => 1700) ∨ T e = W1 ∧ ∀ (x : Fin N → ℂ), φ x ≠ 0 → 1.5 ≤ ‖x e.1 - x e.2‖) → 0 ≤ ∫ (x : Fin N → ℂ), ed (pot T (C.P * ((A + 8) * (B + 8)) - C.μ * ↑N)) φ x
  --> hE : insert e E ⊆ PP N;  w : ∀ e_1 ∈ insert e E, T e_1 = W
  --> k : ∀ e_1 ∈ PP N, e_1 ∉ insert e E → (T e_1 = fun x => 1700) ∨ T e_1 = W1 ∧ ∀ (x : Fin N → ℂ), φ x ≠ 0 → 1.5 ≤ ‖x e_1.1 - x e_1.2‖
  generalize C.P*((A+8)*(B+8))-C.μ*N = K at *
  --> K : ℝ
  --> ih : ∀ {φ : (Fin N → ℂ) → ℝ}, E ⊆ PP N → Adm A B φ → ∀ (T : Fin N × Fin N → ℝ → ℝ), … → (∀ e ∈ E, T e = W) → … → 0 ≤ ∫ (x : Fin N → ℂ), ed (pot T K) φ x
  --> ⊢ 0 ≤ ∫ (x : Fin N → ℂ), ed (pot T K) φ x
  rw [insert_subset_iff] at hE
  --> hE : e ∈ PP N ∧ E ⊆ PP N
  have cV : ContDiff ℝ 1 fun x : Fin N → ℂ => θ (‖x e.1-x e.2‖^2) := h.cd.comp (ContDiff.norm_sq ℝ (by fun_prop))
  have step : ∀ (s t : ℝ → ℝ), ContDiff ℝ 1 s → (BM fun z : ℂ => t ‖z‖) → ((t = fun _ => 1700) ∨ t = W1 ∧ s 0 = 0) →
      Integrable (ed (pot (update T e t) K) fun x => s (θ (‖x e.1-x e.2‖^2))*φ x) ∧ 0 ≤ ∫ x, ed (pot (update T e t) K) (fun x => s (θ (‖x e.1-x e.2‖^2))*φ x) x := fun s t cs bt o => by
    --> s t : ℝ → ℝ;  cs : ContDiff ℝ 1 s;  bt : BM fun z => t ‖z‖
    --> o : (t = fun x => 1700) ∨ t = W1 ∧ s 0 = 0
    --> ⊢ Integrable (ed (pot (update T e t) K) fun x => s (θ (‖x e.1 - x e.2‖ ^ 2)) * φ x) volume ∧ 0 ≤ ∫ (x : Fin N → ℂ), ed (pot (update T e t) K) (fun x => s (θ (‖x e.1 - x e.2‖ ^ 2)) * φ x) x
    have a' : Adm A B fun x => s (θ (‖x e.1-x e.2‖^2))*φ x := ⟨(cs.comp cV).mul a.1, a.2.1.mul_left, fun x z => a.2.2 x (right_ne_zero_of_mul z)⟩
    have b' : ∀ f, BM fun z : ℂ => update T e t f ‖z‖ := fun f => by by_cases m : f = e <;> simp [m, bt, b]
    refine ⟨ed_int a'.1 a'.2.1 (pot_bm _ b'), ih hE.2 a' _ b' (fun f hf => by rw [update_of_ne (ne_of_mem_of_not_mem hf n), w f (by simp [hf])]) fun f hf nf => ?_⟩
    --> f : Fin N × Fin N;  hf : f ∈ PP N;  nf : f ∉ E
    --> ⊢ (update T e t f = fun x => 1700) ∨ update T e t f = W1 ∧ ∀ (x : Fin N → ℂ), s (θ (‖x e.1 - x e.2‖ ^ 2)) * φ x ≠ 0 → 1.5 ≤ ‖x f.1 - x f.2‖
    rcases eq_or_ne f e with rfl | m
    --> n : f ∉ E;  hE : f ∈ PP N ∧ E ⊆ PP N;  w : ∀ e ∈ insert f E, T e = W
    --> k : ∀ e ∈ PP N, e ∉ insert f E → (T e = fun x => 1700) ∨ T e = W1 ∧ ∀ (x : Fin N → ℂ), φ x ≠ 0 → 1.5 ≤ ‖x e.1 - x e.2‖
    --> cV : ContDiff ℝ 1 fun x => θ (‖x f.1 - x f.2‖ ^ 2)
    --> a' : Adm A B fun x => s (θ (‖x f.1 - x f.2‖ ^ 2)) * φ x
    --> b' : ∀ (f_1 : Fin N × Fin N), BM fun z => update T f t f_1 ‖z‖
    --> ⊢ (update T f t f = fun x => 1700) ∨ update T f t f = W1 ∧ ∀ (x : Fin N → ℂ), s (θ (‖x f.1 - x f.2‖ ^ 2)) * φ x ≠ 0 → 1.5 ≤ ‖x f.1 - x f.2‖
    · rw [update_self]
      --> ⊢ (t = fun x => 1700) ∨ t = W1 ∧ …
      exact o.imp_right (And.imp_right fun s0 x z => not_lt.1 fun l => z (by simp [h.z _ (norm_nonneg _) l, s0]))
    --> m : f ≠ e
    · rw [update_of_ne m]
      --> ⊢ (T f = fun x => 1700) ∨ T f = W1 ∧ …
      exact (k f hf (by simp [m, nf])).imp_right (And.imp_right fun u x z => u x (right_ne_zero_of_mul z))
  --> step : ∀ (s t : ℝ → ℝ), ContDiff ℝ 1 s → (BM fun z => t ‖z‖) → (t = fun x => 1700) ∨ t = W1 ∧ s 0 = 0 → Integrable (ed (pot (update T e t) K) fun x => s (θ (‖x e.1 - x e.2‖ ^ 2)) * φ x) volume ∧ 0 ≤ ∫ (x : Fin N → ℂ), ed (pot (update T e t) K) (fun x => s (θ (‖x e.1 - x e.2‖ ^ 2)) * φ x) x
  obtain ⟨i1, p1⟩ := step sin W1 contDiff_sin h.b1 (by simp)
  --> i1 : Integrable (ed (pot (update T e W1) K) fun x => sin (θ (‖x e.1 - x e.2‖ ^ 2)) * φ x) volume
  --> p1 : 0 ≤ ∫ (x : Fin N → ℂ), ed (pot (update T e W1) K) (fun x => sin (θ (‖x e.1 - x e.2‖ ^ 2)) * φ x) x
  obtain ⟨i2, p2⟩ := step cos (fun _ => 1700) contDiff_cos (.const _) (.inl rfl)
  --> i2 : Integrable (ed (pot (update T e fun x => 1700) K) fun x => cos (θ (‖x e.1 - x e.2‖ ^ 2)) * φ x) volume
  --> p2 : 0 ≤ ∫ (x : Fin N → ℂ), ed (pot (update T e fun x => 1700) K) (fun x => cos (θ (‖x e.1 - x e.2‖ ^ 2)) * φ x) x
  refine (add_nonneg p1 p2).trans ?_
  --> ⊢ (∫ (x : Fin N → ℂ), ed (pot (update T e W1) K) (fun x => sin (θ (‖x e.1 - x e.2‖ ^ 2)) * φ x) x) + ∫ (x : Fin N → ℂ), ed (pot (update T e fun x => 1700) K) (fun x => cos (θ (‖x e.1 - x e.2‖ ^ 2)) * φ x) x ≤ ∫ (x : Fin N → ℂ), ed (pot T K) φ x
  rw [← integral_add i1 i2]
  --> ⊢ ∫ (a : Fin N → ℂ), ed (pot (update T e W1) K) … a + ed (pot (update T e fun x => 1700) K) … a ∂volume ≤ ∫ (x : Fin N → ℂ), ed (pot T K) φ x
  refine integral_mono (i1.add i2) (ed_int a.1 a.2.1 (pot_bm _ b)) fun x => ?_
  --> x : Fin N → ℂ
  --> ⊢ ed (pot (update T e W1) K) … x + ed (pot (update T e fun x => 1700) K) … x ≤ ed (pot T K) φ x
  have e1 : ∀ t, pot (update T e t) K x = pot T K x-W ‖x e.1-x e.2‖+t ‖x e.1-x e.2‖ := fun t => by
    --> t : ℝ → ℝ  ⊢ pot (update T e t) K x = pot T K x - W ‖x e.1 - x e.2‖ + t ‖x e.1 - x e.2‖
    simp only [pot, ← sum_erase_add _ _ hE.1, update_self, w e (by simp)]
    --> ⊢ ∑ e_1 ∈ (PP N).erase e, update T e t e_1 ‖x e_1.1 - x e_1.2‖ + t ‖x e.1 - x e.2‖ + K = ∑ e ∈ (PP N).erase e, T e ‖x e.1 - x e.2‖ + W ‖x e.1 - x e.2‖ + K - W ‖x e.1 - x e.2‖ + t ‖x e.1 - x e.2‖
    rw [sum_congr rfl fun f hf => by rw [update_of_ne (ne_of_mem_erase hf)]]; /-> ⊢ ∑ f ∈ (PP N).erase e, T f ‖x f.1 - x f.2‖ + t ‖x e.1 - x e.2‖ + K = … -/ ring
  have e2 := sum_congr rfl fun i (_ : i ∈ univ) => ims a.1 cV x i
  --> e2 : ∑ i, (‖pd (fun x => sin (θ (‖x e.1 - x e.2‖ ^ 2)) * φ x) x i‖ ^ 2 + ‖pd (fun x => cos (θ (‖x e.1 - x e.2‖ ^ 2)) * φ x) x i‖ ^ 2) = ∑ i, (‖pd φ x i‖ ^ 2 + φ x ^ 2 * ‖pd (fun x => θ (‖x e.1 - x e.2‖ ^ 2)) x i‖ ^ 2)
  simp only [sum_add_distrib, ← mul_sum, ims_pair h.cd (mem_filter.1 hE.1).2.ne'] at e2
  --> e2 : ∑ x_1, ‖pd … x x_1‖ ^ 2 + ∑ x_1, ‖pd … x x_1‖ ^ 2 = ∑ x_1, ‖pd φ x x_1‖ ^ 2 + φ x ^ 2 * (8 * ‖x e.1 - x e.2‖ ^ 2 * deriv θ (‖x e.1 - x e.2‖ ^ 2) ^ 2)
  simp only [ed, e1]
  --> ⊢ 8.0418 * ∑ i, ‖pd … x i‖ ^ 2 + (pot T K x - W ‖x e.1 - x e.2‖ + W1 ‖x e.1 - x e.2‖) * (sin (θ (‖x e.1 - x e.2‖ ^ 2)) * φ x) ^ 2 + (8.0418 * ∑ i, ‖pd … x i‖ ^ 2 + (pot T K x - W ‖x e.1 - x e.2‖ + 1700) * (cos (θ (‖x e.1 - x e.2‖ ^ 2)) * φ x) ^ 2) ≤ 8.0418 * ∑ i, ‖pd φ x i‖ ^ 2 + pot T K x * φ x ^ 2
  linear_combination 8.0418*e2+φ x^2*h.le _ (norm_nonneg (x e.1-x e.2))+(pot T K x-W ‖x e.1-x e.2‖)*φ x^2*sin_sq_add_cos_sq (θ (‖x e.1-x e.2‖^2))
lemma Core.bound {H : ℝ → ℝ} (h : Core C (fun r => pair r-H (r^2)) W1 θ) (p : PD H) (A0 : 0 ≤ A) (B0 : 0 ≤ B) {up ψ} (s : IsState N up ψ)
    (b : support ψ ⊆ _root_.box N !₂[A, B]) : (C.μ-H 0/2)*N-C.P*((A+8)*(B+8)) ≤ energy potential ψ := by
  let o := Complex.orthonormalBasisOneI.repr
  let L : (Fin N → ℂ) ≃L[ℝ] (Fin N → Space) := .piCongrRight fun _ => o.toContinuousLinearEquiv
  have hL : ∀ x i, L x i = o (x i) := fun _ _ => rfl
  have m : MeasurePreserving L := volume_preserving_pi fun _ => o.measurePreserving
  have I := fun f : _ → ℝ => m.integral_comp L.toHomeomorph.measurableEmbedding f
  --> I : ∀ (f : (Fin N → Space) → ℝ), ∫ (x : Fin N → ℂ), f (L x) ∂volume = ∫ (y : Fin N → Space), f y ∂volume
  have a : Adm A B (ψ ∘ L) := ⟨(s.1.of_le (by simp)).comp L.contDiff, s.2.1.comp_homeomorph L.toHomeomorph, fun x z i => by
    --> x : Fin N → ℂ;  z : (ψ ∘ ⇑L) x ≠ 0;  i : Fin N  ⊢ (x i).re ∈ Set.Icc 0 A ∧ (x i).im ∈ Set.Icc 0 B
    simpa [hL, o, Fin.forall_fin_two] using b z i⟩
  have h1 := h.induct A0 B0 _ subset_rfl a (fun _ r => pair r-H (r^2)) (fun _ => h.b) (fun _ _ => rfl) fun _ h k => absurd h k
  --> h1 : 0 ≤ ∫ (x : Fin N → ℂ), ed (pot (fun x r => pair r - H (r ^ 2)) (C.P * ((A + 8) * (B + 8)) - C.μ * ↑N)) (ψ ∘ ⇑L) x
  have b1 : BM fun x : Fin N → ℂ => potential (L x) := .sum fun i _ => .sum fun j _ => pair_bm (by fun_prop) fun _ => norm_nonneg _
  have i1 : Integrable fun x => ψ (L x)^2 := (a.1.continuous.pow 2).integrable_of_hasCompactSupport (a.2.1.mono fun x => mt fun e => by simpa using e)
  have i2 := ed_int a.1 a.2.1 (.const 0)
  --> i2 : Integrable (ed (fun x => 0) (ψ ∘ ⇑L)) volume
  have h2 := h1.trans (integral_mono (ed_int a.1 a.2.1 (pot_bm _ fun _ => h.b)) ((i2.add (b1.int i1)).sub (i1.const_mul ((C.μ-H 0/2)*N-C.P*((A+8)*(B+8))))) fun x => by
    --> x : Fin N → ℂ
    --> ⊢ ed (pot (fun x r => pair r - H (r ^ 2)) (C.P * ((A + 8) * (B + 8)) - C.μ * ↑N)) (ψ ∘ ⇑L) x ≤ ((ed (fun x => 0) (ψ ∘ ⇑L) + fun x => potential (L x) * ψ (L x) ^ 2) - fun x => ((C.μ - H 0 / 2) * ↑N - C.P * ((A + 8) * (B + 8))) * ψ (L x) ^ 2) x
    have := p N x
    --> this : 0 ≤ ∑ i, ∑ j, H (‖x i - x j‖ ^ 2)
    rw [sum_sym _ fun i j => by rw [norm_sub_rev]] at this
    --> this : 0 ≤ 2 * ∑ i, ∑ j < i, H (‖x i - x j‖ ^ 2) + ∑ i, H (‖x i - x i‖ ^ 2)
    simp only [sub_self, norm_zero, zero_pow two_ne_zero, sum_const, card_fin, nsmul_eq_mul] at this
    --> this : 0 ≤ 2 * ∑ i, ∑ j < i, H (‖x i - x j‖ ^ 2) + ↑N * H 0
    simp only [Pi.add_apply, Pi.sub_apply, ed, pot, sum_PP, potential, hL, ← map_sub, o.norm_map, sum_sub_distrib, comp_apply]
    --> ⊢ 8.0418 * ∑ i, ‖pd (ψ ∘ ⇑L) x i‖ ^ 2 + (∑ x_1, ∑ x_2 < x_1, pair ‖x x_1 - x x_2‖ - ∑ x_1, ∑ x_2 < x_1, H (‖x x_1 - x x_2‖ ^ 2) + …) * ψ (L x) ^ 2 ≤ 8.0418 * ∑ i, ‖pd (ψ ∘ ⇑L) x i‖ ^ 2 + 0 * ψ (L x) ^ 2 + (∑ x_1, ∑ x_2 < x_1, pair ‖x x_1 - x x_2‖) * ψ (L x) ^ 2 - …
    linear_combination ψ (L x)^2/2*this)
  --> h2 : 0 ≤ ∫ (x : Fin N → ℂ), ((ed (fun x => 0) (ψ ∘ ⇑L) + fun x => potential (L x) * ψ (L x) ^ 2) - fun x => ((C.μ - H 0 / 2) * ↑N - C.P * ((A + 8) * (B + 8))) * ψ (L x) ^ 2) x
  rw [integral_sub' (i2.add (b1.int i1)) (i1.const_mul _), integral_add' i2 (b1.int i1), integral_const_mul, I fun x => ψ x^2, s.2.2.2, mul_one, sub_nonneg, I fun x => potential x*ψ x^2] at h2
  --> h2 : (C.μ - H 0 / 2) * ↑N - C.P * ((A + 8) * (B + 8)) ≤ (∫ (a : Fin N → ℂ), ed (fun x => 0) (ψ ∘ ⇑L) a) + ∫ (y : Fin N → Space), potential y * ψ y ^ 2 ∂volume
  refine h2.trans_eq (congrArg (·+_) ?_)
  --> ⊢ ∫ (a : Fin N → ℂ), ed (fun x => 0) (ψ ∘ ⇑L) a = kinetic ψ
  rw [kinetic, ← I, ← integral_const_mul]
  --> ⊢ … = ∫ (a : Fin N → ℂ), 8.0418 * ∑ i, ∑ k, (fderiv ℝ ψ (L a)) (Pi.single i (EuclideanSpace.single k 1)) ^ 2 ∂volume
  have e1 : ∀ i, L (Pi.single i 1) = Pi.single i (EuclideanSpace.single 0 1) ∧ L (Pi.single i Complex.I) = Pi.single i (EuclideanSpace.single 1 1) := fun i => by
    --> i : Fin N
    --> ⊢ L (Pi.single i 1) = Pi.single i (EuclideanSpace.single 0 1) ∧ L (Pi.single i Complex.I) = Pi.single i (EuclideanSpace.single 1 1)
    constructor <;> ext j k <;> by_cases e : j = i <;> fin_cases k <;> simp [hL, o, e]
  simp only [ed, pd, L.comp_right_fderiv, nsq]
  --> ⊢ ∫ (a : Fin N → ℂ), 8.0418 * ∑ x, dt (↑((fderiv ℝ ψ (L a) ∘SL ↑L) (Pi.single x 1)) + ↑((fderiv ℝ ψ (L a) ∘SL ↑L) (Pi.single x Complex.I)) * Complex.I) (↑((fderiv ℝ ψ (L a) ∘SL ↑L) (Pi.single x 1)) + ↑((fderiv ℝ ψ (L a) ∘SL ↑L) (Pi.single x Complex.I)) * Complex.I) + 0 * (ψ ∘ ⇑L) a ^ 2 = …
  simp [dt, e1, sq]
lemma Core.claim {H : ℝ → ℝ} (h : Core C (fun r => pair r-H (r^2)) W1 θ) (p : PD H) {E : ℝ} (l : E < C.μ-H 0/2-C.P*(3.4*(3.4*√3))/2) : Claim E := by
  have := (Continuous.tendsto (f := fun t : ℝ => C.μ-H 0/2-C.P*((3.4+8*t)*(3.4*√3+8*t))/2) (by fun_prop) 0).comp tendsto_one_div_atTop_nhds_zero_nat
  --> this : Tendsto ((fun t => C.μ - H 0 / 2 - C.P * ((3.4 + 8 * t) * (3.4 * √3 + 8 * t)) / 2) ∘ fun n => 1 / ↑n) atTop (𝓝 (C.μ - H 0 / 2 - C.P * ((3.4 + 8 * 0) * (3.4 * √3 + 8 * 0)) / 2))
  filter_upwards [this.eventually_const_lt (u := E) (by simpa using l), eventually_gt_atTop 0] with n l n0 ψ s b
  --> n : ℕ
  --> l : E < ((fun t => C.μ - H 0 / 2 - C.P * ((3.4 + 8 * t) * (3.4 * √3 + 8 * t)) / 2) ∘ fun n => 1 / ↑n) n
  --> n0 : 0 < n;  ψ : (Fin (2 * n ^ 2) → Space) → ℝ;  s : IsState (2 * n ^ 2) (n ^ 2) ψ
  --> b : support ψ ⊆ _root_.box (2 * n ^ 2) !₂[3.4 * ↑n, 3.4 * √3 * ↑n]
  --> ⊢ 2 * ↑n ^ 2 * E ≤ energy potential ψ
  refine (mul_le_mul_of_nonneg_left l.le (by positivity)).trans (le_of_eq_of_le ?_ (h.bound p (by positivity) (by positivity) s b))
  --> ⊢ 2 * ↑n ^ 2 * ((fun t => C.μ - H 0 / 2 - C.P * ((3.4 + 8 * t) * (3.4 * √3 + 8 * t)) / 2) ∘ fun n => 1 / ↑n) n = (C.μ - H 0 / 2) * ↑(2 * n ^ 2) - C.P * ((3.4 * ↑n + 8) * (3.4 * √3 * ↑n + 8))
  simp only [comp_apply]; push_cast; /-> ⊢ 2 * ↑n ^ 2 * (C.μ - H 0 / 2 - C.P * ((3.4 + 8 * (1 / ↑n)) * (3.4 * √3 + 8 * (1 / ↑n))) / 2) = (C.μ - H 0 / 2) * (2 * ↑n ^ 2) - … -/ field_simp
end He
end

/-! ## Interpolation errors, by random rounding -/
noncomputable section
open MeasureTheory Real Finset Filter Topology
namespace He
lemma lip {f f' : ℝ → ℝ} {s : Set ℝ} {M x y : ℝ} (c : Convex ℝ s) (h : ∀ t ∈ s, HasDerivAt f (f' t) t ∧ |f' t| ≤ M) (hx : x ∈ s) (hy : y ∈ s) : |f y-f x| ≤ M*|y-x| :=
  c.norm_image_sub_le_of_norm_hasDerivWithin_le (fun t k => (h t k).1.hasDerivWithinAt) (fun t k => (h t k).2) hx hy
lemma tay2 {f f' : ℝ → ℝ} {s : Set ℝ} {M x y : ℝ} (c : Convex ℝ s) (h : ∀ t ∈ s, HasDerivAt f (f' t) t ∧ |f' t-f' x| ≤ 2*M*|t-x|) (hx : x ∈ s) (hy : y ∈ s) :
    |f y-f x-f' x*(y-x)| ≤ M*(y-x)^2 := by
  have m : ∀ t ∈ Set.Icc (0:ℝ) 1, x+t*(y-x) ∈ s := fun t k => c.add_smul_sub_mem hx hy k
  have d : ∀ t ∈ Set.Icc (0:ℝ) 1, HasDerivAt (fun t => f (x+t*(y-x))-f x-t*(f' x*(y-x))) ((f' (x+t*(y-x))-f' x)*(y-x)) t := fun t k =>
    ((((h _ (m t k)).1.comp t ((hasDerivAt_mul_const (y-x)).const_add x)).sub_const _).sub (hasDerivAt_mul_const _)).congr_deriv (by ring)
  simpa using image_norm_le_of_norm_deriv_right_le_deriv_boundary (HasDerivAt.continuousOn d) (fun t k => (d t ⟨k.1, k.2.le⟩).hasDerivWithinAt)
    (B := fun t => M*(y-x)^2*t^2) (by simp) (fun t => (hasDerivAt_pow 2 t).const_mul _)
    (fun t k => (abs_mul_le (h _ (m t ⟨k.1, k.2.le⟩)).2 le_rfl).trans_eq (by rw [add_sub_cancel_left, abs_mul, abs_of_nonneg k.1, ← sq_abs (y-x)]; generalize |y-x| = u; norm_num; ring)) ⟨zero_le_one, le_rfl⟩
/-- A finite probability space, used to round a point to the nodes around it. -/
structure Prob (Ω : Type) [Fintype Ω] where
  p : Ω → ℝ
  pos : ∀ ω, 0 ≤ p ω
  tot : ∑ ω, p ω = 1
def Prob.E {Ω : Type} [Fintype Ω] (P : Prob Ω) (X : Ω → ℝ) : ℝ := ∑ ω, P.p ω*X ω
variable {Ω : Type} [Fintype Ω] {P : Prob Ω} {X Y : Ω → ℝ} {x y m d e M D E h : ℝ}
lemma E_add : P.E (fun ω => X ω+Y ω) = P.E X+P.E Y := by simp only [Prob.E, mul_add, sum_add_distrib]
lemma E_sub : P.E (fun ω => X ω-Y ω) = P.E X-P.E Y := by simp only [Prob.E, mul_sub, sum_sub_distrib]
lemma E_mul : P.E (fun ω => x*X ω) = x*P.E X := by simp only [Prob.E, mul_sum, mul_left_comm]
lemma E_const : P.E (fun _ => x) = x := by simp only [Prob.E, ← sum_mul, P.tot, one_mul]
lemma Prob.mono (P : Prob Ω) (h : ∀ ω, X ω ≤ Y ω) : P.E X ≤ P.E Y := sum_le_sum fun ω _ => mul_le_mul_of_nonneg_left (h ω) (P.pos ω)
lemma Prob.abs_le (P : Prob Ω) (h : ∀ ω, |X ω| ≤ Y ω) : |P.E X| ≤ P.E Y :=
  (abs_sum_le_sum_abs _ _).trans (sum_le_sum fun ω _ => abs_mul_le (abs_of_nonneg (P.pos ω)).le (h ω))
def Rms (P : Prob Ω) (X : Ω → ℝ) (d : ℝ) : Prop := 0 ≤ d ∧ P.E (fun ω => X ω^2) ≤ d^2
lemma Rms.cs (a : Rms P X d) (b : Rms P Y D) : |P.E fun ω => X ω*Y ω| ≤ d*D := by
  have p : ∀ X : Ω → ℝ, ∀ ω ∈ univ, 0 ≤ P.p ω*X ω^2 := fun X ω _ => mul_nonneg (P.pos ω) (sq_nonneg _)
  refine abs_le_of_sq_le_sq ((sum_sq_le_sum_mul_sum_of_sq_le_mul _ (p X) (p Y) fun _ _ => le_of_eq (by ring)).trans ?_) (mul_nonneg a.1 b.1)
  --> ⊢ (∑ i, P.p i * X i ^ 2) * ∑ i, P.p i * Y i ^ 2 ≤ (d * D) ^ 2
  rw [mul_pow]; /-> ⊢ (∑ i, P.p i * X i ^ 2) * ∑ i, P.p i * Y i ^ 2 ≤ d ^ 2 * D ^ 2 -/ exact mul_le_mul a.2 b.2 (sum_nonneg (p Y)) (sq_nonneg _)
lemma Rms.add (a : Rms P X d) (b : Rms P Y D) {Z : Ω → ℝ} (h : ∀ ω, Z ω = X ω+Y ω) : Rms P Z (d+D) :=
  ⟨add_nonneg a.1 b.1, by simp only [h, add_sq, mul_assoc, E_add, E_mul]; /-> ⊢ (((P.E fun ω => X ω ^ 2) + 2 * P.E fun ω => X ω * Y ω) + P.E fun ω => Y ω ^ 2) ≤ d ^ 2 + 2 * (d * D) + D ^ 2 -/ linarith [a.2, b.2, le_of_abs_le (a.cs b)]⟩
lemma Rms.le (a : Rms P X d) (p : 0 ≤ m) (h : ∀ ω, |Y ω| ≤ m*|X ω|) : Rms P Y (m*d) :=
  ⟨mul_nonneg p a.1, (P.mono fun ω => sq_le_sq.2 ((h ω).trans (le_abs_self _))).trans (by simp only [mul_pow, sq_abs, E_mul]; /-> ⊢ (m ^ 2 * P.E fun ω => X ω ^ 2) ≤ m ^ 2 * d ^ 2 -/ exact mul_le_mul_of_nonneg_left a.2 (sq_nonneg _))⟩
/-- `X` approximates `x`, with size `m`, root mean square deviation `d` and bias `e`. -/
structure Ap (P : Prob Ω) (X : Ω → ℝ) (x m d e : ℝ) : Prop where
  m0 : |x| ≤ m
  m1 : ∀ ω, |X ω| ≤ m
  dev : Rms P (fun ω => X ω-x) d
  bias : |P.E X-x| ≤ e
lemma Ap.const (x) : Ap P (fun _ => x) x |x| 0 0 := ⟨le_rfl, fun _ => le_rfl, by simp [Rms, E_const], by simp [E_const]⟩
lemma Ap.add (a : Ap P X x m d e) (b : Ap P Y y M D E) : Ap P (fun ω => X ω+Y ω) (x+y) (m+M) (d+D) (e+E) :=
  ⟨(abs_add_le _ _).trans (add_le_add a.1 b.1), fun ω => (abs_add_le _ _).trans (add_le_add (a.2 ω) (b.2 ω)), a.3.add b.3 fun _ => by ring,
    by rw [E_add, add_sub_add_comm]; /-> ⊢ |P.E X - x + (P.E Y - y)| ≤ e + E -/ exact (abs_add_le _ _).trans (add_le_add a.4 b.4)⟩
lemma Ap.mul (a : Ap P X x m d e) (b : Ap P Y y M D E) : Ap P (fun ω => X ω*Y ω) (x*y) (m*M) (m*D+d*M) (m*E+e*M+d*D) := by
  refine ⟨abs_mul_le a.1 b.1, fun ω => abs_mul_le (a.2 ω) (b.2 ω), ?_, ?_⟩
  --> ⊢ Rms P (fun ω => X ω * Y ω - x * y) (m * D + d * M)
  · rw [mul_comm d]
    --> ⊢ Rms P (fun ω => X ω * Y ω - x * y) (m * D + M * d)
    exact (b.3.le ((abs_nonneg _).trans a.1) fun ω => abs_mul_le (a.2 ω) le_rfl).add (a.3.le ((abs_nonneg _).trans b.1) fun ω => abs_mul_le b.1 le_rfl) fun _ => by ring
  --> ⊢ |(P.E fun ω => X ω * Y ω) - x * y| ≤ m * E + e * M + d * D
  · refine le_of_eq_of_le ?_ ((abs_add_three _ _ _).trans (add_le_add_three (abs_mul_le a.1 b.4) (abs_mul_le a.4 b.1) (a.3.cs b.3)))
    --> ⊢ |(P.E fun ω => X ω * Y ω) - x * y| = |x * (P.E Y - y) + (P.E X - x) * y + P.E fun ω => (X ω - x) * (Y ω - y)|
    simp only [mul_sub, sub_mul, mul_comm _ y, E_sub, E_mul, E_const]; congr 1; /-> ⊢ (P.E fun ω => X ω * Y ω) - y * x = x * P.E Y - y * x + (y * P.E X - y * x) + ((P.E fun ω => X ω * Y ω) - x * P.E Y - (y * P.E X - y * x)) -/ ring
lemma Ap.conv (a : Ap P X x m d e) (h : ∀ ω, Y ω = X ω) (k : y = x ∧ M = m ∧ D = d ∧ E = e) : Ap P Y y M D E := by
  obtain ⟨rfl, rfl, rfl, rfl⟩ := k; /-> a : Ap P X y M D E -/ rwa [funext h]
lemma Ap.smul (a : Ap P X x m d e) (c) : Ap P (fun ω => c*X ω) (c*x) (|c| * m) (|c| * d) (|c| * e) := by simpa using (Ap.const c).mul a
lemma Ap.sub (a : Ap P X x m d e) (b : Ap P Y y M D E) : Ap P (fun ω => X ω-Y ω) (x-y) (m+M) (d+D) (e+E) := by
  simpa [sub_eq_add_neg] using a.add (b.smul (-1))
lemma Ap.sum {X : ℕ → Ω → ℝ} {x m d e : ℕ → ℝ} (n) (h : ∀ i, Ap P (X i) (x i) (m i) (d i) (e i)) :
    Ap P (fun ω => ∑ i ∈ range n, X i ω) (∑ i ∈ range n, x i) (∑ i ∈ range n, m i) (∑ i ∈ range n, d i) (∑ i ∈ range n, e i) := by
  induction n with
  --> ⊢ Ap P (fun ω => ∑ i ∈ range 0, X i ω) (∑ i ∈ range 0, x i) (∑ i ∈ range 0, m i) (∑ i ∈ range 0, d i) (∑ i ∈ range 0, e i)
  | zero => simpa using Ap.const (P := P) 0
  --> ih : Ap P (fun ω => ∑ i ∈ range n, X i ω) (∑ i ∈ range n, x i) (∑ i ∈ range n, m i) (∑ i ∈ range n, d i) (∑ i ∈ range n, e i)
  --> ⊢ Ap P (fun ω => ∑ i ∈ range (n + 1), X i ω) (∑ i ∈ range (n + 1), x i) (∑ i ∈ range (n + 1), m i) (∑ i ∈ range (n + 1), d i) (∑ i ∈ range (n + 1), e i)
  | succ n ih => simpa only [sum_range_succ] using ih.add (h n)
/-- The same, with everything within `s` of the centre `z`. -/
structure Nr (P : Prob Ω) (X : Ω → ℝ) (x z s d e : ℝ) : Prop where
  m0 : |x-z| ≤ s
  m1 : ∀ ω, |X ω-z| ≤ s
  dev : Rms P (fun ω => X ω-x) d
  bias : |P.E X-x| ≤ e
variable {z s : ℝ}
lemma Nr.comp (a : Nr P X x z s d e) (f f1 f2 : ℝ → ℝ) (h : ∀ t, |t-z| ≤ s → HasDerivAt f (f1 t) t ∧ HasDerivAt f1 (f2 t) t ∧ |f t| ≤ M ∧ |f1 t| ≤ D ∧ |f2 t| ≤ 2*E) :
    Ap P (fun ω => f (X ω)) (f x) M (D*d) (D*e+E*d^2) := by
  have c : Convex ℝ {t | |t-z| ≤ s} := convex_closedBall z s
  obtain ⟨-, -, h0, h1, h2⟩ := h x a.1
  --> h0 : |f x| ≤ M;  h1 : |f1 x| ≤ D;  h2 : |f2 x| ≤ 2 * E
  refine ⟨h0, fun ω => (h _ (a.2 ω)).2.2.1, a.3.le ((abs_nonneg _).trans h1) fun ω => lip c (fun t k => ⟨(h t k).1, (h t k).2.2.2.1⟩) a.1 (a.2 ω), ?_⟩
  --> ⊢ |(P.E fun ω => f (X ω)) - f x| ≤ D * e + E * d ^ 2
  have := P.abs_le fun ω => tay2 c (fun t k => ⟨(h t k).1, lip c (fun t k => ⟨(h t k).2.1, (h t k).2.2.2.2⟩) a.1 k⟩) a.1 (a.2 ω)
  --> this : |P.E fun ω => f (X ω) - f x - f1 x * (X ω - x)| ≤ P.E fun ω => E * (X ω - x) ^ 2
  simp only [E_sub, E_mul, E_const] at this
  --> this : |(P.E fun ω => f (X ω)) - f x - f1 x * (P.E X - x)| ≤ E * P.E fun ω => (X ω - x) ^ 2
  linarith [(abs_sub_abs_le_abs_sub _ _).trans this, abs_mul_le h1 a.4, mul_le_mul_of_nonneg_left a.3.2 (show 0 ≤ E by linarith [abs_nonneg (f2 x)])]
def mo (c j : ℕ) (s : ℝ) : ℝ := j.choose c*s^(j-c)
lemma Nr.pow (a : Nr P X x z s d e) (j : ℕ) : Ap P (fun ω => (X ω-z)^j) ((x-z)^j) (mo 0 j s) (mo 1 j s*d) (mo 1 j s*e+mo 2 j s*d^2) := by
  refine a.comp (fun t => (t-z)^j) (fun t => mo 1 j (t-z)) (fun t => 2*mo 2 j (t-z)) fun t k => ?_
  --> t : ℝ;  k : |t - z| ≤ s
  --> ⊢ HasDerivAt (fun t => (t - z) ^ j) (mo 1 j (t - z)) t ∧ HasDerivAt (fun t => mo 1 j (t - z)) (2 * mo 2 j (t - z)) t ∧ |(t - z) ^ j| ≤ mo 0 j s ∧ |mo 1 j (t - z)| ≤ mo 1 j s ∧ |2 * mo 2 j (t - z)| ≤ 2 * mo 2 j s
  have b : ∀ c, |mo c j (t-z)| ≤ mo c j s := fun c => abs_mul_le (by simp) (by rw [abs_pow]; /-> c : ℕ  ⊢ |t - z| ^ (j - c) ≤ s ^ (j - c) -/ gcongr)
  have D := fun j => ((hasDerivAt_id' t).sub_const z).fun_pow j
  --> D : ∀ (j : ℕ), HasDerivAt (fun i => (i - z) ^ j) (↑j * (t - z) ^ (j - 1) * 1) t
  refine ⟨by simpa [mo] using D j, ((D _).const_mul _).congr_deriv ?_, by simpa [mo] using b 0, b 1, abs_mul_le (by simp) (b 2)⟩
  --> ⊢ ↑(j.choose 1) * (↑(j - 1) * (t - z) ^ (j - 1 - 1) * 1) = 2 * mo 2 j (t - z)
  rw [mo, Nat.cast_choose_two]; cases j <;> simp; /-> b : ∀ (c : ℕ), |mo c (n✝ + 1) (t - z)| ≤ mo c (n✝ + 1) s  ⊢ (↑n✝ + 1) * (↑n✝ * (t - z) ^ (n✝ - 1)) = 2 * ((↑n✝ + 1) * ↑n✝ / 2 * (t - z) ^ (n✝ - 1)) -/ ring
lemma Nr.sine (a : Nr P X x z s d 0) (k c : ℝ) : Ap P (fun ω => sin (k*X ω+c)) (sin (k*x+c)) 1 (|k| * d) (k^2/2*d^2) := by
  simpa using a.comp (M := 1) (D := |k|) (E := k^2/2) (fun t => sin (k*t+c)) (fun t => cos (k*t+c)*k) (fun t => -sin (k*t+c)*k*k) fun t _ =>
    ⟨((hasDerivAt_const_mul k).add_const c).sin, ((hasDerivAt_const_mul k).add_const c).cos.mul_const k, abs_sin_le_one _,
      (abs_mul_le (abs_cos_le_one _) le_rfl).trans_eq (one_mul _), by rw [mul_assoc, abs_mul, abs_neg, abs_mul_self]; /-> t : ℝ;  x✝ : |t - z| ≤ s  ⊢ |sin (k * t + c)| * (k * k) ≤ 2 * (k ^ 2 / 2) -/ nlinarith [abs_sin_le_one (k*t+c), sq_nonneg k]⟩
lemma Nr.ap (a : Nr P X x z s d e) : Ap P X x (|z|+s) d e :=
  ⟨by linarith [a.1, abs_sub_abs_le_abs_sub x z], fun ω => by linarith [a.2 ω, abs_sub_abs_le_abs_sub (X ω) z], a.3, a.4⟩
lemma sin_near (h : |x-z| ≤ s) : |sin x| ≤ |sin z|+s := by linarith [abs_sin_sub_sin_le x z, abs_sub_abs_le_abs_sub (sin x) (sin z)]
lemma cos_near (h : |x-z| ≤ s) : |cos x| ≤ |cos z|+s := by linarith [abs_cos_sub_cos_le x z, abs_sub_abs_le_abs_sub (cos x) (cos z)]
lemma Nr.tang (a : Nr P X x z s d 0) (p : 0 < cos z-s) : Ap P (fun ω => tan (X ω)) (tan x) ((|sin z|+s)/(cos z-s)) (1/(cos z-s)^2*d) (1/(cos z-s)^3*d^2) := by
  refine (a.comp (E := 1/(cos z-s)^3) tan (fun t => 1/cos t^2) (fun t => 2*(sin t/cos t^3)) fun t k => ?_).conv (fun _ => rfl) ⟨rfl, rfl, rfl, by simp⟩
  --> t : ℝ;  k : |t - z| ≤ s
  --> ⊢ HasDerivAt tan (1 / cos t ^ 2) t ∧ HasDerivAt (fun t => 1 / cos t ^ 2) (2 * (sin t / cos t ^ 3)) t ∧ |tan t| ≤ (|sin z| + s) / (cos z - s) ∧ |1 / cos t ^ 2| ≤ 1 / (cos z - s) ^ 2 ∧ |2 * (sin t / cos t ^ 3)| ≤ 2 * (1 / (cos z - s) ^ 3)
  have c : cos z-s ≤ cos t := by linarith [neg_le_of_abs_le (abs_cos_sub_cos_le t z)]
  have c0 := p.trans_le c
  --> c0 : 0 < cos t
  have s0 := (abs_nonneg _).trans k
  --> s0 : 0 ≤ s
  refine ⟨hasDerivAt_tan c0.ne', ((hasDerivAt_const t (1:ℝ)).div ((hasDerivAt_cos t).fun_pow 2) (by positivity)).congr_deriv (by norm_num; field_simp), ?_⟩
  --> ⊢ |tan t| ≤ (|sin z| + s) / (cos z - s) ∧ |1 / cos t ^ 2| ≤ 1 / (cos z - s) ^ 2 ∧ |2 * (sin t / cos t ^ 3)| ≤ 2 * (1 / (cos z - s) ^ 3)
  simp only [tan_eq_sin_div_cos, abs_mul, abs_div, abs_pow, abs_of_pos c0, abs_one, abs_two]
  --> ⊢ |sin t| / cos t ≤ (|sin z| + s) / (cos z - s) ∧ 1 / cos t ^ 2 ≤ 1 / (cos z - s) ^ 2 ∧ 2 * (|sin t| / cos t ^ 3) ≤ 2 * (1 / (cos z - s) ^ 3)
  have := sin_near k; have := abs_sin_le_one t
  --> this✝ : |sin t| ≤ |sin z| + s;  this : |sin t| ≤ 1
  refine ⟨?_, ?_, ?_⟩ <;> gcongr
lemma Nr.aff (a : Nr P X x z s (s/2) 0) (f : ℝ → ℝ) (k : ℝ) (hf : ∀ t, f t = k*t+f 0) (e : h = |k| * s) : Nr P (fun ω => f (X ω)) (f x) (f z) h (h/2) 0 := by
  generalize f 0 = c at hf
  --> c : ℝ;  hf : ∀ (t : ℝ), f t = k * t + c
  simp only [hf, e, mul_div_assoc]
  --> ⊢ Nr P (fun ω => k * X ω + c) (k * x + c) (k * z + c) (|k| * s) (|k| * (s / 2)) 0
  have : ∀ u v, |k*u+c-(k*v+c)| = |k*(u-v)| := fun _ _ => by congr 1; /-> ⊢ k * x✝¹ + c - (k * x✝ + c) = k * (x✝¹ - x✝) -/ ring
  refine ⟨(this ..).trans_le (abs_mul_le le_rfl a.1), fun ω => (this ..).trans_le (abs_mul_le le_rfl (a.2 ω)), a.3.le (abs_nonneg _) fun _ => by rw [this, abs_mul], ?_⟩
  --> ⊢ |(P.E fun ω => k * X ω + c) - (k * x + c)| ≤ 0
  rw [E_add, E_mul, E_const, this]; /-> ⊢ |k * (P.E X - x)| ≤ 0 -/ simpa using abs_mul_le (le_refl |k|) a.4
def Ind (P : Prob Ω) (X Y : Ω → ℝ) : Prop := ∀ f g : ℝ → ℝ, P.E (fun ω => f (X ω)*g (Y ω)) = P.E (fun ω => f (X ω))*P.E fun ω => g (Y ω)
lemma Nr.len {R g b} (u : Nr P X x R g (g/2) 0) (v : Nr P Y y b h (h/2) 0) (i : Ind P X Y) (R0 : 0 ≤ R) :
    Nr P (fun ω => 2*X ω*cos (Y ω)) (2*x*cos y) (2*R*cos b) (2*g+2*R*h) (√((g*(|cos b|+h))^2+((R+g)*h*(|sin b|+h))^2)) ((R+g)*h*h/4) := by
  have m : ∀ {x y}, |x-R| ≤ g → |y-b| ≤ h → |2*x*cos y-2*R*cos b| ≤ 2*g+2*R*h := fun {x y} p q => by
    --> u : Nr P X x✝ R g (g / 2) 0;  v : Nr P Y y✝ b h (h / 2) 0;  p : |x - R| ≤ g;  q : |y - b| ≤ h
    --> ⊢ |2 * x * cos y - 2 * R * cos b| ≤ 2 * g + 2 * R * h
    rw [show 2*x*cos y-2*R*cos b = 2*((x-R)*cos y+R*(cos y-cos b)) by ring]
    --> ⊢ |2 * ((x - R) * cos y + R * (cos y - cos b))| ≤ 2 * g + 2 * R * h
    exact (abs_mul_le abs_two.le ((abs_add_le _ _).trans (add_le_add (abs_mul_le p (abs_cos_le_one _)) (abs_mul_le (abs_of_nonneg R0).le ((abs_cos_sub_cos_le _ _).trans q))))).trans_eq (by ring)
  have a := u.ap
  --> a : Ap P X x (|R| + g) (g / 2) 0
  rw [abs_of_nonneg R0] at a
  --> a : Ap P X x (R + g) (g / 2) 0
  have ex : P.E X = x := eq_of_abs_sub_nonpos u.4
  have g0 := (abs_nonneg _).trans u.1; have h0 := (abs_nonneg _).trans v.1
  --> g0 : 0 ≤ g;  h0 : 0 ≤ h
  refine ⟨m u.1 v.1, fun ω => m (u.2 ω) (v.2 ω), ⟨sqrt_nonneg _, ?_⟩, ?_⟩
  --> ⊢ (P.E fun ω => (fun ω => 2 * X ω * cos (Y ω) - 2 * x * cos y) ω ^ 2) ≤ √… ^ 2
  · have a1 := (u.3.le (by positivity) fun ω => abs_mul_le (cos_near (v.2 ω)) le_rfl).2
    --> a1 : (P.E fun ω => (fun ω => cos (Y ω) * (X ω - x)) ω ^ 2) ≤ ((|cos b| + h) * (g / 2)) ^ 2
    have a2 := ((v.3.le (m := |sin b|+h) (by positivity) fun ω => lip (convex_closedBall b h) (fun t k => ⟨hasDerivAt_cos t, (abs_neg _).trans_le (sin_near k)⟩) v.1 (v.2 ω)).le (by positivity) fun ω => abs_mul_le a.1 le_rfl).2
    --> a2 : (P.E fun ω => (fun ω => x * (cos (Y ω) - cos y)) ω ^ 2) ≤ ((R + g) * ((|sin b| + h) * (h / 2))) ^ 2
    have a3 := i (·-x) fun t => x*cos t*(cos t-cos y)
    --> a3 : (P.E fun ω => (X ω - x) * (x * cos (Y ω) * (cos (Y ω) - cos y))) = (P.E fun ω => X ω - x) * P.E fun ω => x * cos (Y ω) * (cos (Y ω) - cos y)
    simp only [E_sub, ex, E_const, sub_self, zero_mul] at a3
    --> a3 : (P.E fun ω => (X ω - x) * (x * cos (Y ω) * (cos (Y ω) - cos y))) = 0
    have : ∀ p q, (2*p*q-2*x*cos y)^2 = 4*(q*(p-x))^2+4*(x*(q-cos y))^2+8*((p-x)*(x*q*(q-cos y))) := fun _ _ => by ring
    rw [sq_sqrt (by positivity)]; simp only [this, E_add, E_mul, a3]; /-> ⊢ ((4 * P.E fun ω => (cos (Y ω) * (X ω - x)) ^ 2) + 4 * P.E fun ω => (x * (cos (Y ω) - cos y)) ^ 2) + 8 * 0 ≤ (g * (|cos b| + h)) ^ 2 + ((R + g) * h * (|sin b| + h)) ^ 2 -/ linarith only [a1, a2]
  --> ⊢ |(P.E fun ω => 2 * X ω * cos (Y ω)) - 2 * x * cos y| ≤ (R + g) * h * h / 4
  · have := (v.sine 1 (π/2)).4
    --> this : |(P.E fun ω => sin (1 * Y ω + π / 2)) - sin (1 * y + π / 2)| ≤ 1 ^ 2 / 2 * (h / 2) ^ 2
    simp only [one_mul, sin_add_pi_div_two] at this
    --> this : |(P.E fun ω => cos (Y ω)) - cos y| ≤ 1 ^ 2 / 2 * (h / 2) ^ 2
    rw [i (2*·) cos, E_mul, ex, ← mul_sub]
    --> ⊢ |2 * x * ((P.E fun ω => cos (Y ω)) - cos y)| ≤ (R + g) * h * h / 4
    exact (abs_mul_le (abs_mul_le abs_two.le a.1) this).trans_eq (by ring)
/-- `I` is an unbiased rounding of `x` to `n` or `n+1`. -/
structure Rnd (P : Prob Ω) (I : Ω → ℕ) (x : ℝ) (n : ℕ) : Prop where
  mem : ∀ ω, n ≤ I ω ∧ I ω ≤ n+1
  mean : P.E (fun ω => I ω) = x
variable {I : Ω → ℕ} {n : ℕ}
lemma Rnd.memR (r : Rnd P I x n) (ω) : (n:ℝ) ≤ I ω ∧ (I ω:ℝ) ≤ n+1 := by exact_mod_cast r.1 ω
lemma Rnd.memx (r : Rnd P I x n) : n ≤ x ∧ x ≤ n+1 := by
  simpa only [r.2, E_const] using And.intro (P.mono fun ω => (r.memR ω).1) (P.mono fun ω => (r.memR ω).2)
lemma Rnd.nr (r : Rnd P I x n) (o) : Nr P (fun ω => I ω) x (I o) 1 (1/2) 0 := by
  have := r.memR o; have := r.memx
  --> this✝ : ↑n ≤ ↑(I o) ∧ ↑(I o) ≤ ↑n + 1;  this : ↑n ≤ x ∧ x ≤ ↑n + 1
  refine ⟨by grind, fun ω => by have := r.memR ω; grind, ⟨by norm_num, ?_⟩, by simp [r.2]⟩
  --> ⊢ (P.E fun ω => (fun ω => ↑(I ω) - x) ω ^ 2) ≤ (1 / 2) ^ 2
  refine (P.mono (Y := fun ω => (2*n+1-2*x)*(I ω-x)+1/4) fun ω => ?_).trans (by simp only [E_add, E_mul, E_sub, E_const, r.2]; /-> ⊢ (2 * ↑n + 1 - 2 * x) * (x - x) + 1 / 4 ≤ (1 / 2) ^ 2 -/ norm_num)
  --> ω : Ω  ⊢ (fun ω => ↑(I ω) - x) ω ^ 2 ≤ (2 * ↑n + 1 - 2 * x) * (↑(I ω) - x) + 1 / 4
  nlinarith only [(r.memR ω).1, (r.memR ω).2, sq_nonneg (2*n+1-2*x)]
lemma cell (g : ℕ → ℝ) (n : ℕ) (h : g 0 ≤ x) (k : x ≤ g (n+1)) : ∃ i < n+1, g i ≤ x ∧ x ≤ g (i+1) := by
  induction n with
  | zero => exact ⟨0, by simp, h, k⟩
  | succ n ih => exact (le_total x (g (n+1))).elim (fun l => (ih l).imp fun i => .imp_left (by omega)) fun l => ⟨n+1, by omega, l, k⟩
def coin (u : ℝ) (h : 0 ≤ u) (k : u ≤ 1) : Prob (Fin 2) := ⟨![1-u, u], by simp [Fin.forall_fin_two, h, k], by simp⟩
lemma round1 (N : ℕ) (h : 0 ≤ x) (k : x ≤ N+1) : ∃ (P : Prob (Fin 2)) (I : _) (n : _), n ≤ N ∧ Rnd P I x n := by
  obtain ⟨n, a, b, c⟩ := cell (x := x) (fun n => n) N (by simpa) (by simpa)
  --> n : ℕ;  a : n < N + 1;  b : ↑n ≤ x;  c : x ≤ ↑(n + 1)
  push_cast at c
  --> c : x ≤ ↑n + 1
  exact ⟨coin (x-n) (by linarith) (by linarith), ![n, n+1], n, by omega, by simp [Fin.forall_fin_two], by simp [Prob.E, coin]; /-> ⊢ (1 - (x - ↑n)) * ↑n + (x - ↑n) * (↑n + 1) = x -/ ring⟩
lemma round2 (h : 0 ≤ x) (k : x+1 ≤ y) : ∃ (P : Prob (Fin 3)) (I J : _) (n m o : _), Rnd P I x n ∧ Rnd P J y m ∧ Rnd P (fun ω => J ω-I ω) (y-x) o := by
  obtain ⟨a, b⟩ := (Nat.floor_eq_iff h).1 rfl
  --> a : ↑⌊x⌋₊ ≤ x;  b : x < ↑⌊x⌋₊ + 1
  generalize ⌊x⌋₊ = n at *
  --> n : ℕ;  a : ↑n ≤ x;  b : x < ↑n + 1
  obtain ⟨c, d⟩ := (Nat.floor_eq_iff (show 0 ≤ y-n-1 by linarith)).1 rfl
  --> c : ↑⌊y - ↑n - 1⌋₊ ≤ y - ↑n - 1;  d : y - ↑n - 1 < ↑⌊y - ↑n - 1⌋₊ + 1
  generalize ⌊y-n-1⌋₊ = o at *
  --> o : ℕ;  c : ↑o ≤ y - ↑n - 1;  d : y - ↑n - 1 < ↑o + 1
  rcases le_total (x-n) (y-n-1-o) with l | l
  --> l : x - ↑n ≤ y - ↑n - 1 - ↑o
  · refine ⟨⟨![2-y+n+o, y-x-1-o, x-n], ?_, ?_⟩, ![n, n, n+1], ![n+o+1, n+o+2, n+o+2], n, n+o+1, o+1, ⟨?_, ?_⟩, ⟨?_, ?_⟩, ?_, ?_⟩
    --> ⊢ ∀ (ω : Fin 3), 0 ≤ ![2 - y + ↑n + ↑o, y - x - 1 - ↑o, x - ↑n] ω
    all_goals first | (intro i; fin_cases i <;> simp <;> first | omega | linarith) | (simp [Prob.E, Fin.sum_univ_three, add_assoc, Nat.add_sub_add_left] <;> ring)
  --> l : y - ↑n - 1 - ↑o ≤ x - ↑n
  · refine ⟨⟨![1-x+n, x-y+1+o, y-n-1-o], ?_, ?_⟩, ![n, n+1, n+1], ![n+o+1, n+o+1, n+o+2], n, n+o+1, o, ⟨?_, ?_⟩, ⟨?_, ?_⟩, ?_, ?_⟩
    --> ⊢ ∀ (ω : Fin 3), 0 ≤ ![1 - x + ↑n, x - y + 1 + ↑o, y - ↑n - 1 - ↑o] ω
    all_goals first | (intro i; fin_cases i <;> simp <;> first | omega | linarith) | (simp [Prob.E, Fin.sum_univ_three, add_assoc, Nat.add_sub_add_left] <;> ring)
lemma round3 (N : ℕ) (z0 : 0 ≤ z) (z1 : z ≤ N+1) (h : 0 ≤ x) (k : x+1 ≤ y) : ∃ (P : Prob (Fin 2 × Fin 3)) (L I J : _) (l n m o : _),
    l ≤ N ∧ Rnd P L z l ∧ Rnd P I x n ∧ Rnd P J y m ∧ Rnd P (fun ω => J ω-I ω) (y-x) o ∧ ∀ (f : ℕ → ℝ) (g : ℕ → ℕ → ℝ), Ind P (fun ω => f (L ω)) fun ω => g (I ω) (J ω) := by
  obtain ⟨P, L, l, a, b⟩ := round1 N z0 z1
  --> P : Prob (Fin 2);  L : Fin 2 → ℕ;  l : ℕ;  a : l ≤ N;  b : Rnd P L z l
  obtain ⟨Q, I, J, n, m, o, c, d, e⟩ := round2 h k
  --> Q : Prob (Fin 3);  I J : Fin 3 → ℕ;  n m o : ℕ;  c : Rnd Q I x n;  d : Rnd Q J y m
  --> e : Rnd Q (fun ω => J ω - I ω) (y - x) o
  let R : Prob (Fin 2 × Fin 3) := ⟨fun ω => P.p ω.1*Q.p ω.2, fun _ => mul_nonneg (P.pos _) (Q.pos _), by simp only [Fintype.sum_prod_type, ← mul_sum, Q.tot, mul_one, P.tot]⟩
  have E : ∀ f g, R.E (fun ω => f ω.1*g ω.2) = P.E f*Q.E g := fun f g => by simp only [Prob.E, R, Fintype.sum_prod_type, sum_mul_sum, mul_mul_mul_comm]
  have E1 : ∀ f, R.E (fun ω => f ω.1) = P.E f := fun f => by simpa [E_const] using E f fun _ => 1
  have E2 : ∀ f, R.E (fun ω => f ω.2) = Q.E f := fun f => by simpa [E_const] using E (fun _ => 1) f
  have r : ∀ {I x n}, Rnd Q I x n → Rnd R (fun ω => I ω.2) x n := fun {I _ _} r => ⟨fun _ => r.1 _, (E2 fun ω => I ω).trans r.2⟩
  exact ⟨R, fun ω => L ω.1, _, _, l, n, m, o, a, ⟨fun _ => b.1 _, (E1 fun ω => L ω).trans b.2⟩, r c, r d, r e, fun f g u v => by
    --> f : ℕ → ℝ;  g : ℕ → ℕ → ℝ;  u v : ℝ → ℝ
    --> ⊢ (R.E fun ω => u ((fun ω => f ((fun ω => L ω.1) ω)) ω) * v ((fun ω => g (I ω.2) (J ω.2)) ω)) = (R.E fun ω => u ((fun ω => f ((fun ω => L ω.1) ω)) ω)) * R.E fun ω => v ((fun ω => g (I ω.2) (J ω.2)) ω)
    rw [E (fun ω => u (f (L ω))) fun ω => v (g (I ω) (J ω)), ← E1, ← E2]⟩

lemma roots (k : ℤ) (h : |k| < 64) (t : ℝ) : ∑ j ∈ range 64, ex (k*(2*π*j/64)+t) = if k = 0 then 64*ex t else 0 := by
  split_ifs with e
  --> e : k = 0  ⊢ ∑ j ∈ range 64, ex (↑k * (2 * π * ↑j / 64) + t) = 64 * ex t
  · simp [e]
  --> e : ¬k = 0  ⊢ ∑ j ∈ range 64, ex (↑k * (2 * π * ↑j / 64) + t) = 0
  have n : ex (k*(2*π/64))-1 ≠ 0 := fun z => e (by
    --> z : ex (↑k * (2 * π / 64)) - 1 = 0  ⊢ k = 0
    obtain ⟨n, hn⟩ := (cos_eq_one_iff (k*(2*π/64))).1 (by rw [← ex_re, sub_eq_zero.1 z]; /-> ⊢ Complex.re 1 = 1 -/ rfl)
    --> n : ℤ;  hn : ↑n * (2 * π) = ↑k * (2 * π / 64)
    field_simp at hn; norm_cast at hn; rw [abs_lt] at h; /-> h : -64 < k ∧ k < 64;  hn : n * 64 = k -/ omega)
  apply mul_right_cancel₀ n
  --> ⊢ (∑ j ∈ range 64, ex (↑k * (2 * π * ↑j / 64) + t)) * (ex (↑k * (2 * π / 64)) - 1) = 0 * (ex (↑k * (2 * π / 64)) - 1)
  rw [sum_mul]
  --> ⊢ ∑ i ∈ range 64, ex (↑k * (2 * π * ↑i / 64) + t) * (ex (↑k * (2 * π / 64)) - 1) = 0 * (ex (↑k * (2 * π / 64)) - 1)
  refine Eq.trans (sum_congr rfl fun j _ => ?_) ((sum_range_sub (fun j => ex (k*(2*π*j/64)+t)) 64).trans ?_)
  --> j : ℕ;  x✝ : j ∈ range 64
  --> ⊢ ex (↑k * (2 * π * ↑j / 64) + t) * (ex (↑k * (2 * π / 64)) - 1) = ex (↑k * (2 * π * ↑(j + 1) / 64) + t) - ex (↑k * (2 * π * ↑j / 64) + t)
  · rw [mul_sub, ← ex_add, mul_one]; congr 2; push_cast; /-> ⊢ ↑k * (2 * π * ↑j / 64) + t + ↑k * (2 * π / 64) = ↑k * (2 * π * (↑j + 1) / 64) + t -/ ring
  --> ⊢ ex (↑k * (2 * π * ↑64 / 64) + t) - ex (↑k * (2 * π * ↑0 / 64) + t) = 0 * (ex (↑k * (2 * π / 64)) - 1)
  · simp [ex, add_comm _ t]
/-- A Fejér–Korovkin kernel: 64 inequalities bound a trigonometric polynomial everywhere. -/
lemma fejer (w A : ℕ → ℝ) (hA : ∀ m, A m = ∑ a ∈ range 60, ∑ b ∈ range 60, if a+m = b then w a*w b else 0) (p : ∀ m < 4, 0 < A m) (γ : ℝ) :
    ∃ P : Prob (Fin 64), ∀ m < 4, ∀ c, P.E (fun j => A 0/A m*sin (m*(2*π*j.1/64)+c)) = sin (m*γ+c) := by
  let K := fun t : ℝ => Complex.normSq (∑ a ∈ range 60, w a*ex (a*(t-γ)))
  have k : ∀ m : ℕ, m < 4 → ∀ c, ∑ j ∈ range 64, K (2*π*j/64)*ex (m*(2*π*j/64)+c) = A m*(64*ex (m*γ+c)) := fun m hm c => by
    --> m : ℕ;  hm : m < 4;  c : ℝ
    --> ⊢ ∑ j ∈ range 64, ↑(K (2 * π * ↑j / 64)) * ex (↑m * (2 * π * ↑j / 64) + c) = ↑(A m) * (64 * ex (↑m * γ + c))
    have cj : ∀ t, (starRingEnd ℂ) (ex t) = ex (-t) := fun t => by apply Complex.ext <;> simp
    simp only [K, ← Complex.mul_conj, map_sum, map_mul, cj, Complex.conj_ofReal, sum_mul_sum]
    --> ⊢ ∑ x ∈ range 64, (∑ i ∈ range 60, ∑ j ∈ range 60, ↑(w i) * ex (↑i * (2 * π * ↑x / 64 - γ)) * (↑(w j) * ex (-(↑j * (2 * π * ↑x / 64 - γ))))) * ex (↑m * (2 * π * ↑x / 64) + c) = ↑(A m) * (64 * ex (↑m * γ + c))
    simp only [hA, Complex.ofReal_sum, sum_mul]
    --> ⊢ ∑ x ∈ range 64, ∑ x_1 ∈ range 60, ∑ i ∈ range 60, ↑(w x_1) * ex (↑x_1 * (2 * π * ↑x / 64 - γ)) * (↑(w i) * ex (-(↑i * (2 * π * ↑x / 64 - γ)))) * ex (↑m * (2 * π * ↑x / 64) + c) = ∑ x ∈ range 60, ∑ i ∈ range 60, ↑(if x + m = i then w x * w i else 0) * (64 * ex (↑m * γ + c))
    rw [sum_comm]; refine sum_congr rfl fun a ha => ?_
    --> a : ℕ;  ha : a ∈ range 60
    --> ⊢ ∑ x ∈ range 64, ∑ i ∈ range 60, ↑(w a) * ex (↑a * (2 * π * ↑x / 64 - γ)) * … * ex (↑m * (2 * π * ↑x / 64) + c) = ∑ i ∈ range 60, ↑(if a + m = i then w a * w i else 0) * (64 * ex (↑m * γ + c))
    rw [sum_comm]; refine sum_congr rfl fun b hb => ?_
    --> b : ℕ;  hb : b ∈ range 60
    --> ⊢ ∑ x ∈ range 64, … * (↑(w b) * ex (-(↑b * (2 * π * ↑x / 64 - γ)))) * ex (↑m * (2 * π * ↑x / 64) + c) = ↑(if a + m = b then w a * w b else 0) * (64 * ex (↑m * γ + c))
    rw [mem_range] at ha hb
    --> ha : a < 60;  hb : b < 60
    have := congrArg ((w a*w b:ℂ)*·) (roots (a+m-b) (by rw [abs_lt]; omega) ((b-a)*γ+c))
    --> this : ↑(w a) * ↑(w b) * ∑ j ∈ range 64, ex (↑(↑a + ↑m - ↑b) * (2 * π * ↑j / 64) + ((↑b - ↑a) * γ + c)) = ↑(w a) * ↑(w b) * if ↑a + ↑m - ↑b = 0 then 64 * ex ((↑b - ↑a) * γ + c) else 0
    simp only [mul_sum] at this
    --> this : ∑ i ∈ range 64, ↑(w a) * ↑(w b) * ex (↑(↑a + ↑m - ↑b) * (2 * π * ↑i / 64) + ((↑b - ↑a) * γ + c)) = …
    refine Eq.trans (sum_congr rfl fun j _ => ?_) (this.trans ?_)
    --> j : ℕ;  x✝ : j ∈ range 64
    --> ⊢ ↑(w a) * ex (↑a * (2 * π * ↑j / 64 - γ)) * (↑(w b) * ex (-(↑b * (2 * π * ↑j / 64 - γ)))) * ex (↑m * (2 * π * ↑j / 64) + c) = ↑(w a) * ↑(w b) * ex (↑(↑a + ↑m - ↑b) * (2 * π * ↑j / 64) + ((↑b - ↑a) * γ + c))
    · rw [mul_mul_mul_comm, mul_assoc, ← ex_add, ← ex_add]; congr 2; push_cast; /-> ⊢ ↑a * (2 * π * ↑j / 64 - γ) + -(↑b * (2 * π * ↑j / 64 - γ)) + (↑m * (2 * π * ↑j / 64) + c) = (↑a + ↑m - ↑b) * (2 * π * ↑j / 64) + ((↑b - ↑a) * γ + c) -/ ring
    --> ⊢ (↑(w a) * ↑(w b) * if ↑a + ↑m - ↑b = 0 then 64 * ex ((↑b - ↑a) * γ + c) else 0) = …
    · by_cases e : a+m = b
      --> e : a + m = b
      · simp [← e]
      --> e : ¬a + m = b
      · rw [if_neg e, if_neg (by omega)]; /-> ⊢ ↑(w a) * ↑(w b) * 0 = ↑0 * (64 * ex (↑m * γ + c)) -/ simp
  have s : ∀ m : ℕ, m < 4 → ∀ c, ∑ j : Fin 64, K (2*π*j.1/64)/(64*A 0)*(A 0/A m*sin (m*(2*π*j.1/64)+c)) = sin (m*γ+c) := fun m hm c => by
    --> m : ℕ;  hm : m < 4;  c : ℝ
    --> ⊢ ∑ j, K (2 * π * ↑↑j / 64) / (64 * A 0) * (A 0 / A m * sin (↑m * (2 * π * ↑↑j / 64) + c)) = sin (↑m * γ + c)
    have e := congrArg Complex.im (k m hm c)
    --> e : (∑ j ∈ range 64, ↑(K (2 * π * ↑j / 64)) * ex (↑m * (2 * π * ↑j / 64) + c)).im = (↑(A m) * (64 * ex (↑m * γ + c))).im
    simp only [sum_range, Complex.im_sum, Complex.im_ofReal_mul, ex_im] at e
    --> e : ∑ i, K (2 * π * ↑↑i / 64) * sin (↑m * (2 * π * ↑↑i / 64) + c) = A m * (64 * ex (↑m * γ + c)).im
    have := p m hm; have := p 0 (by simp)
    --> this✝ : 0 < A m;  this : 0 < A 0
    refine Eq.trans ?_ ((congrArg (·/(64*A m)) e).trans (by simp; /-> ⊢ A m * (64 * sin (↑m * γ + c)) / (64 * A m) = sin (↑m * γ + c) -/ field_simp))
    --> ⊢ … = (∑ i, K (2 * π * ↑↑i / 64) * sin (↑m * (2 * π * ↑↑i / 64) + c)) / (64 * A m)
    simp only [sum_div]; /-> ⊢ … = ∑ i, … / (64 * A m) -/ exact sum_congr rfl fun _ _ => by field_simp
  have := p 0 (by simp)
  --> this : 0 < A 0
  exact ⟨⟨fun j => K (2*π*j.1/64)/(64*A 0), fun _ => div_nonneg (Complex.normSq_nonneg _) (by positivity), by simpa [this.ne'] using s 0 (by simp) (π/2)⟩, s⟩
end He
end

/-! ## Soundness of the sector packing bound -/
noncomputable section
open MeasureTheory Real Finset Filter Topology
namespace He
open Numerics
variable (F : Facts)
def shr (m : ℕ) (r c u : ℝ) : ℝ := if (sh m ≤ r ∧ r ≤ sh (m+1)) ∧ c ≤ sh (m+1) ∧ u ≤ sh (m+1) then Sm m c u else 0
def Shr (r c u : ℝ) : ℝ := ∑ m ∈ range 3, shr m r c u
lemma wf_zero {r} (h : wk 0 ≤ r) : wf r = 0 := by simp [wf, h]
lemma slo_le {x p e} (h : |x-p| ≤ e) (k : 0 ≤ sin x) : 0 ≤ slo p e ∧ slo p e ≤ sin x := by
  have e0 := (abs_nonneg _).trans h
  --> e0 : 0 ≤ e
  have := neg_le_of_abs_le (lip (convex_closedBall p e) (fun t k => ⟨hasDerivAt_sin t, cos_near k⟩) (Metric.mem_closedBall_self e0) h)
  --> this : -((|cos p| + e) * |x - p|) ≤ sin x - sin p
  exact ⟨le_max_left .., max_le k (by nlinarith [abs_nonneg (cos p)])⟩
include F
lemma wf_pos (r) : 0 ≤ wf r := by
  obtain ⟨-, _, _, _⟩ := F.wk
  --> left✝¹ : 0 ≤ wk 1;  left✝ : 0 ≤ wk 2;  right✝ : 0 ≤ wk 3
  simp only [wf]; /-> ⊢ 0 ≤ max (wk 0 - r) 0 * (wk 1 + max (wk 0 - r) 0 * (wk 2 + max (wk 0 - r) 0 * wk 3)) -/ positivity
lemma wf_anti : Antitone wf := fun r s h => by
  --> ⊢ wf s ≤ wf r
  obtain ⟨-, _, _, _⟩ := F.wk
  --> left✝¹ : 0 ≤ wk 1;  left✝ : 0 ≤ wk 2;  right✝ : 0 ≤ wk 3
  simp only [wf]; /-> ⊢ max (wk 0 - s) 0 * (wk 1 + max (wk 0 - s) 0 * (wk 2 + max (wk 0 - s) 0 * wk 3)) ≤ max (wk 0 - r) 0 * (wk 1 + max (wk 0 - r) 0 * (wk 2 + max (wk 0 - r) 0 * wk 3)) -/ gcongr
lemma wc_anti : Antitone wc := fun _ _ h => min_le_min_left _ (wf_anti F h)
lemma wf_mid {u v r} (h : u+v ≤ 2*r) : 2*wf r ≤ wf u+wf v := by
  obtain ⟨-, a, b, c⟩ := F.wk
  --> a : 0 ≤ wk 1;  b : 0 ≤ wk 2;  c : 0 ≤ wk 3
  have k : max (wk 0-r) 0 ≤ (max (wk 0-u) 0+max (wk 0-v) 0)/2 := by grind
  have x0 := le_max_right (wk 0-u) 0; have y0 := le_max_right (wk 0-v) 0; have z0 := le_max_right (wk 0-r) 0
  --> x0 : 0 ≤ max (wk 0 - u) 0;  y0 : 0 ≤ max (wk 0 - v) 0;  z0 : 0 ≤ max (wk 0 - r) 0
  simp only [wf]
  --> ⊢ 2 * (max (wk 0 - r) 0 * (wk 1 + max (wk 0 - r) 0 * (wk 2 + max (wk 0 - r) 0 * wk 3))) ≤ max (wk 0 - u) 0 * (wk 1 + max (wk 0 - u) 0 * (wk 2 + max (wk 0 - u) 0 * wk 3)) + max (wk 0 - v) 0 * (wk 1 + max (wk 0 - v) 0 * (wk 2 + max (wk 0 - v) 0 * wk 3))
  generalize max (wk 0-u) 0 = x, max (wk 0-v) 0 = y, max (wk 0-r) 0 = z at *
  --> x y z : ℝ;  k : z ≤ (x + y) / 2;  x0 : 0 ≤ x;  y0 : 0 ≤ y;  z0 : 0 ≤ z
  --> ⊢ 2 * (z * (wk 1 + z * (wk 2 + z * wk 3))) ≤ x * (wk 1 + x * (wk 2 + x * wk 3)) + y * (wk 1 + y * (wk 2 + y * wk 3))
  have : 0 ≤ (x-y)^2*(wk 2/2+3/4*wk 3*(x+y)) := by positivity
  linear_combination this+2*wk 1*k+2*wk 2*pow_le_pow_left₀ z0 k 2+2*wk 3*pow_le_pow_left₀ z0 k 3
lemma Sm_pos (m c u) : 0 ≤ Sm m c u := le_min (le_min (by simp) (wf_pos F _)) (by linarith [wf_pos F u, wf_pos F (sh (m+1))])
lemma shr_pos (m r c u) : 0 ≤ shr m r c u := ite_nonneg (Sm_pos F ..) le_rfl
lemma Shr_pos (r c u) : 0 ≤ Shr r c u := sum_nonneg fun _ _ => shr_pos F ..
lemma Shr_pair (r) (h : 1.5 ≤ r) (c c' u u') (h1 : c ≤ r) (h2 : c' ≤ r) (h3 : u+u' ≤ 2*r) : wc r ≤ Shr r c u+Shr r c' u' := by
  rcases le_total (sh 3) r with k | k
  --> k : sh 3 ≤ r
  · exact min_le_of_right_le ((wf_zero (F.sh.2.trans k)).trans_le (add_nonneg (Shr_pos F ..) (Shr_pos F ..)))
  --> k : r ≤ sh 3
  obtain ⟨m, hm, a, b⟩ := cell sh 2 (F.sh.1.trans h) k
  --> m : ℕ;  hm : m < 2 + 1;  a : sh m ≤ r;  b : r ≤ sh (m + 1)
  rw [Shr, Shr, ← sum_add_distrib]
  --> ⊢ wc r ≤ ∑ x ∈ range 3, (shr x r c u + shr x r c' u')
  refine le_trans ?_ (single_le_sum (fun _ _ => add_nonneg (shr_pos F ..) (shr_pos F ..)) (mem_range.2 hm))
  --> ⊢ wc r ≤ shr m r c u + shr m r c' u'
  simp only [shr, a, b, h1.trans b, h2.trans b, true_and]
  --> ⊢ wc r ≤ (if u ≤ sh (m + 1) then Sm m c u else 0) + if u' ≤ sh (m + 1) then Sm m c' u' else 0
  have p1 := Sm_pos F m c u; have p2 := Sm_pos F m c' u'
  --> p1 : 0 ≤ Sm m c u;  p2 : 0 ≤ Sm m c' u'
  have e : ∀ {c} u, c ≤ r → wc r ≤ Sm m c u ∨ Sm m c u = (wf u+wf (sh (m+1)))/2 := fun u h => (min_choice _ _).imp_left fun e => (wc_anti F (max_le h a)).trans_eq e.symm
  have w : wc r ≤ wf r := min_le_right ..
  have := wf_mid F h3; have := wf_pos F (sh (m+1))
  --> this✝ : 2 * wf r ≤ wf u + wf u';  this : 0 ≤ wf (sh (m + 1))
  have n : ∀ {u}, ¬ u ≤ sh (m+1) → wf u ≤ wf (sh (m+1)) := fun h => wf_anti F (le_of_not_ge h)
  split_ifs with x y y <;> rcases e u h1 with _ | _ <;> rcases e u' h2 with _ | _ <;> first | linarith | linarith [n x] | linarith [n y]
lemma shell_sep {m} (hm : m < 3) {r s a b : ℝ} (hr : sh m ≤ r ∧ r ≤ sh (m+1)) (hs : sh m ≤ s ∧ s ≤ sh (m+1)) (h : 1.5 ≤ ‖s*ex b-r*ex a‖) : 16*bs m < |b-a| := by
  obtain ⟨s0, -, b1, k⟩ := F.bs m hm
  --> s0 : 0 ≤ sh m;  b1 : bs m ≤ 0.1
  --> k : ∀ a < 2, ∀ b < 2, sh (m + a) ^ 2 + sh (m + b) ^ 2 - 2 * sh (m + a) * sh (m + b) * cos (16 * bs m) < 2.25
  by_contra! n
  --> n : |b - a| ≤ 16 * bs m  ⊢ False
  have c := cos_le_cos_of_nonneg_of_le_pi (abs_nonneg _) (by linarith [two_le_pi]) n
  --> c : cos (16 * bs m) ≤ cos |b - a|
  generalize cos (16*bs m) = C at k c
  --> C : ℝ;  k : ∀ a < 2, ∀ b < 2, sh (m + a) ^ 2 + sh (m + b) ^ 2 - 2 * sh (m + a) * sh (m + b) * C < 2.25
  --> c : C ≤ cos |b - a|
  rw [cos_abs, cos_sub] at c
  --> c : C ≤ cos b * cos a + sin b * sin a
  have cv : ∀ {r} s, sh m ≤ r ∧ r ≤ sh (m+1) → (∀ a < 2, sh (m+a)^2+s^2-2*sh (m+a)*s*C < 2.25) → r^2+s^2-2*r*s*C < 2.25 := fun {r} s h k => by
    --> hr : sh m ≤ r✝ ∧ r✝ ≤ sh (m + 1);  hs : sh m ≤ s✝ ∧ s✝ ≤ sh (m + 1)
    --> h✝ : 1.5 ≤ ‖↑s✝ * ex b - ↑r✝ * ex a‖;  h : sh m ≤ r ∧ r ≤ sh (m + 1)
    --> k : ∀ a < 2, sh (m + a) ^ 2 + s ^ 2 - 2 * sh (m + a) * s * C < 2.25
    --> ⊢ r ^ 2 + s ^ 2 - 2 * r * s * C < 2.25
    rcases le_total r (s*C) with l | l
    --> l : r ≤ s * C
    · have := k 0 (by simp); rw [add_zero] at this; /-> this : sh m ^ 2 + s ^ 2 - 2 * sh m * s * C < 2.25 -/ nlinarith only [this, l, h.1]
    --> l : s * C ≤ r
    · nlinarith only [k 1 (by simp), l, h.2]
  have := cv s hr fun a ha => by linarith only [cv (sh (m+a)) hs fun b hb => k b hb a ha]
  --> this : r ^ 2 + s ^ 2 - 2 * r * s * C < 2.25
  have h := pow_le_pow_left₀ (by norm_num) h 2
  --> h : 1.5 ^ 2 ≤ ‖↑s * ex b - ↑r * ex a‖ ^ 2
  rw [nsq] at h; revert h; crd; intro h
  --> h : 1.5 ^ 2 ≤ (s * cos b - 0 * sin b - (r * cos a - 0 * sin a)) * (s * cos b - 0 * sin b - (r * cos a - 0 * sin a)) + (s * sin b + 0 * cos b - (r * sin a + 0 * cos a)) * (s * sin b + 0 * cos b - (r * sin a + 0 * cos a))
  have r0 := s0.trans hr.1; have s0 := s0.trans hs.1
  --> r0 : 0 ≤ r;  s0 : 0 ≤ s
  exact this.not_ge (by linear_combination h+2*r*s*c+r^2*sin_sq_add_cos_sq a+s^2*sin_sq_add_cos_sq b)
lemma Qf_ok {R H t e u v R' H' t' e' th : ℝ} (R0 : 0 ≤ R) (hR : R ≤ R') (H0 : 0 ≤ H) (hH : H ≤ H') (t0 : -1.9 ≤ t) (ht : t ≤ t') (he : e' ≤ e) (e0 : e ≤ 1.9)
    (hu : u ≤ th) (hv : th ≤ v) (p1 : th-t' ≤ π) (p2 : e'-th ≤ π) : QB Shr R' H' t' e' th (Qf R H t e u v) := by
  intro s r θ h1 h2
  --> s : Finset ℂ;  r θ : ℂ → ℝ
  --> h1 : ∀ p ∈ s, ∀ p' ∈ s, p ≠ p' → 1.5 ≤ ‖↑(r p') * ex (θ p') - ↑(r p) * ex (θ p)‖
  --> h2 : ∀ p ∈ s, t' ≤ θ p ∧ θ p ≤ e' ∧ 0 < cos (θ p - th) ∧ 0 ≤ cos (θ p)
  --> ⊢ ∑ p ∈ s, Shr (r p) (2 * R' * cos (θ p)) (2 * (H' / cos (θ p - th))) ≤ Qf R H t e u v
  unfold Shr Qf; rw [sum_comm]; refine sum_le_sum fun m hm => ?_
  --> m : ℕ;  hm : m ∈ range 3
  --> ⊢ ∑ x ∈ s, shr m (r x) (2 * R' * cos (θ x)) (2 * (H' / cos (θ x - th))) ≤ if 2 * R * cos (max (-t) e) ≤ sh (m + 1) ∧ 2 * H ≤ sh (m + 1) then dp 400 m R H u v e t 0 0 0 0 0 0 0 0 0 0 0 0 0 0 0 0 else 0
  rw [mem_range] at hm
  --> hm : m < 3
  obtain ⟨-, b0, b1, -⟩ := F.bs m hm
  --> b0 : 1e-2 ≤ bs m;  b1 : bs m ≤ 0.1
  have cc : ∀ {a b x}, -2 ≤ a → a ≤ x → x ≤ b → b ≤ 2 → 0 ≤ cos x → 2*R*cos (max (-a) b) ≤ 2*R'*cos x := fun {a b x} h1 h2 h3 h4 h5 => by
    --> a b x : ℝ;  h1 : -2 ≤ a;  h2 : a ≤ x;  h3 : x ≤ b;  h4 : b ≤ 2;  h5 : 0 ≤ cos x
    --> ⊢ 2 * R * cos (max (-a) b) ≤ 2 * R' * cos x
    have := cos_le_cos_of_nonneg_of_le_pi (y := max (-a) b) (abs_nonneg x) (max_le (by linarith [two_le_pi]) (by linarith [two_le_pi])) (abs_le'.2 ⟨le_max_of_le_right h3, le_max_of_le_left (by linarith)⟩)
    --> this : cos (max (-a) b) ≤ cos |x|
    rw [cos_abs] at this; /-> this : cos (max (-a) b) ≤ cos x -/ nlinarith only [this, R0, hR, h5]
  split_ifs with g
  swap
  --> g : ¬(2 * R * cos (max (-t) e) ≤ sh (m + 1) ∧ 2 * H ≤ sh (m + 1))
  --> ⊢ ∑ x ∈ s, shr m (r x) (2 * R' * cos (θ x)) (2 * (H' / cos (θ x - th))) ≤ 0
  · refine sum_nonpos fun p hp => (if_neg fun k => g ?_).le
    --> p : ℂ;  hp : p ∈ s
    --> k : (sh m ≤ r p ∧ r p ≤ sh (m + 1)) ∧ 2 * R' * cos (θ p) ≤ sh (m + 1) ∧ 2 * (H' / cos (θ p - th)) ≤ sh (m + 1)
    --> ⊢ 2 * R * cos (max (-t) e) ≤ sh (m + 1) ∧ 2 * H ≤ sh (m + 1)
    obtain ⟨a, b, c, d⟩ := h2 p hp
    --> a : t' ≤ θ p;  b : θ p ≤ e';  c : 0 < cos (θ p - th);  d : 0 ≤ cos (θ p)
    exact ⟨(cc (by linarith) (ht.trans a) (b.trans he) (by linarith) d).trans k.2.1, by linarith [k.2.2, le_div_self (H0.trans hH) c (cos_le_one _)]⟩
  --> g : 2 * R * cos (max (-t) e) ≤ sh (m + 1) ∧ 2 * H ≤ sh (m + 1)
  --> ⊢ ∑ x ∈ s, shr m (r x) (2 * R' * cos (θ x)) (2 * (H' / cos (θ x - th))) ≤ dp 400 m R H u v e t 0 0 0 0 0 0 0 0 0 0 0 0 0 0 0 0
  obtain ⟨V, hV⟩ : ∃ V : ℂ → ℝ, ∀ p, V p = shr m (r p) (2*R'*cos (θ p)) (2*(H'/cos (θ p-th))) := ⟨_, fun _ => rfl⟩
  simp only [← hV]
  --> ⊢ ∑ x ∈ s, V x ≤ dp 400 m R H u v e t 0 0 0 0 0 0 0 0 0 0 0 0 0 0 0 0
  have V1 := fun p (h : V p ≠ 0) => (ite_ne_right_iff.1 (hV p ▸ h)).1
  --> V1 : ∀ (p : ℂ), V p ≠ 0 → (sh m ≤ r p ∧ r p ≤ sh (m + 1)) ∧ 2 * R' * cos (θ p) ≤ sh (m + 1) ∧ 2 * (H' / cos (θ p - th)) ≤ sh (m + 1)
  let T := fun t => ∑ p ∈ s, if θ p < t then V p else 0
  have step : ∀ t, T (t+bs m) ≤ max (T t) (T (t-15*bs m)+Sb m R H u v t) := fun x => by
    --> x : ℝ  ⊢ T (x + bs m) ≤ max (T x) (T (x - 15 * bs m) + Sb m R H u v x)
    by_cases k : ∃ p ∈ s, V p ≠ 0 ∧ x ≤ θ p ∧ θ p < x+bs m
    swap
    --> k : ¬∃ p ∈ s, V p ≠ 0 ∧ x ≤ θ p ∧ θ p < x + bs m
    · exact le_max_of_le_left (sum_le_sum fun p hp => by clear * - k hp b0; /-> p : ℂ;  hp : p ∈ s  ⊢ (if θ p < x + bs m then V p else 0) ≤ if θ p < x then V p else 0 -/ grind)
    --> k : ∃ p ∈ s, V p ≠ 0 ∧ x ≤ θ p ∧ θ p < x + bs m
    obtain ⟨p, hp, n, x1, x2⟩ := k
    --> p : ℂ;  hp : p ∈ s;  n : V p ≠ 0;  x1 : x ≤ θ p;  x2 : θ p < x + bs m
    obtain ⟨a, b, c, d⟩ := h2 p hp
    --> a : t' ≤ θ p;  b : θ p ≤ e';  c : 0 < cos (θ p - th);  d : 0 ≤ cos (θ p)
    have : V p ≤ Sb m R H u v x := by
      have c1 := cc (by linarith) x1 x2.le (by linarith) d
      --> c1 : 2 * R * cos (max (-x) (x + bs m)) ≤ 2 * R' * cos (θ p)
      have c2 := cos_le_cos_of_nonneg_of_le_pi (y := |θ p-th|) (le_max_left 0 (max (x-v) (u-x-bs m))) (abs_le.2 ⟨by linarith, by linarith⟩)
        (max_le (abs_nonneg _) (max_le_max (by linarith) (by linarith)))
      --> c2 : cos |θ p - th| ≤ cos (max 0 (max (x - v) (u - x - bs m)))
      rw [cos_abs] at c2
      --> c2 : cos (θ p - th) ≤ cos (max 0 (max (x - v) (u - x - bs m)))
      simp only [Sb]
      --> ⊢ V p ≤ if 2 * H ≤ sh (m + 1) * cos (max 0 (max (x - v) (u - x - bs m))) ∧ 2 * R * cos (max (-x) (x + bs m)) ≤ sh (m + 1) then Sm m (2 * R * cos (max (-x) (x + bs m))) (2 * (H / cos (max 0 (max (x - v) (u - x - bs m))))) else 0
      generalize cos (max 0 _) = C at c2
      --> C : ℝ;  c2 : cos (θ p - th) ≤ C
      --> ⊢ V p ≤ if 2 * H ≤ sh (m + 1) * C ∧ … then Sm m (2 * R * cos (max (-x) (x + bs m))) (2 * (H / C)) else 0
      have c3 : 2*(H/C) ≤ 2*(H'/cos (θ p-th)) := by gcongr; /-> ⊢ 0 ≤ H' -/ linarith
      rw [hV, shr, if_pos (V1 p n), if_pos <| And.symm ⟨c1.trans (V1 p n).2.1, (div_le_iff₀ (c.trans_le c2)).1 (by rw [mul_div_assoc]; /-> ⊢ 2 * (H / C) ≤ sh (m + 1) -/ exact c3.trans (V1 p n).2.2)⟩]
      --> ⊢ Sm m (2 * R' * cos (θ p)) (2 * (H' / cos (θ p - th))) ≤ Sm m (2 * R * cos (max (-x) (x + bs m))) (2 * (H / C))
      exact min_le_min (wc_anti F (max_le_max_right _ c1)) (by linarith only [wf_anti F c3])
    refine le_max_of_le_right (le_trans ?_ (add_le_add le_rfl this))
    --> ⊢ T (x + bs m) ≤ T (x - 15 * bs m) + V p
    rw [← sum_ite_eq_of_mem s p V hp, ← sum_add_distrib]
    --> ⊢ T (x + bs m) ≤ ∑ x_1 ∈ s, ((if θ x_1 < x - 15 * bs m then V x_1 else 0) + if p = x_1 then V x_1 else 0)
    refine sum_le_sum fun q hq => ?_
    --> q : ℂ;  hq : q ∈ s
    --> ⊢ (if θ q < x + bs m then V q else 0) ≤ (if θ q < x - 15 * bs m then V q else 0) + if p = q then V q else 0
    have k := fun (o : V q ≠ 0) (e : p ≠ q) => shell_sep F hm (V1 p n).1 (V1 q o).1 (h1 p hp q hq e)
    --> k : V q ≠ 0 → p ≠ q → 16 * bs m < |θ q - θ p|
    clear * - k x1 x2 b0; grind
  have key : ∀ (n : ℕ) (t) (L : ℕ → ℝ), e < t+n*bs m → (∀ i : ℕ, T (t-i*bs m) ≤ L i) →
      ∑ p ∈ s, V p ≤ dp n m R H u v e t (L 0) (L 1) (L 2) (L 3) (L 4) (L 5) (L 6) (L 7) (L 8) (L 9) (L 10) (L 11) (L 12) (L 13) (L 14) (L 15) := by
    have fin : ∀ t, e < t → ∑ p ∈ s, V p = T (t-(0:ℕ)*bs m) := fun t h => sum_congr rfl fun p hp => (if_pos (by push_cast; linarith [(h2 p hp).2.1])).symm
    intro n
    --> n : ℕ  ⊢ ∀ (t : ℝ) (L : ℕ → ℝ), …
    induction n with
    --> ⊢ ∀ (t : ℝ) (L : ℕ → ℝ), e < t + ↑0 * bs m → … → ∑ p ∈ s, V p ≤ dp 0 m R H u v e t (L 0) (L 1) (L 2) (L 3) (L 4) (L 5) (L 6) (L 7) (L 8) (L 9) (L 10) (L 11) (L 12) (L 13) (L 14) (L 15)
    | zero => intro t L a b; rw [dp, if_pos rfl, fin t (by simpa using a)]; /-> t0 : -1.9 ≤ t✝;  ht : t✝ ≤ t';  g : 2 * R * cos (max (-t✝) e) ≤ sh (m + 1) ∧ 2 * H ≤ sh (m + 1);  L : ℕ → ℝ;  a : e < t + ↑0 * bs m;  b : ∀ (i : ℕ), T (t - ↑i * bs m) ≤ L i  ⊢ T (t - ↑0 * bs m) ≤ L 0 -/ exact b 0
    | succ n ih =>
      --> ih : ∀ (t : ℝ) (L : ℕ → ℝ), e < t + ↑n * bs m → (∀ (i : ℕ), T (t - ↑i * bs m) ≤ L i) → ∑ p ∈ s, V p ≤ dp n m R H u v e t (L 0) (L 1) (L 2) (L 3) (L 4) (L 5) (L 6) (L 7) (L 8) (L 9) (L 10) (L 11) (L 12) (L 13) (L 14) (L 15)
      --> ⊢ ∀ (t : ℝ) (L : ℕ → ℝ), e < t + ↑(n + 1) * bs m → … → ∑ p ∈ s, V p ≤ dp (n + 1) m R H u v e t (L 0) (L 1) (L 2) (L 3) (L 4) (L 5) (L 6) (L 7) (L 8) (L 9) (L 10) (L 11) (L 12) (L 13) (L 14) (L 15)
      intro t L a b; rw [dp, if_neg (by omega)]; split_ifs with k
      --> t0 : -1.9 ≤ t✝;  ht : t✝ ≤ t';  g : 2 * R * cos (max (-t✝) e) ≤ sh (m + 1) ∧ 2 * H ≤ sh (m + 1)
      --> L : ℕ → ℝ;  a : e < t + ↑(n + 1) * bs m;  b : ∀ (i : ℕ), T (t - ↑i * bs m) ≤ L i;  k : e < t
      --> ⊢ ∑ p ∈ s, V p ≤ L 0
      · rw [fin t k]; /-> ⊢ T (t - ↑0 * bs m) ≤ L 0 -/ exact b 0
      --> t0 : -1.9 ≤ t✝;  ht : t✝ ≤ t';  g : 2 * R * cos (max (-t✝) e) ≤ sh (m + 1) ∧ 2 * H ≤ sh (m + 1)
      --> L : ℕ → ℝ;  a : e < t + ↑(n + 1) * bs m;  b : ∀ (i : ℕ), T (t - ↑i * bs m) ≤ L i;  k : ¬e < t
      --> ⊢ ∑ p ∈ s, V p ≤ dp (n + 1 - 1) m R H u v e (t + bs m) (max (L 0) (L 15 + Sb m R H u v t)) (L 0) (L 1) (L 2) (L 3) (L 4) (L 5) (L 6) (L 7) (L 8) (L 9) (L 10) (L 11) (L 12) (L 13) (L 14)
      refine ih _ (fun i => if i = 0 then max (L 0) (L 15+Sb m R H u v t) else L (i-1)) (by push_cast at a; linarith) ?_
      --> ⊢ ∀ (i : ℕ), T (t + bs m - ↑i * bs m) ≤ if i = 0 then max (L 0) (L 15 + Sb m R H u v t) else L (i - 1)
      rintro (_|i)
      --> ⊢ T (t + bs m - ↑0 * bs m) ≤ if 0 = 0 then max (L 0) (L 15 + Sb m R H u v t) else L (0 - 1)
      · rw [if_pos rfl, Nat.cast_zero, zero_mul, sub_zero]
        --> ⊢ T (t + bs m) ≤ max (L 0) (L 15 + Sb m R H u v t)
        exact (step t).trans (max_le_max (by simpa using b 0) (by simpa using b 15))
      --> i : ℕ
      --> ⊢ T (t + bs m - ↑(i + 1) * bs m) ≤ if i + 1 = 0 then max (L 0) (L 15 + Sb m R H u v t) else L (i + 1 - 1)
      · exact le_of_eq_of_le (by congr 1; push_cast; ring) (b i)
  exact key 400 t (fun _ => 0) (by push_cast; linarith) fun i => sum_nonpos fun p hp => (if_neg (by nlinarith only [(h2 p hp).1, ht, b0, i.cast_nonneg (α := ℝ)])).le
end He
end

/-! ## Inequalities in one variable -/
noncomputable section
open MeasureTheory Real Finset Filter Topology
namespace He
open Numerics
lemma of_one {p : Prop} {_ : Decidable p} (h : (if p then 1 else 0 : ℕ) = 1) : p := by simpa using h
def rp (n : ℕ) (x : ℝ) : ℝ := max x 0^n
lemma rp_der (n) (x) : HasDerivAt (rp (n+2)) ((n+2)*rp (n+1) x) x := …  -- left out, as it's proved elsewhere
lemma cd1 {f g : ℝ → ℝ} (h : ∀ x, HasDerivAt f (g x) x) (c : Continuous g) : ContDiff ℝ 1 f :=
  contDiff_one_iff_deriv.2 ⟨fun x => (h x).differentiableAt, by rwa [deriv_eq h]⟩
lemma ss_der (x) : HasDerivAt (fun x => 3*clamp x^2-2*clamp x^3) (6*clamp x*(1-clamp x)) x := by
  refine (((((rp_der 0 x).add ((rp_der 0 _).comp_sub_const x 1)).const_mul 3).sub (((rp_der 1 x).sub ((rp_der 1 _).comp_sub_const x 1)).const_mul 2)).congr_deriv ?_).congr_of_eventuallyEq (.of_forall fun x => ?_)
  --> ⊢ 3 * ((↑0 + 2) * rp (0 + 1) x + (↑0 + 2) * rp (0 + 1) (x - 1)) - 2 * ((↑1 + 2) * rp (1 + 1) x - (↑1 + 2) * rp (1 + 1) (x - 1)) = 6 * clamp x * (1 - clamp x)
  all_goals
    rcases le_total x 0 with h | h
    · simp [rp, clamp, h, h.trans zero_le_one]
    rcases le_total x 1 with k | k <;> simp [rp, clamp, h, k] <;> ring
def cut (y : ℝ) : ℝ := π/2*(3*clamp (y-2.25)^2-2*clamp (y-2.25)^3)
lemma cut_der (y) : HasDerivAt cut (3*π*clamp (y-2.25)*(1-clamp (y-2.25))) y := (((ss_der _).comp_sub_const y 2.25).const_mul (π/2)).congr_deriv (by ring)
lemma ims_le {r b x c y W V : ℝ} (r0 : 0 ≤ r) (r1 : r ≤ b) (x0 : 0 ≤ x) (x1 : x ≤ c) (y0 : c ≤ y) (y1 : y ≤ 1) (w : V ≤ W) :
    sin (π/2*(3*c^2-2*c^3))^2*V+cos (π/2*(3*c^2-2*c^3))^2*1700+8.0418*(8*r^2*(3*π*c*(1-c))^2) ≤ Numerics.ims b x y W := by
  have c0 := x0.trans x1; have c1 := sub_nonneg.2 (y0.trans y1); have := c0.trans y0
  --> c0 : 0 ≤ c;  c1 : 0 ≤ 1 - c;  this : 0 ≤ y
  refine add_le_add ?_ (by gcongr)
  --> ⊢ … ≤ 1700 + sin (π / 2 * (3 * x ^ 2 - 2 * x ^ 3)) ^ 2 * (W - 1700) + 6 * (y - x) * |W - 1700|
  have a := lip (f := fun c => 3*c^2-2*c^3) (M := 1.5) (convex_Icc 0 1) (fun t k => ⟨((hasDerivAt_pow 2 t).const_mul 3).sub ((hasDerivAt_pow 3 t).const_mul 2), by
    --> t : ℝ;  k : t ∈ Set.Icc 0 1  ⊢ |3 * (↑2 * t ^ (2 - 1)) - 2 * (↑3 * t ^ (3 - 1))| ≤ 1.5
    rw [abs_le]; norm_num; constructor <;> nlinarith only [k.1, k.2, sq_nonneg (t-1/2)]⟩) ⟨x0, by linarith⟩ ⟨c0, by linarith⟩
  --> a : |3 * c ^ 2 - 2 * c ^ 3 - (3 * x ^ 2 - 2 * x ^ 3)| ≤ 1.5 * |c - x|
  rw [abs_of_nonneg (sub_nonneg.2 x1)] at a
  --> a : |3 * c ^ 2 - 2 * c ^ 3 - (3 * x ^ 2 - 2 * x ^ 3)| ≤ 1.5 * (c - x)
  have a := abs_mul_le (show |π/2| ≤ 2 by rw [abs_of_pos pi_div_two_pos]; linarith [pi_le_four]) a
  --> a : |π / 2 * (3 * c ^ 2 - 2 * c ^ 3 - (3 * x ^ 2 - 2 * x ^ 3))| ≤ 2 * (1.5 * (c - x))
  rw [mul_sub (π/2)] at a
  --> a : |π / 2 * (3 * c ^ 2 - 2 * c ^ 3) - π / 2 * (3 * x ^ 2 - 2 * x ^ 3)| ≤ 2 * (1.5 * (c - x))
  generalize π/2*(3*c^2-2*c^3) = u, π/2*(3*x^2-2*x^3) = v at *
  --> u v : ℝ;  a : |u - v| ≤ 2 * (1.5 * (c - x))
  --> ⊢ sin u ^ 2 * V + cos u ^ 2 * 1700 ≤ 1700 + sin v ^ 2 * (W - 1700) + 6 * (y - x) * |W - 1700|
  have := le_of_abs_le (abs_mul_le (abs_mul_le ((abs_sin_sub_sin_le u v).trans a) ((abs_add_le _ _).trans (add_le_add (abs_sin_le_one u) (abs_sin_le_one v)))) (le_refl |W-1700|))
  --> this : (sin u - sin v) * (sin u + sin v) * (W - 1700) ≤ 2 * (1.5 * (c - x)) * (1 + 1) * |W - 1700|
  rw [cos_sq']; /-> ⊢ sin u ^ 2 * V + (1 - sin u ^ 2) * 1700 ≤ 1700 + sin v ^ 2 * (W - 1700) + 6 * (y - x) * |W - 1700| -/ linear_combination this+sin u^2*w+6*|W-1700| * y0
def gs (n : ℕ) (y : ℝ) : ℝ := ∑ k ∈ range (gn n), gc n k*exp (-y*ga n k)
lemma hor_eq (i n j r a) : hor i n j r a = ∑ k ∈ range i, pcb n j k*r^k+a*r^i := by
  induction i generalizing a with
  --> ⊢ hor 0 n j r a = ∑ k ∈ range 0, pcb n j k * r ^ k + a * r ^ 0
  | zero => rw [hor]; /-> ⊢ (if 0 = 0 then a else hor (0 - 1) n j r (a * r + pcb n j (0 - 1))) = … -/ simp
  --> ih : ∀ (a : ℝ), hor i n j r a = ∑ k ∈ range i, pcb n j k * r ^ k + a * r ^ i
  --> ⊢ hor (i + 1) n j r a = ∑ k ∈ range (i + 1), pcb n j k * r ^ k + a * r ^ (i + 1)
  | succ i ih => rw [hor]; simp [ih, sum_range_succ]; /-> ⊢ ∑ k ∈ range i, pcb n j k * r ^ k + (a * r + pcb n j i) * r ^ i = ∑ k ∈ range i, pcb n j k * r ^ k + pcb n j i * r ^ i + a * r ^ (i + 1) -/ ring
lemma poly_tay (n z x) : poly n x = ∑ j ∈ range (dg n), tay n z j*(x-z)^j := by
  trans ∑ j ∈ range (dg n), ∑ i ∈ Ico j (dg n), pc n i*((x-z)^j*z^(i-j)*i.choose j)
  --> ⊢ poly n x = ∑ j ∈ range (dg n), ∑ i ∈ Ico j (dg n), pc n i * ((x - z) ^ j * z ^ (i - j) * ↑(i.choose j))
  · rw [range_eq_Ico, sum_Ico_Ico_comm]; /-> ⊢ poly n x = ∑ j ∈ Ico 0 (dg n), ∑ i ∈ Ico 0 (j + 1), pc n j * ((x - z) ^ i * z ^ (j - i) * ↑(j.choose i)) -/ simp only [← range_eq_Ico, ← mul_sum, ← add_pow, sub_add_cancel, poly]
  --> ⊢ ∑ j ∈ range (dg n), ∑ i ∈ Ico j (dg n), pc n i * ((x - z) ^ j * z ^ (i - j) * ↑(i.choose j)) = …
  simp only [sum_Ico_eq_sum_range, tay, hor_eq, zero_mul, add_zero, sum_mul]
  --> ⊢ ∑ x_1 ∈ range (dg n), ∑ k ∈ range (dg n - x_1), pc n (x_1 + k) * ((x - z) ^ x_1 * z ^ (x_1 + k - x_1) * ↑((x_1 + k).choose x_1)) = ∑ x_1 ∈ range (dg n), ∑ i ∈ range (dg n - x_1), pcb n x_1 i * z ^ i * (x - z) ^ x_1
  refine sum_congr rfl fun j _ => sum_congr rfl fun i h => ?_
  --> j : ℕ;  x✝ : j ∈ range (dg n);  i : ℕ;  h : i ∈ range (dg n - j)
  --> ⊢ pc n (j + i) * ((x - z) ^ j * z ^ (j + i - j) * ↑((j + i).choose j)) = pcb n j i * z ^ i * (x - z) ^ j
  rw [pcb, if_pos (by rw [mem_range] at h; omega), Nat.add_sub_cancel_left]; /-> ⊢ pc n (j + i) * ((x - z) ^ j * z ^ i * ↑((j + i).choose j)) = pc n (j + i) * ↑((j + i).choose j) * z ^ i * (x - z) ^ j -/ ring
lemma pdev_le (n) {a r b} (h : a ≤ r) (k : r ≤ b) : |poly n r-poly n a| ≤ pdev n a (b-a) := by
  rw [poly_tay n a, poly_tay n a a, ← sum_sub_distrib]
  --> ⊢ |∑ x ∈ range (dg n), (tay n a x * (r - a) ^ x - tay n a x * (a - a) ^ x)| ≤ pdev n a (b - a)
  refine (abs_sum_le_sum_abs _ _).trans (sum_le_sum fun j _ => ?_)
  --> j : ℕ;  x✝ : j ∈ range (dg n)
  --> ⊢ |tay n a j * (r - a) ^ j - tay n a j * (a - a) ^ j| ≤ |tay n a j| * ((b - a) ^ j - 0 ^ j)
  rw [← mul_sub]; refine abs_mul_le le_rfl ?_
  --> ⊢ |(r - a) ^ j - (a - a) ^ j| ≤ (b - a) ^ j - 0 ^ j
  have := sub_nonneg.2 h
  --> this : 0 ≤ r - a
  cases j <;> simp [abs_of_nonneg this]; /-> x✝ : n✝ + 1 ∈ range (dg n)  ⊢ (r - a) ^ (n✝ + 1) ≤ (b - a) ^ (n✝ + 1) -/ gcongr
@[fun_prop] lemma poly_cd (n) : ContDiff ℝ 1 (poly n) := by unfold poly; /-> ⊢ ContDiff ℝ 1 fun r => ∑ i ∈ range (dg n), pc n i * r ^ i -/ fun_prop
lemma V_mem {a r b} (a0 : 0 ≤ a) (h : a ≤ r) (k : r ≤ b) : Vlo a b ≤ pair r ∧ pair r ≤ Vhi a b := by
  have a1 : 0 ≤ a/2.963 := by positivity
  have h1 : a/2.963 ≤ r/2.963 := by gcongr
  have k1 : r/2.963 ≤ b/2.963 := by gcongr
  have p : ¬ a < 0.1234567 → 0 < a/2.963 := fun h => div_pos (by linarith) (by norm_num)
  rw [pair_eq]
  --> ⊢ Vlo a b ≤ 10.948 * (rep (r / 2.963) - dmp (r / 2.963) * dsp (r / 2.963)) ∧ 10.948 * (rep (r / 2.963) - dmp (r / 2.963) * dsp (r / 2.963)) ≤ Vhi a b
  constructor <;> refine mul_le_mul_of_nonneg_left (sub_le_sub (rep_anti (by linarith) ‹_›) ?_) (by norm_num) <;> split_ifs with l
  --> l : a < 0.1234567  ⊢ dmp (r / 2.963) * dsp (r / 2.963) ≤ 10000
  · exact att_le (by linarith)
  --> l : ¬a < 0.1234567  ⊢ dmp (r / 2.963) * dsp (r / 2.963) ≤ xdmp (b / 2.963) * xdsp (a / 2.963)
  · exact mul_le_mul (dmp_mono ((p l).trans_le h1) k1) (dsp_anti (p l) h1) (dsp_pos _) (dmp_pos _)
  --> l : a < 0.1234567  ⊢ 0 ≤ dmp (r / 2.963) * dsp (r / 2.963)
  · exact mul_nonneg (dmp_pos _) (dsp_pos _)
  --> l : ¬a < 0.1234567  ⊢ xdmp (a / 2.963) * xdsp (b / 2.963) ≤ dmp (r / 2.963) * dsp (r / 2.963)
  · exact mul_le_mul (dmp_mono (p l) h1) (dsp_anti ((p l).trans_le h1) k1) (dsp_pos _) (dmp_pos _)
def HH (y : ℝ) : ℝ := gs 0 y-tl y
def W1 (r : ℝ) : ℝ := if r ≤ 5.7 then max (poly 0 r) (-wc r) else 0
lemma W1_bm : BM fun z : ℂ => W1 ‖z‖ := by
  have c : Continuous fun r => max (poly 0 r) (-wc r) := by simp only [poly, wc, wf]; /-> ⊢ Continuous fun r => max (∑ i ∈ range (dg 0), pc 0 i * r ^ i) (-min 10 (max (wk 0 - r) 0 * (wk 1 + max (wk 0 - r) 0 * (wk 2 + max (wk 0 - r) 0 * wk 3)))) -/ fun_prop
  obtain ⟨K, h⟩ := (isCompact_Icc (a := 0) (b := 5.7)).exists_bound_of_continuousOn c.continuousOn
  --> K : ℝ;  h : ∀ x ∈ Set.Icc 0 5.7, ‖max (poly 0 x) (-wc x)‖ ≤ K
  refine ⟨(Measurable.ite measurableSet_Iic c.measurable measurable_const).comp measurable_norm, |K|, fun z => ?_⟩
  --> z : ℂ  ⊢ |(fun z => W1 ‖z‖) z| ≤ |K|
  simp only [W1]; split_ifs with k
  --> k : ‖z‖ ≤ 5.7  ⊢ |max (poly 0 ‖z‖) (-wc ‖z‖)| ≤ |K|
  exacts [(h _ ⟨norm_nonneg _, k⟩).trans (le_abs_self K), by simp]
variable (F : Facts)
include F
lemma gs_le {n a y b} (hn : n < 3) (h : a ≤ y) (k : y ≤ b) : gs n y ≤ gup n a (b-a) := by
  obtain ⟨t, rfl⟩ : ∃ t, y = a+t := ⟨y-a, by ring⟩
  --> ⊢ gs n (a + t) ≤ gup n a (b - a)
  have t0 : 0 ≤ t := by linarith
  have t1 : t ≤ b-a := by linarith
  refine le_trans ?_ (add_le_add (add_le_add le_rfl (le_of_abs_le (abs_mul_le (a := -t) (by rwa [abs_neg, abs_of_nonneg t0]) le_rfl))) (mul_le_mul_of_nonneg_right (pow_le_pow_left₀ t0 t1 2) (by positivity)))
  --> ⊢ gs n (a + t) ≤ ∑ k ∈ range (gn n), (fun k => gc n k * rexp (-a * ga n k)) k + -t * ∑ k ∈ range (gn n), ga n k * (fun k => gc n k * rexp (-a * ga n k)) k + t ^ 2 * ∑ k ∈ range (gn n), ga n k ^ 2 * |(fun k => gc n k * rexp (-a * ga n k)) k|
  simp only [mul_sum, ← sum_add_distrib]
  --> ⊢ gs n (a + t) ≤ ∑ x ∈ range (gn n), (gc n x * rexp (-a * ga n x) + -t * (ga n x * (gc n x * rexp (-a * ga n x))) + t ^ 2 * (ga n x ^ 2 * |gc n x * rexp (-a * ga n x)|))
  refine sum_le_sum fun i hi => ?_
  --> i : ℕ;  hi : i ∈ range (gn n)
  --> ⊢ gc n i * rexp (-(a + t) * ga n i) ≤ gc n i * rexp (-a * ga n i) + -t * (ga n i * (gc n i * rexp (-a * ga n i))) + t ^ 2 * (ga n i ^ 2 * |gc n i * rexp (-a * ga n i)|)
  have p := mul_nonneg t0 (F.ga n hn i (mem_range.1 hi))
  --> p : 0 ≤ t * ga n i
  have : ∀ x, 0 ≤ x → |exp (-x)-1- -x| ≤ (-x)^2 := fun x h => (le_total x 1).elim (fun k => abs_exp_sub_one_sub_id_le (by rwa [abs_neg, abs_of_nonneg h])) fun k => by
    --> x : ℝ;  h : 0 ≤ x;  k : 1 ≤ x  ⊢ |rexp (-x) - 1 - -x| ≤ (-x) ^ 2
    rw [abs_le]; /-> ⊢ -(-x) ^ 2 ≤ rexp (-x) - 1 - -x ∧ rexp (-x) - 1 - -x ≤ (-x) ^ 2 -/ constructor <;> nlinarith only [k, exp_pos (-x), exp_le_one_iff.2 (neg_nonpos.2 h)]
  have := le_of_abs_le (abs_mul_le (this _ p) (le_refl |gc n i*exp (-a*ga n i)|))
  --> this : (rexp (-(t * ga n i)) - 1 - -(t * ga n i)) * (gc n i * rexp (-a * ga n i)) ≤ (-(t * ga n i)) ^ 2 * |gc n i * rexp (-a * ga n i)|
  rw [neg_add, add_mul, exp_add, neg_mul t]; /-> ⊢ gc n i * (rexp (-a * ga n i) * rexp (-(t * ga n i))) ≤ … -/ linarith only [this]
lemma pair_maj {r} (h : 0 ≤ r) (k : r ≤ 23) : pair r ≤ ∑ g ∈ range vn, vc g*exp (-r^2*va g) := by
  obtain ⟨i, hi, a, b⟩ := cell (x := r) g3 5749999 (by simpa [g3]) (by norm_num [g3, k])
  --> i : ℕ;  hi : i < 5749999 + 1;  a : g3 i ≤ r;  b : r ≤ g3 (i + 1)
  have p : 0 ≤ g3 i := by unfold g3; /-> ⊢ 0 ≤ ↑i / 250000 -/ positivity
  have : gs 2 (r^2) = -∑ g ∈ range vn, vc g*exp (-r^2*va g) := by
    rw [← sum_neg_distrib]; /-> ⊢ gs 2 (r ^ 2) = ∑ x ∈ range vn, -(vc x * rexp (-r ^ 2 * va x)) -/ exact sum_congr rfl fun g hg => by simp [gc, ga, gn, (mem_range.1 hg).not_ge]
  linarith [F.maj i hi, (V_mem p a b).2, gs_le F (n := 2) (by simp) (pow_le_pow_left₀ p a 2) (pow_le_pow_left₀ h b 2)]
lemma HH_pd : PD HH := fun N x => by
  --> ⊢ 0 ≤ ∑ i, ∑ j, HH (‖x i - x j‖ ^ 2)
  refine (add_nonneg (gauss_pd (range hn) hc hs (fun k h => (F.hs k (mem_range.1 h)).1) (fun u h => ?_) N x) (tl_pd N x)).trans_eq ?_
  --> u : ℝ;  h : 0 ≤ u  ⊢ 0 ≤ ∑ k ∈ range hn, hc k * hs k * rexp (-u * hs k)
  · rcases le_total u 64 with k | k
    --> k : u ≤ 64
    · obtain ⟨i, hi, a, b⟩ := cell (x := u) g1 799999 (by simpa [g1]) (by norm_num [g1, k])
      --> i : ℕ;  hi : i < 799999 + 1;  a : g1 i ≤ u;  b : u ≤ g1 (i + 1)
      refine (neg_nonneg.2 ((gs_le F (by simp) a b).trans (F.ft i hi))).trans_eq ?_
      --> ⊢ -gs 1 u = ∑ k ∈ range hn, hc k * hs k * rexp (-u * hs k)
      rw [gs, ← sum_neg_distrib]; /-> ⊢ ∑ x ∈ range (gn 1), -(gc 1 x * rexp (-u * ga 1 x)) = ∑ k ∈ range hn, hc k * hs k * rexp (-u * hs k) -/ exact sum_congr rfl fun g hg => by simp [gc, ga, gn, (mem_range.1 hg).not_ge]
    --> k : 64 ≤ u
    refine (mul_nonneg F.ftail (exp_pos ((64-u)*hs 0)).le).trans ?_
    --> ⊢ (∑ k ∈ range hn, (if k = 0 then hc k else min (hc k) 0) * hs k * rexp (-64 * hs k)) * rexp ((64 - u) * hs 0) ≤ …
    rw [sum_mul]; refine sum_le_sum fun i hi => ?_
    --> i : ℕ;  hi : i ∈ range hn
    --> ⊢ (if i = 0 then hc i else min (hc i) 0) * hs i * rexp (-64 * hs i) * rexp ((64 - u) * hs 0) ≤ hc i * hs i * rexp (-u * hs i)
    obtain ⟨a, b⟩ := F.hs i (mem_range.1 hi)
    --> a : 0 < hs i;  b : hs 0 ≤ hs i
    rw [mul_assoc, ← exp_add]; split_ifs with e
    --> e : i = 0  ⊢ hc i * hs i * rexp (-64 * hs i + (64 - u) * hs 0) ≤ hc i * hs i * rexp (-u * hs i)
    · subst e; /-> hi : 0 ∈ range hn;  a : 0 < hs 0;  b : hs 0 ≤ hs 0  ⊢ hc 0 * hs 0 * rexp (-64 * hs 0 + (64 - u) * hs 0) ≤ hc 0 * hs 0 * rexp (-u * hs 0) -/ exact le_of_eq (by congr 2; /-> ⊢ -64 * hs 0 + (64 - u) * hs 0 = -u * hs 0 -/ ring)
    --> e : ¬i = 0
    --> ⊢ min (hc i) 0 * hs i * rexp (-64 * hs i + (64 - u) * hs 0) ≤ hc i * hs i * rexp (-u * hs i)
    exact (mul_le_mul_of_nonpos_left (exp_le_exp (x := -u*hs i).2 (by nlinarith)) (mul_nonpos_of_nonpos_of_nonneg (min_le_right ..) a.le)).trans (by gcongr; /-> ⊢ min (hc i) 0 ≤ hc i -/ simp)
  --> ⊢ ∑ i, ∑ j, (fun y => ∑ k ∈ range hn, hc k * rexp (-y * (hs k)⁻¹)) (‖x i - x j‖ ^ 2) + ∑ i, ∑ j, (fun y => 13e-4 * rexp (-y * 1.2⁻¹) - tl y) (‖x i - x j‖ ^ 2) = ∑ i, ∑ j, HH (‖x i - x j‖ ^ 2)
  simp only [← sum_add_distrib, HH, ← add_sub_assoc]
  --> ⊢ ∑ x_1, ∑ x_2, (∑ k ∈ range hn, hc k * rexp (-‖x x_1 - x x_2‖ ^ 2 * (hs k)⁻¹) + 13e-4 * rexp (-‖x x_1 - x x_2‖ ^ 2 * 1.2⁻¹) - tl (‖x x_1 - x x_2‖ ^ 2)) = ∑ i, ∑ j, (gs 0 (‖x i - x j‖ ^ 2) - tl (‖x i - x j‖ ^ 2))
  refine sum_congr rfl fun i _ => sum_congr rfl fun j _ => congrArg (·-_) ?_
  --> i : Fin N;  x✝¹ : i ∈ univ;  j : Fin N;  x✝ : j ∈ univ
  --> ⊢ ∑ k ∈ range hn, hc k * rexp (-‖x i - x j‖ ^ 2 * (hs k)⁻¹) + 13e-4 * rexp (-‖x i - x j‖ ^ 2 * 1.2⁻¹) = gs 0 (‖x i - x j‖ ^ 2)
  rw [gs, show gn 0 = hn+1 from rfl, sum_range_succ']; congr 1
  --> ⊢ … = ∑ k ∈ range hn, gc 0 (k + 1) * rexp (-‖x i - x j‖ ^ 2 * ga 0 (k + 1))
  · exact sum_congr rfl fun g hg => by simp [gc, ga, gn, (mem_range.1 hg).not_ge]
  --> ⊢ 13e-4 * rexp (-‖x i - x j‖ ^ 2 * 1.2⁻¹) = gc 0 0 * rexp (-‖x i - x j‖ ^ 2 * ga 0 0)
  · simp [gc, ga, gn]
lemma W_bm : BM fun z : ℂ => pair ‖z‖-HH (‖z‖^2) :=
  (pair_bm measurable_norm norm_nonneg).sub (.sub (.sum fun k h => .mul (.const _) ⟨by fun_prop, 1, fun z => by
    --> ⊢ |(fun z => rexp (-‖z‖ ^ 2 * ga 0 k)) z| ≤ 1
    have := F.ga 0 (by simp) k (mem_range.1 h); simp; positivity⟩) (tl_bm.comp (by fun_prop)))
lemma W_le (r) (h : 0 ≤ r) : sin (cut (r^2))^2*W1 r+cos (cut (r^2))^2*1700+8.0418*(8*r^2*deriv cut (r^2)^2) ≤ pair r-HH (r^2) := by
  have t0 : 0 ≤ tl (r^2) := by unfold tl; /-> ⊢ 0 ≤ if 10000 ≤ r ^ 2 then 12e-9 * (10000 / r ^ 2) ^ 3 else 0 -/ positivity
  rw [(cut_der _).deriv, cut, W1, HH]
  --> ⊢ (sin (π / 2 * (3 * clamp (r ^ 2 - 2.25) ^ 2 - 2 * clamp (r ^ 2 - 2.25) ^ 3)) ^ 2 * if r ≤ 5.7 then max (poly 0 r) (-wc r) else 0) + cos (π / 2 * (3 * clamp (r ^ 2 - 2.25) ^ 2 - 2 * clamp (r ^ 2 - 2.25) ^ 3)) ^ 2 * 1700 + 8.0418 * (8 * r ^ 2 * (3 * π * clamp (r ^ 2 - 2.25) * (1 - clamp (r ^ 2 - 2.25))) ^ 2) ≤ pair r - (gs 0 (r ^ 2) - tl (r ^ 2))
  have G := fun {a b} (p : 0 ≤ a) (u : a ≤ r) (v : r ≤ b) => add_le_add (V_mem p u v).1 (gs_le F (n := 0) (by simp) (pow_le_pow_left₀ p u 2) (pow_le_pow_left₀ h v 2))
  --> G : ∀ {a b : ℝ}, 0 ≤ a → a ≤ r → r ≤ b → Vlo a b + gs 0 (r ^ 2) ≤ pair r + gup 0 (a ^ 2) (b ^ 2 - a ^ 2)
  split_ifs with k
  --> k : r ≤ 5.7  ⊢ … * max (poly 0 r) (-wc r) + … + … ≤ …
  · obtain ⟨i, hi, a, b⟩ := cell (x := r) g3 1424999 (by simpa [g3]) (k.trans (by norm_num [g3]))
    --> i : ℕ;  hi : i < 1424999 + 1;  a : g3 i ≤ r;  b : r ≤ g3 (i + 1)
    have p : 0 ≤ g3 i := by unfold g3; positivity
    refine (ims_le (x := clamp (g3 i^2-2.25)) (y := clamp (g3 (i+1)^2-2.25)) h b (by simp [clamp]) (by unfold clamp; gcongr) (by unfold clamp; gcongr) (by simp [clamp])
      (max_le_max (sub_le_iff_le_add'.1 (le_of_abs_le (pdev_le 0 a b))) (neg_le_neg (wc_anti F b)))).trans ?_
    --> ⊢ Numerics.ims (g3 (i + 1)) (clamp (g3 i ^ 2 - 2.25)) (clamp (g3 (i + 1) ^ 2 - 2.25)) (max (poly 0 (g3 i) + pdev 0 (g3 i) (g3 (i + 1) - g3 i)) (-wc (g3 (i + 1)))) ≤ …
    have := F.near i hi
    --> this : near (g3 i) (g3 (i + 1)) ≤ 0
    rw [near] at this; /-> this : Numerics.ims (g3 (i + 1)) (clamp (g3 i ^ 2 - 2.25)) (clamp (g3 (i + 1) ^ 2 - 2.25)) (max (poly 0 (g3 i) + pdev 0 (g3 i) (g3 (i + 1) - g3 i)) (-wc (g3 (i + 1)))) + gup 0 (g3 i ^ 2) (g3 (i + 1) ^ 2 - g3 i ^ 2) - Vlo (g3 i) (g3 (i + 1)) ≤ 0 -/ linarith only [this, G p a b, t0]
  --> k : ¬r ≤ 5.7
  --> ⊢ sin (π / 2 * (3 * clamp (r ^ 2 - 2.25) ^ 2 - 2 * clamp (r ^ 2 - 2.25) ^ 3)) ^ 2 * 0 + cos (π / 2 * (3 * clamp (r ^ 2 - 2.25) ^ 2 - 2 * clamp (r ^ 2 - 2.25) ^ 3)) ^ 2 * 1700 + 8.0418 * (8 * r ^ 2 * (3 * π * clamp (r ^ 2 - 2.25) * (1 - clamp (r ^ 2 - 2.25))) ^ 2) ≤ pair r - (gs 0 (r ^ 2) - tl (r ^ 2))
  rw [show clamp (r^2-2.25) = 1 from min_eq_left (le_max_of_le_left (by nlinarith))]
  --> ⊢ sin (π / 2 * (3 * 1 ^ 2 - 2 * 1 ^ 3)) ^ 2 * 0 + cos (π / 2 * (3 * 1 ^ 2 - 2 * 1 ^ 3)) ^ 2 * 1700 + 8.0418 * (8 * r ^ 2 * (3 * π * 1 * (1 - 1)) ^ 2) ≤ …
  norm_num
  --> ⊢ gs 0 (r ^ 2) ≤ pair r + tl (r ^ 2)
  rcases le_total r 100 with l | l
  --> l : r ≤ 100
  · obtain ⟨i, hi, a, b⟩ := cell (x := r) g2 455999 (by simpa [g2] using le_of_not_ge k) (l.trans (by norm_num [g2]))
    --> i : ℕ;  hi : i < 455999 + 1;  a : g2 i ≤ r;  b : r ≤ g2 (i + 1)
    linarith only [F.mid i hi, G (by unfold g2; positivity) a b, t0]
  --> l : 100 ≤ r
  have y0 : 10000 ≤ r^2 := by nlinarith
  have p := pair_far l
  --> p : -(105e-10 * (10000 / r ^ 2) ^ 3) ≤ pair r
  generalize r^2 = y at p y0
  --> y : ℝ;  p : -(105e-10 * (10000 / y) ^ 3) ≤ pair r;  y0 : 10000 ≤ y  ⊢ gs 0 y ≤ pair r + tl y
  suffices gs 0 y ≤ 0.0000000015*(10000/y)^3 by rw [tl, if_pos y0]; /-> this : gs 0 y ≤ 15e-10 * (10000 / y) ^ 3  ⊢ gs 0 y ≤ pair r + 12e-9 * (10000 / y) ^ 3 -/ linarith only [p, this]
  refine le_trans ?_ (mul_le_mul_of_nonneg_right F.far (by positivity))
  --> ⊢ gs 0 y ≤ (∑ k ∈ range (gn 0), max (gc 0 k) 0 * rexp (-10000 * ga 0 k)) * (10000 / y) ^ 3
  rw [sum_mul]; refine sum_le_sum fun i hi => ?_
  --> i : ℕ;  hi : i ∈ range (gn 0)
  --> ⊢ gc 0 i * rexp (-y * ga 0 i) ≤ max (gc 0 i) 0 * rexp (-10000 * ga 0 i) * (10000 / y) ^ 3
  rw [mul_assoc]; gcongr; /-> ⊢ gc 0 i ≤ max (gc 0 i) 0 -/ simp
  --> ⊢ rexp (-y * ga 0 i) ≤ rexp (-10000 * ga 0 i) * (10000 / y) ^ 3
  calc _ ≤ exp (-10000*ga 0 i)*(exp (y/10000-1))⁻¹^3 := by
        rw [← exp_neg, ← exp_nat_mul, ← exp_add, exp_le_exp]; push_cast; /-> ⊢ -y * ga 0 i ≤ -10000 * ga 0 i + 3 * -(y / 10000 - 1) -/ nlinarith only [y0, F.ga0 i (mem_range.1 hi)]
    _ ≤ _ := by rw [← inv_div y]; gcongr; /-> ⊢ y / 10000 ≤ rexp (y / 10000 - 1) -/ linarith [add_one_le_exp (y/10000-1)]
lemma f_pos (r) (h : 1.5 ≤ r) (k : r ≤ 2*Rc) : 0 ≤ poly 1 r := by
  obtain ⟨i, hi, a, b⟩ := cell (x := r) g4 399999 (le_trans (by norm_num [g4]) h) (k.trans (by norm_num [g4, Rc]))
  --> i : ℕ;  hi : i < 399999 + 1;  a : g4 i ≤ r;  b : r ≤ g4 (i + 1)
  linarith [F.fpos i hi, neg_le_of_abs_le (pdev_le 1 a b)]
end He
end

/-! ## The spline field -/
noncomputable section
open MeasureTheory Real Finset Filter Topology
namespace He
open Numerics
def Bd (d : ℕ) (x : ℝ) : ℝ := (1+2*d)/6*(rp (3-d) (x+3)-4*rp (3-d) (x+2)+6*rp (3-d) (x+1)-4*rp (3-d) (x+0)+rp (3-d) (x+ -1))
lemma Bd_der (x) : HasDerivAt (Bd 0) (Bd 1 x) x := by
  have d := fun c => (rp_der 1 _).comp_add_const x c
  --> d : ∀ (c : ℝ), HasDerivAt (fun x => rp (1 + 2) (x + c)) ((↑1 + 2) * rp (1 + 1) (x + c)) x
  exact ((((((d 3).sub ((d 2).const_mul 4)).add ((d 1).const_mul 6)).sub ((d 0).const_mul 4)).add (d (-1))).const_mul _).congr_deriv (by norm_num [Bd]; /-> ⊢ 1 / 6 * (3 * rp 2 (x + 3) - 4 * (3 * rp 2 (x + 2)) + 6 * (3 * rp 2 (x + 1)) - 4 * (3 * rp 2 x) + 3 * rp 2 (x + -1)) = 1 / 2 * (rp 2 (x + 3) - 4 * rp 2 (x + 2) + 6 * rp 2 (x + 1) - 4 * rp 2 x + rp 2 (x + -1)) -/ ring)
@[fun_prop] lemma Bd_cd : ContDiff ℝ 1 (Bd 0) := cd1 Bd_der (by unfold Bd rp; /-> ⊢ Continuous fun x => (1 + 2 * ↑1) / 6 * (max (x + 3) 0 ^ (3 - 1) - 4 * max (x + 2) 0 ^ (3 - 1) + 6 * max (x + 1) 0 ^ (3 - 1) - 4 * max (x + 0) 0 ^ (3 - 1) + max (x + -1) 0 ^ (3 - 1)) -/ fun_prop)
lemma rp_pos {n x} (h : 0 ≤ x) : rp n x = x^n := by rw [rp, max_eq_left h]
lemma rp_neg {n x} (h : x ≤ 0) : rp n x = 0^n := by rw [rp, max_eq_right h]
macro "rps" : tactic => `(tactic| (unfold Bd; iterate 5 first | (rw [rp_pos]; swap; linarith) | (rw [rp_neg]; swap; linarith)))
lemma Bd_zero {d x} (hd : d < 2) (h : x ≤ -3 ∨ 1 ≤ x) : Bd d x = 0 := by
  rcases h with h | h <;> interval_cases d <;> rps <;> norm_num <;> ring
lemma Bd_loc {d x} {i : ℕ} (hd : d < 2) (hi : i < 4) (h : 0 ≤ x) (k : x ≤ 1) : Bd d (x-i) = bw d (x-1/2) i := by
  interval_cases d <;> interval_cases i <;> push_cast <;> rps <;> norm_num [bw, sum_range_succ, bmd, bm] <;> ring
def sp (d n : ℕ) (c : ℕ → ℝ) (x : ℝ) : ℝ := ∑ i ∈ range n, Bd d (x-i)*c i
lemma sp_loc {d n m : ℕ} {x : ℝ} (hd : d < 2) (hm : m+4 ≤ n) (h : m ≤ x ∧ x ≤ m+1) (c) : sp d n c x = ∑ i ∈ range 4, bw d (x-m-1/2) i*c (m+i) := by
  rw [sp, ← sum_subset (s₁ := Ico m (m+4)) (by grind), sum_Ico_eq_sum_range, Nat.add_sub_cancel_left]
  --> ⊢ ∑ k ∈ range 4, Bd d (x - ↑(m + k)) * c (m + k) = ∑ i ∈ range 4, bw d (x - ↑m - 1 / 2) i * c (m + i)
  · exact sum_congr rfl fun i hi => by rw [Nat.cast_add, ← sub_sub, Bd_loc hd (mem_range.1 hi)] <;> linarith [h.1, h.2]
  --> ⊢ ∀ x_1 ∈ range n, x_1 ∉ Ico m (m + 4) → Bd d (x - ↑x_1) * c x_1 = 0
  intro i _ hi
  --> i : ℕ;  a✝ : i ∈ range n;  hi : i ∉ Ico m (m + 4)  ⊢ Bd d (x - ↑i) * c i = 0
  have : m+4 ≤ i ∨ i+1 ≤ m := by rw [mem_Ico] at hi; /-> hi : ¬(m ≤ i ∧ i < m + 4) -/ omega
  rify at this
  --> this : ↑m + 4 ≤ ↑i ∨ ↑i + 1 ≤ ↑m
  rw [Bd_zero hd (this.imp (by intro; linarith [h.2]) (by intro; linarith [h.1])), zero_mul]
lemma bez (x : ℝ) (c : ℕ → ℝ) : ∑ i ∈ range 4, bw 0 (x-1/2) i*c i = (1-x)^3/6*(c 0+4*c 1+c 2)+x*(1-x)^2/2*(4*c 1+2*c 2)+x^2*(1-x)/2*(2*c 1+4*c 2)+x^3/6*(c 1+4*c 2+c 3) := by
  norm_num [bw, sum_range_succ, bmd, bm]; /-> ⊢ (1 / 48 + -(1 / 8 * (x - 1 / 2)) + 1 / 4 * (x - 1 / 2) ^ 2 + -(1 / 6 * (x - 1 / 2) ^ 3)) * c 0 + (23 / 48 + -(5 / 8 * (x - 1 / 2)) + -(1 / 4 * (x - 1 / 2) ^ 2) + 1 / 2 * (x - 1 / 2) ^ 3) * c 1 + (23 / 48 + 5 / 8 * (x - 1 / 2) + -(1 / 4 * (x - 1 / 2) ^ 2) + -(1 / 2 * (x - 1 / 2) ^ 3)) * c 2 + (1 / 48 + 1 / 8 * (x - 1 / 2) + 1 / 4 * (x - 1 / 2) ^ 2 + 1 / 6 * (x - 1 / 2) ^ 3) * c 3 = … -/ ring
lemma ucell {x : ℝ} (n : ℕ) (h : 0 ≤ x) (k : x ≤ n+1) : ∃ m : ℕ, m ≤ n ∧ m ≤ x ∧ x ≤ m+1 := by
  obtain ⟨_, _, m, a, b⟩ := round1 n h k
  --> w✝¹ : Prob (Fin 2);  w✝ : Fin 2 → ℕ;  m : ℕ;  a : m ≤ n;  b : Rnd w✝¹ w✝ x m
  exact ⟨m, a, b.memx⟩
lemma Bd_pos (x) : 0 ≤ Bd 0 x := by
  by_cases! h : x ≤ -3 ∨ 1 ≤ x
  --> h : x ≤ -3 ∨ 1 ≤ x
  · rw [Bd_zero two_pos h]
  --> h : -3 < x ∧ x < 1
  obtain ⟨m, a, b, c⟩ := ucell (x := 1-x) 3 (by linarith [h.2]) (by push_cast; /-> ⊢ 1 - x ≤ 3 + 1 -/ linarith [h.1])
  --> m : ℕ;  a : m ≤ 3;  b : ↑m ≤ 1 - x;  c : 1 - x ≤ ↑m + 1
  have p : 0 ≤ x+m := by linarith
  have q : 0 ≤ 1-(x+m) := by linarith
  have := bez (x+m) fun i => if i = m then 1 else 0
  conv_lhs at this => simp only [mul_boole, sum_ite_eq', mem_range, Nat.lt_succ_of_le a, if_true]
  rw [← add_sub_cancel_right x m, Bd_loc two_pos (by omega) p (by linarith), this]; /-> ⊢ 0 ≤ (1 - (x + ↑m)) ^ 3 / 6 * (((if 0 = m then 1 else 0) + 4 * if 1 = m then 1 else 0) + if 2 = m then 1 else 0) + (x + ↑m) * (1 - (x + ↑m)) ^ 2 / 2 * ((4 * if 1 = m then 1 else 0) + 2 * if 2 = m then 1 else 0) + (x + ↑m) ^ 2 * (1 - (x + ↑m)) / 2 * ((2 * if 1 = m then 1 else 0) + 4 * if 2 = m then 1 else 0) + (x + ↑m) ^ 3 / 6 * (((if 1 = m then 1 else 0) + 4 * if 2 = m then 1 else 0) + if 3 = m then 1 else 0) -/ positivity
lemma Bd_sum {x : ℝ} (h : 0 ≤ x) (k : x ≤ 30) : ∑ i ∈ range 33, Bd 0 (x-i) = 1 := by
  obtain ⟨m, a, b⟩ := ucell 29 h (by push_cast; /-> ⊢ x ≤ 29 + 1 -/ linarith)
  --> m : ℕ;  a : m ≤ 29;  b : ↑m ≤ x ∧ x ≤ ↑m + 1
  have := sp_loc (n := 33) two_pos (by omega) b fun _ => 1
  --> this : sp 0 33 (fun x => 1) x = ∑ i ∈ range 4, bw 0 (x - ↑m - 1 / 2) i * 1
  rw [bez _ fun _ => 1] at this
  --> this : sp 0 33 (fun x => 1) x = (1 - (x - ↑m)) ^ 3 / 6 * (1 + 4 * 1 + 1) + (x - ↑m) * (1 - (x - ↑m)) ^ 2 / 2 * (4 * 1 + 2 * 1) + (x - ↑m) ^ 2 * (1 - (x - ↑m)) / 2 * (2 * 1 + 4 * 1) + (x - ↑m) ^ 3 / 6 * (1 + 4 * 1 + 1)
  simp only [sp, mul_one] at this; /-> this : ∑ x_1 ∈ range 33, Bd 0 (x - ↑x_1) = (1 - (x - ↑m)) ^ 3 / 6 * (1 + 4 + 1) + (x - ↑m) * (1 - (x - ↑m)) ^ 2 / 2 * (4 + 2) + (x - ↑m) ^ 2 * (1 - (x - ↑m)) / 2 * (2 + 4) + (x - ↑m) ^ 3 / 6 * (1 + 4 + 1) -/ linarith
def SP (q : ℕ) (x y z : ℝ) : ℝ := sp (q2 q) 33 (fun J => sp (q1 q) 33 (fun I => sp (q0 q) 15 (fun l => cq q l I J) x) y) z
def SQ (q : ℕ) (p : ℝ × ℝ × ℝ) : ℝ := SP q (40/7*(p.1-0.75)) (30/π*(p.2.1+π/2)) (30/π*(p.2.2+π/2))
lemma SQ_der (p v) : fderiv ℝ (SQ 0) p v = v.1*SQ 2 p+v.2.1*SQ 3 p+v.2.2*SQ 4 p ∧ fderiv ℝ (SQ 1) p (0,1,1) = SQ 5 p+SQ 6 p := by
  have i := hasFDerivAt_id (𝕜 := ℝ) p
  --> i : HasFDerivAt id (ContinuousLinearMap.id ℝ (ℝ × ℝ × ℝ)) p
  have B := fun {f : ℝ × ℝ × ℝ → ℝ} {f' : _ →L[ℝ] _} (h : HasFDerivAt f f' p) (c) (n : ℕ) => (Bd_der _).comp_hasFDerivAt p ((h.const_mul c).sub_const (n:ℝ))
  --> B : ∀ {f : ℝ × ℝ × ℝ → ℝ} {f' : ℝ × ℝ × ℝ →L[ℝ] ℝ}, HasFDerivAt f f' p → ∀ (c : ℝ) (n : ℕ), HasFDerivAt (Bd 0 ∘ fun x => c * f x - ↑n) (Bd 1 (c * f p - ↑n) • c • f') p
  have D := fun q => HasFDerivAt.fun_sum (u := range 33) fun J _ => (B (i.snd.snd.add_const (π/2)) (30/π) J).fun_mul
    (HasFDerivAt.fun_sum (u := range 33) fun I _ => (B (i.snd.fst.add_const (π/2)) (30/π) I).fun_mul
    (HasFDerivAt.fun_sum (u := range 15) fun l _ => (B (i.fst.sub_const 0.75) (40/7) l).mul_const (cq q l I J)))
  rw [HasFDerivAt.fderiv (f := SQ 0) (D 0), HasFDerivAt.fderiv (f := SQ 1) (D 1)]
  clear D B i
  constructor <;> simp [SQ, SP, sp, q0, q1, q2, cq, -one_div] <;> simp only [mul_sum, sum_mul, mul_add, ← sum_add_distrib] <;>
    exact sum_congr rfl fun _ _ => sum_congr rfl fun _ _ => sum_congr rfl fun _ _ => by ring
lemma subadd (s : Finset ℕ) (a b c : ℕ → ℝ) (g : ℕ → ℕ → ℝ) (ha : ∑ i ∈ s, a i = 1) (hb : ∑ i ∈ s, b i = 1) (hc : ∑ i ∈ s, c i = 1)
    (h : ∀ k ∈ s, ∀ j ∈ s, ∀ i ∈ s, c k*(b j*(a i*g i k)) ≤ c k*(b j*(a i*(g i j+g j k)))) :
    ∑ k ∈ s, c k*∑ i ∈ s, a i*g i k ≤ ∑ k ∈ s, b k*∑ i ∈ s, a i*g i k+∑ k ∈ s, c k*∑ i ∈ s, b i*g i k := by
  simpa only [mul_add, sum_add_distrib, ← mul_sum, ← sum_mul, ha, hb, hc, one_mul] using sum_le_sum fun k hk => sum_le_sum fun j hj => sum_le_sum (h k hk j hj)
lemma Ok.arc {R a} (h : Ok R a) : 1.5 ≤ 2*R*(a+π/2) ∧ 1.5 ≤ 2*R*(π/2-a) := by
  have u := sin_le (x := a+π/2) (by linarith [h.1]); have v := sin_le (x := π/2-a) (by linarith [h.2.1])
  --> u : sin (a + π / 2) ≤ a + π / 2;  v : sin (π / 2 - a) ≤ π / 2 - a
  rw [sin_add_pi_div_two] at u; rw [sin_pi_div_two_sub] at v
  --> u : cos a ≤ a + π / 2;  v : cos a ≤ π / 2 - a
  have := h.pos
  --> this : 0 < R
  constructor <;> refine h.2.2.trans ?_ <;> gcongr 2*R*?_
lemma SQ_flip (F : Facts) (R a b c) (hR : R ≤ Rc) (oa : Ok R a) (_ : Ok R b) (oc : Ok R c) (ab : 1.5 ≤ 2*R*(b-a)) (bc : 1.5 ≤ 2*R*(c-b)) :
    SQ 0 (R,a,c) ≤ SQ 0 (R,a,b)+SQ 0 (R,b,c) := by
  rw [Rc] at hR
  --> hR : R ≤ 2.85
  obtain ⟨L, hL, m⟩ := ucell (x := 40/7*(R-0.75)) 11 (by nlinarith only [oa.pos, oa.2.2, cos_le_one a]) (by push_cast; /-> ⊢ 40 / 7 * (R - 0.75) ≤ 11 + 1 -/ linarith)
  --> L : ℕ;  hL : L ≤ 11;  m : ↑L ≤ 40 / 7 * (R - 0.75) ∧ 40 / 7 * (R - 0.75) ≤ ↑L + 1
  have A0 : 0 < Am L := by unfold Am; /-> ⊢ 0 < 22.5 / (π * (0.925 + 0.175 * ↑L)) -/ positivity
  have A : ∀ {t}, 1.5 ≤ 2*R*t → Am L ≤ 30/π*t := fun {t} h => by
    --> t : ℝ;  h : 1.5 ≤ 2 * R * t  ⊢ Am L ≤ 30 / π * t
    have : 0 ≤ t := by nlinarith only [h, oa.pos]
    unfold Am; field_simp; /-> ⊢ 22.5 ≤ (0.925 + 0.175 * ↑L) * 30 * t -/ nlinarith only [h, this, m.2]
  have h1 := A oa.arc.1
  --> h1 : Am L ≤ 30 / π * (a + π / 2)
  have h2 : Am L ≤ 30/π*(b+π/2)-30/π*(a+π/2) := by linarith [A ab]
  have h3 : Am L ≤ 30/π*(c+π/2)-30/π*(b+π/2) := by linarith [A bc]
  have h4 : Am L ≤ 30-30/π*(c+π/2) := (A oc.arc.2).trans_eq (by field_simp; /-> ⊢ π - 2 * c = π * 2 - (2 * c + π) -/ ring)
  simp only [SQ]
  --> ⊢ SP 0 (40 / 7 * (R - 0.75)) (30 / π * (a + π / 2)) (30 / π * (c + π / 2)) ≤ SP 0 (40 / 7 * (R - 0.75)) (30 / π * (a + π / 2)) (30 / π * (b + π / 2)) + SP 0 (40 / 7 * (R - 0.75)) (30 / π * (b + π / 2)) (30 / π * (c + π / 2))
  generalize 30/π*(a+π/2) = x, 30/π*(b+π/2) = y, 30/π*(c+π/2) = z, 40/7*(R-0.75) = r at *
  --> x y z r : ℝ;  m : ↑L ≤ r ∧ r ≤ ↑L + 1;  h1 : Am L ≤ x;  h2 : Am L ≤ y - x;  h3 : Am L ≤ z - y
  --> h4 : Am L ≤ 30 - z  ⊢ SP 0 r x z ≤ SP 0 r x y + SP 0 r y z
  clear * - F hL m A0 h1 h2 h3 h4
  refine subadd _ _ _ _ (fun I J => sp 0 15 (fun l => cq 0 l I J) r) (Bd_sum (x := x) (by linarith) (by linarith)) (Bd_sum (x := y) (by linarith) (by linarith)) (Bd_sum (x := z) (by linarith) (by linarith)) fun k hk j hj i hi => ?_
  --> k : ℕ;  hk : k ∈ range 33;  j : ℕ;  hj : j ∈ range 33;  i : ℕ;  hi : i ∈ range 33
  --> ⊢ Bd 0 (z - ↑k) * (Bd 0 (y - ↑j) * (Bd 0 (x - ↑i) * sp 0 15 (fun l => cq 0 l i k) r)) ≤ Bd 0 (z - ↑k) * (Bd 0 (y - ↑j) * (Bd 0 (x - ↑i) * (sp 0 15 (fun l => cq 0 l i j) r + sp 0 15 (fun l => cq 0 l j k) r)))
  by_cases! u : x-i ≤ -3 ∨ 1 ≤ x-i
  --> u : x - ↑i ≤ -3 ∨ 1 ≤ x - ↑i
  · simp [Bd_zero two_pos u]
  --> u : -3 < x - ↑i ∧ x - ↑i < 1
  by_cases! v : y-j ≤ -3 ∨ 1 ≤ y-j
  --> v : y - ↑j ≤ -3 ∨ 1 ≤ y - ↑j
  · simp [Bd_zero two_pos v]
  --> v : -3 < y - ↑j ∧ y - ↑j < 1
  by_cases! w : z-k ≤ -3 ∨ 1 ≤ z-k
  --> w : z - ↑k ≤ -3 ∨ 1 ≤ z - ↑k
  · simp [Bd_zero two_pos w]
  --> w : -3 < z - ↑k ∧ z - ↑k < 1
  iterate 3 refine mul_le_mul_of_nonneg_left ?_ (Bd_pos _)
  --> ⊢ sp 0 15 (fun l => cq 0 l i k) r ≤ sp 0 15 (fun l => cq 0 l i j) r + sp 0 15 (fun l => cq 0 l j k) r
  have f := fun p hp => (F.flip L (by omega) p hp i (mem_range.1 hi) j (mem_range.1 hj) k (mem_range.1 hk)).neg_resolve_left (by cases u; cases v; cases w; /-> p : ℕ;  hp : p < 4;  left✝² : -3 < x - ↑i;  right✝² : x - ↑i < 1;  left✝¹ : -3 < y - ↑j;  right✝¹ : y - ↑j < 1;  left✝ : -3 < z - ↑k;  right✝ : z - ↑k < 1  ⊢ Am L < ↑i + 1 ∧ Am L < ↑j + 4 - ↑i ∧ Am L < ↑k + 4 - ↑j ∧ ↑k + Am L < 33 ∧ 2 * Am L < ↑k + 4 - ↑i ∧ 2 * Am L < ↑j + 1 ∧ ↑j + 2 * Am L < 33 ∧ 4 * Am L ≤ 30 -/ and_intros <;> linarith)
  --> f : ∀ p < 4, BZ L p i k ≤ BZ L p i j + BZ L p j k
  have e : ∀ i j, sp 0 15 (fun l => cq 0 l i j) r = (1-(r-L))^3/6*BZ L 0 i j+(r-L)*(1-(r-L))^2/2*BZ L 1 i j+(r-L)^2*(1-(r-L))/2*BZ L 2 i j+(r-L)^3/6*BZ L 3 i j := fun i j => by
    --> hj : j✝ ∈ range 33;  hi : i✝ ∈ range 33;  u : -3 < x - ↑i✝ ∧ x - ↑i✝ < 1
    --> v : -3 < y - ↑j✝ ∧ y - ↑j✝ < 1;  f : ∀ p < 4, BZ L p i✝ k ≤ BZ L p i✝ j✝ + BZ L p j✝ k
    --> ⊢ sp 0 15 (fun l => cq 0 l i j) r = (1 - (r - ↑L)) ^ 3 / 6 * BZ L 0 i j + (r - ↑L) * (1 - (r - ↑L)) ^ 2 / 2 * BZ L 1 i j + (r - ↑L) ^ 2 * (1 - (r - ↑L)) / 2 * BZ L 2 i j + (r - ↑L) ^ 3 / 6 * BZ L 3 i j
    rw [sp_loc two_pos (by omega) m, bez]; /-> ⊢ (1 - (r - ↑L)) ^ 3 / 6 * (cq 0 (L + 0) i j + 4 * cq 0 (L + 1) i j + cq 0 (L + 2) i j) + (r - ↑L) * (1 - (r - ↑L)) ^ 2 / 2 * (4 * cq 0 (L + 1) i j + 2 * cq 0 (L + 2) i j) + (r - ↑L) ^ 2 * (1 - (r - ↑L)) / 2 * (2 * cq 0 (L + 1) i j + 4 * cq 0 (L + 2) i j) + (r - ↑L) ^ 3 / 6 * (cq 0 (L + 1) i j + 4 * cq 0 (L + 2) i j + cq 0 (L + 3) i j) = … -/ simp [BZ, cq]
  have p : 0 ≤ r-L := by linarith [m.1]
  have q : 0 ≤ 1-(r-L) := by linarith [m.2]
  rw [e, e, e]; grw [f 0 (by simp), f 1 (by simp), f 2 (by simp), f 3 (by simp)]; linarith only []
def Ph (k : ℕ) (r α : ℝ) : ℝ := ∑ m ∈ range 3, poly (4+3*k+m) r*sin ((m+1)*α)
def dat (F : Facts) : Dat where
  g := SQ 0
  τ := SQ 1
  f := poly 1
  cg := by unfold SQ SP sp; rw [show q0 0 = 0 from rfl, show q1 0 = 0 from rfl, show q2 0 = 0 from rfl]; /-> ⊢ ContDiff ℝ 1 fun p => ∑ i ∈ range 33, Bd 0 (30 / π * (p.2.2 + π / 2) - ↑i) * (fun J => ∑ i ∈ range 33, Bd 0 (30 / π * (p.2.1 + π / 2) - ↑i) * (fun I => ∑ i ∈ range 15, Bd 0 (40 / 7 * (p.1 - 0.75) - ↑i) * (fun l => cq 0 l I J) i) i) i -/ fun_prop
  cτ := by unfold SQ SP sp; rw [show q0 1 = 0 from rfl, show q1 1 = 0 from rfl, show q2 1 = 0 from rfl]; /-> ⊢ ContDiff ℝ 1 fun p => ∑ i ∈ range 33, Bd 0 (30 / π * (p.2.2 + π / 2) - ↑i) * (fun J => ∑ i ∈ range 33, Bd 0 (30 / π * (p.2.1 + π / 2) - ↑i) * (fun I => ∑ i ∈ range 15, Bd 0 (40 / 7 * (p.1 - 0.75) - ↑i) * (fun l => cq 1 l I J) i) i) i -/ fun_prop
  cf := poly_cd 1
  top z h := by
    --> ⊢ SQ 0 z = 0 ∧ SQ 1 z = 0
    have : ∀ c, sp 0 15 c (40/7*(z.1-0.75)) = 0 := fun c => sum_eq_zero fun i hi => by
      --> c : ℕ → ℝ;  i : ℕ;  hi : i ∈ range 15  ⊢ Bd 0 (40 / 7 * (z.1 - 0.75) - ↑i) * c i = 0
      rw [mem_range] at hi; rify at hi; /-> hi : ↑i < 15 -/ rw [Bd_zero two_pos (.inr (by linarith)), zero_mul]
    simp only [SQ, SP, show q0 0 = 0 from rfl, show q0 1 = 0 from rfl, this]; /-> ⊢ sp (q2 0) 33 (fun J => sp (q1 0) 33 (fun I => 0) (30 / π * (z.2.1 + π / 2))) (30 / π * (z.2.2 + π / 2)) = 0 ∧ sp (q2 1) 33 (fun J => sp (q1 1) 33 (fun I => 0) (30 / π * (z.2.1 + π / 2))) (30 / π * (z.2.2 + π / 2)) = 0 -/ simp [sp]
  rim a b := by
    --> ⊢ SQ 0 (Rc, a, b) = 0
    rw [SQ, SP, sp]; refine sum_eq_zero fun j hj => mul_eq_zero_of_right _ ?_
    --> j : ℕ;  hj : j ∈ range 33
    --> ⊢ sp (q1 0) 33 (fun I => sp (q0 0) 15 (fun l => cq 0 l I j) (40 / 7 * ((Rc, a, b).1 - 0.75))) (30 / π * ((Rc, a, b).2.1 + π / 2)) = 0
    rw [sp]; refine sum_eq_zero fun i hi => mul_eq_zero_of_right _ ?_
    --> i : ℕ;  hi : i ∈ range 33  ⊢ sp (q0 0) 15 (fun l => cq 0 l i j) (40 / 7 * ((Rc, a, b).1 - 0.75)) = 0
    refine (sp_loc (m := 11) two_pos le_rfl (by norm_num [Rc]) _).trans ?_
    --> ⊢ ∑ i_1 ∈ range 4, bw 0 (40 / 7 * ((Rc, a, b).1 - 0.75) - ↑11 - 1 / 2) i_1 * cq 0 (11 + i_1) i j = 0
    have := F.rim i (mem_range.1 hi) j (mem_range.1 hj)
    --> this : BZ 11 3 i j = 0
    rw [bez]; norm_num [BZ, Rc, cq] at this ⊢; /-> this : cf 0 12 i j + 4 * cf 0 13 i j + cf 0 14 i j = 0  ⊢ cf 0 12 i j + 4 * cf 0 13 i j + cf 0 14 i j = 0 -/ exact this
  fpos := f_pos F
  flip := SQ_flip F
  Sh := Shr
  w := wc
  Wp := poly 0
  P := Pr
  μ := mu
  ns := ns
  s0 := s0
  s1 := s1
  s2 := s2
  eps := eps
  Φ := Ph
variable {Ω : Type} [Fintype Ω] {P : Prob Ω} {L I J : Ω → ℕ} {x y z : ℝ} {l n m : ℕ}
lemma q_lt (q) : q0 q < 2 ∧ q1 q < 2 ∧ q2 q < 2 := by unfold q0 q1 q2; /-> ⊢ (if q = 2 then 1 else 0) < 2 ∧ (if q = 3 ∨ q = 5 then 1 else 0) < 2 ∧ (if q = 4 ∨ q = 6 then 1 else 0) < 2 -/ grind
lemma SP_loc (q) (hl : l ≤ 11) (hn : n ≤ 29) (hm : m ≤ 29) (a : l ≤ x ∧ x ≤ l+1) (b : n ≤ y ∧ y ≤ n+1) (c : m ≤ z ∧ z ≤ m+1) :
    SP q x y z = ∑ k ∈ range 4, bw (q2 q) (z-m-1/2) k*∑ j ∈ range 4, bw (q1 q) (y-n-1/2) j*∑ i ∈ range 4, bw (q0 q) (x-l-1/2) i*cq q (l+i) (n+j) (m+k) := by
  simp only [SP, sp_loc (n := 15) (q_lt q).1 (by omega) a, sp_loc (n := 33) (q_lt q).2.1 (by omega) b, sp_loc (n := 33) (q_lt q).2.2 (by omega) c]
lemma div_mem {i n : ℕ} (K : ℕ) (p : 0 < K) (h : n*K ≤ i ∧ i ≤ (n+1)*K) : (n:ℝ) ≤ i/K ∧ (i/K:ℝ) ≤ n+1 := by
  rw [le_div_iff₀ (by positivity), div_le_iff₀ (by positivity)]; /-> ⊢ ↑n * ↑K ≤ ↑i ∧ ↑i ≤ (↑n + 1) * ↑K -/ exact_mod_cast h
lemma Lc_eq (q) (a : l ≤ 192) (b : n ≤ 1080) (c : m ≤ 1080) : Lc l q n m = SP q (l/16) (n/36) (m/36) :=
  (SP_loc q (min_le_right (l/16) _) (min_le_right (n/36) _) (min_le_right (m/36) _) (div_mem 16 (by simp) (by omega)) (div_mem 36 (by simp) (by omega)) (div_mem 36 (by simp) (by omega))).symm
lemma SP_poly (q) (hl : l ≤ 11) (hn : n ≤ 29) (hm : m ≤ 29) (a : l ≤ x ∧ x ≤ l+1) (b : n ≤ y ∧ y ≤ n+1) (c : m ≤ z ∧ z ≤ m+1) :
    SP q x y z = ∑ s ∈ range 4, ∑ p ∈ range 4, ∑ r ∈ range 4, PC q l n m s p r*((z-m-1/2)^s*((y-n-1/2)^p*(x-l-1/2)^r)) := by
  rw [SP_loc q hl hn hm a b c]
  --> ⊢ ∑ k ∈ range 4, bw (q2 q) (z - ↑m - 1 / 2) k * ∑ j ∈ range 4, bw (q1 q) (y - ↑n - 1 / 2) j * ∑ i ∈ range 4, bw (q0 q) (x - ↑l - 1 / 2) i * cq q (l + i) (n + j) (m + k) = …
  generalize z-m-1/2 = u, y-n-1/2 = v, x-l-1/2 = w
  --> u v w : ℝ
  --> ⊢ ∑ k ∈ range 4, bw (q2 q) u k * ∑ j ∈ range 4, bw (q1 q) v j * ∑ i ∈ range 4, bw (q0 q) w i * cq q (l + i) (n + j) (m + k) = ∑ s ∈ range 4, ∑ p ∈ range 4, ∑ r ∈ range 4, PC q l n m s p r * (u ^ s * (v ^ p * w ^ r))
  simp only [PC, PB, PA, mul_sum]; simp only [bw, sum_mul]; simp only [mul_sum]
  simp only [sum_range, ← Fintype.sum_prod_type']
  --> ⊢ ∑ x, bmd (q2 q) ↑x.1 ↑x.2.2.2.1 * u ^ ↑x.2.2.2.1 * (bmd (q1 q) ↑x.2.1 ↑x.2.2.2.2.1 * v ^ ↑x.2.2.2.2.1 * (bmd (q0 q) ↑x.2.2.1 ↑x.2.2.2.2.2 * w ^ ↑x.2.2.2.2.2 * cq q (l + ↑x.2.2.1) (n + ↑x.2.1) (m + ↑x.1))) = ∑ x, bmd (q0 q) ↑x.2.2.2.1 ↑x.2.2.1 * (bmd (q1 q) ↑x.2.2.2.2.1 ↑x.2.1 * (bmd (q2 q) ↑x.2.2.2.2.2 ↑x.1 * cq q (l + ↑x.2.2.2.1) (n + ↑x.2.2.2.2.1) (m + ↑x.2.2.2.2.2))) * (u ^ ↑x.1 * (v ^ ↑x.2.1 * w ^ ↑x.2.2.1))
  exact Fintype.sum_equiv ⟨fun ⟨a, b, c, d, e, f⟩ => ⟨d, e, f, c, b, a⟩, fun ⟨d, e, f, c, b, a⟩ => ⟨a, b, c, d, e, f⟩, fun _ => rfl, fun _ => rfl⟩ _ _ fun _ => by simp only [Equiv.coe_fn_mk]; /-> x✝ : Fin 4 × Fin 4 × Fin 4 × Fin 4 × Fin 4 × Fin 4  ⊢ (long) -/ ring
lemma Rnd.macro (r : Rnd P I x n) (K : ℕ) (p : 0 < K) : ((n/K:ℕ) ≤ x/K ∧ x/K ≤ (n/K:ℕ)+1) ∧ ∀ ω, (n/K:ℕ) ≤ (I ω/K:ℝ) ∧ (I ω/K:ℝ) ≤ (n/K:ℕ)+1 := by
  refine (and_iff_right_of_imp fun h => ?_).2 fun ω => div_mem K p ⟨(Nat.div_mul_le_self ..).trans (r.1 ω).1, by linarith [(r.1 ω).2, Nat.lt_mul_div_succ n p]⟩
  --> h : ∀ (ω : Ω), ↑(n / K) ≤ ↑(I ω) / ↑K ∧ ↑(I ω) / ↑K ≤ ↑(n / K) + 1
  --> ⊢ ↑(n / K) ≤ x / ↑K ∧ x / ↑K ≤ ↑(n / K) + 1
  simpa only [div_eq_inv_mul, E_mul, r.2, E_const] using And.intro (P.mono fun ω => (h ω).1) (P.mono fun ω => (h ω).2)
lemma Rnd.mono (r : Rnd P I x n) (K : ℕ) (h : 0 < K) (p : ℕ) : Ap P (fun ω => (I ω/K-(n/K:ℕ)-1/2)^p) ((x/K-(n/K:ℕ)-1/2)^p) (mo1 0 K p) (mo1 1 K p) (mo1 2 K p) := by
  obtain ⟨o, -⟩ := exists_ne_zero_of_sum_ne_zero (P.tot.trans_ne one_ne_zero)
  --> o : Ω
  have a := (r.nr o).aff (h := 1/K) (·/K) (1/K) (fun _ => by ring) (by simp)
  --> a : Nr P (fun ω => ↑(I ω) / ↑K) (x / ↑K) (↑(I o) / ↑K) (1 / ↑K) (1 / ↑K / 2) 0
  have b : ∀ {u v : ℝ}, v ≤ u ∧ u ≤ v+1 → |u-(v+1/2)| ≤ 1/2 := by clear * -; grind
  exact ((Nr.mk (b (r.macro K h).1) (fun ω => b ((r.macro K h).2 ω)) a.3 a.4).pow p).conv (fun _ => by rw [sub_sub]) (by simp [sub_sub, mo1, Numerics.mono, mo, bi])
lemma Ap.weak {X m d e} {f : ℕ → ℝ} (a : Ap P X x m d e) (h : m ≤ f 0) (k : d ≤ f 1) (l : e ≤ f 2) : Ap P X x (f 0) (f 1) (f 2) :=
  ⟨a.1.trans h, fun ω => (a.2 ω).trans h, ⟨a.3.1.trans k, a.3.2.trans (pow_le_pow_left₀ a.3.1 k 2)⟩, a.4.trans l⟩
lemma SP_ap (a : Rnd P L x l) (b : Rnd P I y n) (c : Rnd P J z m) (hl : l ≤ 191) (hn : n < 1080) (hm : m < 1080) (o q) :
    Ap P (fun ω => Lc (L ω) q (I ω) (J ω)) (SP q (x/16) (y/36) (z/36)) (SB 0 q (L o) (I o) (cl (J o))) (SB 1 q (L o) (I o) (cl (J o))) (SB 2 q (L o) (I o) (cl (J o))) := by
  have le : ∀ t, SB0 t q (l/16) (n/36) (m/36) ≤ SB t q (L o) (I o) (cl (J o)) := fun t => by
    --> t : ℕ  ⊢ SB0 t q (l / 16) (n / 36) (m / 36) ≤ SB t q (L o) (I o) (cl (J o))
    have M : ∀ (f : ℕ → ℝ) {a b c}, a = b ∨ a = c → f a ≤ max (f b) (f c) := by rintro f a b c (rfl|rfl) <;> simp
    rw [SB, SB3]; refine le_trans ?_ (M (a := m/36) (SB2 t q _ _) ?_)
    --> ⊢ SB0 t q (l / 16) (n / 36) (m / 36) ≤ SB2 t q (L o / 16 + (L o + 15) / 16) (cl (I o)) (m / 36)
    rw [SB2]; refine le_trans ?_ (M (a := n/36) (SB1 t q (L o/16+(L o+15)/16) · (m/36)) ?_)
    --> ⊢ SB0 t q (l / 16) (n / 36) (m / 36) ≤ SB1 t q (L o / 16 + (L o + 15) / 16) (n / 36) (m / 36)
    rw [SB1]; refine M (SB0 t q · (n/36) (m/36)) ?_
    --> ⊢ l / 16 = (L o / 16 + (L o + 15) / 16 - 1) / 2 ∨ l / 16 = min ((L o / 16 + (L o + 15) / 16) / 2) 11
    · have := a.1 o; /-> this : l ≤ L o ∧ L o ≤ l + 1 -/ omega
    --> ⊢ n / 36 = (cl (I o) - 1) / 2 ∨ n / 36 = min (cl (I o) / 2) 29
    · have := b.1 o; unfold cl; /-> this : n ≤ I o ∧ I o ≤ n + 1  ⊢ n / 36 = (I o / 36 + (I o + 35) / 36 - 1) / 2 ∨ n / 36 = min ((I o / 36 + (I o + 35) / 36) / 2) 29 -/ omega
    --> ⊢ m / 36 = (cl (J o) - 1) / 2 ∨ m / 36 = min (cl (J o) / 2) 29
    · have := c.1 o; unfold cl; /-> this : m ≤ J o ∧ J o ≤ m + 1  ⊢ m / 36 = (J o / 36 + (J o + 35) / 36 - 1) / 2 ∨ m / 36 = min ((J o / 36 + (J o + 35) / 36) / 2) 29 -/ omega
  refine Ap.weak (f := fun t => SB t ..) ?_ (le 0) (le 1) (le 2)
  --> ⊢ Ap P (fun ω => Lc (L ω) q (I ω) (J ω)) (SP q (x / 16) (y / 36) (z / 36)) (SB0 0 q (l / 16) (n / 36) (m / 36)) (SB0 1 q (l / 16) (n / 36) (m / 36)) (SB0 2 q (l / 16) (n / 36) (m / 36))
  have A := a.macro 16 (by simp); have B := b.macro 36 (by simp); have C := c.macro 36 (by simp)
  --> A : (↑(l / 16) ≤ x / ↑16 ∧ x / ↑16 ≤ ↑(l / 16) + 1) ∧ ∀ (ω : Ω), ↑(l / 16) ≤ ↑(L ω) / ↑16 ∧ ↑(L ω) / ↑16 ≤ ↑(l / 16) + 1
  --> B : (↑(n / 36) ≤ y / ↑36 ∧ y / ↑36 ≤ ↑(n / 36) + 1) ∧ ∀ (ω : Ω), ↑(n / 36) ≤ ↑(I ω) / ↑36 ∧ ↑(I ω) / ↑36 ≤ ↑(n / 36) + 1
  --> C : (↑(m / 36) ≤ z / ↑36 ∧ z / ↑36 ≤ ↑(m / 36) + 1) ∧ ∀ (ω : Ω), ↑(m / 36) ≤ ↑(J ω) / ↑36 ∧ ↑(J ω) / ↑36 ≤ ↑(m / 36) + 1
  exact (Ap.sum 4 fun s => .sum 4 fun p => .sum 4 fun r => ((c.mono 36 (by simp) s).mul ((b.mono 36 (by simp) p).mul (a.mono 16 (by simp) r))).smul (PC q (l/16) (n/36) (m/36) s p r)).conv
    (fun ω => (Lc_eq q (by have := a.1 ω; omega) (by have := b.1 ω; omega) (by have := c.1 ω; omega)).trans (SP_poly q (by omega) (by omega) (by omega) (A.2 ω) (B.2 ω) (C.2 ω)))
    ⟨SP_poly q (by omega) (by omega) (by omega) A.1 B.1 C.1, rfl, rfl, rfl⟩
end He
end

/-! ## Half sectors -/
noncomputable section
open MeasureTheory Real Finset Filter Topology
namespace He
open Numerics
variable {Ω : Type} [Fintype Ω] {P : Prob Ω} {X Y : Ω → ℝ} {x y z s d e R g b h : ℝ} (F : Facts)
def EE (k : ℕ) (R β α : ℝ) : ℝ := Ec k R β (poly 2 (2*R*cos β))+s1 k*poly 3 (2*R*cos β)*cos α+Ph k (2*R*cos β) α
lemma EE_eq (k R β α) : (dat F).E k R β α = EE k R β α := by
  have a : ∀ r, poly 3 r = poly 1 r*r := fun r => by
    --> r : ℝ  ⊢ poly 3 r = poly 1 r * r
    rw [poly, show dg 3 = 24+1 from rfl, sum_range_succ']; /-> ⊢ ∑ k ∈ range 24, pc 3 (k + 1) * r ^ (k + 1) + pc 3 0 * r ^ 0 = poly 1 r * r -/ simp [poly, dg, pc, sum_mul, pow_succ, mul_assoc]
  have b : ∀ r, poly 2 r = poly 0 r/4+(-2*poly 1 r-r*deriv (poly 1) r)/2 := fun r => by
    --> r : ℝ  ⊢ poly 2 r = poly 0 r / 4 + (-2 * poly 1 r - r * deriv (poly 1) r) / 2
    rw [HasDerivAt.deriv (f := poly 1) (.fun_sum fun i _ => (hasDerivAt_pow i r).const_mul _)]
    --> ⊢ poly 2 r = poly 0 r / 4 + (-2 * poly 1 r - r * ∑ i ∈ range (dg 1), pc 1 i * (↑i * r ^ (i - 1))) / 2
    simp only [poly, show dg 0 = dg 2 from rfl, show dg 1 = dg 2 from rfl, mul_sum, sum_div, ← sum_sub_distrib, ← sum_add_distrib]
    --> ⊢ ∑ i ∈ range (dg 2), pc 2 i * r ^ i = ∑ x ∈ range (dg 2), (pc 0 x * r ^ x / 4 + (-2 * (pc 1 x * r ^ x) - r * (pc 1 x * (↑x * r ^ (x - 1)))) / 2)
    exact sum_congr rfl fun i _ => by cases i <;> simp [pc] <;> ring
  simp only [Dat.E, Dat.Eh, Dat.kap, Fld.df, dat, EE, Ec, kap, a, b]; ring
def Bias (P : Prob Ω) (X : Ω → ℝ) (x e : ℝ) : Prop := P.E X-x ≤ e
lemma poly_ap (n) (a : Nr P X x z s d e) (b : Ap P Y y 1 (h/2) (h*h/8)) : P.E (fun ω => poly n (X ω)*Y ω)-poly n x*y ≤ PE n h z s d e := by
  simp only [poly_tay n z, sum_mul]
  --> ⊢ (P.E fun ω => ∑ i ∈ range (dg n), tay n z i * (X ω - z) ^ i * Y ω) - ∑ i ∈ range (dg n), tay n z i * (x - z) ^ i * y ≤ PE n h z s d e
  exact (le_of_abs_le (Ap.sum _ fun j => ((a.pow j).smul _).mul b).4).trans_eq (sum_congr rfl fun j _ => by simp only [Numerics.mono, mo, bi]; /-> j : ℕ;  x✝ : j ∈ range (dg n)  ⊢ |tay n z j| * (↑(j.choose 0) * s ^ (j - 0)) * (h * h / 8) + |tay n z j| * (↑(j.choose 1) * s ^ (j - 1) * e + ↑(j.choose 2) * s ^ (j - 2) * d ^ 2) * 1 + |tay n z j| * (↑(j.choose 1) * s ^ (j - 1) * d) * (h / 2) = |tay n z j| * (↑(j.choose 0) * s ^ (j - 0) * (h * h / 8) + ↑(j.choose 1) * s ^ (j - 1) * (d * h / 2 + e) + ↑(j.choose 2) * s ^ (j - 2) * (d * d)) -/ ring)
lemma E_sum {X : ℕ → Ω → ℝ} {n} : P.E (fun ω => ∑ i ∈ range n, X i ω) = ∑ i ∈ range n, P.E (X i) := by simp only [Prob.E, mul_sum]; /-> ⊢ ∑ x, ∑ i ∈ range n, P.p x * X i x = ∑ i ∈ range n, ∑ ω, P.p ω * X i ω -/ exact sum_comm
def ERR (k : ℕ) (R g b h : ℝ) : ℝ := eerr k R g b h (PF 2 0 R g b h) (PF 3 h R g b h)
lemma EE_ap (u : Nr P X x R g (g/2) 0) (v : Nr P Y y b h (h/2) 0) (i : Ind P X Y) (R0 : 0 ≤ R) (k) (t : ℝ) (ht : t = 0 ∨ t = 1) (γ) :
    P.E (fun ω => EE k (X ω) (Y ω) (t*Y ω+γ))-EE k x y (t*y+γ) ≤ ERR k R g b h := by
  have r := u.len v i R0
  --> r : Nr P (fun ω => 2 * X ω * cos (Y ω)) (2 * x * cos y) (2 * R * cos b) (2 * g + 2 * R * h) (√((g * (|cos b| + h)) ^ 2 + ((R + g) * h * (|sin b| + h)) ^ 2)) ((R + g) * h * h / 4)
  have h0 := (abs_nonneg _).trans v.1
  --> h0 : 0 ≤ h
  have S : ∀ m c : ℝ, 0 ≤ m → Ap P (fun ω => sin (m*(t*Y ω+γ)+c)) (sin (m*(t*y+γ)+c)) 1 (m*h/2) (m*h*(m*h)/8) := fun m c p => by
    --> m c : ℝ;  p : 0 ≤ m
    --> ⊢ Ap P (fun ω => sin (m * (t * Y ω + γ) + c)) (sin (m * (t * y + γ) + c)) 1 (m * h / 2) (m * h * (m * h) / 8)
    simp only [mul_add, ← mul_assoc m t, add_assoc]
    --> ⊢ Ap P (fun ω => sin (m * t * Y ω + (m * γ + c))) (sin (m * t * y + (m * γ + c))) 1 (m * h / 2) (m * h * (m * h) / 8)
    refine (v.sine _ _).weak (f := fun i => if i = 0 then 1 else if i = 1 then m*h/2 else m*h*(m*h)/8) le_rfl ?_ ?_ <;>
      rcases ht with rfl | rfl <;> simp [abs_of_nonneg p] <;> first | positivity | linarith
  have a1 := poly_ap 2 r (h := 0) (Y := fun _ => 1) (y := 1) (by simpa using Ap.const (P := P) 1)
  --> a1 : (P.E fun ω => poly 2 (2 * X ω * cos (Y ω)) * 1) - poly 2 (2 * x * cos y) * 1 ≤ PE 2 0 (2 * R * cos b) (2 * g + 2 * R * h) (√((g * (|cos b| + h)) ^ 2 + ((R + g) * h * (|sin b| + h)) ^ 2)) ((R + g) * h * h / 4)
  have a2 := poly_ap 3 r (S 1 (π/2) zero_le_one)
  --> a2 : (P.E fun ω => poly 3 (2 * X ω * cos (Y ω)) * sin (1 * (t * Y ω + γ) + π / 2)) - poly 3 (2 * x * cos y) * sin (1 * (t * y + γ) + π / 2) ≤ PE 3 (1 * h) (2 * R * cos b) (2 * g + 2 * R * h) (√((g * (|cos b| + h)) ^ 2 + ((R + g) * h * (|sin b| + h)) ^ 2)) ((R + g) * h * h / 4)
  have a3 := sum_le_sum fun m (_ : m ∈ range 3) => poly_ap (4+3*k+m) r (S (m+1) 0 (by positivity))
  --> a3 : ∑ i ∈ range 3, ((P.E fun ω => poly (4 + 3 * k + i) (2 * X ω * cos (Y ω)) * sin ((↑i + 1) * (t * Y ω + γ) + 0)) - poly (4 + 3 * k + i) (2 * x * cos y) * sin ((↑i + 1) * (t * y + γ) + 0)) ≤ ∑ i ∈ range 3, PE (4 + 3 * k + i) ((↑i + 1) * h) (2 * R * cos b) (2 * g + 2 * R * h) (√((g * (|cos b| + h)) ^ 2 + ((R + g) * h * (|sin b| + h)) ^ 2)) ((R + g) * h * h / 4)
  have a4 := le_of_abs_le ((((u.ap.mul u.ap).mul (v.sine 2 0)).mul (.const 4⁻¹)).smul (s0 k*Pr)).4
  simp only [mul_one, one_mul, add_zero, sin_add_pi_div_two, sum_sub_distrib, abs_of_nonneg R0, abs_inv, Nat.abs_ofNat, ← div_eq_mul_inv, E_mul] at a1 a2 a3 a4
  --> a1 : (P.E fun ω => poly 2 (2 * X ω * cos (Y ω))) - poly 2 (2 * x * cos y) ≤ …
  --> a2 : (P.E fun ω => poly 3 (2 * X ω * cos (Y ω)) * cos (t * Y ω + γ)) - poly 3 (2 * x * cos y) * cos (t * y + γ) ≤ PE 3 h (2 * R * cos b) (2 * g + 2 * R * h) … ((R + g) * h * h / 4)
  --> a3 : (∑ x ∈ range 3, P.E fun ω => poly (4 + 3 * k + x) (2 * X ω * cos (Y ω)) * sin ((↑x + 1) * (t * Y ω + γ))) - ∑ x_1 ∈ range 3, poly (4 + 3 * k + x_1) (2 * x * cos y) * sin ((↑x_1 + 1) * (t * y + γ)) ≤ …
  --> a4 : (s0 k * Pr * P.E fun ω => X ω * X ω * sin (2 * Y ω) / 4) - s0 k * Pr * (x * x * sin (2 * y) / 4) ≤ |s0 k * Pr| * ((R + g) * (R + g) * 0 + ((R + g) * (R + g) * (2 ^ 2 / 2 * (h / 2) ^ 2) + ((R + g) * 0 + 0 * (R + g) + g / 2 * (g / 2)) + ((R + g) * (g / 2) + g / 2 * (R + g)) * (2 * (h / 2))) / 4 + ((R + g) * (R + g) * (2 * (h / 2)) + ((R + g) * (g / 2) + g / 2 * (R + g))) * 0)
  have p0 : 0 ≤ s0 k := by unfold s0; /-> ⊢ 0 ≤ if k < ns then 1 else 0 -/ positivity
  have p1 : 0 ≤ s1 k := by unfold s1; /-> ⊢ 0 ≤ ↑(S1 k) / 512 -/ positivity
  simp only [EE, Ec, Ph, mul_assoc (s1 k), E_add, E_sum, E_mul, ERR, eerr, PF, eq_of_abs_sub_nonpos v.4, abs_of_nonneg p0, abs_of_nonneg p1]
  have p2 : 0 ≤ |s0 k*Pr| * ((R+g)*h)^2/8 := by positivity
  push_cast; linear_combination p2+s0 k*a1+s1 k*a2+a3+a4
def Ker (Q : Prob (Fin 64)) (γ : ℝ) : Prop := ∀ m < 3, Q.E (fun j => SN0 j m) = sin ((m+1)*γ) ∧ Q.E (fun j => CS0 j m) = cos ((m+1)*γ)
lemma ker_ex (F : Facts) (γ) : ∃ Q, Ker Q γ := (fejer Numerics.ker auto (fun _ => rfl) F.ker γ).imp fun Q h m hm =>
  ⟨by simpa [SN0, SNf, lam, gam] using h (m+1) (by omega) 0, by simpa [CS0, lam, gam, sin_add_pi_div_two] using h (m+1) (by omega) (π/2)⟩
lemma Ker.sn {Q γ} (h : Ker Q γ) (c : ℕ → ℝ) (f : ℝ → ℝ) (hf : (∀ t, f t = f 0+t) ∨ ∀ t, f t = f 0-t) :
    Q.E (fun j => ∑ m ∈ range 3, c m*SNf (f (gam j)) m) = ∑ m ∈ range 3, c m*sin ((m+1)*f γ) := by
  generalize f 0 = a at hf
  --> a : ℝ;  hf : (∀ (t : ℝ), f t = a + t) ∨ ∀ (t : ℝ), f t = a - t
  rw [E_sum]; refine sum_congr rfl fun m hm => ?_
  --> m : ℕ;  hm : m ∈ range 3  ⊢ (Q.E fun j => c m * SNf (f (gam ↑j)) m) = c m * sin ((↑m + 1) * f γ)
  obtain ⟨u, v⟩ := h m (mem_range.1 hm)
  --> u : (Q.E fun j => SN0 (↑j) m) = sin ((↑m + 1) * γ)
  --> v : (Q.E fun j => CS0 (↑j) m) = cos ((↑m + 1) * γ)
  simp only [SN0, CS0, SNf, E_mul] at u v
  --> u : (lam (m + 1) * Q.E fun ω => sin (↑(m + 1) * gam ↑ω)) = sin ((↑m + 1) * γ)
  --> v : (lam (m + 1) * Q.E fun ω => cos (↑(m + 1) * gam ↑ω)) = cos ((↑m + 1) * γ)
  rcases hf with e | e <;> simp only [e, SNf, mul_add, mul_sub, sin_add, sin_sub, E_add, E_sub, E_mul, ← u, ← v] <;> push_cast <;> ring
lemma Ker.cs {Q γ} (h : Ker Q γ) (f : ℝ → ℝ) (hf : (∀ t, f t = f 0+t) ∨ ∀ t, f t = f 0-t) : Q.E (fun j => lam 1*cos (f (gam j))) = cos (f γ) := by
  generalize f 0 = a at hf
  --> a : ℝ;  hf : (∀ (t : ℝ), f t = a + t) ∨ ∀ (t : ℝ), f t = a - t
  obtain ⟨u, v⟩ := h 0 (by simp)
  --> u : (Q.E fun j => SN0 (↑j) 0) = sin ((↑0 + 1) * γ)
  --> v : (Q.E fun j => CS0 (↑j) 0) = cos ((↑0 + 1) * γ)
  simp only [SN0, CS0, SNf, E_mul, Nat.cast_zero, zero_add, one_mul] at u v
  --> u : (lam 1 * Q.E fun ω => sin (↑1 * gam ↑ω)) = sin γ
  --> v : (lam 1 * Q.E fun ω => cos (↑1 * gam ↑ω)) = cos γ
  rcases hf with e | e <;> simp only [e, cos_add, cos_sub, E_add, E_sub, E_mul, ← u, ← v] <;> ring
lemma dat_arc (k) (hk : k ≤ ns) : ∃ K', (∀ θ, HasDerivAt (Ph k (2*Rc)) (K' θ) θ) ∧ Continuous K' ∧ ∀ θ, 0 ≤ (dat F).kap k+K' θ+s0 k*Pr*(Rc^2/2) := by
  refine ⟨fun θ => ∑ m ∈ range 3, rim (4+3*k+m)*(m+1)*cos ((m+1)*θ), fun θ => .fun_sum fun m _ => ((hasDerivAt_const_mul _).sin.const_mul _).congr_deriv (by rw [rim, Rc]; ring), by fun_prop, fun θ => ?_⟩
  --> θ : ℝ
  --> ⊢ 0 ≤ (dat F).kap k + (fun θ => ∑ m ∈ range 3, rim (4 + 3 * k + m) * (↑m + 1) * cos ((↑m + 1) * θ)) θ + s0 k * Pr * (Rc ^ 2 / 2)
  obtain ⟨Q, h⟩ := ker_ex F θ
  --> Q : Prob (Fin 64);  h : Ker Q θ
  have := Q.mono fun j => F.arc k (by omega) j j.2
  --> this : (Q.E fun j => 0) ≤ Q.E fun j => kap k + s0 k * Pr * (2.85 ^ 2 / 2) + ∑ m ∈ range 3, rim (4 + 3 * k + m) * ↑(m + 1) * CS0 (↑j) m
  simp only [E_add, E_const, E_sum, E_mul] at this
  --> this : 0 ≤ kap k + s0 k * Pr * (2.85 ^ 2 / 2) + ∑ x ∈ range 3, rim (4 + 3 * k + x) * ↑(x + 1) * Q.E fun ω => CS0 (↑ω) x
  rw [sum_congr rfl fun m hm => by rw [(h m (mem_range.1 hm)).2], add_right_comm] at this
  --> this : 0 ≤ kap k + ∑ m ∈ range 3, rim (4 + 3 * k + m) * ↑(m + 1) * cos ((↑m + 1) * θ) + s0 k * Pr * (2.85 ^ 2 / 2)
  push_cast at this; /-> this : 0 ≤ kap k + ∑ x ∈ range 3, rim (4 + 3 * k + x) * (↑x + 1) * cos ((↑x + 1) * θ) + s0 k * Pr * (2.85 ^ 2 / 2) -/ exact this
lemma dat_opn (β) (b0 : 0 ≤ β) (o : Ok Rc β) : ∃ q, QO Shr β q ∧ ∀ k ≤ ns, ∀ α, s0 k*q ≤ (dat F).E k Rc β α-Ph k (2*Rc) (α-β)+eps k := by
  have h0 : 0 < hO := by unfold hO; /-> ⊢ 0 < π / 16384 -/ positivity
  have h1 : hO = π/16384 := rfl
  have p := pi_lt_d2
  --> p : π < 3.15
  have b1 := o.2.1
  --> b1 : β < π / 2
  obtain ⟨P, I, n, hn, r⟩ := round1 (x := β/hO) 8191 (by positivity) (by rw [div_le_iff₀ h0]; push_cast; /-> ⊢ β ≤ (8191 + 1) * hO -/ linarith)
  --> P : Prob (Fin 2);  I : Fin 2 → ℕ;  n : ℕ;  hn : n ≤ 8191;  r : Rnd P I (β / hO) n
  have v := fun ω => (r.nr ω).aff (h := hO) (hO*·) hO (by simp) (by simp [abs_of_pos h0])
  --> v : ∀ (ω : Fin 2), Nr P (fun ω => hO * ↑(I ω)) (hO * (β / hO)) (hO * ↑(I ω)) hO (hO / 2) 0
  simp only [mul_div_cancel₀ _ h0.ne'] at v
  --> v : ∀ (ω : Fin 2), Nr P (fun ω => hO * ↑(I ω)) β (hO * ↑(I ω)) hO (hO / 2) 0
  refine ⟨P.E fun ω => Qo (hO*I ω), fun s u θ a b => E_const.ge.trans (P.mono fun ω => ?_), fun k hk α => ?_⟩
  --> s : Finset ℂ;  u θ : ℂ → ℝ
  --> a : ∀ p ∈ s, ∀ p' ∈ s, p ≠ p' → 1.5 ≤ ‖↑(u p') * ex (θ p') - ↑(u p) * ex (θ p)‖
  --> b : ∀ p ∈ s, 0 ≤ θ p ∧ θ p ≤ β ∧ 0 < cos (θ p - (2 * β - π / 2)) ∧ 0 ≤ cos (θ p);  ω : Fin 2
  --> ⊢ ∑ p ∈ s, Shr (u p) (2 * Rc * cos (θ p)) (2 * (Rc * sin (2 * β) / cos (θ p - (2 * β - π / 2)))) ≤ Qo (hO * ↑(I ω))
  · obtain ⟨u1, u2⟩ := abs_le.1 (v ω).1
    --> u1 : -hO ≤ β - hO * ↑(I ω);  u2 : β - hO * ↑(I ω) ≤ hO
    obtain ⟨u3, u4⟩ := slo_le (x := 2*β) (p := 2*(hO*I ω)) (e := 2*hO) (abs_le.2 ⟨by linarith, by linarith⟩) (sin_nonneg_of_nonneg_of_le_pi (by linarith) (by linarith))
    --> u3 : 0 ≤ slo (2 * (hO * ↑(I ω))) (2 * hO);  u4 : slo (2 * (hO * ↑(I ω))) (2 * hO) ≤ sin (2 * β)
    unfold Rc
    --> ⊢ ∑ p ∈ s, Shr (u p) (2 * 2.85 * cos (θ p)) (2 * (2.85 * sin (2 * β) / cos (θ p - (2 * β - π / 2)))) ≤ Qo (hO * ↑(I ω))
    refine Qf_ok F ?_ ?_ ?_ ?_ ?_ ?_ ?_ ?_ ?_ ?_ ?_ ?_ s u θ a b <;> linarith
  --> k : ℕ;  hk : k ≤ ns;  α : ℝ
  --> ⊢ (s0 k * P.E fun ω => Qo (hO * ↑(I ω))) ≤ (dat F).E k Rc β α - Ph k (2 * Rc) (α - β) + eps k
  obtain ⟨Q, h⟩ := ker_ex F α
  --> Q : Prob (Fin 64);  h : Ker Q α
  have a1 := P.mono fun ω => EE_ap (X := fun _ => 2.85) (x := 2.85) (R := 2.85) (g := 0) (by constructor <;> simp [Rms, E_const]) (v ω) (fun _ _ => by simp only [E_mul, E_const]) (by norm_num) k 0 (.inl rfl) α
  --> a1 : (P.E fun ω => (P.E fun ω => EE k 2.85 (hO * ↑(I ω)) (0 * (hO * ↑(I ω)) + α)) - EE k 2.85 β (0 * β + α)) ≤ P.E fun ω => ERR k 2.85 0 (hO * ↑(I ω)) hO
  have a2 : Ph k (2*2.85) (α-β)-P.E (fun ω => Ph k (2*2.85) (α-hO*I ω)) ≤ ∑ m ∈ range 3, |rim (4+3*k+m)| * (((m+1)*hO)^2/8) := by
    have := (Ap.sum 3 fun m => (((v 0).aff (h := hO) (α-·) (-1) (fun _ => by ring) (by simp)).sine (m+1) 0).smul (rim (4+3*k+m))).4
    --> this : |(P.E fun ω => ∑ i ∈ range 3, rim (4 + 3 * k + i) * sin ((↑i + 1) * (α - hO * ↑(I ω)) + 0)) - ∑ i ∈ range 3, rim (4 + 3 * k + i) * sin ((↑i + 1) * (α - β) + 0)| ≤ ∑ i ∈ range 3, |rim (4 + 3 * k + i)| * ((↑i + 1) ^ 2 / 2 * (hO / 2) ^ 2)
    simp only [add_zero] at this
    --> this : |(P.E fun ω => ∑ x ∈ range 3, rim (4 + 3 * k + x) * sin ((↑x + 1) * (α - hO * ↑(I ω)))) - ∑ x ∈ range 3, rim (4 + 3 * k + x) * sin ((↑x + 1) * (α - β))| ≤ …
    exact (abs_sub_le_iff.1 this).2.trans_eq (sum_congr rfl fun _ _ => by ring)
  have a3 : ∀ ω, s0 k*Qo (hO*I ω)+ERR k 2.85 0 (hO*I ω) hO+∑ m ∈ range 3, |rim (4+3*k+m)| * (((m+1)*hO)^2/8) ≤ EE k 2.85 (hO*I ω) α-Ph k (2*2.85) (α-hO*I ω)+eps k := fun ω => by
    --> ω : Fin 2
    --> ⊢ s0 k * Qo (hO * ↑(I ω)) + ERR k 2.85 0 (hO * ↑(I ω)) hO + ∑ m ∈ range 3, |rim (4 + 3 * k + m)| * (((↑m + 1) * hO) ^ 2 / 8) ≤ EE k 2.85 (hO * ↑(I ω)) α - Ph k (2 * 2.85) (α - hO * ↑(I ω)) + eps k
    have := (F.opn (I ω) (by have := r.1 ω; omega)).resolve_left (by have := o.2.2; rw [Rc] at this; /-> this : 1.5 ≤ 2 * 2.85 * cos β  ⊢ ¬5.7 * (cos (hO * ↑(I ω)) + hO) < 1.5 -/ linarith [le_of_abs_le ((abs_cos_sub_cos_le _ _).trans (v ω).1)])
    --> this : opn (hO * ↑(I ω)) = 1
    generalize hO*I ω = b at this
    --> b : ℝ;  this : opn b = 1
    --> ⊢ s0 k * Qo b + ERR k 2.85 0 b hO + … ≤ EE k 2.85 b α - Ph k (2 * 2.85) (α - b) + eps k
    have := Q.mono fun j => (ite_ne_right_iff.1 (this.trans_ne one_ne_zero)).1 k (by omega) j j.2
    simp only [sum_sub_distrib, E_add, E_sub, E_const, E_mul, SN0, h.sn _ (fun t => t) (by simp), h.sn _ (·-b) (.inl fun _ => by ring), (h 0 (by simp)).2, Nat.cast_zero, zero_add, one_mul] at this
    --> this : 0 ≤ Ec k 2.85 b (poly 2 (2 * 2.85 * cos b)) - eerr k 2.85 0 b hO (PF 2 0 2.85 0 b hO) (PF 3 hO 2.85 0 b hO) - ∑ m ∈ range 3, |rim (4 + 3 * k + m)| * ((↑(m + 1) * hO) ^ 2 / 8) + eps k - s0 k * Qo b + s1 k * poly 3 (2 * 2.85 * cos b) * cos α + (∑ m ∈ range 3, poly (4 + 3 * k + m) (2 * 2.85 * cos b) * sin ((↑m + 1) * α) - ∑ m ∈ range 3, rim (4 + 3 * k + m) * sin ((↑m + 1) * (α - b)))
    simp only [EE, Ph, ERR, rim, Nat.cast_succ] at this ⊢; linarith only [this]
  replace a3 := P.mono a3
  --> a3 : (P.E fun ω => …) ≤ P.E fun ω => …
  simp only [E_add, E_sub, E_const, E_mul, zero_mul, zero_add] at a1 a3
  --> a1 : (P.E fun ω => EE k 2.85 (hO * ↑(I ω)) α) - EE k 2.85 β α ≤ P.E fun ω => ERR k 2.85 0 (hO * ↑(I ω)) hO
  --> a3 : ((s0 k * P.E fun ω => Qo (hO * ↑(I ω))) + P.E fun ω => ERR k 2.85 0 (hO * ↑(I ω)) hO) + … ≤ ((P.E fun ω => EE k 2.85 (hO * ↑(I ω)) α) - P.E fun ω => Ph k (2 * 2.85) (α - hO * ↑(I ω))) + eps k
  rw [EE_eq, Rc]; /-> ⊢ (s0 k * P.E fun ω => Qo (hO * ↑(I ω))) ≤ EE k 2.85 β α - Ph k (2 * 2.85) (α - β) + eps k -/ linarith only [a1, a2, a3]
lemma dat_rings (F : Facts) (a b c : ℝ) (c0 : 0 ≤ c) (h : ∀ k ≤ ns, 0 ≤ s0 k*a+s1 k*b+s2 k*c) (s) (p : 0 ≤ s) : 0 ≤ a+s*b+s^2*c := by
  obtain ⟨n0, -, t0, -⟩ := F.ring
  --> n0 : 0 < ns;  t0 : tI 0 = 0
  obtain ⟨t, ht⟩ : ∃ t : ℕ → ℝ, ∀ k, tI k = 256*t k := ⟨fun k => tI k/256, fun _ => by ring⟩
  have z : t 0 = 0 := by simpa [t0] using ht 0
  have H : ∀ k < ns, 0 ≤ a+(t k+t (k+1))/2*b+t k*t (k+1)*c := fun k l => (h k l.le).trans_eq (by simp [s0, s1, s2, S1, l, ht, -mul_eq_mul_right_iff]; /-> k : ℕ;  l : k < ns  ⊢ (256 * t k + 256 * t (k + 1)) / 512 * b = (t k + t (k + 1)) / 2 * b -/ ring)
  have L : 0 ≤ b/2+t ns*c := (h _ le_rfl).trans_eq (by simp [s0, s1, s2, S1, ht]; /-> ⊢ 256 / 512 * b = b / 2 -/ ring)
  by_cases! b0 : 0 ≤ b
  --> b0 : 0 ≤ b
  · have z1 : t 1 = 0 := by simpa [F.t1] using ht 1
    have : 0 ≤ a := by simpa [z, z1] using H 0 n0
    positivity
  --> b0 : b < 0
  obtain ⟨k, hk, u, v⟩ := cell (x := 0) (fun k => b/2+t k*c) (ns-1) (by rw [z]; linarith) (by rwa [Nat.sub_add_cancel n0])
  --> k : ℕ;  hk : k < ns - 1 + 1;  u : b / 2 + t k * c ≤ 0;  v : 0 ≤ b / 2 + t (k + 1) * c
  have c1 : 0 < c := c0.lt_of_ne (by rintro rfl; /-> c0 : 0 ≤ 0;  h : ∀ k ≤ ns, 0 ≤ s0 k * a + s1 k * b + s2 k * 0;  H : ∀ k < ns, 0 ≤ a + (t k + t (k + 1)) / 2 * b + t k * t (k + 1) * 0;  L : 0 ≤ b / 2 + t ns * 0;  u : b / 2 + t k * 0 ≤ 0;  v : 0 ≤ b / 2 + t (k + 1) * 0  ⊢ False -/ linarith)
  refine nonneg_of_mul_nonneg_left ?_ c1
  --> ⊢ 0 ≤ (a + s * b + s ^ 2 * c) * c
  linarith only [mul_nonneg c0 (H k (by omega)), mul_nonpos_of_nonpos_of_nonneg u v, sq_nonneg (b/2+s*c)]
end He
end

/-! ## Triangles, and the lower bound -/
noncomputable section
open MeasureTheory Real Finset Filter Topology
namespace He
set_option maxRecDepth 20000
set_option maxHeartbeats 2000000
open Numerics
variable {Ω : Type} [Fintype Ω] {P : Prob Ω} {L I J : Ω → ℕ} {R a b c : ℝ} {l n m i j : ℕ}
lemma ok3_iff : ok3 l i j = 1 ↔ okn l i = 1 ∧ okn l (j-i) = 1 ∧ okn l (1080-j) = 1 := by simp [ok3]
lemma hB_eq : hB = π/1080 := rfl
lemma hB_pos : 0 < hB := by unfold hB; /-> ⊢ 0 < π / 1080 -/ positivity
lemma okn_cos (hl : l ≤ 192) (h : okn l i = 1) : 0.2 < cos (Ag i) := by
  have := of_one h
  --> this : 1.5 ≤ 2 * Rg l * (cos (Ag i) + hB) + 2 * hR
  rw [Rg, hR, hB] at this; rify at hl
  --> this : 1.5 ≤ 2 * (7 / 640 * ↑l + 0.75) * (cos (Ag i) + π / 1080) + 2 * (7 / 640);  hl : ↑l ≤ 192
  by_contra! k
  --> k : cos (Ag i) ≤ 0.2  ⊢ False
  nlinarith [pi_le_four, l.cast_nonneg (α := ℝ)]
lemma ok3_lt (hl : l ≤ 192) (h : ok3 l i j = 1) : i < j ∧ j < 1080 := by
  have k : ∀ {i}, okn l i = 1 → i ≠ 0 := by
    rintro i h rfl; have := okn_cos hl h; /-> h : okn l 0 = 1;  this : 0.2 < cos (Ag 0)  ⊢ False -/ norm_num [Ag] at this
  obtain ⟨-, a, b⟩ := ok3_iff.1 h
  --> a : okn l (j - i) = 1;  b : okn l (1080 - j) = 1
  have := k a; have := k b; /-> this✝ : j - i ≠ 0;  this : 1080 - j ≠ 0 -/ omega
lemma fast_eq (l) : fast l = layer l := by
  unfold fast
  extract_lets -merge -underBinder +onlyGivenNames xPV xE2 xE3 xEC xEV xPJ xEG xES xEB xEP xEI xLa xLb xLc xD0 xD1 xeG xeJ xeI xLd xGV xLJ xgI xGD xtp xtop xdvn xnet xgood xrow
  --> xPV : ℕ → ℕ → ℝ;  xE2 xE3 : ℕ → ℝ;  xEC : ℕ → ℕ → ℝ;  xEV : ℕ → ℕ → ℕ → ℝ;  xPJ xEG : ℕ → ℕ → ℕ → ℕ
  --> xES xEB : ℕ → ℕ → ℕ;  xEP xEI : ℕ → ℕ → ℕ → ℕ;  xLa xLb xLc xD0 xD1 : ℕ → ℕ → ℕ → ℝ;  xeG : ℕ → ℕ → ℝ
  --> xeJ xeI : ℕ → ℕ → ℕ;  xLd xGV : ℕ → ℕ → ℕ → ℝ;  xLJ xgI xGD : ℕ → ℕ → ℕ → ℕ;  xtp xtop : ℕ → ℕ → ℕ
  --> xdvn xnet : ℕ → ℕ → ℝ;  xgood : ℕ → ℕ → ℕ;  xrow : ℕ → ℕ
  --> ⊢ (if ∀ i < 1081, okn l i ≠ 1 ∨ xrow i = 1 then 1 else 0) = layer l
  have e : xPV = Numerics.PV l := by unfold Numerics.PV; /-> ⊢ xPV = fun i n => poly n (2 * Rg l * cos (-Ag i)) -/ rfl
  clear_value xPV; subst e
  have e : xE2 = Numerics.E2 l := by unfold Numerics.E2; /-> ⊢ xE2 = fun i => PF 2 0 (Rg l) hR (-Ag i) hB -/ rfl
  clear_value xE2; subst e
  have e : xE3 = Numerics.E3 l := by unfold Numerics.E3; /-> ⊢ xE3 = fun i => PF 3 hB (Rg l) hR (-Ag i) hB -/ rfl
  clear_value xE3; subst e
  have e : xEC = Numerics.EC l := by unfold Numerics.EC; /-> ⊢ xEC = fun i k => if okn l i = 1 then Ec k (Rg l) (-Ag i) (PV l i 2) - eerr k (Rg l) hR (-Ag i) hB (E2 l i) (E3 l i) else 0 -/ rfl
  clear_value xEC; subst e
  have e : xEV = Numerics.EV l := by unfold Numerics.EV; /-> ⊢ xEV = fun i k j => 65536 * (262144 - (EC l i k + s1 k * PV l i 3 * CS i j + ∑ m ∈ range 3, PV l i (4 + 3 * k + m) * SN i j m)) -/ rfl
  clear_value xEV; subst e
  have e : xPJ = Numerics.PJ l := by unfold Numerics.PJ; /-> ⊢ xPJ = fun i k m => if okn l i = 0 then 0 else if m = 4 then flw 35 (65536 * (262144 - EC l i k) + 0.1) 17179869184 else flw 31 (65536 * (16384 + if m = 3 then s1 k * PV l i 3 else PV l i (4 + 3 * k + m)) + 0.1) 1073741824 -/ rfl
  clear_value xPJ; subst e
  have e : xEG = Numerics.EG l := by unfold Numerics.EG; /-> ⊢ xEG = fun i k j => if okn l i = 1 then PJ l i k 4 + ∑ m ∈ range 4, (PJ l i k m * (2147483648 - SJ i j m) + (2147483648 - PJ l i k m) * SJ i j m) / 1073741824 + 14 - 8589934592 else 0 -/ rfl
  clear_value xEG; subst e
  have e : xES = Numerics.ES l := by unfold Numerics.ES; /-> ⊢ xES = fun i k => (∑ m ∈ range 4, (PJ l i k m - 1073741824 + (1073741824 - PJ l i k m))) / 32000 + 1 -/ rfl
  clear_value xES; subst e
  have e : xEB = Numerics.EB l := by unfold Numerics.EB; /-> ⊢ xEB = fun i k => PJ l i k 4 - 32768 * ES l i k -/ rfl
  clear_value xEB; subst e
  have e : xEP = Numerics.EP l := by unfold Numerics.EP; /-> ⊢ xEP = fun i k t => if okn l i = 1 then ∑ u ∈ range 4, ((EG l i k (min (4 * t + u) 64) - EB l i k - 1) / ES l i k + 1) * 65536 ^ u else 0 -/ rfl
  clear_value xEP; subst e
  have e : xEI = Numerics.EI l := by unfold Numerics.EI; /-> ⊢ xEI = fun i k j => EB l i k + ES l i k * (EP l i k (j / 4) / 65536 ^ (j % 4) % 65536) -/ rfl
  clear_value xEI; subst e
  have e : xLa = Numerics.La l := by unfold Numerics.La; /-> ⊢ xLa = fun q I J => ∑ a ∈ range 4, wR (q0 q) l a * cq q (min (l / 16) 11 + a) I J -/ rfl
  clear_value xLa; subst e
  have e : xLb = Numerics.Lb l := by unfold Numerics.Lb; /-> ⊢ xLb = fun q i J => ∑ a ∈ range 4, wB (q1 q) i a * La l q (min (i / 36) 29 + a) J -/ rfl
  clear_value xLb; subst e
  have e : xLc = Numerics.Lc l := by unfold Numerics.Lc; /-> ⊢ xLc = fun q i j => ∑ a ∈ range 4, wB (q2 q) j a * Lb l q i (min (j / 36) 29 + a) -/ rfl
  clear_value xLc; subst e
  have e : xD0 = Numerics.D0 l := by unfold Numerics.D0; /-> ⊢ xD0 = fun c i J => SB c 5 l i J + SB c 6 l i J + RS c 2 l i J + 3 * SB c 0 l i J + mulB c (TB 0 i) (TB 1 i) (TB 2 i) (SB 0 4 l i J + SB 0 1 l i J) (SB 1 4 l i J + SB 1 1 l i J) (SB 2 4 l i J + SB 2 1 l i J) -/ rfl
  clear_value xD0; subst e
  have e : xD1 = Numerics.D1 l := by unfold Numerics.D1; /-> ⊢ xD1 = fun c i J => SB c 3 l i J + SB c 1 l i J + mulB c (TB 0 i) (TB 1 i) (TB 2 i) (RS 0 2 l i J + SB 0 0 l i J) (RS 1 2 l i J + SB 1 0 l i J) (RS 2 2 l i J + SB 2 0 l i J) -/ rfl
  clear_value xD1; subst e
  have e : xeG = Numerics.eG l := by unfold Numerics.eG; /-> ⊢ xeG = fun i J => 524288 * (RS 2 0 l i J + RS 2 1 l i J) -/ rfl
  clear_value xeG; subst e
  have e : xeJ = Numerics.eJ l := by unfold Numerics.eJ; /-> ⊢ xeJ = fun i J => flo 32 (eG l (18 * i) J + 1.01) -/ rfl
  clear_value xeJ; subst e
  have e : xeI = Numerics.eI l := by unfold Numerics.eI; /-> ⊢ xeI = fun i J => eJ l (cl i) J -/ rfl
  clear_value xeI; subst e
  have e : xLd = Numerics.Ld l := by unfold Numerics.Ld; /-> ⊢ xLd = fun q i j => if ok3 l i j = 1 then Lc l q i j else 0 -/ rfl
  clear_value xLd; subst e
  have e : xGV = Numerics.GV l := by unfold Numerics.GV; /-> ⊢ xGV = fun q i j => 262144 * (1024 + Rg l * Ld l q i j) -/ rfl
  clear_value xGV; subst e
  have e : xLJ = Numerics.LJ l := by unfold Numerics.LJ; /-> ⊢ xLJ = fun q i J => if okn l i = 1 ∧ i / 36 < J then flo 33 (4194304 * (1024 + Rg l * Lb l q i J) + 0.4321) else 0 -/ rfl
  clear_value xLJ; subst e
  have e : xgI = Numerics.gI l := by unfold Numerics.gI; /-> ⊢ xgI = fun q i j => if ok3 l i j = 1 then (∑ a ∈ range 4, wJ j a * LJ l q i (min (j / 36) 29 + a) + 4611686009837453312 - 4294967296 * ∑ a ∈ range 4, wJ j a) / 17179869184 else 0 -/ rfl
  clear_value xgI; subst e
  have e : xGD = Numerics.GD l := by unfold Numerics.GD; /-> ⊢ xGD = fun i j t => GX (gI l 0 i j) (gI l 1 i j) (eI l i (cl j)) t -/ rfl
  clear_value xGD; subst e
  have e : xtp = Numerics.tp l := by unfold Numerics.tp; rfl
  clear_value xtp; subst e
  have e : xtop = Numerics.top l := by unfold Numerics.top; /-> ⊢ xtop = fun i j => if ok3 l i j = 1 then tp l i j else 0 -/ rfl
  clear_value xtop; subst e
  have e : xdvn = Numerics.dvn l := by unfold Numerics.dvn; /-> ⊢ xdvn = fun i j => have r := Rg l * Lc l 2 i j; (Lc l 5 i j + Lc l 6 i j - r - 3 * Ld l 0 i j - tg i * (Lc l 4 i j + Ld l 1 i j) - tg j * (Lc l 3 i j + Ld l 1 i j + tg i * (r + Ld l 0 i j)) - (D0 l 2 i (cl j) + mulB 2 (TB 0 j) (TB 1 j) (TB 2 j) (D1 l 0 i (cl j)) (D1 l 1 i (cl j)) (D1 l 2 i (cl j)))) / 2 -/ rfl
  clear_value xdvn; subst e
  have e : xnet = Numerics.net l := by unfold Numerics.net; /-> ⊢ xnet = fun i j => if ok3 l i j = 1 then (2322168557862912 - ↑(top l i j)) / 134217728 + dvn l i j - Qn l i j else 0 -/ rfl
  clear_value xnet; subst e
  have e : xgood = Numerics.good l := by unfold Numerics.good; /-> ⊢ xgood = fun i j => if top l i j ≠ 0 ∧ okm (l / 3) (i / 9) (j / 9) = 1 ∧ eG l i (cl j) ≤ ↑(eI l i (cl j)) ∧ (∀ q < 2, |GV l q i j - ↑(gI l q i j) - 1| ≤ 1 ∧ gI l q i j ≤ 536870910) ∧ 0 ≤ net l i j + net l (j - i) (1080 - i) + net l (1080 - j) (1080 - (j - i)) then 1 else 0 -/ rfl
  clear_value xgood; subst e
  have e : xrow = Numerics.row l := by unfold Numerics.row; /-> ⊢ xrow = fun i => if (∀ k < ns + 1, ∀ j < 65, EV l i k j ≤ ↑(EI l i k j)) ∧ ∀ j < 1081, ok3 l i j ≠ 1 ∨ good l i j = 1 then 1 else 0 -/ rfl
  clear_value xrow; subst e
  --> ⊢ (if ∀ i < 1081, okn l i ≠ 1 ∨ row l i = 1 then 1 else 0) = layer l
  unfold layer; /-> ⊢ … = if ∀ i < 1081, okn l i ≠ 1 ∨ row l i = 1 then 1 else 0 -/ rfl
lemma rows (F : Facts) (hl : l ≤ 192) (hi : i ≤ 1080) (h : okn l i = 1) : row l i = 1 := by
  have := F.layer l (by omega)
  --> this : fast l = 1
  replace this := (fast_eq l).symm.trans this
  --> this : layer l = 1
  unfold layer at this
  --> this : (if ∀ i < 1081, okn l i ≠ 1 ∨ row l i = 1 then 1 else 0) = 1
  have k := of_one this
  --> k : ∀ i < 1081, okn l i ≠ 1 ∨ row l i = 1
  replace k := k i (Nat.lt_succ_of_le hi)
  --> k : okn l i ≠ 1 ∨ row l i = 1
  generalize row l i = r at k ⊢
  --> r : ℕ;  k : okn l i ≠ 1 ∨ r = 1  ⊢ r = 1
  exact k.neg_resolve_left h
lemma goods (F : Facts) (hl : l ≤ 192) (h : ok3 l i j = 1) : good l i j = 1 := by
  have k := ok3_lt hl h
  --> k : i < j ∧ j < 1080
  have := rows F hl (by omega) (ok3_iff.1 h).1
  --> this : row l i = 1
  rw [row] at this
  --> this : (if (∀ k < ns + 1, ∀ j < 65, EV l i k j ≤ ↑(EI l i k j)) ∧ ∀ j < 1081, ok3 l i j ≠ 1 ∨ good l i j = 1 then 1 else 0) = 1
  exact ((of_one this).2 j (by omega)).neg_resolve_left h
def mx (f : ℕ → ℕ) (t : ℕ) : ℕ := max (max (f (4*t)) (f (4*t+1))) (max (f (4*t+2)) (f (4*t+3)))
lemma le_mx (f : ℕ → ℕ) (h : i < 64) : f i ≤ mx (mx (mx f)) 0 := by
  have k : ∀ f i, f i ≤ mx f (i/4) := fun f i => by
    --> h : i✝ < 64  ⊢ f i ≤ mx f (i / 4)
    have : i = 4*(i/4) ∨ i = 4*(i/4)+1 ∨ i = 4*(i/4)+2 ∨ i = 4*(i/4)+3 := by omega
    generalize i/4 = t at this
    --> t : ℕ;  this : i = 4 * t ∨ i = 4 * t + 1 ∨ i = 4 * t + 2 ∨ i = 4 * t + 3  ⊢ f i ≤ mx f t
    rcases this with rfl | rfl | rfl | rfl <;> simp [mx]
  exact (((k ..).trans (k ..)).trans (k ..)).trans_eq (congrArg _ (by omega))
def rng (l i j k : ℕ) : ℕ := mx (mx (mx fun t => 2048*(EI l i k (64-t)+EI l (1080-j) k t)+S1 k*GD l i j t)) 0+2147483648*(1048576-S1 k)
lemma top_eq : Numerics.top l i j = if ok3 l i j = 1 ∧ rng l i j ns ≤ 2322168557862912 then mx (mx (mx fun t => if t < ns then rng l i j t else 0)) 0 else 0 := by
  unfold Numerics.top
  --> ⊢ (if ok3 l i j = 1 then tp l i j else 0) = …
  by_cases h : ok3 l i j = 1
  swap
  --> h : ¬ok3 l i j = 1
  · simp only [h, false_and, if_false]
  --> h : ok3 l i j = 1
  refine (if_pos h).trans ?_
  --> ⊢ tp l i j = …
  unfold tp
  extract_lets -merge -underBinder +onlyGivenNames ux uy ue u0 u1 u2 u3 u4 u5 u6 u7 u8 u9 u10 u11 u12 u13 u14 u15 u16 u17 u18 u19 u20 u21 u22 u23 u24 u25 u26 u27 u28 u29 u30 u31 u32 u33 u34 u35 u36 u37 u38 u39 u40 u41 u42 u43 u44 u45 u46 u47 u48 u49 u50 u51 u52 u53 u54 u55 u56 u57 u58 u59 u60 u61 u62 u63 rg
  --> ux uy ue u0 u1 u2 u3 u4 u5 u6 u7 u8 u9 u10 u11 u12 u13 u14 u15 u16 u17 u18 u19 u20 u21 u22 u23 u24 u25 u26 u27 u28 u29 u30 u31 u32 u33 u34 u35 u36 u37 u38 u39 u40 u41 u42 u43 u44 u45 u46 u47 u48 u49 u50 u51 u52 u53 u54 u55 u56 u57 u58 u59 u60 u61 u62 u63 : ℕ
  --> rg : ℕ → ℕ
  --> ⊢ (have z0 := fun t => if t < ns then rg t else 0; have z1 := fun t => max (max (z0 (4 * t)) (z0 (4 * t + 1))) (max (z0 (4 * t + 2)) (z0 (4 * t + 3))); have z2 := fun t => max (max (z1 (4 * t)) (z1 (4 * t + 1))) (max (z1 (4 * t + 2)) (z1 (4 * t + 3))); have z3 := fun t => max (max (z2 (4 * t)) (z2 (4 * t + 1))) (max (z2 (4 * t + 2)) (z2 (4 * t + 3))); if ok3 l i j = 1 ∧ rg ns ≤ 2322168557862912 then z3 0 else 0) = …
  have e : rg = rng l i j := by funext k; /-> k : ℕ  ⊢ rg k = rng l i j k -/ simp only [rg, ux, uy, ue, u0, u1, u2, u3, u4, u5, u6, u7, u8, u9, u10, u11, u12, u13, u14, u15, u16, u17, u18, u19, u20, u21, u22, u23, u24, u25, u26, u27, u28, u29, u30, u31, u32, u33, u34, u35, u36, u37, u38, u39, u40, u41, u42, u43, u44, u45, u46, u47, u48, u49, u50, u51, u52, u53, u54, u55, u56, u57, u58, u59, u60, u61, u62, u63, rng, mx, EI, GD, Nat.reduceMul, Nat.reduceAdd, Nat.reduceSub, Nat.reduceDiv, Nat.reduceMod, Nat.reducePow]
  clear_value rg; rw [← e]; /-> ⊢ … = if ok3 l i j = 1 ∧ rg ns ≤ 2322168557862912 then mx (mx (mx fun t => if t < ns then rg t else 0)) 0 else 0 -/ simp only [mx]
lemma sub_le_cast (a b : ℕ) : (a:ℝ)-b ≤ (a-b:ℕ) := by rw [sub_le_iff_le_add]; norm_cast; omega
lemma mulI_le {g c : ℝ} {x y : ℕ} (a : |262144*(1024+g)-x-1| ≤ 1) (b : x ≤ 536870910) (d : |67108864*(2+c)-y-1| ≤ 1) (e : |c| ≤ 2) : 2^44*(4096-2*g*c) ≤ mulI x y := by
  rw [abs_le] at a d e; rify at b
  --> a : -1 ≤ 262144 * (1024 + g) - ↑x - 1 ∧ 262144 * (1024 + g) - ↑x - 1 ≤ 1
  --> d : -1 ≤ 67108864 * (2 + c) - ↑y - 1 ∧ 67108864 * (2 + c) - ↑y - 1 ≤ 1;  e : -2 ≤ c ∧ c ≤ 2
  --> b : ↑x ≤ 536870910
  cases a; cases d; cases e
  --> left✝² : -1 ≤ 262144 * (1024 + g) - ↑x - 1;  right✝² : 262144 * (1024 + g) - ↑x - 1 ≤ 1
  --> left✝¹ : -1 ≤ 67108864 * (2 + c) - ↑y - 1;  right✝¹ : 67108864 * (2 + c) - ↑y - 1 ≤ 1;  left✝ : -2 ≤ c
  --> right✝ : c ≤ 2
  have u := sub_le_cast 268435456 y; have v := sub_le_cast 536870912 x
  --> u : ↑268435456 - ↑y ≤ ↑(268435456 - y);  v : ↑536870912 - ↑x ≤ ↑(536870912 - x)
  rw [mulI]; push_cast at u v ⊢
  --> u : 268435456 - ↑y ≤ ↑(268435456 - y);  v : 536870912 - ↑x ≤ ↑(536870912 - x)
  --> ⊢ 2 ^ 44 * (4096 - 2 * g * c) ≤ (↑x + 2) * ↑(268435456 - y) + ↑(536870912 - x) * (↑y + 2)
  calc _ = (262144*(1024+g))*(67108864*(2-c))+(262144*(1024-g))*(67108864*(2+c)) := by ring
    _ ≤ _ := by gcongr ?_*?_+?_*?_ <;> linarith
def cn (l i j : ℕ) : ℝ := (2322168557862912-Numerics.top l i j)/134217728
lemma node (F : Facts) (hl : l ≤ 192) (h : ok3 l i j = 1) {k} (hk : k ≤ ns) (γ) :
    s0 k*cn l i j+ERR k (Rg l) hR (-Ag i) hB+ERR k (Rg l) hR (-Ag (1080-j)) hB+2*s1 k*(RS 2 0 l i (cl j)+RS 2 1 l i (cl j)) ≤
    EE k (Rg l) (-Ag i) (-Ag i+γ)+EE k (Rg l) (-Ag (1080-j)) (-Ag (1080-j)-γ)+2*s1 k*(cos γ*(Rg l*Lc l 0 i j)+sin γ*(Rg l*Lc l 1 i j)) := by
  have g := goods F hl h
  --> g : good l i j = 1
  have lt := ok3_lt hl h
  --> lt : i < j ∧ j < 1080
  rw [good] at g
  --> g : (if top l i j ≠ 0 ∧ okm (l / 3) (i / 9) (j / 9) = 1 ∧ eG l i (cl j) ≤ ↑(eI l i (cl j)) ∧ (∀ q < 2, |GV l q i j - ↑(gI l q i j) - 1| ≤ 1 ∧ gI l q i j ≤ 536870910) ∧ 0 ≤ net l i j + net l (j - i) (1080 - i) + net l (1080 - j) (1080 - (j - i)) then 1 else 0) = 1
  obtain ⟨g1, -, g2, g3, -⟩ := of_one g
  --> g1 : top l i j ≠ 0;  g2 : eG l i (cl j) ≤ ↑(eI l i (cl j))
  --> g3 : ∀ q < 2, |GV l q i j - ↑(gI l q i j) - 1| ≤ 1 ∧ gI l q i j ≤ 536870910
  have r : rng l i j k ≤ 2322168557862912-134217728*(s0 k*cn l i j) := by
    rw [top_eq] at g1
    --> g1 : (if ok3 l i j = 1 ∧ rng l i j ns ≤ 2322168557862912 then mx (mx (mx fun t => if t < ns then rng l i j t else 0)) 0 else 0) ≠ 0
    have := (ite_ne_right_iff.1 g1).1
    --> this : ok3 l i j = 1 ∧ rng l i j ns ≤ 2322168557862912
    rw [s0]; split_ifs with u
    --> u : k < ns  ⊢ ↑(rng l i j k) ≤ 2322168557862912 - 134217728 * (1 * cn l i j)
    · have : rng l i j k ≤ Numerics.top l i j := by
        rw [top_eq, if_pos this]; generalize rng l i j = f; /-> f : ℕ → ℕ  ⊢ f k ≤ mx (mx (mx fun t => if t < ns then f t else 0)) 0 -/ exact le_of_eq_of_le (if_pos u).symm (le_mx (i := k) (fun t => if t < ns then f t else 0) (by have := F.ring.2.1; /-> this : ns ≤ 32  ⊢ k < 64 -/ omega))
      rify at this; rw [cn]; /-> this : ↑(rng l i j k) ≤ ↑(top l i j)  ⊢ ↑(rng l i j k) ≤ 2322168557862912 - 134217728 * (1 * ((2322168557862912 - ↑(top l i j)) / 134217728)) -/ linarith only [this]
    --> u : ¬k < ns  ⊢ ↑(rng l i j k) ≤ 2322168557862912 - 134217728 * (0 * cn l i j)
    · rw [show k = ns by omega, zero_mul, mul_zero, sub_zero]; /-> ⊢ ↑(rng l i j ns) ≤ 2322168557862912 -/ exact_mod_cast this.2
  have ev : ∀ {i}, i ≤ 1080 → okn l i = 1 → ∀ t < 65, EV l i k t ≤ EI l i k t := fun a b => by
    --> a : i✝ ≤ 1080;  b : okn l i✝ = 1  ⊢ ∀ t < 65, EV l i✝ k t ≤ ↑(EI l i✝ k t)
    have := rows F hl a b; rw [row] at this; /-> this : (if (∀ k < ns + 1, ∀ j < 65, EV l i✝ k j ≤ ↑(EI l i✝ k j)) ∧ ∀ j < 1081, ok3 l i✝ j ≠ 1 ∨ good l i✝ j = 1 then 1 else 0) = 1 -/ exact (of_one this).1 k (by omega)
  have key : ∀ t : Fin 64, 2048*(EV l i k (64-t)+EV l (1080-j) k t)+S1 k*(2^31-2^19*(Rg l*Lc l 0 i j*CS0 t 0+Rg l*Lc l 1 i j*SN0 t 0)+eG l i (cl j))+2^31*(1048576-S1 k) ≤ rng l i j k := fun t => by
    --> t : Fin 64
    --> ⊢ 2048 * (EV l i k (64 - ↑t) + EV l (1080 - j) k ↑t) + ↑(S1 k) * (2 ^ 31 - 2 ^ 19 * (Rg l * Lc l 0 i j * CS0 (↑t) 0 + Rg l * Lc l 1 i j * SN0 (↑t) 0) + eG l i (cl j)) + 2 ^ 31 * (1048576 - ↑(S1 k)) ≤ ↑(rng l i j k)
    refine le_trans ?_ (Nat.cast_le.2 (Nat.add_le_add_right (le_mx _ t.2) _))
    --> ⊢ … ≤ ↑(2048 * (EI l i k (64 - ↑t) + EI l (1080 - j) k ↑t) + S1 k * GD l i j ↑t + 2147483648 * (1048576 - S1 k))
    push_cast
    --> ⊢ … ≤ 2048 * (↑(EI l i k (64 - ↑t)) + ↑(EI l (1080 - j) k ↑t)) + ↑(S1 k) * ↑(GD l i j ↑t) + 2147483648 * ↑(1048576 - S1 k)
    refine add_le_add (add_le_add ?_ (mul_le_mul_of_nonneg_left ?_ (by positivity))) (by have := sub_le_cast 1048576 (S1 k); push_cast at this; /-> this : 1048576 - ↑(S1 k) ≤ ↑(1048576 - S1 k)  ⊢ 2 ^ 31 * (1048576 - ↑(S1 k)) ≤ 2147483648 * ↑(1048576 - S1 k) -/ linarith only [this])
    --> ⊢ 2048 * (EV l i k (64 - ↑t) + EV l (1080 - j) k ↑t) ≤ 2048 * (↑(EI l i k (64 - ↑t)) + ↑(EI l (1080 - j) k ↑t))
    · linarith only [ev (by omega) (ok3_iff.1 h).1 (64-t) (by omega), ev (by omega) (ok3_iff.1 h).2.2 t (by omega)]
    --> ⊢ … + eG l i (cl j) ≤ ↑(GD l i j ↑t)
    obtain ⟨c1, c2, c3, c4⟩ := F.cs t t.2
    --> c1 : |67108864 * (2 + CS0 (↑t) 0) - ↑(cI ↑t) - 1| ≤ 1
    --> c2 : |67108864 * (2 + SN0 (↑t) 0) - ↑(sI ↑t) - 1| ≤ 1;  c3 : |CS0 (↑t) 0| ≤ 2;  c4 : |SN0 (↑t) 0| ≤ 2
    simp only [GV, Ld, if_pos h] at g3
    --> g3 : ∀ q < 2, |262144 * (1024 + Rg l * Lc l q i j) - ↑(gI l q i j) - 1| ≤ 1 ∧ gI l q i j ≤ 536870910
    have u := mulI_le (g3 0 (by simp)).1 (g3 0 (by simp)).2 c1 c3
    --> u : 2 ^ 44 * (4096 - 2 * (Rg l * Lc l 0 i j) * CS0 (↑t) 0) ≤ ↑(mulI (gI l 0 i j) (cI ↑t))
    have v := mulI_le (g3 1 (by simp)).1 (g3 1 (by simp)).2 c2 c4
    --> v : 2 ^ 44 * (4096 - 2 * (Rg l * Lc l 1 i j) * SN0 (↑t) 0) ≤ ↑(mulI (gI l 1 i j) (sI ↑t))
    have w := Nat.lt_mul_div_succ (b := 67108864) (mulI (gI l 0 i j) (cI t)+mulI (gI l 1 i j) (sI t)) (by simp)
    --> w : mulI (gI l 0 i j) (cI ↑t) + mulI (gI l 1 i j) (sI ↑t) < 67108864 * ((mulI (gI l 0 i j) (cI ↑t) + mulI (gI l 1 i j) (sI ↑t)) / 67108864 + 1)
    rw [GD, GX]; generalize (_/67108864:ℕ) = d at w ⊢
    --> d : ℕ;  w : mulI (gI l 0 i j) (cI ↑t) + mulI (gI l 1 i j) (sI ↑t) < 67108864 * (d + 1)
    --> ⊢ … ≤ ↑(d + 1 + eI l i (cl j))
    rify at w; push_cast; /-> w : ↑(mulI (gI l 0 i j) (cI ↑t)) + ↑(mulI (gI l 1 i j) (sI ↑t)) < 67108864 * (↑d + 1)  ⊢ … ≤ ↑d + 1 + ↑(eI l i (cl j)) -/ linarith only [u, v, w, g2]
  obtain ⟨Q, q⟩ := ker_ex F γ
  --> Q : Prob (Fin 64);  q : Ker Q γ
  have K := Q.mono key
  --> K : (Q.E fun ω => 2048 * (EV l i k (64 - ↑ω) + EV l (1080 - j) k ↑ω) + ↑(S1 k) * (2 ^ 31 - 2 ^ 19 * (Rg l * Lc l 0 i j * CS0 (↑ω) 0 + Rg l * Lc l 1 i j * SN0 (↑ω) 0) + eG l i (cl j)) + 2 ^ 31 * (1048576 - ↑(S1 k))) ≤ Q.E fun ω => ↑(rng l i j k)
  have e : ∀ t : Fin 64, -Ag i-gam (64-t) = -Ag i+gam t-2*π := fun t => by rw [gam, gam, Nat.cast_sub t.2.le]; push_cast; /-> t : Fin 64  ⊢ -Ag i - 2 * π * (64 - ↑↑t) / 64 = -Ag i + 2 * π * ↑↑t / 64 - 2 * π -/ ring
  have p : ∀ a m, SNf (a-2*π) m = SNf a m := fun a m => by simp only [SNf, mul_sub, ← Nat.cast_succ, sin_sub_nat_mul_two_pi]
  simp only [EV, CS, SN, e, p, cos_sub_two_pi, E_add, E_sub, E_const, E_mul, (q 0 (by simp)).1, (q 0 (by simp)).2, Nat.cast_zero, zero_add, one_mul,
    q.sn _ (-Ag i+·) (by simp), q.sn _ (-Ag (1080-j)-·) (by simp), ↓q.cs (-Ag i+·) (by simp), ↓q.cs (-Ag (1080-j)-·) (by simp)] at K
  simp only [EC, if_pos (ok3_iff.1 h).1, if_pos (ok3_iff.1 h).2.2, PV, E2, E3, eG, show (S1 k:ℝ) = 512*s1 k by rw [s1]; ring] at K
  simp only [EE, Ph, ERR]; linarith only [K, r]
lemma Rnd.nrR (r : Rnd P L (640/7*(R-0.75)) l) (o) : Nr P (fun ω => Rg (L ω)) R (Rg (L o)) hR (hR/2) 0 := by
  have := (r.nr o).aff (h := hR) (hR*·+0.75) hR (by simp) (by norm_num [hR])
  --> this : Nr P (fun ω => hR * ↑(L ω) + 0.75) (hR * (640 / 7 * (R - 0.75)) + 0.75) (hR * ↑(L o) + 0.75) hR (hR / 2) 0
  rwa [show hR*(640/7*(R-0.75))+0.75 = R by rw [hR]; ring] at this
lemma Rnd.nrA (r : Rnd P I ((π/2+a)/hB) l) (o) : Nr P (fun ω => Ag (I ω)) a (Ag (I o)) hB (hB/2) 0 := by
  have := (r.nr o).aff (h := hB) (hB*·-π/2) hB (fun _ => by ring) (by simp [abs_of_pos hB_pos])
  --> this : Nr P (fun ω => hB * ↑(I ω) - π / 2) (hB * ((π / 2 + a) / hB) - π / 2) (hB * ↑(I o) - π / 2) hB (hB / 2) 0
  rwa [mul_div_cancel₀ _ hB_pos.ne', add_sub_cancel_left] at this
lemma Rnd.nrB (r : Rnd P I ((π/2+ -a)/hB) l) (o) : Nr P (fun ω => -Ag (I ω)) a (-Ag (I o)) hB (hB/2) 0 := by
  simpa using (r.nrA o).aff (h := hB) (-·) (-1) (by simp) (by simp)
lemma Rg_pos (l) : 0 ≤ Rg l := by unfold Rg hR; /-> ⊢ 0 ≤ 7 / 640 * ↑l + 0.75 -/ positivity
lemma okn_of (r : Rnd P L (640/7*(R-0.75)) l) (s : Rnd P I ((π/2+ -a)/hB) n) (i : Ind P (fun ω => Rg (L ω)) fun ω => -Ag (I ω)) (h : Ok R a) (o) : okn (L o) (I o) = 1 := by
  have := le_of_abs_le ((r.nrR o).len (s.nrB o) i (Rg_pos _)).1
  --> this : 2 * R * cos a - 2 * Rg (L o) * cos (-Ag (I o)) ≤ 2 * hR + 2 * Rg (L o) * hB
  rw [cos_neg] at this
  --> this : 2 * R * cos a - 2 * Rg (L o) * cos (Ag (I o)) ≤ 2 * hR + 2 * Rg (L o) * hB
  exact if_pos (by linarith [h.2.2])
lemma Qc_ok (F : Facts) (v : Valid R a b c) {r x y e} (r0 : 0 ≤ r) (r1 : r ≤ R) (e1 : e ≤ 0.1) (hx : |π/2-a-x| ≤ e) (hy : |b+π/2-y| ≤ e) : QT Shr R a b (Qc r x y e) := by
  obtain ⟨-, -, oa, ob, -⟩ := v
  --> oa : Ok R a;  ob : Ok R b
  obtain ⟨x0, x1⟩ := slo_le hx (by rw [sin_pi_div_two_sub]; /-> ⊢ 0 ≤ cos a -/ exact oa.cos_pos.le)
  --> x0 : 0 ≤ slo x e;  x1 : slo x e ≤ sin (π / 2 - a)
  obtain ⟨y0, y1⟩ := slo_le hy (by rw [sin_add_pi_div_two]; /-> ⊢ 0 ≤ cos b -/ exact ob.cos_pos.le)
  --> y0 : 0 ≤ slo y e;  y1 : slo y e ≤ sin (b + π / 2)
  rw [sin_pi_div_two_sub] at x1; rw [sin_add_pi_div_two] at y1
  --> x1 : slo x e ≤ cos a;  y1 : slo y e ≤ cos b
  rw [abs_le] at hx hy
  --> hx : -e ≤ π / 2 - a - x ∧ π / 2 - a - x ≤ e;  hy : -e ≤ b + π / 2 - y ∧ b + π / 2 - y ≤ e
  have := oa.pos; have := oa.cos_pos
  --> this✝ : 0 < R;  this : 0 < cos a
  refine Qf_ok F r0 r1 (by positivity) (by gcongr) ?_ ?_ ?_ ?_ ?_ ?_ ?_ ?_ <;> linarith [hx.1, hx.2, hy.1, hy.2, oa.2.1, ob.2.1, pi_pos, pi_lt_d2]
lemma net_ok (F : Facts) (v : Valid R a b c) (hl : l ≤ 191) (r : Rnd P L (640/7*(R-0.75)) l) (s : Rnd P I ((π/2+ -a)/hB) n) (t : Rnd P J ((π/2+ -b)/hB) m)
    (i1 : Ind P (fun ω => Rg (L ω)) fun ω => -Ag (I ω)) (i2 : Ind P (fun ω => Rg (L ω)) fun ω => -Ag (J ω))
    (K : Ω → ℕ) (hK : ∀ ω, J ω = 1080-K ω) (ok : ∀ ω, ok3 (L ω) (I ω) (K ω) = 1) : (dat F).Net R a b (P.E fun ω => net (L ω) (I ω) (K ω)) := by
  obtain ⟨o, -⟩ := exists_ne_zero_of_sum_ne_zero (P.tot.trans_ne one_ne_zero)
  --> o : Ω
  have hL : ∀ ω, L ω ≤ 192 := fun ω => by have := r.1 ω; /-> ω : Ω;  this : l ≤ L ω ∧ L ω ≤ l + 1  ⊢ L ω ≤ 192 -/ omega
  have lt := fun ω => ok3_lt (hL ω) (ok ω)
  --> lt : ∀ (ω : Ω), I ω < K ω ∧ K ω < 1080
  have hm : 1079-m < 1080 := by omega
  have hn : n < 1080 := by have := lt o; have := s.1 o; /-> this✝ : I o < K o ∧ K o < 1080;  this : n ≤ I o ∧ I o ≤ n + 1 -/ omega
  have u : Rnd P K ((π/2+b)/hB) (1079-m) := ⟨fun ω => by have := lt ω; have := t.1 ω; have := hK ω; omega, by
    --> ⊢ (P.E fun ω => ↑(K ω)) = (π / 2 + b) / hB
    have := t.2
    --> this : (P.E fun ω => ↑(J ω)) = (π / 2 + -b) / hB
    simp only [hK, Nat.cast_sub (lt _).2.le, E_sub, E_const] at this
    --> this : (↑1080 - P.E fun ω => ↑(K ω)) = (π / 2 + -b) / hB
    rw [hB] at this ⊢; field_simp at this ⊢; push_cast at this; /-> this : (1080 - P.E fun ω => ↑(K ω)) * π * 2 = (π + -(2 * b)) * 1080  ⊢ (P.E fun ω => ↑(K ω)) * π * 2 = 1080 * (π + 2 * b) -/ linarith only [this]⟩
  have S : ∀ o q, Ap P _ (SQ q (R,-a,b)) _ _ _ := fun o q => (SP_ap r s u hl hn hm o q).conv (fun _ => rfl) ⟨by rw [SQ, hB]; congr 1 <;> field_simp <;> ring, rfl, rfl, rfl⟩
  --> S : ∀ (o : Ω) (q : ℕ), Ap P (fun x => Lc (L x) q (I x) (K x)) (SQ q (R, -a, b)) (SB 0 q (L o) (I o) (cl (K o))) (SB 1 q (L o) (I o) (cl (K o))) (SB 2 q (L o) (I o) (cl (K o)))
  have T := fun o q => (r.nrR o).ap.mul (S o q)
  --> T : ∀ (o : Ω) (q : ℕ), Ap P (fun ω => Rg (L ω) * Lc (L ω) q (I ω) (K ω)) (R * SQ q (R, -a, b)) ((|Rg (L o)| + hR) * SB 0 q (L o) (I o) (cl (K o))) ((|Rg (L o)| + hR) * SB 1 q (L o) (I o) (cl (K o)) + hR / 2 * SB 0 q (L o) (I o) (cl (K o))) ((|Rg (L o)| + hR) * SB 2 q (L o) (I o) (cl (K o)) + 0 * SB 0 q (L o) (I o) (cl (K o)) + hR / 2 * SB 1 q (L o) (I o) (cl (K o)))
  have D : P.E (fun ω => dvn (L ω) (I ω) (K ω)) ≤ (dat F).div (R,-a,b) (-tan a) (tan b) := by
    have cp : ∀ {o i}, okn (L o) i = 1 → 0 < cos (Ag i)-hB := fun h => by linarith only [okn_cos (hL _) h, hB_eq, pi_le_four]
    have A := fun o => (s.nrA o).tang (cp (ok3_iff.1 (ok o)).1)
    --> A : ∀ (o : Ω), Ap P (fun ω => tan (Ag (I ω))) (tan (-a)) ((|sin (Ag (I o))| + hB) / (cos (Ag (I o)) - hB)) (1 / (cos (Ag (I o)) - hB) ^ 2 * (hB / 2)) (1 / (cos (Ag (I o)) - hB) ^ 3 * (hB / 2) ^ 2)
    have B := fun o => (u.nrA o).tang ((cp (ok3_iff.1 (ok o)).2.2).trans_eq (by rw [← cos_neg, Ag, Ag, Nat.cast_sub (lt o).2.le, hB]; congr 2; push_cast; /-> ⊢ -(π / 1080 * (1080 - ↑(K o)) - π / 2) = π / 1080 * ↑(K o) - π / 2 -/ ring))
    --> B : ∀ (o : Ω), Ap P (fun ω => tan (Ag (K ω))) (tan b) ((|sin (Ag (K o))| + hB) / (cos (Ag (K o)) - hB)) (1 / (cos (Ag (K o)) - hB) ^ 2 * (hB / 2)) (1 / (cos (Ag (K o)) - hB) ^ 3 * (hB / 2) ^ 2)
    obtain ⟨e, he⟩ : ∃ e : ℕ → ℕ → ℕ → ℝ, ∀ l i j, D0 l 2 i (cl j)+mulB 2 (TB 0 j) (TB 1 j) (TB 2 j) (D1 l 0 i (cl j)) (D1 l 1 i (cl j)) (D1 l 2 i (cl j)) = e l i j := ⟨_, fun _ _ _ => rfl⟩
    have := P.mono fun o => (le_of_abs_le ((((((S o 5).add (S o 6)).sub (T o 2)).sub ((S o 0).smul 3)).sub ((A o).mul ((S o 4).add (S o 1)))).sub
      ((B o).mul (((S o 3).add (S o 1)).add ((A o).mul ((T o 2).add (S o 0)))))).4).trans_eq (c := e (L o) (I o) (K o)) (by rw [← he, Nat.abs_ofNat]; rfl)
    simp only [dvn, Ld, ok, if_true, he, tg, ← tan_eq_sin_div_cos, div_eq_inv_mul _ (2:ℝ), E_const, E_add, E_sub, E_mul, tan_neg] at this ⊢
    simp only [Fld.div, dat, (SQ_der _ _).1, (SQ_der _ 0).2]
    linarith only [this]
  refine ⟨P.E fun ω => cn (L ω) (I ω) (K ω)+dvn (L ω) (I ω) (K ω), P.E fun ω => Qn (L ω) (I ω) (K ω), fun k hk γ => ?_, fun x y z h1 h2 => E_const.ge.trans (P.mono fun ω => ?_), ?_⟩
  --> k : ℕ;  hk : k ≤ (dat F).ns;  γ : ℝ
  --> ⊢ ((dat F).s0 k * P.E fun ω => cn (L ω) (I ω) (K ω) + dvn (L ω) (I ω) (K ω)) ≤ (dat F).E k R a (a + γ) + (dat F).E k R b (b - γ) + 2 * (dat F).s1 k * (R * (dat F).g (R, -a, b) * cos γ + R * (dat F).τ (R, -a, b) * sin γ) + (dat F).s0 k * (dat F).div (R, -a, b) (-tan a) (tan b)
  · have a0 := P.mono fun ω => node F (hL ω) (ok ω) hk γ
    have a1 := P.mono fun o => EE_ap (r.nrR o) (s.nrB o) i1 (Rg_pos _) k 1 (.inr rfl) γ
    --> a1 : (P.E fun o => (P.E fun ω => EE k (Rg (L ω)) (-Ag (I ω)) (1 * -Ag (I ω) + γ)) - EE k R a (1 * a + γ)) ≤ P.E fun o => ERR k (Rg (L o)) hR (-Ag (I o)) hB
    have a2 := P.mono fun o => EE_ap (r.nrR o) (t.nrB o) i2 (Rg_pos _) k 1 (.inr rfl) (-γ)
    --> a2 : (P.E fun o => (P.E fun ω => EE k (Rg (L ω)) (-Ag (J ω)) (1 * -Ag (J ω) + -γ)) - EE k R b (1 * b + -γ)) ≤ P.E fun o => ERR k (Rg (L o)) hR (-Ag (J o)) hB
    have a3 := P.mono (Y := fun o => RS 2 0 (L o) (I o) (cl (K o))) fun o => (le_of_abs_le (abs_mul_le (abs_cos_le_one γ) (T o 0).4)).trans_eq (one_mul _)
    --> a3 : (P.E fun o => cos γ * ((P.E fun ω => Rg (L ω) * Lc (L ω) 0 (I ω) (K ω)) - R * SQ 0 (R, -a, b))) ≤ P.E fun o => RS 2 0 (L o) (I o) (cl (K o))
    have a4 := P.mono (Y := fun o => RS 2 1 (L o) (I o) (cl (K o))) fun o => (le_of_abs_le (abs_mul_le (abs_sin_le_one γ) (T o 1).4)).trans_eq (one_mul _)
    --> a4 : (P.E fun o => sin γ * ((P.E fun ω => Rg (L ω) * Lc (L ω) 1 (I ω) (K ω)) - R * SQ 1 (R, -a, b))) ≤ P.E fun o => RS 2 1 (L o) (I o) (cl (K o))
    simp only [E_const, E_add, E_mul, one_mul, ← sub_eq_add_neg, hK] at a0 a1 a2 a3 a4
    --> a1 : (P.E fun ω => EE k (Rg (L ω)) (-Ag (I ω)) (-Ag (I ω) + γ)) - EE k R a (a + γ) ≤ …
    --> a2 : (P.E fun ω => EE k (Rg (L ω)) (-Ag (1080 - K ω)) (-Ag (1080 - K ω) - γ)) - EE k R b (b - γ) ≤ P.E fun o => ERR k (Rg (L o)) hR (-Ag (1080 - K o)) hB
    --> a3 : cos γ * ((P.E fun ω => Rg (L ω) * Lc (L ω) 0 (I ω) (K ω)) - R * SQ 0 (R, -a, b)) ≤ P.E fun o => RS 2 0 (L o) (I o) (cl (K o))
    --> a4 : sin γ * ((P.E fun ω => Rg (L ω) * Lc (L ω) 1 (I ω) (K ω)) - R * SQ 1 (R, -a, b)) ≤ P.E fun o => RS 2 1 (L o) (I o) (cl (K o))
    have p0 : 0 ≤ s0 k := by unfold s0; positivity
    have p1 : 0 ≤ s1 k := by unfold s1; positivity
    rw [EE_eq, EE_eq, E_add]
    --> ⊢ (dat F).s0 k * ((P.E fun ω => cn (L ω) (I ω) (K ω)) + P.E fun ω => dvn (L ω) (I ω) (K ω)) ≤ EE k R a (a + γ) + EE k R b (b - γ) + … + …
    generalize (dat F).div _ _ _ = d at D ⊢
    --> d : ℝ;  D : (P.E fun ω => dvn (L ω) (I ω) (K ω)) ≤ d  ⊢ … ≤ … + (dat F).s0 k * d
    simp only [dat]
    --> ⊢ s0 k * … ≤ EE k R a (a + γ) + EE k R b (b - γ) + 2 * s1 k * (R * SQ 0 (R, -a, b) * cos γ + R * SQ 1 (R, -a, b) * sin γ) + s0 k * d
    linear_combination a0+a1+a2+2*s1 k*(a3+a4)+s0 k*D
  --> x : Finset ℂ;  y z : ℂ → ℝ
  --> h1 : ∀ p ∈ x, ∀ p' ∈ x, p ≠ p' → 1.5 ≤ ‖↑(y p') * ex (z p') - ↑(y p) * ex (z p)‖
  --> h2 : ∀ p ∈ x, -a ≤ z p ∧ z p ≤ b ∧ 0 < cos (z p - (b - a)) ∧ 0 ≤ cos (z p);  ω : Ω
  --> ⊢ ∑ p ∈ x, (dat F).Sh (y p) (2 * R * cos (z p)) (2 * (2 * R * cos a * cos b / cos (z p - (b - a)))) ≤ Qn (L ω) (I ω) (K ω)
  · obtain ⟨b1, b2⟩ := abs_le.1 (r.nrR ω).1
    --> b1 : -hR ≤ R - Rg (L ω);  b2 : R - Rg (L ω) ≤ hR
    obtain ⟨b3, b4⟩ := abs_le.1 (s.nrA ω).1
    --> b3 : -hB ≤ -a - Ag (I ω);  b4 : -a - Ag (I ω) ≤ hB
    obtain ⟨b5, b6⟩ := abs_le.1 (u.nrA ω).1
    --> b5 : -hB ≤ b - Ag (K ω);  b6 : b - Ag (K ω) ≤ hB
    refine (?_ : QT Shr R a b _) x y z h1 h2
    --> ⊢ QT Shr R a b (Qn (L ω) (I ω) (K ω))
    have om := goods F (hL ω) (ok ω)
    --> om : good (L ω) (I ω) (K ω) = 1
    rw [good] at om; replace om := (of_one om).2.1
    --> om : okm (L ω / 3) (I ω / 9) (K ω / 9) = 1
    generalize L ω = l, I ω = i, K ω = j at om b1 b3 b4 b5 b6 ⊢
    --> hl : l✝ ≤ 191;  r : Rnd P L (640 / 7 * (R - 0.75)) l✝;  i j : ℕ;  om : okm (l / 3) (i / 9) (j / 9) = 1
    --> b1 : -hR ≤ R - Rg l;  b3 : -hB ≤ -a - Ag i;  b4 : -a - Ag i ≤ hB;  b5 : -hB ≤ b - Ag j
    --> b6 : b - Ag j ≤ hB  ⊢ QT Shr R a b (Qn l i j)
    clear * - om F v b1 b3 b4 b5 b6
    rw [Ag] at b3 b4 b5 b6
    --> b3 : -hB ≤ -a - (hB * ↑i - π / 2);  b4 : -a - (hB * ↑i - π / 2) ≤ hB
    --> b5 : -hB ≤ b - (hB * ↑j - π / 2);  b6 : b - (hB * ↑j - π / 2) ≤ hB
    have p : ∀ l, 0 ≤ Rg l-hR := fun l => by rw [Rg, hR]; /-> om : okm (l✝ / 3) (i / 9) (j / 9) = 1;  b1 : -hR ≤ R - Rg l✝  ⊢ 0 ≤ 7 / 640 * ↑l + 0.75 - 7 / 640 -/ linarith only [l.cast_nonneg (α := ℝ)]
    have d : ∀ {i : ℕ} {x}, |x-hB*i| ≤ hB → |x-hB*(9*(i/9)+4:ℕ)| ≤ 5*hB := fun {i x} h => by
      --> om : okm (l / 3) (i✝ / 9) (j / 9) = 1;  b3 : -hB ≤ -a - (hB * ↑i✝ - π / 2)
      --> b4 : -a - (hB * ↑i✝ - π / 2) ≤ hB;  x : ℝ;  h : |x - hB * ↑i| ≤ hB
      --> ⊢ |x - hB * ↑(9 * (i / 9) + 4)| ≤ 5 * hB
      have : 9*(i/9)+4 ≤ i+4 ∧ i ≤ 9*(i/9)+4+4 := by omega
      generalize 9*(i/9)+4 = t at this; rify at this
      --> t : ℕ;  this : ↑t ≤ ↑i + 4 ∧ ↑i ≤ ↑t + 4  ⊢ |x - hB * ↑t| ≤ 5 * hB
      rw [abs_le] at h ⊢; /-> h : -hB ≤ x - hB * ↑i ∧ x - hB * ↑i ≤ hB  ⊢ -(5 * hB) ≤ x - hB * ↑t ∧ x - hB * ↑t ≤ 5 * hB -/ constructor <;> nlinarith only [h.1, h.2, this.1, this.2, hB_pos]
    have x : |π/2-a-hB*i| ≤ hB := abs_le.2 ⟨by linarith, by linarith⟩
    have y : |b+π/2-hB*j| ≤ hB := abs_le.2 ⟨by linarith, by linarith⟩
    have q : QT Shr R a b (Qc (Rg (3*(l/3))-hR) _ _ _) := Qc_ok F v (p _) (by have : Rg (3*(l/3)) ≤ Rg l := (by unfold Rg hR; gcongr; omega); linarith) (by linarith only [hB_eq, pi_le_four]) (d x) (d y)
    --> q : QT Shr R a b (Qc (Rg (3 * (l / 3)) - hR) (hB * ↑(9 * (i / 9) + 4)) (hB * ↑(9 * (j / 9) + 4)) (5 * hB))
    rw [Qn, Qt, if_pos om]; split_ifs
    --> h✝ : flag l i (j / 64) / 2 ^ (j % 64) % 2 = 1
    --> ⊢ QT Shr R a b (min (Qc (Rg l - hR) (hB * ↑i) (hB * ↑j) hB) (Qc (Rg (3 * (l / 3)) - hR) (hB * ↑(9 * (i / 9) + 4)) (hB * ↑(9 * (j / 9) + 4)) (5 * hB)))
    exacts [min_rec' _ (Qc_ok F v (p _) (by linarith) (by linarith only [hB_eq, pi_le_four]) x y) q, q]
  --> ⊢ … ≤ (P.E fun ω => cn (L ω) (I ω) (K ω) + dvn (L ω) (I ω) (K ω)) - P.E fun ω => Qn (L ω) (I ω) (K ω)
  · simp only [← E_sub, net, ok, if_true, cn, le_refl]
lemma dat_tri (F : Facts) (R a b c) (v : Valid R a b c) : ∃ u v w, (dat F).Net R a b u ∧ (dat F).Net R c a v ∧ (dat F).Net R b c w ∧ 0 ≤ u+v+w := by
  obtain ⟨hR, e, oa, ob, oc⟩ := id v
  --> hR : R ≤ Rc;  e : a + b + c = π / 2;  oa : Ok R a;  ob : Ok R b;  oc : Ok R c
  have R1 : R ≤ 2.85 := hR
  obtain ⟨P, L, I, J, l, n, m, o, hl, r, s, t, u, ind⟩ := round3 (z := 640/7*(R-0.75)) (x := (π/2+ -a)/hB) (y := (π/2+b)/hB) 191
    (by nlinarith only [oa.pos, oa.2.2, cos_le_one a]) (by push_cast; linarith) (div_nonneg (by linarith [oa.2.1]) hB_pos.le)
    (by rw [div_add_one hB_pos.ne', div_le_div_iff_of_pos_right hB_pos]; /-> ⊢ π / 2 + -a + hB ≤ π / 2 + b -/ nlinarith only [oc.arc.2, oc.2.1, R1, e, hB_eq, pi_le_four])
  --> P : Prob (Fin 2 × Fin 3);  L I J : Fin 2 × Fin 3 → ℕ;  l n m o : ℕ;  hl : l ≤ 191
  --> r : Rnd P L (640 / 7 * (R - 0.75)) l;  s : Rnd P I ((π / 2 + -a) / hB) n
  --> t : Rnd P J ((π / 2 + b) / hB) m
  --> u : Rnd P (fun ω => J ω - I ω) ((π / 2 + b) / hB - (π / 2 + -a) / hB) o
  --> ind : ∀ (f : ℕ → ℝ) (g : ℕ → ℕ → ℝ), Ind P (fun ω => f (L ω)) fun ω => g (I ω) (J ω)
  rw [← sub_div, show π/2+b-(π/2+ -a) = π/2+ -c by linarith] at u
  --> u : Rnd P (fun ω => J ω - I ω) ((π / 2 + -c) / hB) o
  have hm : m < 1080 := by rify; /-> ⊢ ↑m < 1080 -/ exact t.memx.1.trans_lt ((div_lt_iff₀ hB_pos).2 (by linarith only [ob.2.1, hB_eq]))
  have hJ : ∀ ω, J ω ≤ 1080 := fun ω => (t.1 ω).2.trans hm
  have w : Rnd P (fun ω => 1080-J ω) ((π/2+ -b)/hB) (1079-m) := ⟨fun ω => by have := t.1 ω; omega, by
    --> ⊢ (P.E fun ω => ↑(1080 - J ω)) = (π / 2 + -b) / hB
    simp only [Nat.cast_sub (hJ _), E_sub, E_const, t.2, hB]; field_simp; push_cast; /-> ⊢ 1080 * π * 2 - (π + 2 * b) * 1080 = 1080 * (π + -(2 * b)) -/ ring⟩
  have i1 := ind Rg fun i _ => -Ag i
  --> i1 : Ind P (fun ω => Rg (L ω)) fun ω => -Ag (I ω)
  have i2 := ind Rg fun _ j => -Ag (1080-j)
  --> i2 : Ind P (fun ω => Rg (L ω)) fun ω => -Ag (1080 - J ω)
  have i3 := ind Rg fun i j => -Ag (j-i)
  --> i3 : Ind P (fun ω => Rg (L ω)) fun ω => -Ag (J ω - I ω)
  have k1 := okn_of r s i1 oa; have k2 := okn_of r w i2 ob; have k3 := okn_of r u i3 oc
  --> k1 : ∀ (o : Fin 2 × Fin 3), okn (L o) (I o) = 1
  --> k2 : ∀ (o : Fin 2 × Fin 3), okn (L o) (1080 - J o) = 1
  --> k3 : ∀ (o : Fin 2 × Fin 3), okn (L o) (J o - I o) = 1
  have ok := fun ω => ok3_iff.2 ⟨k1 ω, k3 ω, k2 ω⟩
  --> ok : ∀ (ω : Fin 2 × Fin 3), ok3 (L ω) (I ω) (J ω) = 1
  have hL : ∀ ω, L ω ≤ 192 := fun ω => by have := r.1 ω; /-> ω : Fin 2 × Fin 3;  this : l ≤ L ω ∧ L ω ≤ l + 1  ⊢ L ω ≤ 192 -/ omega
  have lt := fun ω => ok3_lt (hL ω) (ok ω)
  --> lt : ∀ (ω : Fin 2 × Fin 3), I ω < J ω ∧ J ω < 1080
  have cv : ∀ ω {i j}, okn (L ω) i = 1 → (I ω < J ω ∧ J ω < 1080 → i = j) → okn (L ω) j = 1 := fun ω _ _ h k => k (lt ω) ▸ h
  refine ⟨_, _, _, net_ok F v hl r s w i1 i2 J (fun _ => rfl) ok,
    net_ok F ⟨hR, by linarith, oc, oa, ob⟩ hl r u s i3 i1 (fun ω => 1080-I ω) (fun ω => by have := lt ω; omega) fun ω => ok3_iff.2 ⟨k3 ω, cv ω (k2 ω) (by omega), cv ω (k1 ω) (by omega)⟩,
    net_ok F ⟨hR, by linarith, ob, oc, oa⟩ hl r w u i2 i3 (fun ω => 1080-(J ω-I ω)) (fun ω => by have := lt ω; omega) fun ω => ok3_iff.2 ⟨k2 ω, cv ω (k1 ω) (by omega), cv ω (k3 ω) (by omega)⟩, ?_⟩
  --> ⊢ 0 ≤ ((P.E fun ω => net (L ω) (I ω) (J ω)) + P.E fun ω => net (L ω) (J ω - I ω) (1080 - I ω)) + P.E fun ω => net (L ω) (1080 - J ω) (1080 - (J ω - I ω))
  rw [← E_add, ← E_add]
  --> ⊢ 0 ≤ P.E fun ω => net (L ω) (I ω) (J ω) + net (L ω) (J ω - I ω) (1080 - I ω) + …
  refine E_const.ge.trans (P.mono fun ω => ?_)
  --> ω : Fin 2 × Fin 3
  --> ⊢ 0 ≤ net (L ω) (I ω) (J ω) + net (L ω) (J ω - I ω) (1080 - I ω) + net (L ω) (1080 - J ω) (1080 - (J ω - I ω))
  have := goods F (hL ω) (ok ω)
  --> this : good (L ω) (I ω) (J ω) = 1
  rw [good] at this
  --> this : (if top (L ω) (I ω) (J ω) ≠ 0 ∧ okm (L ω / 3) (I ω / 9) (J ω / 9) = 1 ∧ eG (L ω) (I ω) (cl (J ω)) ≤ ↑(eI (L ω) (I ω) (cl (J ω))) ∧ (∀ q < 2, |GV (L ω) q (I ω) (J ω) - ↑(gI (L ω) q (I ω) (J ω)) - 1| ≤ 1 ∧ gI (L ω) q (I ω) (J ω) ≤ 536870910) ∧ 0 ≤ net (L ω) (I ω) (J ω) + net (L ω) (J ω - I ω) (1080 - I ω) + net (L ω) (1080 - J ω) (1080 - (J ω - I ω)) then 1 else 0) = 1
  exact (of_one this).2.2.2.2
theorem lower (F : Facts) {E : ℝ} (h : E < mu-(∑ k ∈ range (gn 0), gc 0 k)/2-Pr*(3.4*(3.4*√3))/2) : Claim E := by
  have w0 : ∀ r, 4.7 ≤ r → wc r = 0 := fun r h => by simp [wc, wf_zero (F.wk.1.trans h)]
  obtain ⟨n0, -, -, P0, m, e⟩ := F.ring
  --> n0 : 0 < ns;  P0 : 0 ≤ Pr;  m : mu ≤ 80;  e : ∀ k < ns + 1, 0 ≤ eps k
  have c : (dat F).Cert := ⟨P0, Shr_pos F, Shr_pair F, w0, fun k h => e k (Nat.lt_succ_of_le h), if_pos n0, dat_rings F, by simp [dat, Ph],
    fun k r α => by simp only [dat, Ph, ← Nat.cast_succ, mul_add, sin_add_nat_mul_two_pi], dat_arc F, dat_opn F, dat_tri F⟩
  refine Core.claim (H := HH) (θ := cut) ⟨c, m, W_bm F, W1_bm, fun r _ => ?_, fun _ => min_le_left .., cd1 cut_der (by unfold clamp; fun_prop), fun r a b => ?_, W_le F⟩ (HH_pd F) (h.trans_eq ?_)
  --> r : ℝ;  x✝ : 1.5 ≤ r  ⊢ -(dat F).w r ≤ W1 r ∧ (r ≤ 2 * Rc → (dat F).Wp r ≤ W1 r)
  · have := w0 r; simp only [dat, W1, Rc]; clear * - this; /-> this : 4.7 ≤ r → wc r = 0  ⊢ (-wc r ≤ if r ≤ 5.7 then max (poly 0 r) (-wc r) else 0) ∧ (r ≤ 2 * 2.85 → poly 0 r ≤ if r ≤ 5.7 then max (poly 0 r) (-wc r) else 0) -/ grind
  --> r : ℝ;  a : 0 ≤ r;  b : r < 1.5  ⊢ cut (r ^ 2) = 0
  · simp [cut, clamp, show r^2 ≤ 2.25 by nlinarith only [a, b]]
  --> ⊢ mu - (∑ k ∈ range (gn 0), gc 0 k) / 2 - Pr * (3.4 * (3.4 * √3)) / 2 = (dat F).μ - HH 0 / 2 - (dat F).P * (3.4 * (3.4 * √3)) / 2
  · norm_num [dat, HH, gs, tl]
end He
end

/-! ## From a density to a fermionic state -/
noncomputable section
open MeasureTheory Real Finset Filter Topology
namespace He
open Classical Function
variable {N : ℕ} {φ : (Fin N → Space) → ℝ} {E : ℝ}
def ee (i : Fin N) (k : Fin 2) : Fin N → Space := Pi.single i (EuclideanSpace.single k 1)
def dens (E : ℝ) (φ : (Fin N → Space) → ℝ) (x : Fin N → Space) : ℝ := 8.0418*∑ i, ∑ k, fderiv ℝ φ x (ee i k)^2+(potential x-E)*φ x^2
lemma V_bm : BM (potential (N := N)) := .sum fun _ _ => .sum fun _ _ => pair_bm (by fun_prop) fun _ => norm_nonneg _
lemma sq_int (c : Continuous φ) (s : HasCompactSupport φ) : Integrable fun x => φ x^2 :=
  (c.pow 2).integrable_of_hasCompactSupport (s.mono fun x => mt fun e => by simp [e])
lemma dens_int (E) (c : ContDiff ℝ (⊤:ℕ∞) φ) (s : HasCompactSupport φ) : Integrable (dens E φ) ∧ ∫ x, dens E φ x = energy potential φ-E*∫ x, φ x^2 := by
  have a : Integrable fun x => ∑ i, ∑ k, fderiv ℝ φ x (ee i k)^2 := Continuous.integrable_of_hasCompactSupport
    (by have := c.continuous_fderiv (by simp); generalize fderiv ℝ φ = L at this; fun_prop) ((s.fderiv ℝ).mono fun x => mt fun e => by simp [e])
  have b := sq_int c.continuous s
  --> b : Integrable (fun x => φ x ^ 2) volume
  refine ⟨(a.const_mul _).add ((V_bm.sub (.const E)).int b), ?_⟩
  --> ⊢ ∫ (x : Fin N → Space), dens E φ x = energy potential φ - E * ∫ (x : Fin N → Space), φ x ^ 2
  unfold dens; rw [integral_add (a.const_mul _) ((V_bm.sub (.const E)).int b)]
  --> ⊢ (∫ (a : Fin N → Space), 8.0418 * ∑ i, ∑ k, (fderiv ℝ φ a) (ee i k) ^ 2) + ∫ (a : Fin N → Space), (potential a - E) * φ a ^ 2 = …
  simp only [sub_mul]; rw [integral_sub (V_bm.int b) (b.const_mul E), integral_const_mul, integral_const_mul, ← add_sub_assoc]; /-> ⊢ (8.0418 * ∫ (a : Fin N → Space), …) + ∫ (a : Fin N → Space), potential a * φ a ^ 2 ∂volume - E * ∫ (a : Fin N → Space), φ a ^ 2 ∂volume = … -/ rfl
lemma sq_disj {ι} (s : Finset ι) (f : ι → ℝ) (h : ∀ i ∈ s, ∀ j ∈ s, f i ≠ 0 → f j ≠ 0 → j = i) : (∑ i ∈ s, f i)^2 = ∑ i ∈ s, f i^2 := by
  simp only [sq, sum_mul_sum]
  --> ⊢ ∑ i ∈ s, ∑ j ∈ s, f i * f j = ∑ x ∈ s, f x * f x
  exact sum_congr rfl fun i hi => sum_eq_single_of_mem i hi fun j hj n => by by_contra k; /-> i : ι;  hi : i ∈ s;  j : ι;  hj : j ∈ s;  n : j ≠ i;  k : ¬f i * f j = 0  ⊢ False -/ exact n (h i hi j hj (left_ne_zero_of_mul k) (right_ne_zero_of_mul k))
/-- Antisymmetrising costs nothing if atoms of equal spin have disjoint cells. -/
lemma antisym {up side} (H : ∀ ψ, IsState N up ψ → support ψ ⊆ _root_.box N side → E ≤ energy potential ψ) (τ : Equiv.Perm (Fin N))
    (c : ContDiff ℝ (⊤:ℕ∞) φ) (s : HasCompactSupport φ) (p : ∀ x, 0 ≤ φ x) (b : support φ ⊆ _root_.box N side)
    (d : ∀ x y i j, φ x ≠ 0 → φ y ≠ 0 → ((τ i).1 < up ↔ (τ j).1 < up) → x i = y j → i = j) : 0 ≤ ∫ x, dens E φ x := by
  obtain ⟨S, hS⟩ : ∃ S : Finset (Equiv.Perm (Fin N)), ∀ σ, σ ∈ S ↔ ∀ i, (σ i).1 < up ↔ (τ i).1 < up := ⟨univ.filter _, mem_filter_univ⟩
  obtain ⟨L, hL⟩ : ∃ L : Equiv.Perm (Fin N) → (Fin N → Space) ≃L[ℝ] (Fin N → Space), ∀ σ x, L σ x = x ∘ σ :=
    ⟨fun σ => (LinearEquiv.funCongrLeft ℝ Space σ).toContinuousLinearEquiv, fun _ _ => rfl⟩
  have m : ∀ σ, MeasurePreserving (L σ) := fun σ => by
    --> σ : Equiv.Perm (Fin N)  ⊢ MeasurePreserving (⇑(L σ)) volume volume
    rw [funext (hL σ)]; /-> ⊢ MeasurePreserving (fun x => x ∘ ⇑σ) volume volume -/ exact (volume_measurePreserving_piCongrLeft (fun _ => Space) σ).symm
  have I : ∀ f : _ → ℝ, Integrable f → ∫ x, ∑ σ ∈ S, f (L σ x) = #S*∫ x, f x := fun f h => by
    --> f : (Fin N → Space) → ℝ;  h : Integrable f volume
    --> ⊢ ∫ (x : Fin N → Space), ∑ σ ∈ S, f ((L σ) x) = ↑(#S) * ∫ (x : Fin N → Space), f x
    rw [integral_finset_sum _ fun σ _ => by exact (m σ).integrable_comp_of_integrable h]
    --> ⊢ ∑ i ∈ S, ∫ (a : Fin N → Space), f ((L i) a) = ↑(#S) * ∫ (x : Fin N → Space), f x
    simp [(m _).integral_comp (L _).toHomeomorph.measurableEmbedding f]
  --> I : ∀ (f : (Fin N → Space) → ℝ), Integrable f volume → ∫ (x : Fin N → Space), ∑ σ ∈ S, f ((L σ) x) = ↑(#S) * ∫ (x : Fin N → Space), f x
  by_cases! z : ∀ x, φ x = 0
  --> z : ∀ (x : Fin N → Space), φ x = 0
  · simp [dens, z]; /-> ⊢ 0 ≤ ∫ (x : Fin N → Space), 8.0418 * ∑ x_1, ((fderiv ℝ φ x) (ee x_1 0) ^ 2 + (fderiv ℝ φ x) (ee x_1 1) ^ 2) -/ positivity
  --> z : ∃ x, φ x ≠ 0
  obtain ⟨x, z⟩ := z
  --> x : Fin N → Space;  z : φ x ≠ 0
  have n0 : 0 < ∫ x, φ x^2 := integral_pos_of_integrable_nonneg_nonzero (c.continuous.pow 2) (sq_int c.continuous s) (fun _ => sq_nonneg _) (pow_ne_zero 2 z)
  have S0 : 0 < #S := card_pos.2 ⟨τ, by simp [hS]⟩
  obtain ⟨a, ha⟩ : ∃ a, a^2 = (#S*∫ x, φ x^2)⁻¹ := ⟨_, sq_sqrt (by positivity)⟩
  let g := fun σ : Equiv.Perm (Fin N) => a*(σ.sign:ℤ)
  have g2 : ∀ σ, g σ^2 = a^2 := fun σ => by rcases Int.units_eq_one_or σ.sign with e | e <;> simp [g, e]
  have Q : ∀ x (f : _ → ℝ), (∀ σ, φ (L σ x) = 0 → f σ = 0) → (∑ σ ∈ S, g σ*f σ)^2 = a^2*∑ σ ∈ S, f σ^2 := fun x f h => by
    --> z : φ x✝ ≠ 0;  f : Equiv.Perm (Fin N) → ℝ;  h : ∀ (σ : Equiv.Perm (Fin N)), φ ((L σ) x) = 0 → f σ = 0
    --> ⊢ (∑ σ ∈ S, g σ * f σ) ^ 2 = a ^ 2 * ∑ σ ∈ S, f σ ^ 2
    rw [sq_disj]; /-> ⊢ ∑ i ∈ S, (g i * f i) ^ 2 = a ^ 2 * ∑ σ ∈ S, f σ ^ 2 -/ simp only [mul_pow, g2, mul_sum]
    --> ⊢ ∀ i ∈ S, ∀ j ∈ S, g i * f i ≠ 0 → g j * f j ≠ 0 → j = i
    intro u hu v hv k l
    --> u : Equiv.Perm (Fin N);  hu : u ∈ S;  v : Equiv.Perm (Fin N);  hv : v ∈ S;  k : g u * f u ≠ 0
    --> l : g v * f v ≠ 0  ⊢ v = u
    refine Equiv.ext fun i => ((u.eq_symm_apply).1 (d _ _ _ _ (mt (h v) (right_ne_zero_of_mul l)) (mt (h u) (right_ne_zero_of_mul k)) ?_ (by simp [hL]))).symm
    --> i : Fin N  ⊢ ↑(τ i) < up ↔ ↑(τ ((Equiv.symm u) (v i))) < up
    rw [← (hS v).1 hv, ← (hS u).1 hu]; /-> ⊢ ↑(v i) < up ↔ ↑(u ((Equiv.symm u) (v i))) < up -/ simp
  --> Q : ∀ (x : Fin N → Space) (f : Equiv.Perm (Fin N) → ℝ), (∀ (σ : Equiv.Perm (Fin N)), φ ((L σ) x) = 0 → f σ = 0) → (∑ σ ∈ S, g σ * f σ) ^ 2 = a ^ 2 * ∑ σ ∈ S, f σ ^ 2
  let ψ := fun x => ∑ σ ∈ S, g σ*φ (L σ x)
  have e1 : ∀ x, ψ x^2 = a^2*∑ σ ∈ S, φ (L σ x)^2 := fun x => Q x _ fun _ h => h
  have st : IsState N up ψ := by
    refine ⟨.sum fun σ _ => contDiff_const.mul (c.comp (L σ).contDiff), ?_, fun i j n e x => ?_, ?_⟩
    --> ⊢ HasCompactSupport ψ
    · simp only [ψ]; rw [← Finset.sum_fn]
      --> ⊢ HasCompactSupport (∑ c ∈ S, fun x => g c * φ ((L c) x))
      exact sum_induction _ HasCompactSupport (fun _ _ => .add) .zero fun σ _ => (s.comp_homeomorph (L σ).toHomeomorph).mul_left
    --> z : φ x✝ ≠ 0;  i j : Fin N;  n : i ≠ j;  e : ↑i < up ↔ ↑j < up  ⊢ ψ (x ∘ ⇑(Equiv.swap i j)) = -ψ x
    · simp only [ψ, ← sum_neg_distrib]
      --> ⊢ ∑ σ ∈ S, g σ * φ ((L σ) (x ∘ ⇑(Equiv.swap i j))) = ∑ x_1 ∈ S, -(g x_1 * φ ((L x_1) x))
      refine sum_equiv (Equiv.mulLeft (Equiv.swap i j)) (fun σ => ?_) fun σ _ => by simp [g, hL, n, comp_assoc]
      --> σ : Equiv.Perm (Fin N)  ⊢ σ ∈ S ↔ (Equiv.mulLeft (Equiv.swap i j)) σ ∈ S
      rw [hS, hS]; refine forall_congr' fun k => ?_
      --> k : Fin N
      --> ⊢ (↑(σ k) < up ↔ ↑(τ k) < up) ↔ (↑(((Equiv.mulLeft (Equiv.swap i j)) σ) k) < up ↔ ↑(τ k) < up)
      simp only [Equiv.coe_mulLeft, Equiv.Perm.mul_apply, Equiv.swap_apply_def]; clear * - e; /-> ⊢ (↑(σ k) < up ↔ ↑(τ k) < up) ↔ (↑(if σ k = i then j else if σ k = j then i else σ k) < up ↔ ↑(τ k) < up) -/ grind
    --> ⊢ ∫ (x : Fin N → Space), ψ x ^ 2 = 1
    · simp only [e1]; rw [integral_const_mul, I _ (sq_int c.continuous s), ha, inv_mul_cancel₀]; /-> ⊢ ↑(#S) * ∫ (x : Fin N → Space), φ x ^ 2 ≠ 0 -/ positivity
  have := sub_nonneg.2 (H ψ st fun x h i => by
    --> z : φ x✝ ≠ 0;  h : x ∈ support ψ;  i : Fin N  ⊢ ∀ (k : Fin 2), (x i).ofLp k ∈ Set.Icc 0 (side.ofLp k)
    obtain ⟨σ, -, k⟩ := exists_ne_zero_of_sum_ne_zero h
    --> σ : Equiv.Perm (Fin N);  k : g σ * φ ((L σ) x) ≠ 0
    simpa only [hL, comp_apply, σ.apply_symm_apply] using b (right_ne_zero_of_mul k) (σ.symm i))
  --> this : 0 ≤ energy potential ψ - E
  rw [← mul_one E, ← st.2.2.2, ← (dens_int E st.1 st.2.1).2] at this
  --> this : 0 ≤ ∫ (x : Fin N → Space), dens E ψ x
  suffices e : ∀ x, dens E ψ x = a^2*∑ σ ∈ S, dens E φ (L σ x) by
    --> e : ∀ (x : Fin N → Space), dens E ψ x = a ^ 2 * ∑ σ ∈ S, dens E φ ((L σ) x)
    simp only [e] at this
    --> this : 0 ≤ ∫ (x : Fin N → Space), a ^ 2 * ∑ σ ∈ S, dens E φ ((L σ) x)
    rw [integral_const_mul, I _ (dens_int E c s).1, ← mul_assoc, ha] at this
    --> this : 0 ≤ (↑(#S) * ∫ (x : Fin N → Space), φ x ^ 2)⁻¹ * ↑(#S) * ∫ (x : Fin N → Space), dens E φ x
    exact nonneg_of_mul_nonneg_right this (by positivity)
  intro x
  --> z : φ x✝ ≠ 0
  have e2 : ∀ v, fderiv ℝ ψ x v^2 = a^2*∑ σ ∈ S, fderiv ℝ φ (L σ x) (L σ v)^2 := fun v => by
    --> v : Fin N → Space  ⊢ (fderiv ℝ ψ x) v ^ 2 = a ^ 2 * ∑ σ ∈ S, (fderiv ℝ φ ((L σ) x)) ((L σ) v) ^ 2
    rw [HasFDerivAt.fderiv (f := ψ) (.fun_sum fun σ _ => ((c.differentiable (by simp) _).hasFDerivAt.comp x (L σ).hasFDerivAt).const_mul (g σ)), ContinuousLinearMap.sum_apply]
    --> ⊢ (∑ i ∈ S, (g i • fderiv ℝ φ ((L i) x) ∘SL ↑(L i)) v) ^ 2 = …
    exact Q x (fun σ => fderiv ℝ φ (L σ x) (L σ v)) fun σ z => by rw [IsLocalMin.fderiv_eq_zero (.of_forall fun y => z.trans_le (p y))]; /-> σ : Equiv.Perm (Fin N);  z : φ ((L σ) x) = 0  ⊢ 0 ((L σ) v) = 0 -/ rfl
  have e3 : ∀ σ, potential (L σ x) = potential x := fun σ => by
    --> σ : Equiv.Perm (Fin N)  ⊢ potential ((L σ) x) = potential x
    have k := fun x : Fin N → Space => sum_sym (fun i j => pair ‖x i-x j‖) fun _ _ => by rw [norm_sub_rev]
    --> k : ∀ (x : Fin N → Space), ∑ i, ∑ j, pair ‖x i - x j‖ = 2 * ∑ i, ∑ j < i, pair ‖x i - x j‖ + ∑ i, pair ‖x i - x i‖
    have := (k (x ∘ σ)).symm.trans ((Fintype.sum_equiv σ _ _ fun i => Equiv.sum_comp σ fun j => pair ‖x (σ i)-x j‖).trans (k x))
    --> this : 2 * ∑ i, ∑ j < i, pair ‖(x ∘ ⇑σ) i - (x ∘ ⇑σ) j‖ + ∑ i, pair ‖(x ∘ ⇑σ) i - (x ∘ ⇑σ) i‖ = 2 * ∑ i, ∑ j < i, pair ‖x i - x j‖ + ∑ i, pair ‖x i - x i‖
    simpa [potential, hL] using this
  have e4 : ∀ σ (D : _ → ℝ), ∑ i, ∑ k, D (ee i k)^2 = ∑ i, ∑ k, D (L σ (ee i k))^2 := fun σ D =>
    Fintype.sum_equiv σ _ _ fun i => by simp only [hL, ee, Pi.single_comp_equiv, σ.symm_apply_apply]
  --> e4 : ∀ (σ : Equiv.Perm (Fin N)) (D : (Fin N → Space) → ℝ), ∑ i, ∑ k, D (ee i k) ^ 2 = ∑ i, ∑ k, D ((L σ) (ee i k)) ^ 2
  simp only [dens, e1, e2, e3, sum_add_distrib, ← mul_sum]
  --> ⊢ 8.0418 * (a ^ 2 * ∑ i, ∑ i_1, ∑ σ ∈ S, (fderiv ℝ φ ((L σ) x)) ((L σ) (ee i i_1)) ^ 2) + (potential x - E) * (a ^ 2 * ∑ σ ∈ S, φ ((L σ) x) ^ 2) = a ^ 2 * (8.0418 * ∑ i ∈ S, ∑ i_1, ∑ k, (fderiv ℝ φ ((L i) x)) (ee i_1 k) ^ 2 + (potential x - E) * ∑ σ ∈ S, φ ((L σ) x) ^ 2)
  rw [sum_congr rfl fun σ _ => e4 σ (fderiv ℝ φ (L σ x))]
  --> ⊢ … = a ^ 2 * (8.0418 * ∑ σ ∈ S, ∑ i, ∑ k, (fderiv ℝ φ ((L σ) x)) ((L σ) (ee i k)) ^ 2 + …)
  simp only [sum_comm (s := S)]; /-> ⊢ … = a ^ 2 * (8.0418 * ∑ x_1, ∑ y, ∑ x_2 ∈ S, (fderiv ℝ φ ((L x_2) x)) ((L x_2) (ee x_1 y)) ^ 2 + …) -/ ring
abbrev Co (N : ℕ) := Fin N × Fin 2
def chart (c : Co N → ℝ) : (Fin N → Space) ≃ₜ (Co N → ℝ) where
  toFun x q := x q.1 q.2-c q
  invFun y i := .toLp 2 fun k => y (i,k)+c (i,k)
  left_inv x := by simp
  right_inv y := by simp
  continuous_toFun := by fun_prop
  continuous_invFun := by fun_prop
lemma chart_ap (c : Co N → ℝ) (x q) : chart c x q = x q.1 q.2-c q := rfl
lemma chart_mp (c : Co N → ℝ) : MeasurePreserving (chart c) := by
  have : MeasurePreserving fun (x : Fin N → Fin 2 → ℝ) (q : Co N) => x q.1 q.2 := ⟨by fun_prop, (Measure.pi_eq fun s h => by
    --> s : Co N → Set ℝ;  h : ∀ (i : Co N), MeasurableSet (s i)
    --> ⊢ (Measure.map (fun x q => x q.1 q.2) volume) (Set.univ.pi s) = ∏ i, volume (s i)
    rw [Measure.map_apply (by fun_prop) (.univ_pi h), Fintype.prod_prod_type]
    --> ⊢ volume ((fun x q => x q.1 q.2) ⁻¹' Set.univ.pi s) = ∏ x, ∏ y, volume (s (x, y))
    simp only [← volume_pi_pi]; congr 1; ext; simp only [Set.mem_preimage, Set.mem_univ_pi, Prod.forall]).symm⟩
  exact (measurePreserving_sub_right volume c).comp (this.comp (volume_preserving_pi fun _ => PiLp.volume_preserving_ofLp _))
def Bound (E : ℝ) (c : Co N → ℝ) (K : Set (Co N → ℝ)) : Prop := ∀ φ, ContDiff ℝ (⊤:ℕ∞) φ → HasCompactSupport φ → (∀ x, 0 ≤ φ x) → (∀ x, φ x ≠ 0 → chart c x ∈ K) → 0 ≤ ∫ x, dens E φ x
def Fish (f k : ℝ → ℝ) (t : ℝ) : Prop := 0 ≤ f t ∧ 0 ≤ k t ∧ ∃ r, HasDerivAt f r t ∧ 8.0418/4*r^2 ≤ f t*k t
lemma Fish.sum {ι} [Fintype ι] {f k : ι → ℝ → ℝ} {c : ι → ℝ} {t} (p : ∀ i, 0 ≤ c i) (h : ∀ i, Fish (f i) (k i) t) : Fish (fun t => ∑ i, c i*f i t) (fun t => ∑ i, c i*k i t) t := by
  choose a b r d e using h
  --> a : ∀ (i : ι), 0 ≤ f i t;  b : ∀ (i : ι), 0 ≤ k i t;  r : ι → ℝ
  --> d : ∀ (i : ι), HasDerivAt (f i) (r i) t;  e : ∀ (i : ι), 8.0418 / 4 * r i ^ 2 ≤ f i t * k i t
  have a' := fun i (_ : i ∈ univ) => mul_nonneg (p i) (a i)
  --> a' : ∀ i ∈ univ, 0 ≤ c i * f i t
  have b' := fun i (_ : i ∈ univ) => mul_nonneg (p i) (b i)
  --> b' : ∀ i ∈ univ, 0 ≤ c i * k i t
  refine ⟨sum_nonneg a', sum_nonneg b', _, .fun_sum fun i _ => (d i).const_mul _, ?_⟩
  --> ⊢ 8.0418 / 4 * (∑ i, c i * r i) ^ 2 ≤ (fun t => ∑ i, c i * f i t) t * (fun t => ∑ i, c i * k i t) t
  obtain ⟨s, hs⟩ : ∃ s : ℝ, s^2 = 8.0418/4 := ⟨_, sq_sqrt (by norm_num)⟩
  rw [← hs] at e ⊢; rw [← mul_pow, mul_sum]
  --> e : ∀ (i : ι), s ^ 2 * r i ^ 2 ≤ f i t * k i t
  --> ⊢ (∑ i, s * (c i * r i)) ^ 2 ≤ (fun t => ∑ i, c i * f i t) t * (fun t => ∑ i, c i * k i t) t
  exact sum_sq_le_sum_mul_sum_of_sq_le_mul _ a' b' fun i _ => by linear_combination c i^2*e i
lemma Bound.root {c K} (h : Bound E c K) (cp : IsCompact K) {ρ : (Co N → ℝ) → ℝ} {k : Co N → (Co N → ℝ) → ℝ} (cd : ContDiff ℝ (⊤:ℕ∞) ρ) (p : ∀ y, 0 ≤ ρ y) (z : ∀ y ∉ K, ρ y = 0)
    (I : ∀ q, Integrable (k q)) (f : ∀ q y, Fish (fun t => ρ (update y q t)) (fun t => k q (update y q t)) (y q)) :
    0 ≤ (∑ q, ∫ y, k q y)+∫ y, (potential ((chart c).symm y)-E)*ρ y := by
  have bm := (V_bm.sub (.const E)).comp (chart c).symm.measurable
  --> bm : BM fun x => potential ((chart c).symm x) - E
  have cr := cd.continuous
  --> cr : Continuous ρ
  have ir := bm.int (cr.integrable_of_hasCompactSupport (μ := volume) (.intro cp z))
  --> ir : Integrable (fun x => (potential ((chart c).symm x) - E) * ρ x) volume
  have le : ∀ y d, d ≤ √(ρ y+d^2) := fun y d => le_sqrt_of_sq_le (by linarith [p y])
  have i1 : ∀ d, 0 < d → Integrable fun y => (potential ((chart c).symm y)-E)*(√(ρ y+d^2)-d)^2 := fun d d0 =>
    bm.int (Continuous.integrable_of_hasCompactSupport (by fun_prop) (.intro cp fun y h => by simp [z y h, d0.le]))
  refine ge_of_tendsto (x := 𝓝[>] (0:ℝ)) ((tendsto_integral_filter_of_dominated_convergence (l := 𝓝[>] (0:ℝ)) _ (eventually_nhdsWithin_of_forall fun d h => (i1 d h).1)
    (eventually_nhdsWithin_of_forall fun d (d0 : 0 < d) => .of_forall fun y => ?_) ir.norm (.of_forall fun y => ?_)).const_add _) (eventually_nhdsWithin_of_forall fun d (d0 : 0 < d) => ?_)
  --> d : ℝ;  d0 : 0 < d;  y : Co N → ℝ
  --> ⊢ ‖(potential ((chart c).symm y) - E) * (√(ρ y + d ^ 2) - d) ^ 2‖ ≤ ‖(potential ((chart c).symm y) - E) * ρ y‖
  · rw [norm_mul, norm_mul, norm_of_nonneg (p y), norm_of_nonneg (sq_nonneg _)]; gcongr
    --> ⊢ (√(ρ y + d ^ 2) - d) ^ 2 ≤ ρ y
    nlinarith only [le y d, d0, sq_sqrt (add_nonneg (p y) (sq_nonneg d))]
  --> y : Co N → ℝ
  --> ⊢ Tendsto (fun n => (potential ((chart c).symm y) - E) * (√(ρ y + n ^ 2) - n) ^ 2) (𝓝[>] 0) (𝓝 ((potential ((chart c).symm y) - E) * ρ y))
  · exact (Continuous.tendsto' (by fun_prop) _ _ (by simp [p])).mono_left nhdsWithin_le_nhds
  --> d : ℝ;  d0 : 0 < d
  --> ⊢ 0 ≤ (∑ q, ∫ (y : Co N → ℝ), k q y) + ∫ (a : Co N → ℝ), (potential ((chart c).symm a) - E) * (√(ρ a + d ^ 2) - d) ^ 2 ∂volume
  let φ := fun x => √(ρ (chart c x)+d^2)-d
  have pos : ∀ y, 0 < ρ y+d^2 := fun y => by have := p y; /-> y : Co N → ℝ;  this : 0 ≤ ρ y  ⊢ 0 < ρ y + d ^ 2 -/ positivity
  have c1 : ContDiff ℝ (⊤:ℕ∞) φ := (((cd.comp (contDiff_pi.2 fun q => by simp only [chart_ap]; fun_prop)).add contDiff_const).sqrt fun _ => (pos _).ne').sub contDiff_const
  have z1 : ∀ x, chart c x ∉ K → φ x = 0 := fun x h => by simp [φ, z _ h, d0.le]
  have s1 : HasCompactSupport φ := .intro ((chart c).isCompact_preimage.2 cp) z1
  have i2 := integrable_finset_sum univ fun q _ => I q
  --> i2 : Integrable (fun a => ∑ i, k i a) volume
  rw [← integral_finset_sum _ fun q _ => I q, ← integral_add i2 (i1 d d0), ← (chart_mp c).integral_comp (chart c).measurableEmbedding]
  --> ⊢ 0 ≤ ∫ (x : Fin N → Space), ∑ i, k i ((chart c) x) + (potential ((chart c).symm ((chart c) x)) - E) * (√(ρ ((chart c) x) + d ^ 2) - d) ^ 2 ∂volume
  refine (h φ c1 s1 (fun _ => sub_nonneg.2 (le ..)) fun x => not_imp_comm.1 (z1 x)).trans (integral_mono (dens_int E c1 s1).1 ((chart_mp c).integrable_comp_of_integrable (i2.add (i1 d d0))) fun x => ?_)
  --> x : Fin N → Space  ⊢ dens E φ x ≤ …
  simp only [dens, Homeomorph.symm_apply_apply, Fintype.sum_prod_type, mul_sum]
  --> ⊢ ∑ x_1, ∑ i, 8.0418 * (fderiv ℝ φ x) (ee x_1 i) ^ 2 + (potential x - E) * φ x ^ 2 ≤ ∑ x_1, ∑ y, k (x_1, y) ((chart c) x) + (potential x - E) * …
  refine add_le_add (sum_le_sum fun i _ => sum_le_sum fun j _ => ?_) le_rfl
  --> i : Fin N;  x✝¹ : i ∈ univ;  j : Fin 2;  x✝ : j ∈ univ
  --> ⊢ 8.0418 * (fderiv ℝ φ x) (ee i j) ^ 2 ≤ k (i, j) ((chart c) x)
  obtain ⟨-, k0, r, dr, l⟩ := f (i,j) (chart c x)
  --> k0 : 0 ≤ (fun t => k (i, j) (update ((chart c) x) (i, j) t)) ((chart c) x (i, j));  r : ℝ
  --> dr : HasDerivAt (fun t => ρ (update ((chart c) x) (i, j) t)) r ((chart c) x (i, j))
  --> l : 8.0418 / 4 * r ^ 2 ≤ (fun t => ρ (update ((chart c) x) (i, j) t)) ((chart c) x (i, j)) * (fun t => k (i, j) (update ((chart c) x) (i, j) t)) ((chart c) x (i, j))
  have e : ∀ s : ℝ, update (chart c x) (i,j) (chart c x (i,j)+s) = chart c (x+s • ee i j) := fun s => by
    --> s : ℝ  ⊢ update ((chart c) x) (i, j) ((chart c) x (i, j) + s) = (chart c) (x + s • ee i j)
    ext ⟨a, b⟩; by_cases u : a = i <;> by_cases v : b = j <;> simp [chart_ap, ee, u, v]; /-> a : Fin N;  b : Fin 2;  u : a = i;  v : b = j  ⊢ (x i).ofLp j - c (i, j) + s = (x i).ofLp j + s - c (i, j) -/ ring
  rw [← add_zero (chart c x (i,j))] at dr
  --> dr : HasDerivAt (fun t => ρ (update ((chart c) x) (i, j) t)) r ((chart c) x (i, j) + 0)
  replace dr := dr.comp_const_add
  --> dr : HasDerivAt (fun x_1 => ρ (update ((chart c) x) (i, j) ((chart c) x (i, j) + x_1))) r 0
  simp only [e, update_eq_self] at dr k0 l
  --> dr : HasDerivAt (fun x_1 => ρ ((chart c) (x + x_1 • ee i j))) r 0;  k0 : 0 ≤ k (i, j) ((chart c) x)
  --> l : 8.0418 / 4 * r ^ 2 ≤ ρ ((chart c) x) * k (i, j) ((chart c) x)
  rw [HasDerivAt.unique ((c1.differentiable (by simp) x).hasFDerivAt.hasLineDerivAt (ee i j)) (((dr.add_const (d^2)).sqrt (pos _).ne').sub_const d),
    zero_smul, add_zero, div_pow, mul_pow, sq_sqrt (pos _).le, ← mul_div_assoc, div_le_iff₀ (mul_pos (by simp) (pos _))]
  --> ⊢ 8.0418 * r ^ 2 ≤ k (i, j) ((chart c) x) * (2 ^ 2 * (ρ ((chart c) x) + d ^ 2))
  linear_combination 4*l+4*d^2*k0
end He
end

/-! ## Tent functions -/
noncomputable section
open MeasureTheory Real Finset Filter Topology
namespace He
open Numerics
structure Step (w : ℝ → ℝ) : Prop where
  c : Continuous w
  mem : ∀ t, 0 ≤ w t ∧ w t ≤ 1
  lo : ∀ t ≤ 0, w t = 0
  hi : ∀ t, 1 ≤ t → w t = 1
structure Ramp (K : ℝ) (w v : ℝ → ℝ) : Prop extends Step w where
  cd : ContDiff ℝ (⊤:ℕ∞) w
  cv : Continuous v
  d : ∀ t, HasDerivAt w (v t) t
  le : ∀ t, 0 ≤ v t ∧ v t ≤ K
  z : ∀ t, v t ≠ 0 → 0 < t ∧ t < 1
  near : ∀ t, |w t-clamp t| ≤ K-1
lemma clamp_step : Step clamp := ⟨by unfold clamp; fun_prop, by simp [clamp], by simp +contextual [clamp], by simp +contextual [clamp]⟩
lemma ramp (K : ℝ) (h : 1 < K) : ∃ w v, Ramp K w v := by
  let b : ContDiffBump (1/2:ℝ) := ⟨1/2/K, 1/2, by positivity, div_lt_self (by simp) h⟩
  have z : ∀ t, b.normed volume t ≠ 0 → 0 < t ∧ t < 1 := fun t k => by
    --> t : ℝ;  k : b.normed volume t ≠ 0  ⊢ 0 < t ∧ t < 1
    have : |t-1/2| < 1/2 := b.support_normed_eq.subset k
    clear * - this; grind
  have le : ∀ t, 0 ≤ b.normed volume t ∧ b.normed volume t ≤ K := fun t => ⟨b.nonneg_normed t, (div_le_div₀ zero_le_one b.le_one (by rw [volume_real_closedBall b.rIn_pos.le]; linarith [b.rIn_pos]) (b.measure_closedBall_le_integral volume)).trans_eq (by
    --> t : ℝ  ⊢ 1 / volume.real (Metric.closedBall (1 / 2) b.rIn) = K
    rw [volume_real_closedBall b.rIn_pos.le]; simp only [b]; /-> ⊢ 1 / (2 * (1 / 2 / K)) = K -/ field_simp)⟩
  have i := b.integral_normed (μ := volume)
  --> i : ∫ (x : ℝ), b.normed volume x = 1
  have c := b.contDiff_normed (μ := volume) (n := ⊤)
  --> c : ContDiff ℝ (↑⊤) (b.normed volume)
  generalize b.normed volume = v at *
  --> v : ℝ → ℝ;  z : ∀ (t : ℝ), v t ≠ 0 → 0 < t ∧ t < 1;  le : ∀ (t : ℝ), 0 ≤ v t ∧ v t ≤ K
  --> i : ∫ (x : ℝ), v x = 1;  c : ContDiff ℝ (↑⊤) v
  rw [← intervalIntegral.integral_eq_integral_of_support_subset (a := 0) (b := 1) fun t k => ⟨(z t k).1, (z t k).2.le⟩] at i
  --> i : ∫ (x : ℝ) in 0..1, v x = 1
  obtain ⟨w, d, w1, w0⟩ : ∃ w : ℝ → ℝ, (∀ t, HasDerivAt w (v t) t) ∧ w 1 = 1 ∧ w 0 = 0 := ⟨_, fun t => (c.continuous.integral_hasStrictDerivAt 0 t).hasDerivAt, i, by simp⟩
  have lo : ∀ t ≤ 0, w t = 0 := fun t k => by
    --> t : ℝ;  k : t ≤ 0  ⊢ w t = 0
    simpa [w0] using lip (M := 0) (convex_Iic 0) (fun t k => ⟨d t, abs_nonpos_iff.2 (by_contra fun n => (z t n).1.not_ge k)⟩) (le_refl (0:ℝ)) k
  have hi : ∀ t, 1 ≤ t → w t = 1 := fun t k => by
    --> t : ℝ;  k : 1 ≤ t  ⊢ w t = 1
    simpa [w1, sub_eq_zero] using lip (M := 0) (convex_Ici 1) (fun t k => ⟨d t, abs_nonpos_iff.2 (by_contra fun n => (z t n).2.not_ge k)⟩) (le_refl (1:ℝ)) k
  have m := monotone_of_hasDerivAt_nonneg d fun t => (le t).1
  --> m : Monotone w
  have cd : ContDiff ℝ (⊤:ℕ∞) w := contDiff_infty_iff_deriv.2 ⟨fun t => (d t).differentiableAt, by rwa [deriv_eq d]⟩
  refine ⟨w, v, ⟨cd.continuous, fun t => ⟨(lo _ (min_le_right t 0)).ge.trans (m (by simp)), (m (by simp)).trans (hi _ (le_max_right t 1)).le⟩, lo, hi⟩, cd, c.continuous, d, le, z, fun t => ?_⟩
  --> t : ℝ  ⊢ |w t - clamp t| ≤ K - 1
  rcases le_total t 0 with a | a
  --> a : t ≤ 0
  · simp [lo t a, clamp_step.lo t a, h.le]
  --> a : 0 ≤ t
  rcases le_total 1 t with b | b
  --> b : 1 ≤ t
  · simp [hi t b, clamp_step.hi t b, h.le]
  --> b : t ≤ 1
  have L := image_sub_le_mul_sub_of_deriv_le (fun t => (d t).differentiableAt) fun t => (d t).deriv.trans_le (le t).2
  --> L : ∀ ⦃x y : ℝ⦄, x ≤ y → w y - w x ≤ K * (y - x)
  rw [clamp, max_eq_left a, min_eq_right b, abs_le]; /-> ⊢ -(K - 1) ≤ w t - t ∧ w t - t ≤ K - 1 -/ constructor <;> nlinarith only [L a, L b, w0, w1, a, b, h]
def sg (n : ℕ) (u : ℝ) : ℝ := u+(if n = 0 then 1 else if n = 38 then -1 else 0)*(u^2-u)
def sg1 (n : ℕ) (u : ℝ) : ℝ := 1+(if n = 0 then 1 else if n = 38 then -1 else 0)*(2*u-1)
lemma sg_der (n u) : HasDerivAt (sg n) (sg1 n u) u := ((hasDerivAt_id u).add (((hasDerivAt_pow 2 u).sub (hasDerivAt_id u)).const_mul _)).congr_deriv (by simp [sg1])
def uu (k n : ℕ) (t : ℝ) : ℝ := (t-xg k n)/hx k n
lemma uu_der (k n t) : HasDerivAt (uu k n) (1/hx k n) t := ((hasDerivAt_id t).sub_const _).div_const _
def St (w : ℝ → ℝ) (k n : ℕ) (t : ℝ) : ℝ := sg n (w (uu k n t))
def tent (w : ℝ → ℝ) (k : Fin 2) (n : Fin 38) (t : ℝ) : ℝ := St w k n t-St w k (n+1) t
variable {w v : ℝ → ℝ} {K t : ℝ} {n m : ℕ} (F : Facts) (k : Fin 2)
lemma Step.cont (h : Step w) (k n) : Continuous (tent w k n) := by have := h.c; unfold tent St sg uu; /-> this : Continuous w  ⊢ Continuous fun t => w ((t - xg ↑k ↑n) / hx ↑k ↑n) + (if ↑n = 0 then 1 else if ↑n = 38 then -1 else 0) * (w ((t - xg ↑k ↑n) / hx ↑k ↑n) ^ 2 - w ((t - xg ↑k ↑n) / hx ↑k ↑n)) - (w ((t - xg (↑k) (↑n + 1)) / hx (↑k) (↑n + 1)) + (if ↑n + 1 = 0 then 1 else if ↑n + 1 = 38 then -1 else 0) * (w ((t - xg (↑k) (↑n + 1)) / hx (↑k) (↑n + 1)) ^ 2 - w ((t - xg (↑k) (↑n + 1)) / hx (↑k) (↑n + 1)))) -/ fun_prop
lemma Step.st (h : Step w) (k n t) : 0 ≤ St w k n t ∧ St w k n t ≤ 1 := by
  obtain ⟨_, _⟩ := h.mem (uu k n t)
  --> left✝ : 0 ≤ w (uu k n t);  right✝ : w (uu k n t) ≤ 1
  unfold St sg; /-> ⊢ 0 ≤ w (uu k n t) + (if n = 0 then 1 else if n = 38 then -1 else 0) * (w (uu k n t) ^ 2 - w (uu k n t)) ∧ w (uu k n t) + (if n = 0 then 1 else if n = 38 then -1 else 0) * (w (uu k n t) ^ 2 - w (uu k n t)) ≤ 1 -/ split_ifs <;> constructor <;> nlinarith
lemma J_der {a} (h : 0 < a) (n z) : HasDerivAt (Jg (n+1) a) (Jg n a z) z := by
  have e0 : Jg 0 a = fun z => exp (-z^2*a) := by ext; rw [Jg]; /-> ⊢ (if 0 = 0 then rexp (-x✝ ^ 2 * a) else if 0 = 1 then √π / 2 / √a * erf (√a * x✝) else (x✝ * Jg (0 - 1) a x✝ + Jg (0 - 2) a x✝ / (2 * a)) / ↑(0 - 1)) = rexp (-x✝ ^ 2 * a) -/ rfl
  have e1 : Jg 1 a = fun z => √π/2/√a*erf (√a*z) := by ext; rw [Jg]; /-> ⊢ (if 1 = 0 then rexp (-x✝ ^ 2 * a) else if 1 = 1 then √π / 2 / √a * erf (√a * x✝) else (x✝ * Jg (1 - 1) a x✝ + Jg (1 - 2) a x✝ / (2 * a)) / ↑(1 - 1)) = √π / 2 / √a * erf (√a * x✝) -/ rfl
  have e2 : ∀ n, Jg (n+2) a = fun z => (z*Jg (n+1) a z+Jg n a z/(2*a))/(n+1) := fun n => by ext; rw [Jg]; /-> ⊢ (if n + 2 = 0 then rexp (-x✝ ^ 2 * a) else if n + 2 = 1 then √π / 2 / √a * erf (√a * x✝) else (x✝ * Jg (n + 2 - 1) a x✝ + Jg (n + 2 - 2) a x✝ / (2 * a)) / ↑(n + 2 - 1)) = (x✝ * Jg (n + 1) a x✝ + Jg n a x✝ / (2 * a)) / (↑n + 1) -/ simp
  have d1 : HasDerivAt (Jg 1 a) (Jg 0 a z) z := by
    rw [e0, e1]
    --> ⊢ HasDerivAt (fun z => √π / 2 / √a * erf (√a * z)) ((fun z => rexp (-z ^ 2 * a)) z) z
    refine (((((by fun_prop : Continuous fun t => exp (-t^2)).integral_hasStrictDerivAt 0 _).hasDerivAt.const_mul (2/√π)).comp z (hasDerivAt_const_mul √a)).const_mul _).congr_deriv ?_
    --> ⊢ √π / 2 / √a * (2 / √π * rexp (-(√a * z) ^ 2) * √a) = (fun z => rexp (-z ^ 2 * a)) z
    rw [mul_pow, sq_sqrt h.le]; /-> ⊢ √π / 2 / √a * (2 / √π * rexp (-(a * z ^ 2)) * √a) = (fun z => rexp (-z ^ 2 * a)) z -/ field_simp
  induction n using Nat.twoStepInduction with
  --> ⊢ HasDerivAt (Jg (0 + 1) a) (Jg 0 a z) z
  | zero => exact d1
  | one =>
    --> ⊢ HasDerivAt (Jg (1 + 1) a) (Jg 1 a z) z
    rw [e2 0, e0]
    --> ⊢ HasDerivAt (fun z => (z * Jg (0 + 1) a z + (fun z => rexp (-z ^ 2 * a)) z / (2 * a)) / (↑0 + 1)) (Jg 1 a z) z
    exact ((((hasDerivAt_id z).mul d1).add (((hasDerivAt_pow 2 z).fun_neg.mul_const a).exp.div_const _)).div_const _).congr_deriv (by simp [e0]; field_simp; /-> ⊢ Jg 1 a z + z * rexp (-(z ^ 2 * a)) + -(z * rexp (-(z ^ 2 * a))) = Jg 1 a z -/ ring)
  | more n u v =>
    --> u : HasDerivAt (Jg (n + 1) a) (Jg n a z) z;  v : HasDerivAt (Jg (n + 1 + 1) a) (Jg (n + 1) a z) z
    --> ⊢ HasDerivAt (Jg (n + 2 + 1) a) (Jg (n + 2) a z) z
    rw [e2 (n+1)]
    --> ⊢ HasDerivAt (fun z => (z * Jg (n + 1 + 1) a z + Jg (n + 1) a z / (2 * a)) / (↑(n + 1) + 1)) (Jg (n + 2) a z) z
    exact ((((hasDerivAt_id z).mul v).add (u.div_const _)).div_const _).congr_deriv (by simp [e2 n]; field_simp; /-> ⊢ z * Jg (n + 1) a z * 2 * a + Jg n a z + z * Jg (n + 1) a z * 2 * a * (↑n + 1) + Jg n a z * (↑n + 1) = (z * Jg (n + 1) a z * 2 * a + Jg n a z) * (↑n + 1 + 1) -/ ring)
def nx (n : Fin 38) (e : ℕ) : Fin 38 := ⟨n1 n e, by unfold n1; /-> ⊢ (if e = 0 then ↑n - 1 else min (↑n + 1) 37) < 38 -/ grind⟩
def kin1 (k : Fin 2) (l : Fin 38 → ℝ) (n : Fin 38) : ℝ := b1 k n-∑ e ∈ range 2, k1 k n e*(l (nx n e)-l n)
lemma log_fish (a b : ℝ) : ∃ j : ℝ → ℝ, Continuous j ∧ ∫ u in 0..1, j u = (exp b-exp a)*(b-a) ∧ ∀ u, 0 ≤ u ∧ u ≤ 1 → 0 ≤ j u ∧ (exp b-exp a)^2 = (exp a+(exp b-exp a)*u)*j u := by
  have p : ∀ u, 0 ≤ u ∧ u ≤ 1 → 0 < exp a+(exp b-exp a)*u := fun u h => mul_comm u _ ▸ (convex_Ioi (𝕜 := ℝ) (0:ℝ)).add_smul_sub_mem (exp_pos a) (exp_pos b) h
  have e : ∀ u, 0 ≤ u ∧ u ≤ 1 → clamp u = u := fun u h => by simp [clamp, h]
  have c : Continuous fun u => (exp b-exp a)^2/(exp a+(exp b-exp a)*clamp u) := continuous_const.div (by unfold clamp; fun_prop) fun u => (p _ (clamp_step.mem u)).ne'
  refine ⟨_, c, ?_, fun u h => by have := p u h; simp only [e u h]; /-> u : ℝ;  h : 0 ≤ u ∧ u ≤ 1;  this : 0 < rexp a + (rexp b - rexp a) * u  ⊢ 0 ≤ (rexp b - rexp a) ^ 2 / (rexp a + (rexp b - rexp a) * u) ∧ (rexp b - rexp a) ^ 2 = (rexp a + (rexp b - rexp a) * u) * ((rexp b - rexp a) ^ 2 / (rexp a + (rexp b - rexp a) * u)) -/ exact ⟨by positivity, by field_simp⟩⟩
  --> ⊢ ∫ (u : ℝ) in 0..1, (rexp b - rexp a) ^ 2 / (rexp a + (rexp b - rexp a) * clamp u) = (rexp b - rexp a) * (b - a)
  rw [intervalIntegral.integral_eq_sub_of_hasDerivAt (f := fun u => (exp b-exp a)*log (exp a+(exp b-exp a)*u)) (fun u h => ?_) (c.intervalIntegrable ..)]
  --> ⊢ (rexp b - rexp a) * log (rexp a + (rexp b - rexp a) * 1) - (rexp b - rexp a) * log (rexp a + (rexp b - rexp a) * 0) = (rexp b - rexp a) * (b - a)
  · simp [mul_sub]
  --> u : ℝ;  h : u ∈ Set.uIcc 0 1
  --> ⊢ HasDerivAt (fun u => (rexp b - rexp a) * log (rexp a + (rexp b - rexp a) * u)) ((rexp b - rexp a) ^ 2 / …) u
  rw [Set.uIcc_of_le zero_le_one] at h
  --> h : u ∈ Set.Icc 0 1
  exact ((((hasDerivAt_const_mul _).const_add _).log (p u h).ne').const_mul _).congr_deriv (by rw [e u h]; /-> ⊢ (rexp b - rexp a) * ((rexp b - rexp a) / (rexp a + (rexp b - rexp a) * u)) = (rexp b - rexp a) ^ 2 / (rexp a + (rexp b - rexp a) * u) -/ ring)
lemma parts (f g : ℕ → ℝ) (n) (a : f n = 0) (b : g 0 = 0) : ∑ i : Fin n, (f i-g (i+1)) = ∑ i ∈ range (n+1), (f i-g i) := by
  rw [sum_sub_distrib, sum_sub_distrib, sum_range_succ, sum_range_succ', a, b, sum_range, sum_range]; /-> ⊢ ∑ x, f ↑x - ∑ x, g (↑x + 1) = ∑ i, f ↑i + 0 - (∑ i, g (↑i + 1) + 0) -/ ring
include F
lemma hx_pos (h : n < 39) : 0 < hx k n := (F.grid k k.2 n h).1
lemma m1_pos (n : Fin 38) : 0 < m1 k n := by
  have := hx_pos F k (n := n) (by omega); have := hx_pos F k (n := n+1) (by omega); unfold m1; /-> this✝ : 0 < hx ↑k ↑n;  this : 0 < hx (↑k) (↑n + 1)  ⊢ 0 < (hx ↑k ↑n / if ↑n = 0 then 3 else 2) + hx (↑k) (↑n + 1) / if ↑n = 37 then 3 else 2 -/ positivity
lemma xg_le (h : n ≤ m) (l : m ≤ 39) : xg k n ≤ xg k m := by
  induction m, h using Nat.le_induction with
  --> l : n ≤ 39  ⊢ xg (↑k) n ≤ xg (↑k) n
  | base => rfl
  --> ih : m ≤ 39 → xg (↑k) n ≤ xg (↑k) m;  l : m + 1 ≤ 39  ⊢ xg (↑k) n ≤ xg (↑k) (m + 1)
  | succ m _ ih => exact (ih (by omega)).trans (sub_pos.1 (hx_pos F k l)).le
lemma Step.st0 (h : Step w) (l : n < 39) (a : t ≤ xg k n) : St w k n t = 0 := by
  simp [St, uu, h.lo _ (div_nonpos_of_nonpos_of_nonneg (sub_nonpos.2 a) (hx_pos F k l).le), sg]
lemma Step.st1 (h : Step w) (l : n < 39) (a : xg k (n+1) ≤ t) : St w k n t = 1 := by
  simp [St, uu, h.hi _ ((one_le_div (hx_pos F k l)).2 (sub_le_sub_right a _)), sg]
lemma Step.tent_mem (h : Step w) (n t) : 0 ≤ tent w k n t ∧ tent w k n t ≤ 1 := by
  have a := h.st k n t; have b := h.st k (n+1) t
  --> a : 0 ≤ St w (↑k) (↑n) t ∧ St w (↑k) (↑n) t ≤ 1
  --> b : 0 ≤ St w (↑k) (↑n + 1) t ∧ St w (↑k) (↑n + 1) t ≤ 1
  rcases le_total t (xg k (n+1)) with l | l
  --> l : t ≤ xg (↑k) (↑n + 1)
  · rwa [tent, h.st0 F k (by omega) l, sub_zero]
  --> l : xg (↑k) (↑n + 1) ≤ t
  · simp [tent, h.st1 F k (by omega) l, b]
lemma Step.supp (h : Step w) (n) : Function.support (tent w k n) ⊆ Set.Ioc (xg k n) (xg k (n+1+1)) := fun t z =>
  ⟨not_le.1 fun l => z (by rw [tent, h.st0 F k (by omega) l, h.st0 F k (by omega) (l.trans (xg_le F k (by omega) (by omega))), sub_self]),
   le_of_not_ge fun l => z (by rw [tent, h.st1 F k (by omega) l, h.st1 F k (by omega) ((xg_le F k (by omega) (by omega)).trans l), sub_self])⟩
lemma Step.wall (h : Step w) (n t) (z : t ∉ Set.Icc (xg k 0) (xg k 39)) : tent w k n t = 0 := by_contra fun e =>
  z ⟨(xg_le F k (by omega) (by omega)).trans (h.supp F k n e).1.le, (h.supp F k n e).2.trans (xg_le F k (by omega) le_rfl)⟩
lemma Step.int (h : Step w) (n) : Integrable (tent w k n) := (h.cont k n).integrable_of_hasCompactSupport (.intro isCompact_Icc (h.wall F k n))
lemma tent_int (n : Fin 38) (f : ℕ → ℝ → ℝ) (c : Continuous (f 0)) (d : ∀ i t, HasDerivAt (f (i+1)) (f i t) t) :
    ∫ t, tent clamp k n t*f 0 t = ∑ i ∈ range 2, ∑ e ∈ range 2, ∑ c ∈ range 2, wt k n i e c*f (c+2) (xg k (n+i+e)) := by
  have ci : ∀ a b, IntervalIntegrable (fun t => tent clamp k n t*f 0 t) volume a b := ((clamp_step.cont k n).mul c).intervalIntegrable
  have key : ∀ m < 39, ∀ a b, (∀ t, xg k m ≤ t → t ≤ xg k (m+1) → tent clamp k n t = a+b*St clamp k m t) →
      ∫ t in xg k m..xg k (m+1), tent clamp k n t*f 0 t = (a+b)*f 1 (xg k (m+1))-a*f 1 (xg k m)-b*∑ e ∈ range 2, ∑ c ∈ range 2, ws k m e c*f (c+2) (xg k (m+e)) := fun m l a b e => by
    --> m : ℕ;  l : m < 39;  a b : ℝ
    --> e : ∀ (t : ℝ), xg (↑k) m ≤ t → t ≤ xg (↑k) (m + 1) → tent clamp k n t = a + b * St clamp (↑k) m t
    --> ⊢ ∫ (t : ℝ) in xg (↑k) m..xg (↑k) (m + 1), tent clamp k n t * f 0 t = (a + b) * f 1 (xg (↑k) (m + 1)) - a * f 1 (xg (↑k) m) - b * ∑ e ∈ range 2, ∑ c ∈ range 2, ws (↑k) m e c * f (c + 2) (xg (↑k) (m + e))
    have p := hx_pos F k l
    --> p : 0 < hx (↑k) m
    rw [intervalIntegral.integral_eq_sub_of_hasDerivAt (f := fun t => (a+b*sg m (uu k m t))*f 1 t-b/hx k m*(sg1 m (uu k m t)*f 2 t)+b*2*(sg1 m 1-1)/hx k m^2*f 3 t) (fun t h => ?_) (ci ..)]
    --> ⊢ (a + b * sg m (uu (↑k) m (xg (↑k) (m + 1)))) * f 1 (xg (↑k) (m + 1)) - b / hx (↑k) m * (sg1 m (uu (↑k) m (xg (↑k) (m + 1))) * f 2 (xg (↑k) (m + 1))) + b * 2 * (sg1 m 1 - 1) / hx (↑k) m ^ 2 * f 3 (xg (↑k) (m + 1)) - ((a + b * sg m (uu (↑k) m (xg (↑k) m))) * f 1 (xg (↑k) m) - b / hx (↑k) m * (sg1 m (uu (↑k) m (xg (↑k) m)) * f 2 (xg (↑k) m)) + b * 2 * (sg1 m 1 - 1) / hx (↑k) m ^ 2 * f 3 (xg (↑k) m)) = …
    · simp only [show uu k m (xg k (m+1)) = 1 from div_self p.ne', sum_range_succ, ws, sg, sg1]
      by_cases u : m = 0
      --> u : m = 0  ⊢ (long)
      · simp [u, uu]; /-> ⊢ (a + b) * f 1 (xg (↑k) 1) - b / hx (↑k) 0 * (2 * f 2 (xg (↑k) 1)) + b * 2 * (2 - 1) / hx (↑k) 0 ^ 2 * f 3 (xg (↑k) 1) - (a * f 1 (xg (↑k) 0) + b * 2 * (2 - 1) / hx (↑k) 0 ^ 2 * f 3 (xg (↑k) 0)) = (a + b) * f 1 (xg (↑k) 1) - a * f 1 (xg (↑k) 0) - b * (2 / hx (↑k) 0 ^ 2 * f 3 (xg (↑k) 0) + ((1 + 1) / hx (↑k) 0 * f 2 (xg (↑k) 1) + -2 / hx (↑k) 0 ^ 2 * f 3 (xg (↑k) 1))) -/ ring
      --> u : ¬m = 0  ⊢ (long)
      by_cases v : m = 38 <;> simp [u, v, uu] <;> ring
    --> t : ℝ;  h : t ∈ Set.uIcc (xg (↑k) m) (xg (↑k) (m + 1))
    --> ⊢ HasDerivAt (fun t => (a + b * sg m (uu (↑k) m t)) * f 1 t - b / hx (↑k) m * (sg1 m (uu (↑k) m t) * f 2 t) + b * 2 * (sg1 m 1 - 1) / hx (↑k) m ^ 2 * f 3 t) (tent clamp k n t * f 0 t) t
    rw [Set.uIcc_of_le (sub_pos.1 p).le] at h
    --> h : t ∈ Set.Icc (xg (↑k) m) (xg (↑k) (m + 1))
    rw [e t h.1 h.2, St, show clamp (uu k m t) = uu k m t by rw [clamp, uu, max_eq_left (div_nonneg (sub_nonneg.2 h.1) p.le), min_eq_right ((div_le_one p).2 (sub_le_sub_right h.2 _))]]
    --> ⊢ HasDerivAt … ((a + b * sg m (uu (↑k) m t)) * f 0 t) t
    exact (((((((sg_der m _).comp t (uu_der k m t)).const_mul b).const_add a).mul (d 0 t)).sub (((((((uu_der k m t).const_mul 2).sub_const 1).const_mul _).const_add 1).mul (d 1 t)).const_mul _)).add ((d 2 t).const_mul _)).congr_deriv (by simp only [sg1, Function.comp]; ring)
  rw [← intervalIntegral.integral_eq_integral_of_support_subset ((Function.support_mul_subset_left ..).trans (clamp_step.supp F k n)),
    ← intervalIntegral.integral_add_adjacent_intervals (b := xg k (n+1)) (ci ..) (ci ..),
    key n (by omega) 0 1 fun t _ l => by rw [tent, clamp_step.st0 F k (by omega) l]; /-> t : ℝ;  x✝ : xg ↑k ↑n ≤ t;  l : t ≤ xg (↑k) (↑n + 1)  ⊢ St clamp (↑k) (↑n) t - 0 = 0 + 1 * St clamp (↑k) (↑n) t -/ ring,
    key (n+1) (by omega) 1 (-1) fun t l _ => by rw [tent, clamp_step.st1 F k (by omega) l]; /-> t : ℝ;  l : xg (↑k) (↑n + 1) ≤ t;  x✝ : t ≤ xg (↑k) (↑n + 1 + 1)  ⊢ 1 - St clamp (↑k) (↑n + 1) t = 1 + -1 * St clamp (↑k) (↑n + 1) t -/ ring]
  --> ⊢ (0 + 1) * f 1 (xg (↑k) (↑n + 1)) - 0 * f 1 (xg ↑k ↑n) - 1 * ∑ e ∈ range 2, ∑ c ∈ range 2, ws (↑k) (↑n) e c * f (c + 2) (xg (↑k) (↑n + e)) + ((1 + -1) * f 1 (xg (↑k) (↑n + 1 + 1)) - 1 * f 1 (xg (↑k) (↑n + 1)) - -1 * ∑ e ∈ range 2, ∑ c ∈ range 2, ws (↑k) (↑n + 1) e c * f (c + 2) (xg (↑k) (↑n + 1 + e))) = …
  simp only [sum_range_succ, sum_range_zero, wt, add_zero]; ring
lemma tent_mass (n) : ∫ t, tent clamp k n t = m1 k n := by
  have := tent_int F k n (fun i t => t^i/i.factorial) (by fun_prop) fun i t => ((hasDerivAt_pow _ t).div_const _).congr_deriv (by simp [Nat.factorial]; /-> i : ℕ;  t : ℝ  ⊢ (↑i + 1) * t ^ i / ((↑i + 1) * ↑i.factorial) = t ^ i / ↑i.factorial -/ field_simp)
  --> this : ∫ (t : ℝ), tent clamp k n t * (t ^ 0 / ↑(Nat.factorial 0)) = ∑ i ∈ range 2, ∑ e ∈ range 2, ∑ c ∈ range 2, wt (↑k) (↑n) i e c * (xg (↑k) (↑n + i + e) ^ (c + 2) / ↑(c + 2).factorial)
  simp only [pow_zero, Nat.factorial_zero, Nat.cast_one, div_one, mul_one] at this
  --> this : ∫ (t : ℝ), tent clamp k n t = …
  have key : ∀ m < 39, ∑ e ∈ range 2, ∑ c ∈ range 2, ws k m e c*(xg k (m+e)^(c+2)/(c+2).factorial) = xg k m+hx k m*(if m = 0 then 2/3 else if m = 38 then 1/3 else 1/2) := fun m l => by
    --> m : ℕ;  l : m < 39
    --> ⊢ ∑ e ∈ range 2, ∑ c ∈ range 2, ws (↑k) m e c * (xg (↑k) (m + e) ^ (c + 2) / ↑(c + 2).factorial) = xg (↑k) m + hx (↑k) m * if m = 0 then 2 / 3 else if m = 38 then 1 / 3 else 1 / 2
    have p := hx_pos F k l
    --> p : 0 < hx (↑k) m
    simp only [sum_range_succ, sum_range_zero, ws, show xg k (m+1) = xg k m+hx k m by simp [hx], if_true, one_ne_zero, if_false]
    split_ifs <;> simp [Nat.factorial] <;> field_simp <;> ring
  simp only [this, wt, mul_assoc, ← mul_sum]
  --> ⊢ ∑ x ∈ range 2, (-1) ^ (x + 1) * ∑ i ∈ range 2, ∑ i_1 ∈ range 2, ws (↑k) (↑n + x) i i_1 * (xg (↑k) (↑n + x + i) ^ (i_1 + 2) / ↑(i_1 + 2).factorial) = m1 ↑k ↑n
  rw [sum_range_succ, sum_range_one, key _ (by omega), key _ (by omega), m1]; clear * -; simp only [hx, add_zero]; /-> ⊢ (-1) ^ (0 + 1) * (xg ↑k ↑n + (xg (↑k) (↑n + 1) - xg ↑k ↑n) * if ↑n = 0 then 2 / 3 else if ↑n = 38 then 1 / 3 else 1 / 2) + (-1) ^ (1 + 1) * (xg (↑k) (↑n + 1) + (xg (↑k) (↑n + 1 + 1) - xg (↑k) (↑n + 1)) * if ↑n + 1 = 0 then 2 / 3 else if ↑n + 1 = 38 then 1 / 3 else 1 / 2) = ((xg (↑k) (↑n + 1) - xg ↑k ↑n) / if ↑n = 0 then 3 else 2) + (xg (↑k) (↑n + 1 + 1) - xg (↑k) (↑n + 1)) / if ↑n = 37 then 3 else 2 -/ grind
lemma tent_gauss (n m) (t : ℕ) {g} (hg : g < vn) : ∫ y : ℝ, tent clamp k m y*∫ x : ℝ, tent clamp k n x*exp (-((if k.1 = 0 then 1.69999*t else 2.94447*(t-6) : ℝ)+x-y)^2*va g) = m1 k n*m1 k m*I1 k t n m g := by
  rw [I1, mul_div_cancel₀ _ (mul_pos (m1_pos F k n) (m1_pos F k m)).ne']
  --> ⊢ … = ∑ j ∈ range 2, ∑ f ∈ range 2, ∑ c ∈ range 2, wt (↑k) (↑m) j f c * ((-1) ^ c * ∑ i ∈ range 2, ∑ e ∈ range 2, ∑ d ∈ range 2, wt (↑k) (↑n) i e d * Jt (↑k) t g (↑n + i + e) (↑m + j + f) (c + d))
  simp only [Jt]
  --> ⊢ … = ∑ j ∈ range 2, ∑ f ∈ range 2, ∑ c ∈ range 2, wt (↑k) (↑m) j f c * ((-1) ^ c * ∑ i ∈ range 2, ∑ e ∈ range 2, ∑ d ∈ range 2, wt (↑k) (↑n) i e d * Jg (4 + (c + d)) (va g) ((if ↑k = 0 then 1.69999 * ↑t else 2.94447 * (↑t - 6)) + xg (↑k) (↑n + i + e) - xg (↑k) (↑m + j + f)))
  generalize (if k.1 = 0 then _ else _ : ℝ) = X
  --> X : ℝ
  --> ⊢ ∫ (y : ℝ), tent clamp k m y * ∫ (x : ℝ), tent clamp k n x * rexp (-(X + x - y) ^ 2 * va g) = ∑ j ∈ range 2, ∑ f ∈ range 2, ∑ c ∈ range 2, wt (↑k) (↑m) j f c * ((-1) ^ c * ∑ i ∈ range 2, ∑ e ∈ range 2, ∑ d ∈ range 2, wt (↑k) (↑n) i e d * Jg (4 + (c + d)) (va g) (X + xg (↑k) (↑n + i + e) - xg (↑k) (↑m + j + f)))
  have d := J_der (F.va g hg)
  --> d : ∀ (n : ℕ) (z : ℝ), HasDerivAt (Jg (n + 1) (va g)) (Jg n (va g) z) z
  have e : ∀ z, exp (-z^2*va g) = Jg 0 (va g) z := fun z => by rw [Jg]; /-> z : ℝ  ⊢ rexp (-z ^ 2 * va g) = if 0 = 0 then rexp (-z ^ 2 * va g) else if 0 = 1 then √π / 2 / √(va g) * erf (√(va g) * z) else (z * Jg (0 - 1) (va g) z + Jg (0 - 2) (va g) z / (2 * va g)) / ↑(0 - 1) -/ rfl
  have c : ∀ i, Continuous (Jg i (va g)) := by
    rintro (_|i)
    --> ⊢ Continuous (Jg 0 (va g))
    exacts [.congr (by fun_prop) e, continuous_iff_continuousAt.2 fun t => (d i t).continuousAt]
  simp only [e, fun y => tent_int F k n (fun i x => Jg i (va g) (X+x-y)) (by fun_prop) fun i x => ((d i _).comp x (((hasDerivAt_id' x).const_add X).sub_const y)).congr_deriv (mul_one _)]
  --> ⊢ ∫ (y : ℝ), tent clamp k m y * ∑ i ∈ range 2, ∑ e ∈ range 2, ∑ c ∈ range 2, wt (↑k) (↑n) i e c * Jg (c + 2) (va g) (X + xg (↑k) (↑n + i + e) - y) = …
  have := tent_int F k m (fun j y => (-1)^j*∑ i ∈ range 2, ∑ e ∈ range 2, ∑ c ∈ range 2, wt k n i e c*Jg (c+2+j) (va g) (X+xg k (n+i+e)-y)) (by fun_prop) fun j y =>
    (HasDerivAt.const_mul _ (.fun_sum fun i _ => .fun_sum fun e _ => .fun_sum fun c _ => ((d (c+2+j) _).comp_const_sub _ y).const_mul _)).congr_deriv (by simp [pow_succ])
  --> this : ∫ (t : ℝ), tent clamp k m t * ((-1) ^ 0 * ∑ i ∈ range 2, ∑ e ∈ range 2, ∑ c ∈ range 2, wt (↑k) (↑n) i e c * Jg (c + 2 + 0) (va g) (X + xg (↑k) (↑n + i + e) - t)) = ∑ i ∈ range 2, ∑ e ∈ range 2, ∑ c ∈ range 2, wt (↑k) (↑m) i e c * ((-1) ^ (c + 2) * ∑ i_1 ∈ range 2, ∑ e_1 ∈ range 2, ∑ c_1 ∈ range 2, wt (↑k) (↑n) i_1 e_1 c_1 * Jg (c_1 + 2 + (c + 2)) (va g) (X + xg (↑k) (↑n + i_1 + e_1) - xg (↑k) (↑m + i + e)))
  simpa only [show ∀ a b, a+2+(b+2) = 4+(b+a) by omega, pow_zero, one_mul, add_zero, pow_add, neg_one_sq, mul_one] using this
/-- The Fisher information of a sum of tents is a symmetrised relative entropy. -/
lemma Ramp.fish (h : Ramp K w v) (l : Fin 38 → ℝ) : ∃ κ : ℝ → ℝ, Integrable κ ∧ ∫ t, κ t = ∑ n, exp (l n)*(K*(m1 k n*kin1 k l n)) ∧ ∀ t, Fish (fun t => ∑ n, exp (l n)*tent w k n t) κ t := by
  obtain ⟨L, hL⟩ : ∃ L : ℕ → ℝ, ∀ n, l n = L (n+1) := ⟨fun n => l (Fin.ofNat 38 (n-1)), by simp⟩
  let P := fun n => if n = 0 ∨ n = 39 then 0 else exp (L n)
  let A := fun n => if n = 0 then 4 else if n = 38 then -4 else L (n+1)-L n
  have hP : ∀ n, exp (l n) = P (n+1) := fun n => by simp [P, hL, n.2.ne]
  have : ∀ n ∈ range 39, ∃ j : ℝ → ℝ, Continuous j ∧ ∫ u in 0..1, j u = (P (n+1)-P n)*A n ∧ ∀ u, 0 ≤ u ∧ u ≤ 1 → 0 ≤ j u ∧ ((P (n+1)-P n)*sg1 n u)^2 = (P n+(P (n+1)-P n)*sg n u)*j u := fun n hn => by
    --> n : ℕ;  hn : n ∈ range 39
    --> ⊢ ∃ j, Continuous j ∧ ∫ (u : ℝ) in 0..1, j u = (P (n + 1) - P n) * A n ∧ ∀ (u : ℝ), 0 ≤ u ∧ u ≤ 1 → 0 ≤ j u ∧ ((P (n + 1) - P n) * sg1 n u) ^ 2 = (P n + (P (n + 1) - P n) * sg n u) * j u
    by_cases a : n = 0
    --> a : n = 0
    · exact ⟨fun _ => exp (L 1)*4, continuous_const, by simp [P, A, a], fun u _ => ⟨by positivity, by simp [P, a, sg, sg1]; /-> u : ℝ;  x✝ : 0 ≤ u ∧ u ≤ 1  ⊢ (rexp (L 1) * (2 * u)) ^ 2 = rexp (L 1) * u ^ 2 * (rexp (L 1) * 4) -/ ring⟩⟩
    --> a : ¬n = 0
    by_cases b : n = 38
    --> b : n = 38
    · exact ⟨fun _ => exp (L 38)*4, continuous_const, by simp [P, A, b], fun u _ => ⟨by positivity, by simp [P, b, sg, sg1]; /-> u : ℝ;  x✝ : 0 ≤ u ∧ u ≤ 1  ⊢ (rexp (L 38) * (1 + (1 - 2 * u))) ^ 2 = (rexp (L 38) + -(rexp (L 38) * (u + (u - u ^ 2)))) * (rexp (L 38) * 4) -/ ring⟩⟩
    --> b : ¬n = 38
    simpa [P, A, a, b, (mem_range.1 hn).ne, sg, sg1] using log_fish (L n) (L (n+1))
  choose! j j1 j2 j3 using this
  --> j : ℕ → ℝ → ℝ;  j1 : ∀ n ∈ range 39, Continuous (j n)
  --> j2 : ∀ n ∈ range 39, ∫ (u : ℝ) in 0..1, j n u = (P (n + 1) - P n) * A n
  --> j3 : ∀ n ∈ range 39, ∀ (u : ℝ), 0 ≤ u ∧ u ≤ 1 → 0 ≤ j n u ∧ ((P (n + 1) - P n) * sg1 n u) ^ 2 = (P n + (P (n + 1) - P n) * sg n u) * j n u
  have sup : ∀ n ∈ range 39, ∀ t, v (uu k n t) ≠ 0 → xg k n < t ∧ t < xg k (n+1) := fun n hn t z => by
    --> n : ℕ;  hn : n ∈ range 39;  t : ℝ;  z : v (uu (↑k) n t) ≠ 0  ⊢ xg (↑k) n < t ∧ t < xg (↑k) (n + 1)
    have p := hx_pos F k (mem_range.1 hn)
    --> p : 0 < hx (↑k) n
    have := h.z _ z
    --> this : 0 < uu (↑k) n t ∧ uu (↑k) n t < 1
    rwa [uu, div_pos_iff_of_pos_right p, div_lt_one p, hx, sub_pos, sub_lt_sub_iff_right] at this
  have I : ∀ n ∈ range 39, Integrable (fun t => j n (w (uu k n t))*(v (uu k n t)*(1/hx k n))) ∧ ∫ t, j n (w (uu k n t))*(v (uu k n t)*(1/hx k n)) = (P (n+1)-P n)*A n := fun n hn => by
    --> n : ℕ;  hn : n ∈ range 39
    --> ⊢ Integrable (fun t => j n (w (uu (↑k) n t)) * (v (uu (↑k) n t) * (1 / hx (↑k) n))) volume ∧ ∫ (t : ℝ), j n (w (uu (↑k) n t)) * (v (uu (↑k) n t) * (1 / hx (↑k) n)) = (P (n + 1) - P n) * A n
    have s : Function.support (fun t => j n (w (uu k n t))*(v (uu k n t)*(1/hx k n))) ⊆ Set.Ioc (xg k n) (xg k (n+1)) := fun t z => (sup n hn t fun e => z (by simp [e])).imp_right le_of_lt
    have := h.c; have := h.cv; have c := j1 n hn
    --> this✝ : Continuous w;  this : Continuous v;  c : Continuous (j n)
    refine ⟨(integrableOn_iff_integrable_of_support_subset s).1 (Continuous.integrableOn_Ioc (by unfold uu; fun_prop)), ?_⟩
    --> ⊢ ∫ (t : ℝ), j n (w (uu (↑k) n t)) * (v (uu (↑k) n t) * (1 / hx (↑k) n)) = (P (n + 1) - P n) * A n
    rw [← intervalIntegral.integral_eq_integral_of_support_subset s, ← j2 n hn]
    --> ⊢ ∫ (x : ℝ) in xg (↑k) n..xg (↑k) (n + 1), j n (w (uu (↑k) n x)) * (v (uu (↑k) n x) * (1 / hx (↑k) n)) = ∫ (u : ℝ) in 0..1, j n u
    refine (intervalIntegral.integral_comp_mul_deriv (fun t _ => (h.d _).comp t (uu_der k n t)) (by unfold uu; fun_prop) c).trans ?_
    --> ⊢ ∫ (x : ℝ) in (w ∘ uu (↑k) n) (xg (↑k) n)..(w ∘ uu (↑k) n) (xg (↑k) (n + 1)), j n x = ∫ (u : ℝ) in 0..1, j n u
    congr 1
    --> ⊢ (w ∘ uu (↑k) n) (xg (↑k) n) = 0
    exacts [h.lo _ (by simp [uu]), h.hi _ (div_self (hx_pos F k (mem_range.1 hn)).ne').ge]
  refine ⟨_, integrable_finset_sum _ fun n hn => (I n hn).1.const_mul (8.0418/4*K/hx k n), ?_, fun t => ?_⟩
  --> ⊢ ∫ (t : ℝ), ∑ i ∈ range 39, 8.0418 / 4 * K / hx (↑k) i * (j i (w (uu (↑k) i t)) * (v (uu (↑k) i t) * (1 / hx (↑k) i))) = …
  · rw [integral_finset_sum _ fun n hn => (I n hn).1.const_mul _]
    --> ⊢ ∑ i ∈ range 39, ∫ (a : ℝ), 8.0418 / 4 * K / hx (↑k) i * (j i (w (uu (↑k) i a)) * (v (uu (↑k) i a) * (1 / hx (↑k) i))) ∂volume = …
    refine Eq.trans (sum_congr rfl fun n hn => ?_) ((parts (fun n => 8.0418/4*K/hx k n*A n*P (n+1)) (fun n => 8.0418/4*K/hx k n*A n*P n) 38 (by simp [P]) (by simp [P])).symm.trans (sum_congr rfl fun n _ => ?_))
    --> n : ℕ;  hn : n ∈ range 39
    --> ⊢ ∫ (a : ℝ), 8.0418 / 4 * K / hx (↑k) n * (j n (w (uu (↑k) n a)) * (v (uu (↑k) n a) * (1 / hx (↑k) n))) ∂volume = 8.0418 / 4 * K / hx (↑k) n * A n * P (n + 1) - 8.0418 / 4 * K / hx (↑k) n * A n * P n
    · rw [integral_const_mul, (I n hn).2]; /-> ⊢ 8.0418 / 4 * K / hx (↑k) n * ((P (n + 1) - P n) * A n) = … -/ ring
    --> n : Fin 38;  x✝ : n ∈ univ
    --> ⊢ 8.0418 / 4 * K / hx ↑k ↑n * A ↑n * P (↑n + 1) - 8.0418 / 4 * K / hx (↑k) (↑n + 1) * A (↑n + 1) * P (↑n + 1) = …
    have e0 : A n = (if n.1 = 0 then 4 else 0)+l n-l (nx n 0) := by simp only [A, hL, nx, n1]; clear * -; /-> ⊢ (if ↑n = 0 then 4 else if ↑n = 38 then -4 else L (↑n + 1) - L ↑n) = (if ↑n = 0 then 4 else 0) + L (↑n + 1) - L ((if True then ↑n - 1 else min (↑n + 1) 37) + 1) -/ grind
    have e1 : A (n+1) = -(if n.1 = 37 then 4 else 0)-l n+l (nx n 1) := by simp only [A, hL, nx, n1]; clear * -; /-> ⊢ (if ↑n + 1 = 0 then 4 else if ↑n + 1 = 38 then -4 else L (↑n + 1 + 1) - L (↑n + 1)) = (-if ↑n = 37 then 4 else 0) - L (↑n + 1) + L ((if 1 = 0 then ↑n - 1 else min (↑n + 1) 37) + 1) -/ grind
    have := m1_pos F k n
    --> this : 0 < m1 ↑k ↑n
    simp only [e0, e1, hP, kin1, b1, k1, sum_range_succ, sum_range_zero, add_zero]; split_ifs <;> field_simp <;> ring
  --> t : ℝ
  --> ⊢ Fish … (fun a => ∑ i ∈ range 39, 8.0418 / 4 * K / hx (↑k) i * (j i (w (uu (↑k) i a)) * (v (uu (↑k) i a) * (1 / hx (↑k) i)))) t
  have f0 : 0 ≤ ∑ n, exp (l n)*tent w k n t := sum_nonneg fun n _ => mul_nonneg (exp_pos _).le (h.tent_mem F k n t).1
  have k0 : ∀ n ∈ range 39, 0 ≤ 8.0418/4*K/hx k n*(j n (w (uu k n t))*(v (uu k n t)*(1/hx k n))) := fun n hn => by
    --> n : ℕ;  hn : n ∈ range 39
    --> ⊢ 0 ≤ 8.0418 / 4 * K / hx (↑k) n * (j n (w (uu (↑k) n t)) * (v (uu (↑k) n t) * (1 / hx (↑k) n)))
    have := hx_pos F k (mem_range.1 hn); have := (j3 n hn _ (h.mem (uu k n t))).1; have a := (h.le (uu k n t)).1; have := a.trans (h.le _).2; /-> this✝¹ : 0 < hx (↑k) n;  this✝ : 0 ≤ j n (w (uu (↑k) n t));  a : 0 ≤ v (uu (↑k) n t);  this : 0 ≤ K -/ positivity
  have e : ∀ t, ∑ n, exp (l n)*tent w k n t = ∑ n ∈ range 39, (P (n+1)-P n)*St w k n t := fun t => by
    --> f0 : 0 ≤ ∑ n, rexp (l n) * tent w k n t✝
    --> k0 : ∀ n ∈ range 39, 0 ≤ 8.0418 / 4 * K / hx (↑k) n * (j n (w (uu (↑k) n t✝)) * (v (uu (↑k) n t✝) * (1 / hx (↑k) n)))
    --> ⊢ ∑ n, rexp (l n) * tent w k n t = ∑ n ∈ range 39, (P (n + 1) - P n) * St w (↑k) n t
    simp only [hP, tent, mul_sub, sub_mul]
    --> ⊢ ∑ n, (P (↑n + 1) * St w (↑k) (↑n) t - P (↑n + 1) * St w (↑k) (↑n + 1) t) = ∑ x ∈ range 39, (P (x + 1) * St w (↑k) x t - P x * St w (↑k) x t)
    exact parts (fun n => P (n+1)*St w k n t) (fun n => P n*St w k n t) 38 (by simp [P]) (by simp [P])
  refine ⟨f0, sum_nonneg k0, _, (HasDerivAt.fun_sum fun n _ => ((sg_der n _).comp t ((h.d _).comp t (uu_der k n t))).const_mul (P (n+1)-P n)).congr_of_eventuallyEq (.of_forall e), ?_⟩
  --> ⊢ 8.0418 / 4 * (∑ i ∈ range 39, (P (i + 1) - P i) * (sg1 i ((w ∘ uu (↑k) i) t) * (v (uu (↑k) i t) * (1 / hx (↑k) i)))) ^ 2 ≤ … t * … t
  by_cases! z : ∀ n ∈ range 39, v (uu k n t) = 0
  --> z : ∀ n ∈ range 39, v (uu (↑k) n t) = 0
  · rw [sum_eq_zero fun n hn => by simp [z n hn]]; /-> ⊢ 8.0418 / 4 * 0 ^ 2 ≤ … -/ simpa using mul_nonneg f0 (sum_nonneg k0)
  --> z : ∃ n ∈ range 39, v (uu (↑k) n t) ≠ 0
  obtain ⟨n, hn, z⟩ := z
  --> n : ℕ;  hn : n ∈ range 39;  z : v (uu (↑k) n t) ≠ 0
  obtain ⟨a, b⟩ := sup n hn t z
  --> a : xg (↑k) n < t;  b : t < xg (↑k) (n + 1)
  have n1 := mem_range.1 hn
  --> n1 : n < 39
  refine le_trans ?_ (mul_le_mul_of_nonneg_left (single_le_sum k0 hn) f0)
  --> ⊢ … ≤ … * (8.0418 / 4 * K / hx (↑k) n * (j n (w (uu (↑k) n t)) * (v (uu (↑k) n t) * (1 / hx (↑k) n))))
  dsimp only
  --> ⊢ … ≤ (∑ n, rexp (l n) * tent w k n t) * …
  rw [sum_eq_single_of_mem n hn fun m hm o => ?_, e, ← sum_range_add_sum_Ico _ n1, sum_range_succ,
    sum_eq_zero (s := Ico _ _) fun m hm => by rw [mem_Ico] at hm; /-> m : ℕ;  hm : n.succ ≤ m ∧ m < 39  ⊢ (P (m + 1) - P m) * St w (↑k) m t = 0 -/ rw [h.st0 F k hm.2 (b.le.trans (xg_le F k hm.1 hm.2.le)), mul_zero],
    sum_congr rfl (g := fun m => P (m+1)-P m) fun m hm => by rw [mem_range] at hm; rw [h.st1 F k (by omega) ((xg_le F k hm n1.le).trans a.le), mul_one], sum_range_sub, show P 0 = 0 from rfl]
  --> ⊢ 8.0418 / 4 * ((P (n + 1) - P n) * (sg1 n ((w ∘ uu (↑k) n) t) * (v (uu (↑k) n t) * (1 / hx (↑k) n)))) ^ 2 ≤ (P n - 0 + (P (n + 1) - P n) * St w (↑k) n t + 0) * …
  · obtain ⟨v0, v1⟩ := h.le (uu k n t)
    --> v0 : 0 ≤ v (uu (↑k) n t);  v1 : v (uu (↑k) n t) ≤ K
    simp only [St, Function.comp]
    --> ⊢ 8.0418 / 4 * ((P (n + 1) - P n) * (sg1 n (w (uu (↑k) n t)) * (v (uu (↑k) n t) * (1 / hx (↑k) n)))) ^ 2 ≤ (P n - 0 + (P (n + 1) - P n) * sg n (w (uu (↑k) n t)) + 0) * …
    linear_combination 8.0418/4*K*v (uu k n t)/hx k n^2*(j3 n hn _ (h.mem (uu k n t))).2+8.0418/4*((P (n+1)-P n)*sg1 n (w (uu k n t))/hx k n)^2*v (uu k n t)*v1
  --> m : ℕ;  hm : m ∈ range 39;  o : m ≠ n
  --> ⊢ (P (m + 1) - P m) * (sg1 m ((w ∘ uu (↑k) m) t) * (v (uu (↑k) m t) * (1 / hx (↑k) m))) = 0
  · suffices v (uu k m t) = 0 by simp [this]
    by_contra z
    --> z : ¬v (uu (↑k) m t) = 0  ⊢ False
    obtain ⟨c, d⟩ := sup m hm t z
    --> c : xg (↑k) m < t;  d : t < xg (↑k) (m + 1)
    rw [mem_range] at hm
    --> hm : m < 39
    rcases o.lt_or_gt with o | o <;> linarith only [a, b, c, d, xg_le F k (Nat.add_one_le_of_lt o) (by omega)]
end He
end

/-! ## The energy of the trial state as a finite sum -/
noncomputable section
open MeasureTheory Real Finset Filter Topology
namespace He
open Numerics Function
section
variable {ι C : Type} [Fintype ι] [DecidableEq ι] [Fintype C] [Nonempty C]
lemma sum_upd (q : ι) (f : (ι → C) → ℝ) : ∑ ω, (Fintype.card C:ℝ)⁻¹*∑ n, f (update ω q n) = ∑ ω, f ω := by
  have : Involutive fun p : (ι → C) × C => (update p.1 q p.2, p.1 q) := fun p => by simp
  have := this.bijective.sum_comp fun p => f p.1
  --> this : ∑ i, f (update i.1 q i.2, i.1 q).1 = ∑ i, f i.1
  simp only [Fintype.sum_prod_type] at this
  --> this : ∑ x, ∑ x_1, f (update x q x_1) = ∑ x, ∑ x_1, f x
  simp [← mul_sum, this]
lemma prod_upd {C : Type} (q : ι) (f : ι → C → ℝ) (ω n) : ∏ i, f i (update ω q n i) = (∏ i ∈ univ.erase q, f i (ω i))*f q n := by
  rw [← prod_erase_mul _ _ (mem_univ q), update_self, prod_congr rfl fun i h => by rw [update_of_ne (ne_of_mem_erase h)]]
lemma pair_int (f : ι → ℝ → ℝ) (c : ∀ i, Continuous (f i)) (p : ∀ i t, 0 ≤ f i t) (h : ∀ i, ∫ t, f i t = 1) {u v : ℝ × ℝ → ℝ} (bu : BM u) (bv : BM v)
    {i j k l : ι} (n : i ≠ j ∧ k ≠ l ∧ i ≠ k ∧ i ≠ l ∧ j ≠ k ∧ j ≠ l) :
    ∫ y : ι → ℝ, (∏ q, f q (y q))*(u (y i, y j)*v (y k, y l)) = (∫ y, f j y*∫ x, f i x*u (x,y))*∫ y, f l y*∫ x, f k x*v (x,y) := by
  let μ := fun i => volume.withDensity fun t => ENNReal.ofReal (f i t)
  have I := fun i => integrable_of_integral_eq_one (h i)
  --> I : ∀ (i : ι), Integrable (f i) volume
  have A : ∀ i s, μ i s = .ofReal (∫ t in s, f i t) := fun i s => by rw [withDensity_apply', ofReal_integral_eq_lintegral_ofReal (I i).restrict (.of_forall (p i))]
  have P : ∀ i, IsProbabilityMeasure (μ i) := fun i => ⟨by simp [A, h]⟩
  have pp : ∀ y : ι → ℝ, 0 ≤ ∏ q, f q (y q) := fun y => prod_nonneg fun _ _ => p ..
  have e : Measure.pi μ = volume.withDensity fun y => .ofReal (∏ q, f q (y q)) := Measure.pi_eq fun s _ => by
    --> s : ι → Set ℝ;  x✝ : ∀ (i : ι), MeasurableSet (s i)
    --> ⊢ (volume.withDensity fun y => ENNReal.ofReal (∏ q, f q (y q))) (Set.univ.pi s) = ∏ i, (μ i) (s i)
    rw [withDensity_apply', volume_pi, ← ofReal_integral_eq_lintegral_ofReal (Integrable.fintype_prod I).restrict (.of_forall pp), Measure.restrict_pi_pi, integral_fintype_prod_eq_prod,
      ENNReal.ofReal_prod_of_nonneg fun i _ => integral_nonneg (p i)]; /-> ⊢ ∏ i, ENNReal.ofReal (∫ (x : ℝ) in s i, f i x ∂volume) = ∏ i, (μ i) (s i) -/ simp only [A]
  have W : ∀ {α : Type} [MeasureSpace α] {f : α → ℝ} (g : α → ℝ), Measurable f → (∀ x, 0 ≤ f x) → ∫ x, g x ∂volume.withDensity (fun x => .ofReal (f x)) = ∫ x, f x*g x := fun g m p => by
    --> f✝ g : α✝ → ℝ;  m : Measurable f✝;  p : ∀ (x : α✝), 0 ≤ f✝ x
    --> ⊢ (∫ (x : α✝), g x ∂volume.withDensity fun x => ENNReal.ofReal (f✝ x)) = ∫ (x : α✝), f✝ x * g x
    rw [integral_withDensity_eq_integral_toReal_smul m.ennreal_ofReal (by simp)]; /-> ⊢ ∫ (x : α✝), (ENNReal.ofReal (f✝ x)).toReal • g x = ∫ (x : α✝), f✝ x * g x -/ simp [p]
  have ind := ProbabilityTheory.iIndepFun_pi (μ := μ) (X := fun _ t => t) fun _ => aemeasurable_id
  --> ind : ProbabilityTheory.iIndepFun (fun i ω => ω i) (Measure.pi μ)
  have T : ∀ {i j} {u : ℝ × ℝ → ℝ}, i ≠ j → BM u → ∫ y, u (y i, y j) ∂Measure.pi μ = ∫ y, f j y*∫ x, f i x*u (x,y) := fun {i j u} n b => by
    --> bu : BM u✝;  n✝ : i✝ ≠ j✝ ∧ k ≠ l ∧ i✝ ≠ k ∧ i✝ ≠ l ∧ j✝ ≠ k ∧ j✝ ≠ l;  n : i ≠ j;  b : BM u
    --> ⊢ ∫ (y : ι → ℝ), u (y i, y j) ∂Measure.pi μ = ∫ (y : ℝ), f j y * ∫ (x : ℝ), f i x * u (x, y)
    rw [← integral_map (by fun_prop) b.1.aestronglyMeasurable, (ProbabilityTheory.indepFun_iff_map_prod_eq_prod_map_map (measurable_pi_apply i).aemeasurable (measurable_pi_apply j).aemeasurable).1 (ind.indepFun n),
      (measurePreserving_eval μ i).map_eq, (measurePreserving_eval μ j).map_eq, integral_prod_symm _ (by simpa using b.int (μ := (μ i).prod (μ j)) (integrable_const 1))]
    --> ⊢ ∫ (y : ℝ), ∫ (x : ℝ), u (x, y) ∂μ i ∂μ j = ∫ (y : ℝ), f j y * ∫ (x : ℝ), f i x * u (x, y)
    simp only [μ, W _ (c _).measurable (p _)]
  obtain ⟨n1, n2, n3, n4, n5, n6⟩ := n
  --> n1 : i ≠ j;  n2 : k ≠ l;  n3 : i ≠ k;  n4 : i ≠ l;  n5 : j ≠ k;  n6 : j ≠ l
  rw [← W _ (by fun_prop) pp, ← e, ← T n1 bu, ← T n2 bv]
  --> ⊢ ∫ (x : ι → ℝ), u (x i, x j) * v (x k, x l) ∂Measure.pi μ = (∫ (y : ι → ℝ), u (y i, y j) ∂Measure.pi μ) * ∫ (y : ι → ℝ), v (y k, y l) ∂Measure.pi μ
  exact (ind.indepFun_prodMk_prodMk measurable_pi_apply i j k l n3 n4 n5 n6).integral_fun_comp_mul_comp (by fun_prop) (by fun_prop) bu.1.aestronglyMeasurable bv.1.aestronglyMeasurable
end
variable {N : ℕ} {w v : ℝ → ℝ} {K E : ℝ} {c : Co N → ℝ} (F : Facts)
def cube (N) : Set (Co N → ℝ) := Set.univ.pi fun q => Set.Icc (xg q.2 0) (xg q.2 39)
lemma cube_cp : IsCompact (cube N) := isCompact_univ_pi fun _ => isCompact_Icc
def TT (w : ℝ → ℝ) (ω : Co N → Fin 38) (y : Co N → ℝ) : ℝ := ∏ q, tent w q.2 (ω q) (y q)
include F
lemma Step.TT_mem (h : Step w) (ω : Co N → _) (y) : 0 ≤ TT w ω y ∧ TT w ω y ≤ 1 :=
  ⟨prod_nonneg fun _ _ => (h.tent_mem F ..).1, prod_le_one (fun _ _ => (h.tent_mem F ..).1) fun _ _ => (h.tent_mem F ..).2⟩
lemma Step.TT_zero (h : Step w) (ω y) (z : y ∉ cube N) : TT w ω y = 0 := by
  obtain ⟨q, z⟩ := not_forall.1 (Set.mem_univ_pi.not.1 z)
  --> q : Co N;  z : y q ∉ Set.Icc (xg (↑q.2) 0) (xg (↑q.2) 39)
  exact prod_eq_zero (mem_univ q) (h.wall F _ _ _ z)
lemma Step.TT_int (h : Step w) (ω : Co N → _) : Integrable (TT w ω) := .fintype_prod fun _ => h.int F ..
lemma TT_mass (ω : Co N → _) : ∫ y, TT clamp ω y = ∏ q, m1 q.2 (ω q) := by simp only [TT, integral_fintype_prod_volume_eq_prod, tent_mass F]
lemma Bound.smooth (b : Bound E c (cube N)) (h : Ramp K w v) (l : (Co N → Fin 38) → ℝ) :
    0 ≤ ∑ ω, exp (l ω)*(∑ q, (∏ i ∈ univ.erase q, ∫ t, tent w i.2 (ω i) t)*(K*(m1 q.2 (ω q)*kin1 q.2 (fun n => l (update ω q n)) (ω q)))+∫ y, (potential ((chart c).symm y)-E)*TT w ω y) := by
  choose κ k1 k2 k3 using fun (q : Co N) (l) => h.fish F q.2 l
  --> κ : Co N → (Fin 38 → ℝ) → ℝ → ℝ;  k1 : ∀ (q : Co N) (l : Fin 38 → ℝ), Integrable (κ q l) volume
  --> k2 : ∀ (q : Co N) (l : Fin 38 → ℝ), ∫ (t : ℝ), κ q l t = ∑ n, rexp (l n) * (K * (m1 ↑q.2 ↑n * kin1 q.2 l n))
  --> k3 : ∀ (q : Co N) (l : Fin 38 → ℝ) (t : ℝ), Fish (fun t => ∑ n, rexp (l n) * tent w q.2 n t) (κ q l) t
  let g := fun (q : Co N) (ω : Co N → Fin 38) => update (fun i : Co N => tent w i.2 (ω i)) q (κ q fun n => l (update ω q n))
  have I : ∀ q ω, Integrable fun y : Co N → ℝ => (Fintype.card (Fin 38):ℝ)⁻¹*∏ i, g q ω i (y i) := fun q ω => .const_mul (.fintype_prod fun i => by
    --> q : Co N;  ω : Co N → Fin 38;  i : Co N  ⊢ Integrable (g q ω i) volume
    by_cases e : i = q <;> simp [g, e, k1, h.int F]) _
  refine (b.root cube_cp (ρ := fun y => ∑ ω, exp (l ω)*TT w ω y) ?_ (fun y => sum_nonneg fun ω _ => mul_nonneg (exp_pos _).le (h.TT_mem F ..).1)
    (fun y z => by simp [h.TT_zero F _ y z]) (fun q => integrable_finset_sum univ fun ω _ => I q ω) fun q y => ?_).trans_eq ?_
  --> ⊢ ContDiff ℝ ↑⊤ fun y => ∑ ω, rexp (l ω) * TT w ω y
  · have := h.cd
    --> this : ContDiff ℝ (↑⊤) w
    exact .sum fun _ _ => contDiff_const.mul (contDiff_prod fun _ _ => by unfold tent St sg uu; /-> x✝³ : Co N → Fin 38;  x✝² : x✝³ ∈ univ;  x✝¹ : Co N;  x✝ : x✝¹ ∈ univ  ⊢ (long) -/ fun_prop)
  --> q : Co N;  y : Co N → ℝ
  --> ⊢ Fish (fun t => ∑ ω, rexp (l ω) * TT w ω (update y q t)) (fun t => ∑ i, (↑(Fintype.card (Fin 38)))⁻¹ * ∏ i_1, g q i i_1 (update y q t i_1)) (y q)
  · convert Fish.sum (c := fun ω : Co N → Fin 38 => (Fintype.card (Fin 38):ℝ)⁻¹*∏ i ∈ univ.erase q, tent w i.2 (ω i) (y i))
      (fun _ => mul_nonneg (by positivity) (prod_nonneg fun _ _ => (h.tent_mem F ..).1)) fun ω => k3 q (fun n => l (update ω q n)) (y q) using 1 <;> ext t
    --> t : ℝ
    --> ⊢ … = ∑ i, ((↑(Fintype.card (Fin 38)))⁻¹ * ∏ i_1 ∈ univ.erase q, tent w i_1.2 (i i_1) (y i_1)) * ∑ n, rexp (l (update i q n)) * tent w q.2 n t
    · rw [← sum_upd q]; refine sum_congr rfl fun ω _ => ?_
      --> ω : Co N → Fin 38;  x✝ : ω ∈ univ
      --> ⊢ (↑(Fintype.card (Fin 38)))⁻¹ * ∑ n, rexp (l (update ω q n)) * TT w (update ω q n) (update y q t) = ((↑(Fintype.card (Fin 38)))⁻¹ * ∏ i ∈ univ.erase q, tent w i.2 (ω i) (y i)) * ∑ n, rexp (l (update ω q n)) * tent w q.2 n t
      simp only [mul_sum]; refine sum_congr rfl fun n _ => ?_
      --> n : Fin 38;  x✝ : n ∈ univ
      --> ⊢ (↑(Fintype.card (Fin 38)))⁻¹ * (rexp (l (update ω q n)) * TT w (update ω q n) (update y q t)) = … * (rexp (l (update ω q n)) * tent w q.2 n t)
      rw [TT, prod_upd q (fun i => tent w i.2 (update ω q n i)), update_self, prod_congr rfl fun i h => by rw [update_of_ne (ne_of_mem_erase h)]]; /-> ⊢ (↑(Fintype.card (Fin 38)))⁻¹ * (rexp (l (update ω q n)) * ((∏ i ∈ univ.erase q, tent w i.2 (ω i) (y i)) * tent w q.2 n t)) = … -/ ring
    --> t : ℝ
    --> ⊢ … = ∑ i, ((↑(Fintype.card (Fin 38)))⁻¹ * ∏ i_1 ∈ univ.erase q, tent w i_1.2 (i i_1) (y i_1)) * κ q (fun n => l (update i q n)) t
    · refine sum_congr rfl fun ω _ => ?_
      --> ω : Co N → Fin 38;  x✝ : ω ∈ univ
      --> ⊢ (↑(Fintype.card (Fin 38)))⁻¹ * ∏ i, g q ω i (update y q t i) = ((↑(Fintype.card (Fin 38)))⁻¹ * ∏ i ∈ univ.erase q, tent w i.2 (ω i) (y i)) * κ q (fun n => l (update ω q n)) t
      rw [prod_upd]; simp only [g]; rw [update_self, prod_congr rfl fun i h => by rw [update_of_ne (ne_of_mem_erase h)]]; /-> ⊢ (↑(Fintype.card (Fin 38)))⁻¹ * ((∏ i ∈ univ.erase q, tent w i.2 (ω i) (y i)) * κ q (fun n => l (update ω q n)) t) = … -/ ring
  --> ⊢ (∑ q, ∫ (y : Co N → ℝ), ∑ i, (↑(Fintype.card (Fin 38)))⁻¹ * ∏ i_1, g q i i_1 (y i_1)) + ∫ (y : Co N → ℝ), (potential ((chart c).symm y) - E) * ∑ ω, rexp (l ω) * TT w ω y = …
  simp only [mul_add, sum_add_distrib, mul_sum]; congr 1
  --> ⊢ ∑ q, … = ∑ x, ∑ i, rexp (l x) * ((∏ i ∈ univ.erase i, ∫ (t : ℝ), tent w i.2 (x i) t) * (K * (m1 ↑i.2 ↑(x i) * kin1 i.2 (fun n => l (update x i n)) (x i))))
  · rw [sum_comm]; refine sum_congr rfl fun q _ => ?_
    --> q : Co N;  x✝ : q ∈ univ
    --> ⊢ … = ∑ x, rexp (l x) * ((∏ i ∈ univ.erase q, ∫ (t : ℝ), tent w i.2 (x i) t) * (K * (m1 ↑q.2 ↑(x q) * kin1 q.2 (fun n => l (update x q n)) (x q))))
    rw [integral_finset_sum _ fun ω _ => I q ω]; symm; rw [← sum_upd q]; refine sum_congr rfl fun ω _ => ?_
    --> ω : Co N → Fin 38;  x✝ : ω ∈ univ
    --> ⊢ (↑(Fintype.card (Fin 38)))⁻¹ * ∑ n, rexp (l (update ω q n)) * ((∏ i ∈ univ.erase q, ∫ (t : ℝ), tent w i.2 (update ω q n i) t) * (K * (m1 ↑q.2 ↑(update ω q n q) * kin1 q.2 (fun n_1 => l (update (update ω q n) q n_1)) (update ω q n q)))) = ∫ (a : Co N → ℝ), (↑(Fintype.card (Fin 38)))⁻¹ * ∏ i, g q ω i (a i) ∂volume
    rw [integral_const_mul, integral_fintype_prod_volume_eq_prod, prod_upd q fun _ (f : ℝ → ℝ) => ∫ t, f t, k2]
    --> ⊢ … = (↑(Fintype.card (Fin 38)))⁻¹ * ((∏ i ∈ univ.erase q, ∫ (t : ℝ), tent w i.2 (ω i) t) * ∑ n, rexp (l (update ω q n)) * (K * (m1 ↑q.2 ↑n * kin1 q.2 (fun n => l (update ω q n)) n)))
    simp only [mul_sum, update_idem, update_self]; refine sum_congr rfl fun n _ => ?_
    --> n : Fin 38;  x✝ : n ∈ univ
    --> ⊢ (↑(Fintype.card (Fin 38)))⁻¹ * (rexp (l (update ω q n)) * (… * …)) = (↑(Fintype.card (Fin 38)))⁻¹ * ((∏ i ∈ univ.erase q, ∫ (t : ℝ), tent w i.2 (ω i) t) * (rexp (l (update ω q n)) * (K * (m1 ↑q.2 ↑n * kin1 q.2 (fun n => l (update ω q n)) n))))
    rw [prod_congr rfl fun i h => by rw [update_of_ne (ne_of_mem_erase h)]]; /-> ⊢ (↑(Fintype.card (Fin 38)))⁻¹ * (rexp (l (update ω q n)) * (… * …)) = (↑(Fintype.card (Fin 38)))⁻¹ * ((∏ i ∈ univ.erase q, ∫ (t : ℝ), tent w i.2 (ω i) t) * (rexp (l (update ω q n)) * (K * (m1 ↑q.2 ↑n * kin1 q.2 (fun n => l (update ω q n)) n)))) -/ ring
  --> ⊢ ∫ (y : Co N → ℝ), ∑ i, (potential ((chart c).symm y) - E) * (rexp (l i) * TT w i y) = ∑ x, rexp (l x) * ∫ (y : Co N → ℝ), (potential ((chart c).symm y) - E) * TT w x y
  · rw [integral_finset_sum _ fun ω _ => ((V_bm.sub (.const E)).comp (chart c).symm.measurable).int ((h.TT_int F ω).const_mul _)]
    --> ⊢ ∑ i, ∫ (a : Co N → ℝ), (potential ((chart c).symm a) - E) * (rexp (l i) * TT w i a) ∂volume = …
    simp only [← integral_const_mul, mul_left_comm]
omit F in
lemma dct {α} [MeasureSpace α] [TopologicalSpace α] [T2Space α] [BorelSpace α] [IsFiniteMeasureOnCompacts (volume : Measure α)] {K : Set α} (c : IsCompact K) {V g : α → ℝ} {f : ℕ → α → ℝ} (b : BM V)
    (i : ∀ n, Integrable (f n)) (m : ∀ n x, 0 ≤ f n x ∧ f n x ≤ 1) (z : ∀ n, ∀ x ∉ K, f n x = 0) (t : ∀ x, Tendsto (f · x) atTop (𝓝 (g x))) :
    Tendsto (fun n => ∫ x, V x*f n x) atTop (𝓝 (∫ x, V x*g x)) := by
  obtain ⟨C, h⟩ := b.2
  --> C : ℝ;  h : ∀ (x : α), |V x| ≤ C
  refine tendsto_integral_of_dominated_convergence (K.indicator fun _ => C*1) (fun n => (b.int (i n)).1) ((continuousOn_const.integrableOn_compact c).integrable_indicator c.measurableSet)
    (fun n => .of_forall fun x => ?_) (.of_forall fun x => (t x).const_mul _)
  --> n : ℕ;  x : α  ⊢ ‖V x * f n x‖ ≤ K.indicator (fun x => C * 1) x
  by_cases k : x ∈ K
  --> k : x ∈ K
  · rw [Set.indicator_of_mem k]; /-> ⊢ ‖V x * f n x‖ ≤ C * 1 -/ exact abs_mul_le (h x) ((abs_of_nonneg (m n x).1).trans_le (m n x).2)
  --> k : x ∉ K
  · simp [k, z]
/-- The energy of the trial state, as a finite sum. -/
lemma Bound.discrete (b : Bound E c (cube N)) (l U : (Co N → Fin 38) → ℝ) (hU : ∀ ω, ∫ y, potential ((chart c).symm y)*TT clamp ω y ≤ (∏ q, m1 q.2 (ω q))*U ω) :
    0 ≤ ∑ ω, exp (l ω)*((∏ q, m1 q.2 (ω q))*(∑ q, kin1 q.2 (fun n => l (update ω q n)) (ω q)+(U ω-E))) := by
  choose w v h using fun n : ℕ => ramp (1+1/(n+1)) (by simp; /-> n : ℕ  ⊢ 0 < ↑n + 1 -/ positivity)
  --> w v : ℕ → ℝ → ℝ;  h : ∀ (n : ℕ), Ramp (1 + 1 / (↑n + 1)) (w n) (v n)
  have t0 := tendsto_one_div_add_atTop_nhds_zero_nat (𝕜 := ℝ)
  --> t0 : Tendsto (fun n => 1 / (↑n + 1)) atTop (𝓝 0)
  have t1 : ∀ t, Tendsto (w · t) atTop (𝓝 (clamp t)) := fun t => tendsto_sub_nhds_zero_iff.1 (squeeze_zero_norm (fun n => ((h n).near t).trans_eq (by ring)) t0)
  have t2 : ∀ k n t, Tendsto (fun i => tent (w i) k n t) atTop (𝓝 (tent clamp k n t)) := fun k n t =>
    ((sg_der _ _).continuousAt.tendsto.comp (t1 _)).sub ((sg_der _ _).continuousAt.tendsto.comp (t1 _))
  have t3 := fun k n => dct isCompact_Icc (.const 1) (fun i => (h i).int F k n) (fun i => (h i).tent_mem F k n) (fun i => (h i).wall F k n) (t2 k n)
  --> t3 : ∀ (k : Fin 2) (n : Fin 38), Tendsto (fun n_1 => ∫ (x : ℝ), 1 * tent (w n_1) k n x) atTop (𝓝 (∫ (x : ℝ), 1 * tent clamp k n x))
  have t4 := fun ω => dct (g := TT clamp ω) cube_cp ((V_bm.sub (.const E)).comp (chart c).symm.measurable) (fun i => (h i).TT_int F ω) (fun i => (h i).TT_mem F ω) (fun i => (h i).TT_zero F ω) fun y => tendsto_finset_prod _ fun _ _ => t2 _ _ _
  --> t4 : ∀ (ω : Co N → Fin 38), Tendsto (fun n => ∫ (x : Co N → ℝ), (potential ((chart c).symm x) - E) * TT (w n) ω x) atTop (𝓝 (∫ (x : Co N → ℝ), (potential ((chart c).symm x) - E) * TT clamp ω x))
  simp only [one_mul, tent_mass F] at t3
  --> t3 : ∀ (k : Fin 2) (n : Fin 38), Tendsto (fun n_1 => ∫ (x : ℝ), tent (w n_1) k n x) atTop (𝓝 (m1 ↑k ↑n))
  refine (ge_of_tendsto' (tendsto_finset_sum _ fun ω _ => ((tendsto_finset_sum _ fun q _ => (tendsto_finset_prod _ fun i _ => t3 _ _).mul ((t0.const_add 1).mul_const _)).add (t4 ω)).const_mul _) fun n => b.smooth F (h n) l).trans ?_
  --> ⊢ ∑ c_1, rexp (l c_1) * (∑ c, (∏ c ∈ univ.erase c, m1 ↑c.2 ↑(c_1 c)) * ((1 + 0) * (m1 ↑c.2 ↑(c_1 c) * kin1 c.2 (fun n => l (update c_1 c n)) (c_1 c))) + ∫ (x : Co N → ℝ), (potential ((chart c).symm x) - E) * TT clamp c_1 x) ≤ …
  refine sum_le_sum fun ω _ => mul_le_mul_of_nonneg_left ?_ (exp_pos _).le
  --> ω : Co N → Fin 38;  x✝ : ω ∈ univ
  --> ⊢ ∑ c, (∏ c ∈ univ.erase c, m1 ↑c.2 ↑(ω c)) * ((1 + 0) * (m1 ↑c.2 ↑(ω c) * kin1 c.2 (fun n => l (update ω c n)) (ω c))) + ∫ (x : Co N → ℝ), (potential ((chart c).symm x) - E) * TT clamp ω x ≤ (∏ q, m1 ↑q.2 ↑(ω q)) * …
  simp only [add_zero, one_mul, ← mul_assoc, prod_erase_mul univ (fun q : Co N => m1 q.2 (ω q)) (mem_univ _), ← mul_sum, sub_mul]
  --> ⊢ (∏ c, m1 ↑c.2 ↑(ω c)) * ∑ i, kin1 i.2 (fun n => l (update ω i n)) (ω i) + ∫ (x : Co N → ℝ), potential ((chart c).symm x) * TT clamp ω x - E * TT clamp ω x ≤ (∏ c, m1 ↑c.2 ↑(ω c)) * (∑ i, kin1 i.2 (fun n => l (update ω i n)) (ω i) + (U ω - E))
  rw [integral_sub ((V_bm.comp (chart c).symm.measurable).int (clamp_step.TT_int F ω)) ((clamp_step.TT_int F ω).const_mul _), integral_const_mul, TT_mass F]
  --> ⊢ … + (∫ (a : Co N → ℝ), potential ((chart c).symm a) * TT clamp ω a ∂volume - E * ∏ q, m1 ↑q.2 ↑(ω q)) ≤ …
  linarith only [hU ω]
omit F in
lemma chart_sq (y i j) : ‖(chart c).symm y i-(chart c).symm y j‖^2 = (c (i,0)-c (j,0)+y (i,0)-y (j,0))^2+(c (i,1)-c (j,1)+y (i,1)-y (j,1))^2 := by
  simp [EuclideanSpace.norm_sq_eq, chart]; /-> ⊢ (y (i, 0) + c (i, 0) - (y (j, 0) + c (j, 0))) ^ 2 + (y (i, 1) + c (i, 1) - (y (j, 1) + c (j, 1))) ^ 2 = … -/ ring
lemma cube_mem {y} (h : y ∈ cube N) (i) : -1.695 ≤ y (i,0) ∧ y (i,0) ≤ 1.695 ∧ -2 ≤ y (i,1) ∧ y (i,1) ≤ 2 :=
  ⟨F.wall.1.trans (h (i,0) trivial).1, (h (i,0) trivial).2.trans F.wall.2.1, F.wall.2.2.1.trans (h (i,1) trivial).1, (h (i,1) trivial).2.trans F.wall.2.2.2⟩
def PI (c : Co N → ℝ) (ω : Co N → Fin 38) (i j : Fin N) (y : Co N → ℝ) : ℝ := pair ‖(chart c).symm y i-(chart c).symm y j‖*TT clamp ω y
lemma PI_int (ω i j) : Integrable (PI c ω i j) :=
  ((pair_bm (f := fun x : Fin N → Space => ‖x i-x j‖) (by fun_prop) fun _ => norm_nonneg _).comp (chart c).symm.measurable).int (clamp_step.TT_int F ω)
lemma PI_near (ω) {i j} (n : i ≠ j) (t s : ℕ) (a : c (i,0)-c (j,0) = 1.69999*t) (b : c (i,1)-c (j,1) = 2.94447*(s-6)) (l : t^2+3*(s-6:ℝ)^2 ≤ 100) :
    ∫ y, PI c ω i j y ≤ (∏ q, m1 q.2 (ω q))*∑ g ∈ range vn, vc g*(I1 0 t (ω (i,0)) (ω (j,0)) g*I1 1 s (ω (i,1)) (ω (j,1)) g) := by
  let u := fun (X : ℝ) g (p : ℝ × ℝ) => exp (-(X+p.1-p.2)^2*va g)
  have bu : ∀ X, ∀ g ∈ range vn, BM (u X g) := fun X g h => ⟨by fun_prop, 1, fun p => by have := F.va g (mem_range.1 h); simp [u]; /-> X : ℝ;  g : ℕ;  h : g ∈ range vn;  p : ℝ × ℝ;  this : 0 < va g  ⊢ 0 ≤ (X + p.1 - p.2) ^ 2 * va g -/ positivity⟩
  have I : ∀ g ∈ range vn, Integrable fun y => vc g*(u (1.69999*t) g (y (i,0), y (j,0))*u (2.94447*(s-6)) g (y (i,1), y (j,1))*TT clamp ω y) := fun g h =>
    ((((bu _ g h).comp (by fun_prop)).mul ((bu _ g h).comp (by fun_prop))).int (clamp_step.TT_int F ω)).const_mul _
  refine (integral_mono (PI_int F ω i j) (integrable_finset_sum _ I) fun y => ?_).trans_eq ?_
  --> y : Co N → ℝ
  --> ⊢ PI c ω i j y ≤ ∑ i_1 ∈ range vn, vc i_1 * (u (1.69999 * ↑t) i_1 (y (i, 0), y (j, 0)) * u (2.94447 * (↑s - 6)) i_1 (y (i, 1), y (j, 1)) * TT clamp ω y)
  · by_cases h : y ∈ cube N
    swap
    --> h : y ∉ cube N
    · simp [PI, clamp_step.TT_zero F ω y h]
    --> h : y ∈ cube N
    refine (mul_le_mul_of_nonneg_right (pair_maj F (norm_nonneg _) (le_of_sq_le_sq ?_ (by simp))) (clamp_step.TT_mem F ω y).1).trans_eq ?_ <;> rw [chart_sq, a, b]
    --> ⊢ (1.69999 * ↑t + y (i, 0) - y (j, 0)) ^ 2 + (2.94447 * (↑s - 6) + y (i, 1) - y (j, 1)) ^ 2 ≤ 23 ^ 2
    · obtain ⟨_, _, _, _⟩ := cube_mem F h i; obtain ⟨_, _, _, _⟩ := cube_mem F h j
      --> left✝⁵ : -1.695 ≤ y (i, 0);  left✝⁴ : y (i, 0) ≤ 1.695;  left✝³ : -2 ≤ y (i, 1)
      --> right✝¹ : y (i, 1) ≤ 2;  left✝² : -1.695 ≤ y (j, 0);  left✝¹ : y (j, 0) ≤ 1.695
      --> left✝ : -2 ≤ y (j, 1);  right✝ : y (j, 1) ≤ 2
      have u : (y (i,0)-y (j,0))^2 ≤ 3.4^2 := sq_le_sq' (by linarith) (by linarith)
      have v : (y (i,1)-y (j,1))^2 ≤ 4^2 := sq_le_sq' (by linarith) (by linarith)
      linarith only [u, v, l, sq_nonneg (1.69999*t-3*(y (i,0)-y (j,0))), sq_nonneg (2.94447*(s-6)-3*(y (i,1)-y (j,1))), sq_nonneg (t:ℝ), sq_nonneg (s-6:ℝ)]
    --> ⊢ (∑ g ∈ range vn, vc g * rexp (-((1.69999 * ↑t + y (i, 0) - y (j, 0)) ^ 2 + (2.94447 * (↑s - 6) + y (i, 1) - y (j, 1)) ^ 2) * va g)) * TT clamp ω y = …
    · simp only [sum_mul, neg_add, add_mul, exp_add, u, mul_assoc]
  --> ⊢ ∫ (x : Co N → ℝ), ∑ i_1 ∈ range vn, vc i_1 * (u (1.69999 * ↑t) i_1 (x (i, 0), x (j, 0)) * u (2.94447 * (↑s - 6)) i_1 (x (i, 1), x (j, 1)) * TT clamp ω x) = …
  rw [integral_finset_sum _ I, mul_sum]; refine sum_congr rfl fun g h => ?_
  --> g : ℕ;  h : g ∈ range vn
  --> ⊢ ∫ (a : Co N → ℝ), vc g * (u (1.69999 * ↑t) g (a (i, 0), a (j, 0)) * u (2.94447 * (↑s - 6)) g (a (i, 1), a (j, 1)) * TT clamp ω a) ∂volume = (∏ q, m1 ↑q.2 ↑(ω q)) * (vc g * …)
  have := pair_int (fun (q : Co N) t => (m1 q.2 (ω q))⁻¹*tent clamp q.2 (ω q) t) (fun _ => continuous_const.mul (clamp_step.cont ..))
    (fun _ _ => mul_nonneg (inv_pos.2 (m1_pos F ..)).le (clamp_step.tent_mem F ..).1) (fun _ => by rw [integral_const_mul, tent_mass F, inv_mul_cancel₀ (m1_pos F ..).ne'])
    (bu (1.69999*t) g h) (bu (2.94447*(s-6)) g h) (i := (i,0)) (j := (j,0)) (k := (i,1)) (l := (j,1)) (by simp [n])
  have g0 := tent_gauss F 0 (ω (i,0)) (ω (j,0)) t (mem_range.1 h)
  --> g0 : ∫ (y : ℝ), tent clamp 0 (ω (j, 0)) y * ∫ (x : ℝ), tent clamp 0 (ω (i, 0)) x * rexp (-((if ↑0 = 0 then 1.69999 * ↑t else 2.94447 * (↑t - 6)) + x - y) ^ 2 * va g) = m1 ↑0 ↑(ω (i, 0)) * m1 ↑0 ↑(ω (j, 0)) * I1 (↑0) t (↑(ω (i, 0))) (↑(ω (j, 0))) g
  have g1 := tent_gauss F 1 (ω (i,1)) (ω (j,1)) s (mem_range.1 h)
  --> g1 : ∫ (y : ℝ), tent clamp 1 (ω (j, 1)) y * ∫ (x : ℝ), tent clamp 1 (ω (i, 1)) x * rexp (-((if ↑1 = 0 then 1.69999 * ↑s else 2.94447 * (↑s - 6)) + x - y) ^ 2 * va g) = m1 ↑1 ↑(ω (i, 1)) * m1 ↑1 ↑(ω (j, 1)) * I1 (↑1) s (↑(ω (i, 1))) (↑(ω (j, 1))) g
  rw [if_pos (by simp)] at g0; rw [if_neg (by simp)] at g1
  --> g0 : ∫ (y : ℝ), tent clamp 0 (ω (j, 0)) y * ∫ (x : ℝ), tent clamp 0 (ω (i, 0)) x * rexp (-(1.69999 * ↑t + x - y) ^ 2 * va g) = …
  --> g1 : ∫ (y : ℝ), tent clamp 1 (ω (j, 1)) y * ∫ (x : ℝ), tent clamp 1 (ω (i, 1)) x * rexp (-(2.94447 * (↑s - 6) + x - y) ^ 2 * va g) = …
  simp only [prod_mul_distrib, prod_inv_distrib, mul_assoc, integral_const_mul, mul_left_comm (tent ..) _⁻¹, u, g0, g1] at this
  rw [inv_mul_eq_iff_eq_mul₀ (prod_pos fun _ _ => m1_pos F ..).ne'] at this
  simp only [inv_mul_cancel_left₀ (m1_pos F _ _).ne'] at this
  --> this : ∫ (a : Co N → ℝ), (∏ x, tent clamp x.2 (ω x) (a x)) * (rexp (-(1.69999 * ↑t + a (i, 0) - a (j, 0)) ^ 2 * va g) * rexp (-(2.94447 * (↑s - 6) + a (i, 1) - a (j, 1)) ^ 2 * va g)) = (∏ i, m1 ↑i.2 ↑(ω i)) * (I1 (↑0) t (↑(ω (i, 0))) (↑(ω (j, 0))) g * I1 (↑1) s (↑(ω (i, 1))) (↑(ω (j, 1))) g)
  simp only [Fin.val_zero, Fin.val_one] at this
  --> this : … = (∏ i, m1 ↑i.2 ↑(ω i)) * (I1 0 t (↑(ω (i, 0))) (↑(ω (j, 0))) g * I1 1 s (↑(ω (i, 1))) (↑(ω (j, 1))) g)
  rw [integral_const_mul, mul_left_comm, ← this]; /-> ⊢ vc g * ∫ (a : Co N → ℝ), … * TT clamp ω a ∂volume = vc g * ∫ (a : Co N → ℝ), (∏ x, tent clamp x.2 (ω x) (a x)) * (rexp (-(1.69999 * ↑t + a (i, 0) - a (j, 0)) ^ 2 * va g) * rexp (-(2.94447 * (↑s - 6) + a (i, 1) - a (j, 1)) ^ 2 * va g)) -/ simp only [TT, u, mul_comm (Finset.prod ..)]
lemma PI_far (ω) {i j} (t s : ℝ) (a : c (i,0)-c (j,0) = 1.69999*t) (b : c (i,1)-c (j,1) = 2.94447*s) (l : 100 ≤ t^2+3*s^2) : ∫ y, PI c ω i j y ≤ 0 := integral_nonpos fun y => by
  --> ⊢ PI c ω i j y ≤ 0 y
  by_cases h : y ∈ cube N
  swap
  --> h : y ∉ cube N
  · simp [PI, clamp_step.TT_zero F ω y h]
  --> h : y ∈ cube N
  refine mul_nonpos_of_nonpos_of_nonneg (pair_neg (le_of_sq_le_sq ?_ (norm_nonneg _))) (clamp_step.TT_mem F ω y).1
  --> ⊢ 9 ^ 2 ≤ ‖(chart c).symm y i - (chart c).symm y j‖ ^ 2
  rw [chart_sq, a, b]
  --> ⊢ 9 ^ 2 ≤ (1.69999 * t + y (i, 0) - y (j, 0)) ^ 2 + (2.94447 * s + y (i, 1) - y (j, 1)) ^ 2
  obtain ⟨_, _, _, _⟩ := cube_mem F h i; obtain ⟨_, _, _, _⟩ := cube_mem F h j
  --> left✝⁵ : -1.695 ≤ y (i, 0);  left✝⁴ : y (i, 0) ≤ 1.695;  left✝³ : -2 ≤ y (i, 1)
  --> right✝¹ : y (i, 1) ≤ 2;  left✝² : -1.695 ≤ y (j, 0);  left✝¹ : y (j, 0) ≤ 1.695
  --> left✝ : -2 ≤ y (j, 1);  right✝ : y (j, 1) ≤ 2
  have u : (y (i,0)-y (j,0))^2 ≤ 3.4^2 := sq_le_sq' (by linarith) (by linarith)
  have v : (y (i,1)-y (j,1))^2 ≤ 4^2 := sq_le_sq' (by linarith) (by linarith)
  linarith only [u, v, l, sq_nonneg (1.69999*t+3*(y (i,0)-y (j,0))), sq_nonneg (2.94447*s+3*(y (i,1)-y (j,1))), sq_nonneg t, sq_nonneg s]
end He
end

/-! ## The autoregressive law on the lattice -/
noncomputable section
open MeasureTheory Real Finset Filter Topology
namespace He
open Function
def tt (n k : ℕ) : ℕ := 2*k/(2*n+1)
def rw0 (n k : ℕ) : ℕ := 2*k%(2*n+1)
def ss (n k : ℕ) : ℕ := if rw0 n k = 2*n then 2*n+11 else rw0 n k
lemma site (n k) : 2*k = 2*(n*tt n k)+tt n k+rw0 n k ∧ rw0 n k ≤ 2*n ∧ (rw0 n k = 2*n ∧ ss n k = 2*n+11 ∨ rw0 n k < 2*n ∧ ss n k = rw0 n k) := by
  have : rw0 n k < _ := Nat.mod_lt _ (Nat.succ_pos _)
  --> this : rw0 n k < 2 * n + 1
  exact ⟨by unfold tt rw0; linarith [Nat.div_add_mod (2*k) (2*n+1)], by omega, by unfold ss; /-> ⊢ rw0 n k = 2 * n ∧ (if rw0 n k = 2 * n then 2 * n + 11 else rw0 n k) = 2 * n + 11 ∨ rw0 n k < 2 * n ∧ (if rw0 n k = 2 * n then 2 * n + 11 else rw0 n k) = rw0 n k -/ split_ifs <;> omega⟩
lemma tt_lt {n k} (h : k < 2*n^2) : tt n k < 2*n := Nat.div_lt_of_lt_mul (by nlinarith)
abbrev Bad (n k : ℕ) : Prop := tt n k < 12 ∨ rw0 n k < 6 ∨ 2*n ≤ rw0 n k+6
lemma bad_card {n} (h : 13 ≤ n) : #{k ∈ range (2*n^2) | Bad n k} ≤ 62*n := by
  refine (card_le_card_of_injOn (t := range 12 ×ˢ range (2*n+1) ∪ (range (2*n) ×ˢ range 6 ∪ range (2*n) ×ˢ Ico (2*n-6) (2*n-6+7))) (fun k => (tt n k, rw0 n k)) (fun k hk => ?_) fun a _ b _ e => ?_).trans ?_
  --> k : ℕ;  hk : k ∈ ↑({k ∈ range (2 * n ^ 2) | Bad n k})
  --> ⊢ (fun k => (tt n k, rw0 n k)) k ∈ ↑(range 12 ×ˢ range (2 * n + 1) ∪ (range (2 * n) ×ˢ range 6 ∪ range (2 * n) ×ˢ Ico (2 * n - 6) (2 * n - 6 + 7)))
  · obtain ⟨a, b⟩ := mem_filter.1 hk
    --> a : k ∈ range (2 * n ^ 2);  b : Bad n k
    have := tt_lt (mem_range.1 a); have := site n k
    --> this✝ : tt n k < 2 * n
    --> this : 2 * k = 2 * (n * tt n k) + tt n k + rw0 n k ∧ rw0 n k ≤ 2 * n ∧ (rw0 n k = 2 * n ∧ ss n k = 2 * n + 11 ∨ rw0 n k < 2 * n ∧ ss n k = rw0 n k)
    unfold Bad at b; simp only [mem_coe, mem_union, mem_product, mem_range, mem_Ico]; /-> b : tt n k < 12 ∨ rw0 n k < 6 ∨ 2 * n ≤ rw0 n k + 6  ⊢ tt n k < 12 ∧ rw0 n k < 2 * n + 1 ∨ tt n k < 2 * n ∧ rw0 n k < 6 ∨ tt n k < 2 * n ∧ 2 * n - 6 ≤ rw0 n k ∧ rw0 n k < 2 * n - 6 + 7 -/ omega
  --> a : ℕ;  x✝¹ : a ∈ ↑({k ∈ range (2 * n ^ 2) | Bad n k});  b : ℕ
  --> x✝ : b ∈ ↑({k ∈ range (2 * n ^ 2) | Bad n k})
  --> e : (fun k => (tt n k, rw0 n k)) a = (fun k => (tt n k, rw0 n k)) b  ⊢ a = b
  · have u := site n a; have v := site n b
    --> u : 2 * a = 2 * (n * tt n a) + tt n a + rw0 n a ∧ rw0 n a ≤ 2 * n ∧ (rw0 n a = 2 * n ∧ ss n a = 2 * n + 11 ∨ rw0 n a < 2 * n ∧ ss n a = rw0 n a)
    --> v : 2 * b = 2 * (n * tt n b) + tt n b + rw0 n b ∧ rw0 n b ≤ 2 * n ∧ (rw0 n b = 2 * n ∧ ss n b = 2 * n + 11 ∨ rw0 n b < 2 * n ∧ ss n b = rw0 n b)
    rw [(Prod.mk.inj e).1, (Prod.mk.inj e).2] at u; /-> u : 2 * a = 2 * (n * tt n b) + tt n b + rw0 n b ∧ rw0 n b ≤ 2 * n ∧ (rw0 n b = 2 * n ∧ ss n a = 2 * n + 11 ∨ rw0 n b < 2 * n ∧ ss n a = rw0 n b) -/ omega
  --> ⊢ #(range 12 ×ˢ range (2 * n + 1) ∪ (range (2 * n) ×ˢ range 6 ∪ range (2 * n) ×ˢ Ico (2 * n - 6) (2 * n - 6 + 7))) ≤ 62 * n
  · grw [card_union_le, card_union_le]; simp; /-> ⊢ 12 * (2 * n + 1) + (2 * n * 6 + 2 * n * 7) ≤ 62 * n -/ omega
variable {C : Type} [Fintype C] [Inhabited C] {N n m : ℕ}
def rd (ω : Fin N → C) (k : ℤ) : C := if h : 0 ≤ k ∧ k < N then ω ⟨k.toNat, by omega⟩ else default
lemma rd_fin (ω : Fin N → C) (q : Fin N) : rd ω q = ω q := by simp [rd]
lemma rd_upd (ω : Fin N → C) (q u k) : rd (update ω q u) k = if k = q then u else rd ω k := by unfold rd; simp only [update_apply, Fin.ext_iff]; /-> ⊢ (if h : 0 ≤ k ∧ k < ↑N then if k.toNat = ↑q then u else ω ⟨k.toNat, ⋯⟩ else default) = if k = ↑↑q then u else if h : 0 ≤ k ∧ k < ↑N then ω ⟨k.toNat, ⋯⟩ else default -/ grind
/-- The configuration as seen from atom `k`. -/
def vw (n : ℕ) (ω : Fin N → C) (k : ℤ) (i j : ℤ) : C := rd ω (k-(i+(i+j)*n))
def on4 (f : C → C → C → C → ℝ) (w : ℤ → ℤ → C) : ℝ := f (w 0 0) (w 1 0) (w 1 1) (w 0 1)
def QQ (p : C → C → C → C → ℝ) (n m : ℕ) (ω : Fin N → C) : ℝ := ∏ k ∈ range m, on4 p (vw n ω k)
def Dep (m : ℕ) (G : (Fin N → C) → ℝ) : Prop := ∀ (q : Fin N), m ≤ q → ∀ ω u, G (update ω q u) = G ω
structure Kern (p : C → C → C → C → ℝ) : Prop where
  pos : ∀ u a b c, 0 ≤ p u a b c
  tot : ∀ a b c, ∑ u, p u a b c = 1
variable {p : C → C → C → C → ℝ} {f g : (ℤ → ℤ → C) → ℝ}
lemma vw_upd (ω : Fin N → C) (q : Fin N) (u k i j) (h : k-(i+(i+j)*n) < (q:ℤ)) : vw n (update ω q u) k i j = vw n ω k i j := by rw [vw, rd_upd, if_neg h.ne, vw]
lemma vw_zero (ω : Fin N → C) (q : Fin N) : vw n ω q 0 0 = ω q := by simp [vw, rd_fin]
lemma QQ_step (h : 0 < n) (q : Fin N) (G : (Fin N → C) → ℝ) :
    ∑ ω, QQ p n (q+1) ω*G ω = (Fintype.card C:ℝ)⁻¹*∑ ω, QQ p n q ω*∑ u, p u (vw n ω q 1 0) (vw n ω q 1 1) (vw n ω q 0 1)*G (update ω q u) := by
  rw [← sum_upd q, ← mul_sum]; congr 1; simp only [mul_sum]
  --> ⊢ ∑ i, ∑ n_1, QQ p n (↑q + 1) (update i q n_1) * G (update i q n_1) = ∑ x, ∑ i, QQ p n (↑q) x * (p i (vw n x (↑↑q) 1 0) (vw n x (↑↑q) 1 1) (vw n x (↑↑q) 0 1) * G (update x q i))
  refine sum_congr rfl fun ω _ => sum_congr rfl fun u _ => ?_
  --> ω : Fin N → C;  x✝¹ : ω ∈ univ;  u : C;  x✝ : u ∈ univ
  --> ⊢ QQ p n (↑q + 1) (update ω q u) * G (update ω q u) = QQ p n (↑q) ω * (p u (vw n ω (↑↑q) 1 0) (vw n ω (↑↑q) 1 1) (vw n ω (↑↑q) 0 1) * G (update ω q u))
  rw [QQ, prod_range_succ, mul_assoc]; congr 1
  --> ⊢ ∏ x ∈ range ↑q, on4 p (vw n (update ω q u) ↑x) = QQ p n (↑q) ω
  · exact prod_congr rfl fun k hk => by rw [mem_range] at hk; /-> k : ℕ;  hk : k < ↑q  ⊢ on4 p (vw n (update ω q u) ↑k) = on4 p (vw n ω ↑k) -/ rw [on4, on4, vw_upd, vw_upd, vw_upd, vw_upd] <;> omega
  --> ⊢ on4 p (vw n (update ω q u) ↑↑q) * G (update ω q u) = … * G (update ω q u)
  · rw [on4, vw_zero, update_self, vw_upd, vw_upd, vw_upd] <;> omega
lemma Kern.marg (K : Kern p) (h : 0 < n) {G : (Fin N → C) → ℝ} (D : Dep m G) (d) (l : m+d ≤ N) : ∑ ω, QQ p n (m+d) ω*G ω = (Fintype.card C:ℝ)⁻¹^d*∑ ω, QQ p n m ω*G ω := by
  induction d with
  --> l : m + 0 ≤ N  ⊢ ∑ ω, QQ p n (m + 0) ω * G ω = (↑(Fintype.card C))⁻¹ ^ 0 * ∑ ω, QQ p n m ω * G ω
  | zero => simp
  | succ d ih =>
    --> ih : m + d ≤ N → ∑ ω, QQ p n (m + d) ω * G ω = (↑(Fintype.card C))⁻¹ ^ d * ∑ ω, QQ p n m ω * G ω
    --> l : m + (d + 1) ≤ N
    --> ⊢ ∑ ω, QQ p n (m + (d + 1)) ω * G ω = (↑(Fintype.card C))⁻¹ ^ (d + 1) * ∑ ω, QQ p n m ω * G ω
    refine (QQ_step h ⟨m+d, l⟩ G).trans ?_
    --> ⊢ (↑(Fintype.card C))⁻¹ * ∑ ω, QQ p n (↑⟨m + d, l⟩) ω * ∑ u, p u (vw n ω (↑↑⟨m + d, l⟩) 1 0) (vw n ω (↑↑⟨m + d, l⟩) 1 1) (vw n ω (↑↑⟨m + d, l⟩) 0 1) * G (update ω ⟨m + d, l⟩ u) = …
    simp only [D ⟨m+d, l⟩ (by simp), ← sum_mul, K.tot, one_mul, ih (by omega)]; /-> ⊢ (↑(Fintype.card C))⁻¹ * ((↑(Fintype.card C))⁻¹ ^ d * ∑ ω, QQ p n m ω * G ω) = … -/ ring
lemma Kern.total (K : Kern p) (h : 0 < n) : ∑ ω : Fin N → C, QQ p n N ω = 1 := by
  simpa [QQ] using K.marg (N := N) (m := 0) (G := fun _ => 1) h (by simp [Dep]) N (by simp)
def Av (p : C → C → C → C → ℝ) (n : ℕ) (f : (ℤ → ℤ → C) → ℝ) : ℝ := ∑ ω : Fin (2*n^2) → C, QQ p n (2*n^2) ω*∑ k ∈ range (2*n^2), f (vw n ω k)
/-- The mean of `f` per atom vanishes in the limit. -/
def Zr (p : C → C → C → C → ℝ) (f : (ℤ → ℤ → C) → ℝ) : Prop := Tendsto (fun n => Av p n f/n^2) atTop (𝓝 0)
def Ng (p : C → C → C → C → ℝ) (f : (ℤ → ℤ → C) → ℝ) : Prop := ∃ z, Zr p z ∧ ∀ w, f w ≤ z w
lemma Ng.add (a : Ng p f) (b : Ng p g) : Ng p fun w => f w+g w := by
  obtain ⟨y, a, c⟩ := a; obtain ⟨z, b, d⟩ := b
  --> y : (ℤ → ℤ → C) → ℝ;  a : Zr p y;  c : ∀ (w : ℤ → ℤ → C), f w ≤ y w;  z : (ℤ → ℤ → C) → ℝ;  b : Zr p z
  --> d : ∀ (w : ℤ → ℤ → C), g w ≤ z w
  exact ⟨fun w => y w+z w, by simpa only [Zr, Av, sum_add_distrib, mul_add, add_div, add_zero] using Tendsto.add a b, fun w => add_le_add (c w) (d w)⟩
lemma Ng.le (a : Ng p f) (h : ∀ w, g w ≤ f w) : Ng p g := a.imp fun _ k => ⟨k.1, fun w => (h w).trans (k.2 w)⟩
lemma Ng.sum {ι} {s : Finset ι} {f : ι → _ → ℝ} (h : ∀ i ∈ s, Ng p (f i)) : Ng p fun w => ∑ i ∈ s, f i w := by
  rw [← Finset.sum_fn]; /-> ⊢ Ng p (∑ c ∈ s, f c) -/ exact sum_induction _ (Ng p) (fun _ _ => .add) ⟨0, by simp [Zr, Av]⟩ h
def clip (i : ℤ) : Fin 25 := Fin.ofNat 25 (i+12).toNat
def Loc (f : (ℤ → ℤ → C) → ℝ) : Prop := ∀ w, f w = f fun i j => w (clip i-12) (clip j-12)
lemma Loc.bdd (h : Loc f) : ∃ B, ∀ w, |f w| ≤ B := by
  obtain ⟨B, k⟩ := Finite.exists_le fun v : Fin 25 → Fin 25 → C => |f fun i j => v (clip i) (clip j)|
  --> B : ℝ;  k : ∀ (i : Fin 25 → Fin 25 → C), |f fun i_1 j => i (clip i_1) (clip j)| ≤ B
  exact ⟨B, fun w => h w ▸ k fun i j => w (i-12) (j-12)⟩
lemma Kern.shift (K : Kern p) (f) (h : Loc f) (a b : ℤ) : Ng p fun w => f (fun i j => w (i+a) (j+b))-f w := by
  obtain ⟨B, h⟩ := h.bdd
  --> B : ℝ;  h : ∀ (w : ℤ → ℤ → C), |f w| ≤ B
  have B0 := (abs_nonneg _).trans (h default)
  --> B0 : 0 ≤ B
  have S : ∀ (g : ℤ → ℝ), (∀ k, |g k| ≤ B) → ∀ N (d : ℤ), |∑ k ∈ range N, g (k-d)-∑ k ∈ range N, g k| ≤ 2*B*|(d:ℝ)| := fun g h N d => by
    --> g : ℤ → ℝ;  h : ∀ (k : ℤ), |g k| ≤ B;  N : ℕ;  d : ℤ
    --> ⊢ |∑ k ∈ range N, g (↑k - d) - ∑ k ∈ range N, g ↑k| ≤ 2 * B * |↑d|
    have s : ∀ d : ℤ, |∑ k ∈ range N, g (k-d)-∑ k ∈ range N, g (k-(d+1))| ≤ B+B := fun d => by
      --> ⊢ |∑ k ∈ range N, g (↑k - d) - ∑ k ∈ range N, g (↑k - (d + 1))| ≤ B + B
      refine le_of_eq_of_le (congrArg _ (Eq.trans (by simp) (sum_range_sub (fun k => g (k-(d+1))) N))) ((abs_sub ..).trans (add_le_add (h _) (h _)))
    induction d with
    --> ⊢ |∑ k ∈ range N, g (↑k - 0) - ∑ k ∈ range N, g ↑k| ≤ 2 * B * |↑0|
    | zero => simp
    --> d : ℕ;  ih : |∑ k ∈ range N, g (↑k - ↑d) - ∑ k ∈ range N, g ↑k| ≤ 2 * B * |↑↑d|
    --> ⊢ |∑ k ∈ range N, g (↑k - (↑d + 1)) - ∑ k ∈ range N, g ↑k| ≤ 2 * B * |↑(↑d + 1)|
    | succ d ih => have := s d; push_cast at ih ⊢; rw [abs_of_nonneg (a := _+1) (by positivity)]; rw [Nat.abs_cast] at ih; rw [abs_le] at *; /-> this : -(B + B) ≤ ∑ k ∈ range N, g (↑k - ↑d) - ∑ k ∈ range N, g (↑k - (↑d + 1)) ∧ ∑ k ∈ range N, g (↑k - ↑d) - ∑ k ∈ range N, g (↑k - (↑d + 1)) ≤ B + B;  ih : -(2 * B * ↑d) ≤ … ∧ ∑ k ∈ range N, g (↑k - ↑d) - ∑ k ∈ range N, g ↑k ≤ 2 * B * ↑d  ⊢ -(2 * B * (↑d + 1)) ≤ … ∧ ∑ k ∈ range N, g (↑k - (↑d + 1)) - ∑ k ∈ range N, g ↑k ≤ 2 * B * (↑d + 1) -/ constructor <;> linarith [ih.1, ih.2, this.1, this.2]
    --> d : ℕ;  ih : |∑ k ∈ range N, g (↑k - -↑d) - ∑ k ∈ range N, g ↑k| ≤ 2 * B * |↑(-↑d)|
    --> ⊢ |∑ k ∈ range N, g (↑k - (-↑d - 1)) - ∑ k ∈ range N, g ↑k| ≤ 2 * B * |↑(-↑d - 1)|
    | pred d ih => have := s (-d-1); rw [sub_add_cancel] at this; push_cast at ih ⊢; rw [abs_of_nonpos (a := _-1) (by linarith [d.cast_nonneg (α := ℝ)])]; rw [abs_neg, Nat.abs_cast] at ih; rw [abs_le] at *; /-> this : -(B + B) ≤ ∑ k ∈ range N, g (↑k - (-↑d - 1)) - ∑ k ∈ range N, g (↑k - -↑d) ∧ ∑ k ∈ range N, g (↑k - (-↑d - 1)) - ∑ k ∈ range N, g (↑k - -↑d) ≤ B + B;  ih : -(2 * B * ↑d) ≤ … ∧ ∑ k ∈ range N, g (↑k - -↑d) - ∑ k ∈ range N, g ↑k ≤ 2 * B * ↑d  ⊢ -(2 * B * -(-↑d - 1)) ≤ … ∧ ∑ k ∈ range N, g (↑k - (-↑d - 1)) - ∑ k ∈ range N, g ↑k ≤ 2 * B * -(-↑d - 1) -/ constructor <;> linarith [ih.1, ih.2, this.1, this.2]
  refine ⟨_, squeeze_zero_norm' ((eventually_ge_atTop 1).mono fun n n0 => ?_) (tendsto_const_div_atTop_nhds_zero_nat (2*B*(|(a:ℝ)|+|(a+b:ℝ)|))), fun _ => le_rfl⟩
  --> n : ℕ;  n0 : 1 ≤ n
  --> ⊢ ‖(Av p n fun w => (f fun i j => w (i + a) (j + b)) - f w) / ↑n ^ 2‖ ≤ 2 * B * (|↑a| + |↑a + ↑b|) / ↑n
  let P : Prob (Fin (2*n^2) → C) := ⟨QQ p n _, fun _ => prod_nonneg fun _ _ => K.pos .., K.total n0⟩
  have : |Av p n fun w => f (fun i j => w (i+a) (j+b))-f w| ≤ _ := P.abs_le fun ω => le_of_eq_of_le (by
    --> ω : Fin (2 * n ^ 2) → C
    --> ⊢ |∑ k ∈ range (2 * n ^ 2), (fun w => …) (vw n ω ↑k)| = |∑ k ∈ range (2 * n ^ 2), f (vw n ω (↑k - (a + (a + b) * ↑n))) - ∑ k ∈ range (2 * n ^ 2), f (vw n ω ↑k)|
    rw [sum_sub_distrib]; congr; ext k; congr; ext i j; unfold vw; congr 1; ring) (S (fun k => f (vw n ω k)) (fun _ => h _) (2*n^2) (a+(a+b)*n))
  --> this : |Av p n fun w => (f fun i j => w (i + a) (j + b)) - f w| ≤ P.E fun ω => 2 * B * |↑(a + (a + b) * ↑n)|
  rw [norm_div, Real.norm_eq_abs, norm_of_nonneg (sq_nonneg _)]; grw [this, E_const]; push_cast; rify at n0
  --> n0 : 1 ≤ ↑n  ⊢ 2 * B * |↑a + (↑a + ↑b) * ↑n| / ↑n ^ 2 ≤ 2 * B * (|↑a| + |↑a + ↑b|) / ↑n
  grw [abs_add_le, abs_mul, Nat.abs_cast]; field_simp; /-> ⊢ B * (|↑a| + |↑a + ↑b| * ↑n) ≤ B * ↑n * (|↑a| + |↑a + ↑b|) -/ nlinarith [mul_nonneg B0 (abs_nonneg (a:ℝ))]
lemma Kern.tower (K : Kern p) (G : C → (ℤ → ℤ → C) → ℝ) (h : ∀ u w, G u w = G u fun i j => if 0 < i+j ∧ -12 ≤ i ∨ i+j = 0 ∧ 0 < i then w i j else default) :
    Ng p fun w => G (w 0 0) w-∑ u, p u (w 1 0) (w 1 1) (w 0 1)*G u w := by
  refine ⟨_, tendsto_nhds_of_eventually_eq ((eventually_ge_atTop 13).mono fun n n0 => div_eq_zero_iff.2 (.inl ?_)), fun _ => le_rfl⟩
  --> n : ℕ;  n0 : 13 ≤ n  ⊢ (Av p n fun w => G (w 0 0) w - ∑ u, p u (w 1 0) (w 1 1) (w 0 1) * G u w) = 0
  simp only [Av, mul_sum]; rw [sum_comm]; refine sum_eq_zero fun k hk => ?_
  --> k : ℕ;  hk : k ∈ range (2 * n ^ 2)
  --> ⊢ ∑ x, QQ p n (2 * n ^ 2) x * (G (vw n x (↑k) 0 0) (vw n x ↑k) - ∑ u, p u (vw n x (↑k) 1 0) (vw n x (↑k) 1 1) (vw n x (↑k) 0 1) * G u (vw n x ↑k)) = 0
  rw [mem_range] at hk
  --> hk : k < 2 * n ^ 2
  generalize 2*n^2 = N at *
  --> N : ℕ;  hk : k < N  ⊢ ∑ x, QQ p n N x * … = 0
  have e : ∀ q : Fin N, k ≤ q → ∀ ω u v, G v (vw n (update ω q u) k) = G v (vw n ω k) ∧ vw n (update ω q u) k 1 0 = vw n ω k 1 0 ∧
      vw n (update ω q u) k 1 1 = vw n ω k 1 1 ∧ vw n (update ω q u) k 0 1 = vw n ω k 0 1 := fun q l ω u v => by
    --> q : Fin N;  l : k ≤ ↑q;  ω : Fin N → C;  u v : C
    --> ⊢ G v (vw n (update ω q u) ↑k) = G v (vw n ω ↑k) ∧ vw n (update ω q u) (↑k) 1 0 = vw n ω (↑k) 1 0 ∧ vw n (update ω q u) (↑k) 1 1 = vw n ω (↑k) 1 1 ∧ vw n (update ω q u) (↑k) 0 1 = vw n ω (↑k) 0 1
    refine ⟨?_, by and_intros <;> apply vw_upd <;> omega⟩
    --> ⊢ G v (vw n (update ω q u) ↑k) = G v (vw n ω ↑k)
    rw [h, h v (vw n ω k)]; congr; ext i j
    --> i j : ℤ
    --> ⊢ (if 0 < i + j ∧ -12 ≤ i ∨ i + j = 0 ∧ 0 < i then vw n (update ω q u) (↑k) i j else default) = if 0 < i + j ∧ -12 ≤ i ∨ i + j = 0 ∧ 0 < i then vw n ω (↑k) i j else default
    exact ite_congr rfl (fun o => vw_upd _ _ _ _ _ _ (by zify at l n0; rcases o with ⟨_, _⟩ | ⟨_, _⟩ <;> nlinarith)) fun _ => rfl
  obtain ⟨d, hd⟩ := Nat.le.dest hk
  --> d : ℕ;  hd : k.succ + d = N
  rw [show QQ p n N = QQ (N := N) p n (k+1+d) by rw [hd], K.marg (by omega) _ d hd.le]
  --> ⊢ (↑(Fintype.card C))⁻¹ ^ d * ∑ ω, QQ p n k.succ ω * (G (vw n ω (↑k) 0 0) (vw n ω ↑k) - ∑ u, p u (vw n ω (↑k) 1 0) (vw n ω (↑k) 1 1) (vw n ω (↑k) 0 1) * G u (vw n ω ↑k)) = 0
  · refine mul_eq_zero_of_right _ ((QQ_step (by omega) ⟨k, hk⟩ _).trans ?_)
    --> ⊢ (↑(Fintype.card C))⁻¹ * ∑ ω, QQ p n (↑⟨k, hk⟩) ω * ∑ u, p u (vw n ω (↑↑⟨k, hk⟩) 1 0) (vw n ω (↑↑⟨k, hk⟩) 1 1) (vw n ω (↑↑⟨k, hk⟩) 0 1) * (G (vw n (update ω ⟨k, hk⟩ u) (↑k) 0 0) (vw n (update ω ⟨k, hk⟩ u) ↑k) - ∑ u_1, p u_1 (vw n (update ω ⟨k, hk⟩ u) (↑k) 1 0) (vw n (update ω ⟨k, hk⟩ u) (↑k) 1 1) (vw n (update ω ⟨k, hk⟩ u) (↑k) 0 1) * G u_1 (vw n (update ω ⟨k, hk⟩ u) ↑k)) = 0
    simp only [(e ⟨k, hk⟩ le_rfl _ _ _).1, (e ⟨k, hk⟩ le_rfl _ _ default).2, vw_zero _ ⟨k, hk⟩, update_self, mul_sub, sum_sub_distrib, ← sum_mul, K.tot, one_mul, sub_self, mul_zero, sum_const_zero]
  --> ⊢ Dep k.succ fun x => G (vw n x (↑k) 0 0) (vw n x ↑k) - …
  · intro q l ω u
    --> q : Fin N;  l : k.succ ≤ ↑q;  ω : Fin N → C;  u : C
    --> ⊢ (fun x => …) (update ω q u) = (fun x => G (vw n x (↑k) 0 0) (vw n x ↑k) - ∑ u, p u (vw n x (↑k) 1 0) (vw n x (↑k) 1 1) (vw n x (↑k) 0 1) * G u (vw n x ↑k)) ω
    simp only [(e q (by omega) _ _ _).1, (e q (by omega) _ _ default).2, vw_upd ω q u k 0 0 (n := n) (by omega)]
lemma Kern.cross (K : Kern p) (x y : C → C → ℝ) :
    Ng p fun w => 2*(x (w 0 1) (w 1 1)*y (w 1 0) (w 1 1))-(∑ u, p u (w 1 0) (w 1 1) (w 0 1)*x u (w 1 0))^2-(∑ u, p u (w 1 0) (w 1 1) (w 0 1)*y u (w 0 1))^2 := by
  obtain ⟨X, hX⟩ : ∃ X : C → C → C → ℝ, ∀ a b c, ∑ u, p u a b c*x u a = X a b c := ⟨_, fun _ _ _ => rfl⟩
  obtain ⟨Y, hY⟩ : ∃ X : C → C → C → ℝ, ∀ a b c, ∑ u, p u a b c*y u c = X a b c := ⟨_, fun _ _ _ => rfl⟩
  have a := (((K.shift (fun w => x (w 0 0) (w 1 0)*y (w 1 (-1)) (w 1 0)) (fun _ => rfl) 0 1).add (K.tower (fun u w => x u (w 1 0)*y (w 1 (-1)) (w 1 0)) fun _ _ => rfl)).add
    (K.shift (fun w => y (w 0 0) (w 0 1)*X (w 0 1) (w 0 2) (w (-1) 2)) (fun _ => rfl) 1 (-1))).add (K.tower (fun u w => y u (w 0 1)*X (w 0 1) (w 0 2) (w (-1) 2)) fun _ _ => rfl)
  refine (((a.add a).add (K.shift (fun w => X (w 1 0) (w 1 1) (w 0 1)^2) (fun _ => rfl) (-1) 1))).le fun w => ?_
  --> w : ℤ → ℤ → C  ⊢ (long)
  simp only [← mul_assoc, ← sum_mul, hX, hY, Int.reduceAdd, Int.reduceNeg]
  linarith [sq_nonneg (X (w 0 1) (w 0 2) (w (-1) 2)-Y (w 1 0) (w 1 1) (w 0 1))]
lemma Kern.limit (K : Kern p) {δ B : ℝ} (h : Ng p fun w => f w+δ) (B0 : 0 ≤ B)
    (k : ∀ᶠ n in atTop, 0 ≤ ∑ ω : Fin (2*n^2) → C, QQ p n (2*n^2) ω*∑ k ∈ range (2*n^2), (f (vw n ω k)+if Bad n k then B else 0)) : δ ≤ 0 := by
  obtain ⟨z, t, h⟩ := h
  --> z : (ℤ → ℤ → C) → ℝ;  t : Zr p z;  h : ∀ (w : ℤ → ℤ → C), (fun w => f w + δ) w ≤ z w
  suffices 2*δ ≤ 0+0 by linarith
  refine ge_of_tendsto (Tendsto.add t (tendsto_const_div_atTop_nhds_zero_nat (62*B))) ?_
  --> ⊢ ∀ᶠ (c : ℕ) in atTop, 2 * δ ≤ Av p c z / ↑c ^ 2 + 62 * B / ↑c
  filter_upwards [k, eventually_ge_atTop 13] with n k n0
  --> n : ℕ
  --> k : 0 ≤ ∑ ω, QQ p n (2 * n ^ 2) ω * ∑ k ∈ range (2 * n ^ 2), (f (vw n ω ↑k) + if Bad n k then B else 0)
  --> n0 : 13 ≤ n  ⊢ 2 * δ ≤ Av p n z / ↑n ^ 2 + 62 * B / ↑n
  have a := k.trans (sum_le_sum fun ω _ => mul_le_mul_of_nonneg_left (sum_le_sum fun k _ => add_le_add (le_sub_iff_add_le.2 (h _)) le_rfl) (prod_nonneg fun _ _ => K.pos ..))
  --> a : 0 ≤ ∑ i, QQ p n (2 * n ^ 2) i * ∑ i_1 ∈ range (2 * n ^ 2), (z (vw n i ↑i_1) - δ + if Bad n i_1 then B else 0)
  simp only [sum_add_distrib, sum_sub_distrib, mul_add, mul_sub, ← sum_mul, K.total (show 0 < n by omega), ← sum_filter, sum_const, card_range, nsmul_eq_mul] at a
  --> a : 0 ≤ ∑ x, QQ p n (2 * n ^ 2) x * ∑ x_1 ∈ range (2 * n ^ 2), z (vw n x ↑x_1) - 1 * (↑(2 * n ^ 2) * δ) + 1 * (↑(#({a ∈ range (2 * n ^ 2) | Bad n a})) * B)
  have b := bad_card n0
  --> b : #({k ∈ range (2 * n ^ 2) | Bad n k}) ≤ 62 * n
  have : 0 < n := by omega
  rw [← Av] at a; push_cast at a; replace b := (Nat.cast_le (α := ℝ)).2 b; push_cast at b
  --> a : 0 ≤ Av p n z - 1 * (2 * ↑n ^ 2 * δ) + 1 * (↑(#({a ∈ range (2 * n ^ 2) | Bad n a})) * B)
  --> b : ↑(#({k ∈ range (2 * n ^ 2) | Bad n k})) ≤ 62 * ↑n
  field_simp; /-> ⊢ 2 * δ * ↑n ^ 2 ≤ Av p n z + ↑n * 62 * B -/ linear_combination a+B*b
lemma masked {ι} (s : Finset ι) (f : ι → (ℤ → ℤ → C) → ℝ) (h : ∀ i ∈ s, Loc (f i)) : ∃ B, 0 ≤ B ∧ ∀ w (P : ι → Prop) [DecidablePred P] n k, (¬ Bad n k → ∀ i ∈ s, P i) →
    (∑ i ∈ s, if P i then f i w else 0) ≤ ∑ i ∈ s, f i w+if Bad n k then B else 0 := by
  choose! B b using fun i k => (h i k).bdd
  --> B : ι → ℝ;  b : ∀ i ∈ s, ∀ (w : ℤ → ℤ → C), |f i w| ≤ B i
  refine ⟨∑ i ∈ s, B i, sum_nonneg fun i k => (abs_nonneg _).trans (b i k default), fun w P _ n k l => ?_⟩
  --> w : ℤ → ℤ → C;  P : ι → Prop;  x✝ : DecidablePred P;  n k : ℕ;  l : ¬Bad n k → ∀ i ∈ s, P i
  --> ⊢ (∑ i ∈ s, if P i then f i w else 0) ≤ ∑ i ∈ s, f i w + if Bad n k then ∑ i ∈ s, B i else 0
  split_ifs with o
  --> o : Bad n k  ⊢ (∑ i ∈ s, if P i then f i w else 0) ≤ ∑ i ∈ s, f i w + ∑ i ∈ s, B i
  · rw [← sum_add_distrib]; /-> ⊢ (∑ i ∈ s, if P i then f i w else 0) ≤ ∑ x ∈ s, (f x w + B x) -/ exact sum_le_sum fun i k => by have := b i k w; clear * - this; /-> i : ι;  this : |f i w| ≤ B i  ⊢ (if P i then f i w else 0) ≤ f i w + B i -/ grind
  --> o : ¬Bad n k  ⊢ (∑ i ∈ s, if P i then f i w else 0) ≤ ∑ i ∈ s, f i w + 0
  · rw [sum_ite_of_true (l o), add_zero]
def sI4 : Fin 4 → ℤ := ![0, 1, 1, 0]
def sJ4 : Fin 4 → ℤ := ![0, 0, 1, 1]
def slot (l : C → C → C → C → ℝ) (w : ℤ → ℤ → C) (s : Fin 4) (u : C) : ℝ := on4 l (fun i j => if i = sI4 s ∧ j = sJ4 s then u else w i j)-on4 l w
def kinS (l : C → C → C → C → ℝ) (κ : C → ℕ → ℝ) (nb : C → ℕ → C) (s : Fin 4) (w : ℤ → ℤ → C) : ℝ :=
  ∑ j ∈ range 4, κ (w (sI4 s) (sJ4 s)) j*slot l w s (nb (w (sI4 s) (sJ4 s)) j)
lemma kinS_loc (l : C → _) (κ nb s) : Loc (kinS l κ nb s) := by fin_cases s <;> exact fun _ => rfl
lemma kin_sum (l : C → _) (κ : C → ℕ → ℝ) (nb : C → ℕ → C) (h : 0 < n) (ω : Fin N → C) (k : Fin N) :
    ∑ q, ∑ j ∈ range 4, κ (ω q) j*(on4 l (vw n (update ω q (nb (ω q) j)) k)-on4 l (vw n ω k)) =
    ∑ s, if 0 ≤ k-(sI4 s+(sI4 s+sJ4 s)*n) then kinS l κ nb s (vw n ω k) else 0 := by
  have e : ∀ q u, on4 l (vw n (update ω q u) k)-on4 l (vw n ω k) = ∑ s, if k-(sI4 s+(sI4 s+sJ4 s)*n) = q then slot l (vw n ω k) s u else 0 := fun q u => by
    --> q : Fin N;  u : C
    --> ⊢ on4 l (vw n (update ω q u) ↑↑k) - on4 l (vw n ω ↑↑k) = ∑ s, if … = ↑↑q then slot l (vw n ω ↑↑k) s u else 0
    simp only [slot, on4, vw, rd_upd, Fin.sum_univ_four, sI4, sJ4, Matrix.cons_val, one_ne_zero, zero_ne_one, and_true, and_false, if_true, if_false]
    split_ifs <;> first | omega | ring
  simp only [e, mul_sum, mul_ite_zero, sum_comm (t := (univ : Finset (Fin 4))), sum_ite_irrel, sum_const_zero]
  --> ⊢ (∑ y, ∑ x, if ↑↑k - (sI4 y + (sI4 y + sJ4 y) * ↑n) = ↑↑x then ∑ x_1 ∈ range 4, κ (ω x) x_1 * slot l (vw n ω ↑↑k) y (nb (ω x) x_1) else 0) = …
  refine sum_congr rfl fun s _ => ?_
  --> s : Fin 4;  x✝ : s ∈ univ
  --> ⊢ (∑ x, if … = ↑↑x then ∑ x_1 ∈ range 4, κ (ω x) x_1 * slot l (vw n ω ↑↑k) s (nb (ω x) x_1) else 0) = if 0 ≤ ↑↑k - (sI4 s + (sI4 s + sJ4 s) * ↑n) then kinS l κ nb s (vw n ω ↑↑k) else 0
  split_ifs with o
  --> o : 0 ≤ ↑↑k - (sI4 s + (sI4 s + sJ4 s) * ↑n)  ⊢ … = kinS l κ nb s (vw n ω ↑↑k)
  · have : 0 ≤ sI4 s+(sI4 s+sJ4 s)*n := by fin_cases s <;> simp [sI4, sJ4] <;> omega
    obtain ⟨q, hq⟩ : ∃ q : Fin N, k-(sI4 s+(sI4 s+sJ4 s)*n) = q := ⟨⟨Int.toNat (k-(sI4 s+(sI4 s+sJ4 s)*n)), by omega⟩, (Int.toNat_of_nonneg o).symm⟩
    rw [kinS, show vw n ω k (sI4 s) (sJ4 s) = ω q by rw [vw, hq, rd_fin], hq]; /-> ⊢ (∑ x, if ↑↑q = ↑↑x then … else 0) = ∑ j ∈ range 4, κ (ω q) j * slot l (vw n ω ↑↑k) s (nb (ω q) j) -/ simp [Fin.val_inj]
  --> o : ¬0 ≤ ↑↑k - (sI4 s + (sI4 s + sJ4 s) * ↑n)
  --> ⊢ (∑ x, if ↑↑k - (sI4 s + (sI4 s + sJ4 s) * ↑n) = ↑↑x then ∑ x_1 ∈ range 4, κ (ω x) x_1 * slot l (vw n ω ↑↑k) s (nb (ω x) x_1) else 0) = 0
  · exact sum_eq_zero fun _ _ => if_neg (by omega)
def LL : Finset (ℕ × ℕ) := {e ∈ range 11 ×ˢ range 13 | (e.1+e.2)%2 = 0 ∧ (0 < e.1 ∨ 6 < e.2) ∧ e.1^2+3*(e.2-6:ℤ)^2 ≤ 100}
def eI2 (e : ℕ × ℕ) : ℤ := (e.1+e.2-6)/2
lemma mem_LL {e} : e ∈ LL ↔ (e.1 < 11 ∧ e.2 < 13) ∧ (e.1+e.2)%2 = 0 ∧ (0 < e.1 ∨ 6 < e.2) ∧ e.1^2+3*(e.2-6:ℤ)^2 ≤ 100 := by simp only [LL, mem_filter, mem_product, mem_range]
lemma pair_loc (V : C → C → ℝ) {e} (h : e ∈ LL) : Loc fun w => V (w 0 0) (w (eI2 e) (e.1-eI2 e)) := fun w => by
  --> ⊢ (fun w => V (w 0 0) (w (eI2 e) (↑e.1 - eI2 e))) w = (fun w => V (w 0 0) (w (eI2 e) (↑e.1 - eI2 e))) fun i j => w (↑↑(clip i) - 12) (↑↑(clip j) - 12)
  obtain ⟨⟨_, _⟩, -⟩ := mem_LL.1 h
  --> left✝ : e.1 < 11;  right✝ : e.2 < 13
  dsimp only; /-> ⊢ … = V (w (↑↑(clip 0) - 12) (↑↑(clip 0) - 12)) (w (↑↑(clip (eI2 e)) - 12) (↑↑(clip (↑e.1 - eI2 e)) - 12)) -/ congr 2 <;> simp only [clip, Fin.val_ofNat, eI2] <;> omega
abbrev Disp (n k j : ℕ) (e : ℕ × ℕ) : Prop := tt n k = tt n j+e.1 ∧ ss n k+6 = ss n j+e.2
lemma Disp.idx {k j e} (r : Disp n k j e) (h : e ∈ LL) : k-(eI2 e+(eI2 e+(e.1-eI2 e))*n) = j := by
  obtain ⟨⟨_, _⟩, _, -⟩ := mem_LL.1 h
  --> left✝¹ : e.1 < 11;  right✝ : e.2 < 13;  left✝ : (e.1 + e.2) % 2 = 0
  have a := site n k; have := site n j; have := r.2
  --> a : 2 * k = 2 * (n * tt n k) + tt n k + rw0 n k ∧ rw0 n k ≤ 2 * n ∧ (rw0 n k = 2 * n ∧ ss n k = 2 * n + 11 ∨ rw0 n k < 2 * n ∧ ss n k = rw0 n k)
  --> this✝ : 2 * j = 2 * (n * tt n j) + tt n j + rw0 n j ∧ rw0 n j ≤ 2 * n ∧ (rw0 n j = 2 * n ∧ ss n j = 2 * n + 11 ∨ rw0 n j < 2 * n ∧ ss n j = rw0 n j)
  --> this : ss n k + 6 = ss n j + e.2
  rw [r.1, mul_add] at a; rw [add_sub_cancel, mul_comm, ← Nat.cast_mul, eI2]; /-> a : 2 * k = 2 * (n * tt n j + n * e.1) + (tt n j + e.1) + rw0 n k ∧ …  ⊢ ↑k - ((↑e.1 + ↑e.2 - 6) / 2 + ↑(n * e.1)) = ↑j -/ omega
lemma disp_ex {k e} (n0 : 13 ≤ n) (b : ¬ Bad n k) (h : e ∈ LL) : ∃ j < k, Disp n k j e := by
  obtain ⟨⟨_, _⟩, _, _, -⟩ := mem_LL.1 h
  --> left✝² : e.1 < 11;  right✝ : e.2 < 13;  left✝¹ : (e.1 + e.2) % 2 = 0;  left✝ : 0 < e.1 ∨ 6 < e.2
  unfold Bad at b
  --> b : ¬(tt n k < 12 ∨ rw0 n k < 6 ∨ 2 * n ≤ rw0 n k + 6)
  obtain ⟨t, ht⟩ := Nat.le.dest (show e.1 ≤ tt n k by omega)
  --> t : ℕ;  ht : e.1 + t = tt n k
  have a := site n k
  --> a : 2 * k = 2 * (n * tt n k) + tt n k + rw0 n k ∧ rw0 n k ≤ 2 * n ∧ (rw0 n k = 2 * n ∧ ss n k = 2 * n + 11 ∨ rw0 n k < 2 * n ∧ ss n k = rw0 n k)
  rw [← ht, mul_add] at a
  --> a : 2 * k = 2 * (n * e.1 + n * t) + (e.1 + t) + rw0 n k ∧ …
  have := Nat.le_mul_of_pos_right (m := e.1) n
  --> this : 0 < e.1 → n ≤ n * e.1
  obtain ⟨j, hj⟩ : ∃ j, 2*(n*t)+t+(rw0 n k+6-e.2) = 2*j := Nat.dvd_of_mod_eq_zero (by omega)
  have : tt n j = t ∧ rw0 n j = rw0 n k+6-e.2 := (Nat.div_mod_unique (by omega)).2 ⟨by linarith only [hj], by omega⟩
  have := (site n j).2.2
  --> this : rw0 n j = 2 * n ∧ ss n j = 2 * n + 11 ∨ rw0 n j < 2 * n ∧ ss n j = rw0 n j
  exact ⟨j, by omega, by omega, by omega⟩
lemma disp_far {k j} (h : j < k) (l : (tt n k-tt n j:ℝ)^2+3*(ss n k-ss n j)^2 ≤ 100) : ∃ e ∈ LL, Disp n k j e := by
  obtain ⟨t, ht⟩ := Nat.le.dest (show tt n j ≤ tt n k by unfold tt; /-> ⊢ 2 * j / (2 * n + 1) ≤ 2 * k / (2 * n + 1) -/ gcongr)
  --> t : ℕ;  ht : tt n j + t = tt n k
  have a := site n k; have b := site n j
  --> a : 2 * k = 2 * (n * tt n k) + tt n k + rw0 n k ∧ rw0 n k ≤ 2 * n ∧ (rw0 n k = 2 * n ∧ ss n k = 2 * n + 11 ∨ rw0 n k < 2 * n ∧ ss n k = rw0 n k)
  --> b : 2 * j = 2 * (n * tt n j) + tt n j + rw0 n j ∧ rw0 n j ≤ 2 * n ∧ (rw0 n j = 2 * n ∧ ss n j = 2 * n + 11 ∨ rw0 n j < 2 * n ∧ ss n j = rw0 n j)
  rw [← ht, mul_add] at a
  --> a : 2 * k = 2 * (n * tt n j + n * t) + (tt n j + t) + rw0 n k ∧ …
  replace l : (t:ℤ)^2+3*(ss n k-ss n j)^2 ≤ 100 := by rify; simpa [← ht] using l
  have := abs_lt.1 (abs_lt_of_sq_lt_sq (a := (ss n k-ss n j:ℤ)) (b := 6) (by nlinarith only [l]) (by simp))
  --> this : -6 < ↑(ss n k) - ↑(ss n j) ∧ ↑(ss n k) - ↑(ss n j) < 6
  have : t < 11 := by zify; /-> ⊢ ↑t < 11 -/ nlinarith only [l, sq_nonneg (ss n k-ss n j:ℤ)]
  have := mul_eq_zero_of_right n (b := t)
  --> this : t = 0 → n * t = 0
  exact ⟨(t, ss n k+6-ss n j), mem_LL.2 ⟨by dsimp only; omega, by dsimp only; omega, by dsimp only; omega, le_of_eq_of_le (by dsimp only; congr 3; omega) l⟩, ht.symm, by dsimp only; /-> ⊢ ss n k + 6 = ss n j + (ss n k + 6 - ss n j) -/ omega⟩
lemma spins (n : ℕ) : ∃ τ : Equiv.Perm (Fin (2*n^2)), ∀ k, (τ k).1 < n^2 ↔ ss n k%2 = 0 := by
  have A : ∀ k : Fin (2*n^2), ∃ (x : Fin (2*n^2)) (q r : ℕ), (x.1 < n^2 ↔ ss n k%2 = 0) ∧
      ((x.1 < n^2 ∧ k = (2*n+1)*q+r ∧ x.1/n = q ∧ x.1%n = r) ∨ (n^2 ≤ x.1 ∧ k = (2*n+1)*q+n+r ∧ (x.1-n^2)/(n+1) = q ∧ (x.1-n^2)%(n+1) = r)) := fun ⟨k, hk⟩ => by
    --> x✝ : Fin (2 * n ^ 2);  k : ℕ;  hk : k < 2 * n ^ 2
    --> ⊢ ∃ x q r, (↑x < n ^ 2 ↔ ss n ↑⟨k, hk⟩ % 2 = 0) ∧ (↑x < n ^ 2 ∧ ↑⟨k, hk⟩ = (2 * n + 1) * q + r ∧ ↑x / n = q ∧ ↑x % n = r ∨ n ^ 2 ≤ ↑x ∧ ↑⟨k, hk⟩ = (2 * n + 1) * q + n + r ∧ (↑x - n ^ 2) / (n + 1) = q ∧ (↑x - n ^ 2) % (n + 1) = r)
    have a := Nat.div_add_mod k (2*n+1); have b : k%(2*n+1) < 2*n+1 := Nat.mod_lt _ (by omega)
    --> a : (2 * n + 1) * (k / (2 * n + 1)) + k % (2 * n + 1) = k
    generalize k/(2*n+1) = q, k%(2*n+1) = r at a b
    --> q r : ℕ;  a : (2 * n + 1) * q + r = k;  b : r < 2 * n + 1
    have s := (site n k).2.2
    --> s : rw0 n k = 2 * n ∧ ss n k = 2 * n + 11 ∨ rw0 n k < 2 * n ∧ ss n k = rw0 n k
    rcases lt_or_ge r n with l | l
    --> l : r < n
    · have : tt n k = 2*q ∧ rw0 n k = 2*r := (Nat.div_mod_unique (by omega)).2 ⟨by linarith, by omega⟩
      have : q < n := by nlinarith only [a, hk]
      have : r+n*q < n^2 := by nlinarith only [this, l]
      exact ⟨⟨r+n*q, by omega⟩, q, r, by dsimp only; omega, .inl ⟨this, a.symm, (Nat.div_mod_unique (by omega)).2 ⟨rfl, l⟩⟩⟩
    --> l : n ≤ r
    obtain ⟨r, rfl⟩ := Nat.le.dest l
    --> a : (2 * n + 1) * q + (n + r) = k;  b : n + r < 2 * n + 1;  l : n ≤ n + r
    have : r = 0 → tt n k = 2*q ∧ rw0 n k = 2*n := fun _ => (Nat.div_mod_unique (by omega)).2 ⟨by linarith, by omega⟩
    have : 0 < r → tt n k = 2*q+1 ∧ rw0 n k = 2*r-1 := fun _ => (Nat.div_mod_unique (by omega)).2 ⟨by linarith [show 2*r-1+1 = 2*r by omega], by omega⟩
    have : r+(n+1)*q < n^2 := by rcases lt_or_ge (q+1) n with l | l <;> nlinarith only [l, a, b, hk]
    exact ⟨⟨n^2+(r+(n+1)*q), by omega⟩, q, r, by dsimp only; omega, .inr ⟨by simp, by dsimp only; omega, (Nat.div_mod_unique (by omega)).2 ⟨by simp, by omega⟩⟩⟩
  choose x q r a b using A
  --> x : Fin (2 * n ^ 2) → Fin (2 * n ^ 2);  q r : Fin (2 * n ^ 2) → ℕ
  --> a : ∀ (k : Fin (2 * n ^ 2)), ↑(x k) < n ^ 2 ↔ ss n ↑k % 2 = 0
  --> b : ∀ (k : Fin (2 * n ^ 2)), ↑(x k) < n ^ 2 ∧ ↑k = (2 * n + 1) * q k + r k ∧ ↑(x k) / n = q k ∧ ↑(x k) % n = r k ∨ n ^ 2 ≤ ↑(x k) ∧ ↑k = (2 * n + 1) * q k + n + r k ∧ (↑(x k) - n ^ 2) / (n + 1) = q k ∧ (↑(x k) - n ^ 2) % (n + 1) = r k
  refine ⟨.ofBijective x (Finite.injective_iff_bijective.1 fun i j e => Fin.ext ?_), a⟩
  --> i j : Fin (2 * n ^ 2);  e : x i = x j  ⊢ ↑i = ↑j
  rcases b i with ⟨a1, a2, a3, a4⟩ | ⟨a1, a2, a3, a4⟩ <;> rcases b j with ⟨b1, b2, b3, b4⟩ | ⟨b1, b2, b3, b4⟩ <;> rw [a2, b2, ← a3, ← a4, ← b3, ← b4, e] <;> omega
end He
end

/-! ## Soundness of the fixed-point arithmetic -/
noncomputable section
open MeasureTheory Real Finset Filter Topology
namespace He
open Numerics
def NN (H : ℕ → ℝ) (a b c : ℕ) : ℝ := ∑ u ∈ range 1444, ms u*(f1 u a*f2 u b*f1 (rf u) c)*H u
def ZZ (a b c : ℕ) : ℝ := NN (fun _ => 1) a b c
def av (H : ℕ → ℝ) (a b c : ℕ) : ℝ := NN H a b c/ZZ a b c
def mm (k a u : ℕ) : ℝ := 8*(mI k a u/16777216)+ -8
def Lap (f : ℕ → ℝ) (u : ℕ) : ℝ := ∑ j ∈ range 4, ka u j*(f (nb u j)-f u)
def Psi (a b c : ℕ) : ℝ := av (fun u => G1 u a+G2 u b) a b c+av (fun u => G1 u c+G2 u (rf b)) c (rf b) a+max (Vb 0 8 (rf c) a) (Vb 0 8 (rf a) c)+
  Lap (fun a => log (ZZ a b c)) a+Lap (fun b => log (ZZ a b c)) b+Lap (fun c => log (ZZ a b c)) c+
  ∑ k ∈ range 4, (av (mm k a) a b c^2+av (mm k c) c (rf b) a^2-2*(-1)^k*(mm k b (rf c)*mm k (rf b) (rf a)))-Numerics.val (rf c) b-Numerics.val (rf a) (rf b)
variable {a b c u k : ℕ} {H : ℕ → ℝ} (F : Facts)
lemma rf_div (u) : rf u/38 = u/38 ∧ rf u%38 = 37-u%38 := by unfold rf; /-> ⊢ (u / 38 * 38 + (37 - u % 38)) / 38 = u / 38 ∧ (u / 38 * 38 + (37 - u % 38)) % 38 = 37 - u % 38 -/ omega
lemma rf_rf (u) : rf (rf u) = u := by rw [rf, (rf_div u).1, (rf_div u).2]; /-> ⊢ u / 38 * 38 + (37 - (37 - u % 38)) = u -/ omega
lemma rf_lt (h : u < 1444) : rf u < 1444 := by unfold rf; /-> ⊢ u / 38 * 38 + (37 - u % 38) < 1444 -/ omega
lemma nb_lt (h : u < 1444) (j) : nb u j < 1444 := by unfold nb n1; /-> ⊢ (if j < 2 then (if j = 0 then u / 38 - 1 else min (u / 38 + 1) 37) * 38 + u % 38 else u / 38 * 38 + if j - 2 = 0 then u % 38 - 1 else min (u % 38 + 1) 37) < 1444 -/ split_ifs <;> omega
lemma sum_rf (H : ℕ → ℝ) : ∑ u ∈ range 1444, H (rf u) = ∑ u ∈ range 1444, H u :=
  sum_nbij' rf rf (fun _ h => mem_range.2 (rf_lt (mem_range.1 h))) (fun _ h => mem_range.2 (rf_lt (mem_range.1 h))) (fun _ _ => rf_rf _) (fun _ _ => rf_rf _) fun _ _ => rfl
lemma div_cast (x d : ℕ) : (x/d:ℕ) ≤ (x/d:ℝ) ∧ (x/d:ℝ) ≤ (x/d:ℕ)+1 := ⟨Nat.cast_div_le, by rw [← Nat.floor_div_eq_div (K := ℝ)]; exact (Nat.lt_floor_add_one _).le⟩
def Fx (n : ℕ) (x e : ℝ) : Prop := n ≤ x ∧ x ≤ n+e
lemma Fx.mix {w n : ℕ → ℕ} {x : ℕ → ℝ} {e y} (s : ∑ g ∈ range 12, w g = 16777216) (h : ∀ g < 12, Fx (n g) (x g) e) (k : (∑ g ∈ range 12, w g*x g)/16777216 = y) :
    Fx ((∑ g ∈ range 12, w g*n g)/16777216) y (e+1) := by
  obtain ⟨a, b⟩ := div_cast (∑ g ∈ range 12, w g*n g) 16777216
  --> a : ↑((∑ g ∈ range 12, w g * n g) / 16777216) ≤ ↑(∑ g ∈ range 12, w g * n g) / ↑16777216
  --> b : ↑(∑ g ∈ range 12, w g * n g) / ↑16777216 ≤ ↑((∑ g ∈ range 12, w g * n g) / 16777216) + 1
  generalize (_/16777216:ℕ) = d at a b ⊢
  --> d : ℕ;  a : ↑d ≤ ↑(∑ g ∈ range 12, w g * n g) / ↑16777216
  --> b : ↑(∑ g ∈ range 12, w g * n g) / ↑16777216 ≤ ↑d + 1  ⊢ Fx d y (e + 1)
  have u := sum_le_sum fun g k => mul_le_mul_of_nonneg_left (h g (mem_range.1 k)).1 (w g).cast_nonneg
  --> u : ∑ i ∈ range 12, ↑(w i) * ↑(n i) ≤ ∑ i ∈ range 12, ↑(w i) * x i
  have v := sum_le_sum fun g k => mul_le_mul_of_nonneg_left (h g (mem_range.1 k)).2 (w g).cast_nonneg
  --> v : ∑ i ∈ range 12, ↑(w i) * x i ≤ ∑ i ∈ range 12, ↑(w i) * (↑(n i) + e)
  simp only [mul_add, sum_add_distrib, ← sum_mul, ← Nat.cast_sum, s] at v
  --> v : ∑ i ∈ range 12, ↑(w i) * x i ≤ ∑ x ∈ range 12, ↑(w x) * ↑(n x) + ↑16777216 * e
  push_cast at a b v; /-> v : ∑ i ∈ range 12, ↑(w i) * x i ≤ ∑ x ∈ range 12, ↑(w x) * ↑(n x) + 16777216 * e;  a : ↑d ≤ (∑ x ∈ range 12, ↑(w x) * ↑(n x)) / 16777216;  b : (∑ x ∈ range 12, ↑(w x) * ↑(n x)) / 16777216 ≤ ↑d + 1 -/ constructor <;> linarith only [a, b, u, v, k]
lemma Fx.five {n x e} (h : Fx n x e) (k : e ≤ 5) : Fx n x 5 := ⟨h.1, by linarith [h.2]⟩
lemma Fx.ratio {n m x z} (h : Fx n x 5) (k : Fx m z 5) (p : 0 < m) :
    (n*(2305843009213693952/(m+5))/137438953472:ℕ) ≤ 16777216*(x/z) ∧ 16777216*(x/z) ≤ rat n (2305843009213693952/m+1) := by
  have x0 := n.cast_nonneg.trans h.1; have z0 := (Nat.cast_pos.2 p).trans_le k.1
  --> x0 : 0 ≤ x;  z0 : 0 < z
  obtain ⟨_, _⟩ := h; obtain ⟨_, _⟩ := k
  --> left✝¹ : ↑n ≤ x;  right✝¹ : x ≤ ↑n + 5;  left✝ : ↑m ≤ z;  right✝ : z ≤ ↑m + 5
  rw [show 16777216*(x/z) = x*(2305843009213693952/z)/137438953472 by ring]
  --> ⊢ … ≤ x * (2305843009213693952 / z) / 137438953472 ∧ x * (2305843009213693952 / z) / 137438953472 ≤ …
  constructor
  --> ⊢ ↑(n * (2305843009213693952 / (m + 5)) / 137438953472) ≤ x * (2305843009213693952 / z) / 137438953472
  · grw [(div_cast ..).1, Nat.cast_mul, (div_cast ..).1]; push_cast; /-> ⊢ ↑n * (2305843009213693952 / (↑m + 5)) / 137438953472 ≤ x * (2305843009213693952 / z) / 137438953472 -/ gcongr
  --> ⊢ x * (2305843009213693952 / z) / 137438953472 ≤ ↑(rat n (2305843009213693952 / m + 1))
  · rw [rat, Nat.cast_add_one]; grw [← (div_cast ..).2]; rw [Nat.cast_mul, Nat.cast_add_one (_/m)]; grw [← (div_cast ..).2]; push_cast; /-> ⊢ x * (2305843009213693952 / z) / 137438953472 ≤ (↑n + 5) * (2305843009213693952 / ↑m) / 137438953472 -/ gcongr
lemma Fx.sq {n m x z} (h : Fx n x 5) (k : Fx m z 5) (p : 0 < m) : 2^42*(8*(x/z)+ -8)^2 ≤ sqr n (2305843009213693952/m+1) (2305843009213693952/(m+5)) := by
  obtain ⟨a, b⟩ := h.ratio k p
  --> a : ↑(n * (2305843009213693952 / (m + 5)) / 137438953472) ≤ 16777216 * (x / z)
  --> b : 16777216 * (x / z) ≤ ↑(rat n (2305843009213693952 / m + 1))
  simp only [sqr]
  --> ⊢ 2 ^ 42 * (8 * (x / z) + -8) ^ 2 ≤ ↑(max (rat n (2305843009213693952 / m + 1) - 16777216) (16777216 - n * (2305843009213693952 / (m + 5)) / 137438953472) * max (rat n (2305843009213693952 / m + 1) - 16777216) (16777216 - n * (2305843009213693952 / (m + 5)) / 137438953472))
  generalize (_/137438953472:ℕ) = l at a ⊢; generalize rat _ _ = r at b ⊢
  --> l : ℕ;  a : ↑l ≤ 16777216 * (x / z);  r : ℕ;  b : 16777216 * (x / z) ≤ ↑r
  --> ⊢ 2 ^ 42 * (8 * (x / z) + -8) ^ 2 ≤ ↑(max (r - 16777216) (16777216 - l) * max (r - 16777216) (16777216 - l))
  have : r ≤ max (r-16777216) (16777216-l)+16777216 ∧ 16777216 ≤ max (r-16777216) (16777216-l)+l := by omega
  generalize max (r-16777216) _ = t at this
  --> t : ℕ;  this : r ≤ t + 16777216 ∧ 16777216 ≤ t + l  ⊢ 2 ^ 42 * (8 * (x / z) + -8) ^ 2 ≤ ↑(t * t)
  rify at this; push_cast
  --> this : ↑r ≤ ↑t + 16777216 ∧ 16777216 ≤ ↑t + ↑l  ⊢ 2 ^ 42 * (8 * (x / z) + -8) ^ 2 ≤ ↑t * ↑t
  linarith only [sq_le_sq' (a := 16777216*(x/z)-16777216) (b := t) (by linarith only [this.2, a]) (by linarith only [this.1, b])]
lemma log_cubic {x : ℝ} (h : 0 < x) : log x ≤ x^3/3-3*x^2/2+3*x-11/6 := by
  have d : ∀ t, 0 < t → HasDerivAt (fun x => x^3/3-3*x^2/2+3*x-log x) ((t-1)^2/t*(t-1)) t := fun t h =>
    (((((hasDerivAt_pow 3 t).div_const 3).sub (((hasDerivAt_pow 2 t).const_mul 3).div_const 2)).add (hasDerivAt_const_mul 3)).sub (hasDerivAt_log h.ne')).congr_deriv (by norm_num; field_simp; /-> t : ℝ;  h : 0 < t  ⊢ t * (t * (t - 3) + 3) - 1 = (t - 1) ^ 3 -/ ring)
  have m := fun {a b} (p : 0 < a) (l : a < b) => exists_hasDerivAt_eq_slope _ _ l (HasDerivAt.continuousOn fun t k => d t (p.trans_le k.1)) fun t k => d t (p.trans k.1)
  --> m : ∀ {a b : ℝ}, 0 < a → a < b → ∃ c ∈ Set.Ioo a b, (c - 1) ^ 2 / c * (c - 1) = (b ^ 3 / 3 - 3 * b ^ 2 / 2 + 3 * b - log b - (a ^ 3 / 3 - 3 * a ^ 2 / 2 + 3 * a - log a)) / (b - a)
  rcases lt_trichotomy x 1 with l | rfl | l
  --> l : x < 1
  · obtain ⟨t, ⟨a, b⟩, e⟩ := m h l
    --> t : ℝ
    --> e : (t - 1) ^ 2 / t * (t - 1) = (1 ^ 3 / 3 - 3 * 1 ^ 2 / 2 + 3 * 1 - log 1 - (x ^ 3 / 3 - 3 * x ^ 2 / 2 + 3 * x - log x)) / (1 - x)
    --> a : x < t;  b : t < 1
    linarith [log_one, (div_le_iff₀ (sub_pos.2 l)).1 (e.ge.trans (mul_nonpos_of_nonneg_of_nonpos (div_nonneg (sq_nonneg _) (by linarith)) (by linarith)))]
  --> h : 0 < 1  ⊢ log 1 ≤ 1 ^ 3 / 3 - 3 * 1 ^ 2 / 2 + 3 * 1 - 11 / 6
  · norm_num
  --> l : 1 < x
  · obtain ⟨t, ⟨a, b⟩, e⟩ := m one_pos l
    --> t : ℝ
    --> e : (t - 1) ^ 2 / t * (t - 1) = (x ^ 3 / 3 - 3 * x ^ 2 / 2 + 3 * x - log x - (1 ^ 3 / 3 - 3 * 1 ^ 2 / 2 + 3 * 1 - log 1)) / (x - 1)
    --> a : 1 < t;  b : t < x
    linarith [log_one, (le_div_iff₀ (sub_pos.2 l)).1 (le_of_le_of_eq (mul_nonneg (div_nonneg (sq_nonneg _) (by linarith)) (by linarith)) e)]
lemma Fx.logs {n m x z} {κ : ℝ} {K : ℕ} (h : Fx n x 5) (k : Fx m z 5) (p : 0 < m) (x0 : 0 < x) (k0 : 0 ≤ κ) (k1 : 262144*κ ≤ K) :
    2^42*(κ*(log x-log z+2)) ≤ K*lg (rat n (2305843009213693952/m+1)) := by
  have z0 := (Nat.cast_pos.2 p).trans_le k.1
  --> z0 : 0 < z
  have b := (h.ratio k p).2
  --> b : 16777216 * (x / z) ≤ ↑(rat n (2305843009213693952 / m + 1))
  generalize rat _ _ = r at b
  --> r : ℕ;  b : 16777216 * (x / z) ≤ ↑r  ⊢ 2 ^ 42 * (κ * (log x - log z + 2)) ≤ ↑K * ↑(lg r)
  have := div_pos x0 z0
  --> this : 0 < x / z
  have l := (log_le_log (y := r/16777216) this (by linarith)).trans (log_cubic (by linarith))
  --> l : log (x / z) ≤ (↑r / 16777216) ^ 3 / 3 - 3 * (↑r / 16777216) ^ 2 / 2 + 3 * (↑r / 16777216) - 11 / 6
  rw [log_div x0.ne' z0.ne'] at l
  --> l : log x - log z ≤ (↑r / 16777216) ^ 3 / 3 - 3 * (↑r / 16777216) ^ 2 / 2 + 3 * (↑r / 16777216) - 11 / 6
  suffices 16777216*(log x-log z+2) ≤ lg r by linear_combination 262144*κ*this+mul_le_mul_of_nonneg_left k1 (lg r).cast_nonneg
  simp only [lg]
  --> ⊢ 16777216 * (log x - log z + 2) ≤ ↑(2796204 + (r * r / 16777216 + 1) * r / 50331648 + 3 * r - 3 * (r * r / 16777216) / 2)
  obtain ⟨q1, q2⟩ := div_cast (r*r) 16777216
  --> q1 : ↑(r * r / 16777216) ≤ ↑(r * r) / ↑16777216;  q2 : ↑(r * r) / ↑16777216 ≤ ↑(r * r / 16777216) + 1
  generalize r*r/16777216 = q at *
  --> q : ℕ;  q1 : ↑q ≤ ↑(r * r) / ↑16777216;  q2 : ↑(r * r) / ↑16777216 ≤ ↑q + 1
  --> ⊢ 16777216 * (log x - log z + 2) ≤ ↑(2796204 + (q + 1) * r / 50331648 + 3 * r - 3 * q / 2)
  have u := (div_cast ((q+1)*r) 50331648).2; have v := (div_cast (3*q) 2).1
  --> u : ↑((q + 1) * r) / ↑50331648 ≤ ↑((q + 1) * r / 50331648) + 1;  v : ↑(3 * q / 2) ≤ ↑(3 * q) / ↑2
  generalize (q+1)*r/50331648 = s, 3*q/2 = t at *
  --> s t : ℕ;  u : ↑((q + 1) * r) / ↑50331648 ≤ ↑s + 1;  v : ↑t ≤ ↑(3 * q) / ↑2
  --> ⊢ 16777216 * (log x - log z + 2) ≤ ↑(2796204 + s + 3 * r - t)
  have w : 2796204+s+3*r ≤ _-t+t := le_tsub_add
  --> w : 2796204 + s + 3 * r ≤ 2796204 + s + 3 * r - t + t
  generalize _-t = y at w ⊢
  --> y : ℕ;  w : 2796204 + s + 3 * r ≤ y + t  ⊢ 16777216 * (log x - log z + 2) ≤ ↑y
  rify at w; push_cast at q1 q2 u v
  --> w : 2796204 + ↑s + 3 * ↑r ≤ ↑y + ↑t;  q1 : ↑q ≤ ↑r * ↑r / 16777216;  q2 : ↑r * ↑r / 16777216 ≤ ↑q + 1
  --> u : (↑q + 1) * ↑r / 50331648 ≤ ↑s + 1;  v : ↑t ≤ 3 * ↑q / 2
  linear_combination 16777216*l+w+u+v+3/2*q1+r/50331648*q2
lemma mI_le (k a u) : mI k a u ≤ 33554432 := by rw [mI]; /-> ⊢ min 33554432 (flo 25 (2097152 * (15.9 - 15.8 / (1 + rexp ((∑ i ∈ range 25, Bm u i * Tm k a i) / 2))) + 0.49)) ≤ 33554432 -/ exact min_le_left ..
lemma cross_eq (k a u b c) : Numerics.cross k (mI k a u) (mI k b c) = 2^42*(128-2*(-1)^k*(mm k a u*mm k b c)) := by
  rw [Numerics.cross, neg_one_pow_eq_pow_mod_two]
  --> ⊢ ↑(if k % 2 = 0 then mI k a u * (33554432 - mI k b c) + mI k b c * (33554432 - mI k a u) else mI k a u * mI k b c + (33554432 - mI k a u) * (33554432 - mI k b c)) = 2 ^ 42 * (128 - 2 * (-1) ^ (k % 2) * (mm k a u * mm k b c))
  rcases k.mod_two_eq_zero_or_one with e | e <;> simp only [e, if_true, one_ne_zero, if_false, mm] <;> push_cast [mI_le] <;> ring
set_option maxRecDepth 20000 in
set_option maxHeartbeats 2000000 in
lemma slab_ok (S : slab b = 1) (ha : a < 1444) (hc : c < 1444) : 0 < NAI b 4 a c ∧ tot a b c ≤ gN b (rf c)+gN (rf b) (rf a) := by
  obtain ⟨n, hn, e⟩ : ∃ n < 361, a = 4*n+0 ∨ a = 4*n+1 ∨ a = 4*n+2 ∨ a = 4*n+3 := ⟨a/4, by omega, by omega⟩
  unfold slab at S
  have T := of_one (of_one (of_one S n hn) c hc)
  clear S
  simp only [sum_range_succ, sum_range_zero, zero_add] at T
  simp only [tot, NAI, sum_range_succ, sum_range_zero, zero_add]
  rcases e with rfl | rfl | rfl | rfl
  --> ha : 4 * n + 0 < 1444  ⊢ (long)
  exacts [T.1, T.2.1, T.2.2.1, T.2.2.2]
include F
lemma f_posU (hu : u < 1444) (ha : a < 1444) : 0 < f1 u a ∧ 0 < f2 u a := by
  have k : ∀ {w : ℕ → ℕ} {x : ℕ → ℝ}, ∑ g ∈ range 12, w g = 16777216 → (∀ g < 12, 0 < x g) → 0 < (∑ g ∈ range 12, w g*x g)/16777216 := fun s h => by
    --> w✝ : ℕ → ℕ;  x✝ : ℕ → ℝ;  s : ∑ g ∈ range 12, w✝ g = 16777216;  h : ∀ g < 12, 0 < x✝ g
    --> ⊢ 0 < (∑ g ∈ range 12, ↑(w✝ g) * x✝ g) / 16777216
    obtain ⟨g, a, b⟩ := exists_ne_zero_of_sum_ne_zero (s.trans_ne (by simp))
    --> ha : a✝ < 1444;  g : ℕ;  a : g ∈ range 12;  b : w✝ g ≠ 0
    exact div_pos (sum_pos' (fun g a => by have := h g (mem_range.1 a); positivity) ⟨g, a, by have := h g (mem_range.1 a); positivity⟩) (by simp)
  exact ⟨k (F.fac a ha).1 fun g h => ((F.fac u hu).2.2 g h).1, k (F.fac a ha).2.1 fun g h => ((F.fac u hu).2.2 g h).2.1⟩
lemma ms_pos (hu : u < 1444) : 0 < ms u := mul_pos (m1_pos F 0 ⟨u/38, by omega⟩) (m1_pos F 1 ⟨u%38, by omega⟩)
lemma ka_pos (hu : u < 1444) (h : k < 4) : 0 ≤ ka u k := by
  have : ∀ k < 2, ∀ n < 38, ∀ e < 2, 0 ≤ k1 k n e := fun k a n b e c => div_nonneg (by norm_num) (mul_pos (hx_pos F ⟨k, a⟩ (by omega)) (m1_pos F ⟨k, a⟩ ⟨n, b⟩)).le
  unfold ka; /-> ⊢ 0 ≤ if k < 2 then k1 0 (u / 38) k else k1 1 (u % 38) (k - 2) -/ split_ifs <;> apply this <;> omega
lemma ZZ_pos (ha : a < 1444) (hb : b < 1444) (hc : c < 1444) : 0 < ZZ a b c := by
  rw [ZZ, NN]; refine sum_pos (fun u h => ?_) (by simp)
  --> u : ℕ;  h : u ∈ range 1444  ⊢ 0 < ms u * (f1 u a * f2 u b * f1 (rf u) c) * 1
  rw [mem_range] at h
  --> h : u < 1444
  exact mul_pos (mul_pos (ms_pos F h) (mul_pos (mul_pos (f_posU F h ha).1 (f_posU F h hb).2) (f_posU F (rf_lt h) hc).1)) one_pos
lemma m1_rf (h : u < 38) : m1 1 (37-u) = m1 1 u ∧ k1 1 (37-u) 0 = k1 1 u 1 ∧ k1 1 (37-u) 1 = k1 1 u 0 := by
  have a : hx 1 (37-u) = hx 1 (u+1) := Eq.trans (congrArg _ (by omega)) (F.grid 1 (by simp) _ (by omega)).2
  have b : hx 1 (37-u+1) = hx 1 u := Eq.trans (congrArg _ (by omega)) (F.grid 1 (by simp) _ (by omega)).2
  have c : m1 1 (37-u) = m1 1 u := by simp only [m1, a, b, show 37-u = 0 ↔ u = 37 by omega, show 37-u = 37 ↔ u = 0 by omega]; /-> ⊢ ((hx 1 (u + 1) / if u = 37 then 3 else 2) + hx 1 u / if u = 0 then 3 else 2) = (hx 1 u / if u = 0 then 3 else 2) + hx 1 (u + 1) / if u = 37 then 3 else 2 -/ ring
  simp only [k1, add_zero, a, b, c, and_self]
lemma ms_rf (u) : ms (rf u) = ms u := by simp only [ms, rf_div, m1_rf F (u := u%38) (by omega)]
lemma f2_rf (hu : u < 1444) (hb : b < 1444) : f2 (rf u) (rf b) = f2 u b := by
  rw [f2, f2, ← sum_range_reflect]; congr 1; refine sum_congr rfl fun g h => ?_
  --> g : ℕ;  h : g ∈ range 12  ⊢ ↑(YI (rf b) (12 - 1 - g)) * c2 (rf u) (12 - 1 - g) = ↑(YI b g) * c2 u g
  rw [mem_range] at h; /-> h : g < 12 -/ rw [((F.fac u hu).2.2 g h).2.2.1, ((F.fac b hb).2.2 g h).2.2.2]
lemma NN_rf (hb : b < 1444) : NN H c (rf b) a = NN (fun u => H (rf u)) a b c := by
  rw [NN, NN, ← sum_rf]; /-> ⊢ ∑ u ∈ range 1444, ms (rf u) * (f1 (rf u) c * f2 (rf u) (rf b) * f1 (rf (rf u)) a) * H (rf u) = ∑ u ∈ range 1444, ms u * (f1 u a * f2 u b * f1 (rf u) c) * H (rf u) -/ exact sum_congr rfl fun u h => by rw [ms_rf F, rf_rf, f2_rf F (mem_range.1 h) hb]; /-> u : ℕ;  h : u ∈ range 1444  ⊢ ms u * (f1 (rf u) c * f2 u b * f1 u a) * H (rf u) = ms u * (f1 u a * f2 u b * f1 (rf u) c) * H (rf u) -/ ring
lemma ZZ_rf (hb : b < 1444) : ZZ c (rf b) a = ZZ a b c := NN_rf F hb
lemma ka_rf (hu : u < 1444) (H : ℕ → ℝ) : ∑ j ∈ range 4, ka (rf u) j*H (nb (rf u) j) = ∑ j ∈ range 4, ka u j*H (rf (nb u j)) := by
  have := fun j h => (F.ka u hu j h).1
  --> this : ∀ j < 4, nb (rf u) j = rf (nb u (sw j))
  simp [sum_range_succ, this, sw, ka, rf_div, m1_rf F (u := u%38) (by omega)]; /-> ⊢ k1 0 (u / 38) 0 * H (rf (nb u 0)) + k1 0 (u / 38) 1 * H (rf (nb u 1)) + k1 1 (u % 38) 1 * H (rf (nb u 3)) + k1 1 (u % 38) 0 * H (rf (nb u 2)) = k1 0 (u / 38) 0 * H (rf (nb u 0)) + k1 0 (u / 38) 1 * H (rf (nb u 1)) + k1 1 (u % 38) 0 * H (rf (nb u 2)) + k1 1 (u % 38) 1 * H (rf (nb u 3)) -/ ring
lemma Lap_rf (hu : u < 1444) {G : ℕ → ℝ} (h : ∀ u < 1444, H (rf u) = G u) : Lap H (rf u) = Lap G u := by
  rw [Lap, ka_rf F hu (H ·-H (rf u))]; /-> ⊢ ∑ j ∈ range 4, ka u j * (H (rf (nb u j)) - H (rf u)) = Lap G u -/ simp only [h _ hu, h _ (nb_lt hu _), Lap]
omit F in
lemma mix_sum (w : ℕ → ℝ) (x : ℕ → ℕ → ℝ) (y z : ℕ → ℝ) (f : ℕ → ℕ → ℝ) (h : ∀ g u, f g u = y u*x u g) (k : ∀ u, y u*((∑ g ∈ range 12, w g*x u g)/16777216) = z u) :
    (∑ g ∈ range 12, w g*∑ u ∈ range 1444, f g u)/16777216 = ∑ u ∈ range 1444, z u := by
  simp only [h, ← k, ← mul_div_assoc, ← sum_div, mul_sum, mul_left_comm (w _)]; /-> ⊢ (∑ x_1 ∈ range 12, ∑ x_2 ∈ range 1444, y x_2 * (w x_1 * x x_2 x_1)) / 16777216 = (∑ i ∈ range 1444, ∑ i_1 ∈ range 12, y i * (w i_1 * x i i_1)) / 16777216 -/ rw [sum_comm]
lemma AY_fx (ha : a < 1444) (hb : b < 1444) (hk : k < 6) (g) (hg : g < 12) : Fx (AY k a b g) (∑ u ∈ range 1444, ms u*HF k a u*f2 u b*c1 (rf u) g) (1+1) := by
  rw [AY]; refine .mix (F.fac b hb).2.1 (F.core a ha k (by omega) g hg) ?_
  --> ⊢ (∑ g_1 ∈ range 12, ↑(YI b g_1) * CR k a g g_1) / 16777216 = ∑ u ∈ range 1444, …
  unfold CR
  --> ⊢ (∑ g_1 ∈ range 12, ↑(YI b g_1) * ∑ u ∈ range 1444, HF k a u * WW (k / 6) g_1 g u) / 16777216 = …
  exact mix_sum _ c2 (fun u => ms u*HF k a u*c1 (rf u) g) _ _ (fun _ _ => by rw [WW, if_pos (by omega)]; ring) fun _ => by rw [f2]; /-> ⊢ ms x✝ * HF k a x✝ * c1 (rf x✝) g * ((∑ g ∈ range 12, ↑(YI b g) * c2 x✝ g) / 16777216) = ms x✝ * HF k a x✝ * ((∑ g ∈ range 12, ↑(YI b g) * c2 x✝ g) / 16777216) * c1 (rf x✝) g -/ ring
lemma NA_fx (ha : a < 1444) (hb : b < 1444) (hc : c < 1444) (hk : k < 5) (h : ∀ u, HF k a u = f1 u a*H u) : Fx (NAI b k a c) (NN H a b c) 5 := by
  simp only [NAI, AI, hk, hk.ne, if_true, if_false, NN]
  --> ⊢ Fx ((∑ x ∈ range 12, XI c x * AY k a b x) / 16777216) (∑ u ∈ range 1444, ms u * (f1 u a * f2 u b * f1 (rf u) c) * H u) 5
  exact (Fx.mix (F.fac c hc).1 (AY_fx F ha hb (by omega)) (mix_sum _ (fun u => c1 (rf u)) _ _ _ (fun _ _ => rfl) fun u => by rw [h, ← f1]; ring)).five (by norm_num)
lemma NG_fx (ha : a < 1444) (hb : b < 1444) (hc : c < 1444) : Fx (NAI b 5 a c) (NN (fun u => 1/8192*(G1 u a+G2 u b)+1) a b c) 5 := by
  have : ∀ g < 12, Fx (AI b a 5 g) (∑ u ∈ range 1444, (ms u*HF 5 a u*f2 u b+ms u*HF 6 b u*f1 u a)*c1 (rf u) g) 4 := fun g hg => by
    --> g : ℕ;  hg : g < 12
    --> ⊢ Fx (AI b a 5 g) (∑ u ∈ range 1444, (ms u * HF 5 a u * f2 u b + ms u * HF 6 b u * f1 u a) * c1 (rf u) g) 4
    have x := AY_fx F ha hb (k := 5) (by simp) g hg
    --> x : Fx (AY 5 a b g) (∑ u ∈ range 1444, ms u * HF 5 a u * f2 u b * c1 (rf u) g) (1 + 1)
    have y : Fx (AX a b g) (∑ u ∈ range 1444, ms u*HF 6 b u*f1 u a*c1 (rf u) g) (1+1) := by
      rw [AX]; refine .mix (F.fac a ha).1 (F.core b hb 6 (by omega) g hg) ?_
      --> ⊢ (∑ g_1 ∈ range 12, ↑(XI a g_1) * CR 6 b g g_1) / 16777216 = ∑ u ∈ range 1444, …
      unfold CR
      --> ⊢ (∑ g_1 ∈ range 12, ↑(XI a g_1) * ∑ u ∈ range 1444, HF 6 b u * WW (6 / 6) g_1 g u) / 16777216 = …
      exact mix_sum _ c1 (fun u => ms u*HF 6 b u*c1 (rf u) g) _ _ (fun _ _ => by rw [WW, if_neg (by omega)]; ring) fun _ => by rw [f1]; /-> ⊢ ms x✝ * HF 6 b x✝ * c1 (rf x✝) g * ((∑ g ∈ range 12, ↑(XI a g) * c1 x✝ g) / 16777216) = ms x✝ * HF 6 b x✝ * ((∑ g ∈ range 12, ↑(XI a g) * c1 x✝ g) / 16777216) * c1 (rf x✝) g -/ ring
    rw [AI, if_pos rfl]; simp only [Fx, add_mul, sum_add_distrib, Nat.cast_add]
    --> ⊢ ↑(AY 5 a b g) + ↑(AX a b g) ≤ ∑ x ∈ range 1444, ms x * HF 5 a x * f2 x b * c1 (rf x) g + ∑ x ∈ range 1444, ms x * HF 6 b x * f1 x a * c1 (rf x) g ∧ ∑ x ∈ range 1444, ms x * HF 5 a x * f2 x b * c1 (rf x) g + ∑ x ∈ range 1444, ms x * HF 6 b x * f1 x a * c1 (rf x) g ≤ ↑(AY 5 a b g) + ↑(AX a b g) + 4
    constructor <;> linarith only [x.1, x.2, y.1, y.2]
  rw [NAI, NN]
  --> ⊢ Fx ((∑ g ∈ range 12, XI c g * AI b a 5 g) / 16777216) (∑ u ∈ range 1444, ms u * (f1 u a * f2 u b * f1 (rf u) c) * (1 / 8192 * (G1 u a + G2 u b) + 1)) 5
  exact (Fx.mix (F.fac c hc).1 this (mix_sum _ (fun u => c1 (rf u)) _ _ _ (fun _ _ => rfl) fun u => by
    --> u : ℕ
    --> ⊢ (ms u * HF 5 a u * f2 u b + ms u * HF 6 b u * f1 u a) * ((∑ g ∈ range 12, ↑(XI c g) * c1 (rf u) g) / 16777216) = …
    rw [← f1]; simp only [HF, Nat.reduceLT, Nat.reduceEqDiff, if_true, if_false]; ring)).five (by norm_num)
lemma av_aff (ha : a < 1444) (hb : b < 1444) (hc : c < 1444) (x y) : av (fun u => x*H u+y) a b c = x*av H a b c+y := by
  have := ZZ_pos F ha hb hc
  --> this : 0 < ZZ a b c
  unfold av; field_simp; simp only [ZZ, NN, mul_sum, sum_mul, ← sum_add_distrib]; /-> ⊢ ∑ x_1 ∈ range 1444, ms x_1 * (f1 x_1 a * f2 x_1 b * f1 (rf x_1) c) * (x * H x_1 + y) = ∑ x_1 ∈ range 1444, (x * (ms x_1 * (f1 x_1 a * f2 x_1 b * f1 (rf x_1) c) * H x_1) + y * (ms x_1 * (f1 x_1 a * f2 x_1 b * f1 (rf x_1) c) * 1)) -/ exact sum_congr rfl fun _ _ => by ring
lemma Psi_half (ha : a < 1444) (hb : b < 1444) (hc : c < 1444) (h : b%38 < 19) : Psi a b c ≤ Eup := by
  obtain ⟨p, T⟩ := slab_ok ((F.slab b hb).resolve_left h.not_ge) ha hc
  --> p : 0 < NAI b 4 a c;  T : tot a b c ≤ gN b (rf c) + gN (rf b) (rf a)
  simp only [tot] at T
  have Z : ∀ {a b c}, a < 1444 → b < 1444 → c < 1444 → Fx (NAI b 4 a c) (ZZ a b c) 5 := fun x y z => NA_fx F x y z (by simp) (by simp [HF])
  have M := fun {a b c k} (x : a < 1444) (y : b < 1444) (z : c < 1444) (h : k < 4) => NA_fx (k := k) (H := fun u => mI k a u/16777216) F x y z (by omega) fun u => by rw [HF, if_pos h]
  --> M : ∀ {a b c k : ℕ}, a < 1444 → b < 1444 → c < 1444 → k < 4 → Fx (NAI b k a c) (NN (fun u => ↑(mI k a u) / 16777216) a b c) 5
  have z := Z ha hb hc
  --> z : Fx (NAI b 4 a c) (ZZ a b c) 5
  have hr := rf_lt hb
  --> hr : rf b < 1444
  have g1 := ((NG_fx F ha hb hc).ratio z p).2
  --> g1 : 16777216 * (NN (fun u => 1 / 8192 * (G1 u a + G2 u b) + 1) a b c / ZZ a b c) ≤ ↑(rat (NAI b 5 a c) (2305843009213693952 / NAI b 4 a c + 1))
  have g2 := ((NG_fx F hc hr ha).ratio z p).2
  --> g2 : 16777216 * (NN (fun u => 1 / 8192 * (G1 u c + G2 u (rf b)) + 1) c (rf b) a / ZZ a b c) ≤ ↑(rat (NAI (rf b) 5 c a) (2305843009213693952 / NAI b 4 a c + 1))
  rw [← av, av_aff F ha hb hc] at g1
  --> g1 : 16777216 * (1 / 8192 * av (fun u => G1 u a + G2 u b) a b c + 1) ≤ …
  rw [← ZZ_rf F hb, ← av, av_aff F hc hr ha] at g2
  --> g2 : 16777216 * (1 / 8192 * av (fun u => G1 u c + G2 u (rf b)) c (rf b) a + 1) ≤ …
  have l1 := fun j h => (Z (nb_lt ha j) hb hc).logs z p (ZZ_pos F (nb_lt ha j) hb hc) (ka_pos F ha h) (F.ka a ha j h).2
  --> l1 : ∀ j < 4, 2 ^ 42 * (ka a j * (log (ZZ (nb a j) b c) - log (ZZ a b c) + 2)) ≤ ↑(kI a j) * ↑(lg (rat (NAI b 4 (nb a j) c) (2305843009213693952 / NAI b 4 a c + 1)))
  have l2 := fun j h => (Z ha (nb_lt hb j) hc).logs z p (ZZ_pos F ha (nb_lt hb j) hc) (ka_pos F hb h) (F.ka b hb j h).2
  --> l2 : ∀ j < 4, 2 ^ 42 * (ka b j * (log (ZZ a (nb b j) c) - log (ZZ a b c) + 2)) ≤ ↑(kI b j) * ↑(lg (rat (NAI (nb b j) 4 a c) (2305843009213693952 / NAI b 4 a c + 1)))
  have l3 := fun j h => (Z ha hb (nb_lt hc j)).logs z p (ZZ_pos F ha hb (nb_lt hc j)) (ka_pos F hc h) (F.ka c hc j h).2
  --> l3 : ∀ j < 4, 2 ^ 42 * (ka c j * (log (ZZ a b (nb c j)) - log (ZZ a b c) + 2)) ≤ ↑(kI c j) * ↑(lg (rat (NAI b 4 a (nb c j)) (2305843009213693952 / NAI b 4 a c + 1)))
  have l4 := fun j (h : j < 4) => (M ha hb hc h).sq z p
  --> l4 : ∀ j < 4, 2 ^ 42 * (8 * (NN (fun u => ↑(mI j a u) / 16777216) a b c / ZZ a b c) + -8) ^ 2 ≤ ↑(sqr (NAI b j a c) (2305843009213693952 / NAI b 4 a c + 1) (2305843009213693952 / (NAI b 4 a c + 5)))
  have l5 := fun j (h : j < 4) => (M hc hr ha h).sq z p
  --> l5 : ∀ j < 4, 2 ^ 42 * (8 * (NN (fun u => ↑(mI j c u) / 16777216) c (rf b) a / ZZ a b c) + -8) ^ 2 ≤ ↑(sqr (NAI (rf b) j c a) (2305843009213693952 / NAI b 4 a c + 1) (2305843009213693952 / (NAI b 4 a c + 5)))
  rw [← ZZ_rf F hb] at l5
  --> l5 : ∀ j < 4, 2 ^ 42 * (8 * (… / ZZ c (rf b) a) + -8) ^ 2 ≤ …
  simp only [← av.eq_1, ← av_aff F ha hb hc, ← av_aff F hc hr ha, ← mm.eq_1] at l4 l5
  --> l4 : ∀ j < 4, 2 ^ 42 * av (fun u => mm j a u) a b c ^ 2 ≤ …
  --> l5 : ∀ j < 4, 2 ^ 42 * av (fun u => mm j c u) c (rf b) a ^ 2 ≤ …
  have e : ∀ j, NAI b (6+j) a c = NAI (nb b j) 4 a c := fun j => by
    --> j : ℕ  ⊢ NAI b (6 + j) a c = NAI (nb b j) 4 a c
    simp only [NAI, AI, show 6+j ≠ 5 by omega, show ¬ 6+j < 5 by omega, Nat.add_sub_cancel_left, Nat.reduceLT, Nat.reduceEqDiff, if_true, if_false]
  simp only [e] at T
  replace T := (Nat.cast_le (α := ℝ)).2 T
  have L := sum_le_sum fun j h => have h := mem_range.1 h; add_le_add_three (add_le_add_three (l1 j h) (l2 j h) (l3 j h)) (l4 j h) (l5 j h)
  have t1 := (F.tab b hb _ (rf_lt hc)).1
  --> t1 : ↑(gN b (rf c)) ≤ gR b (rf c)
  have t2 := (F.tab _ hr _ (rf_lt ha)).1
  --> t2 : ↑(gN (rf b) (rf a)) ≤ gR (rf b) (rf a)
  have t3 := (F.tab a ha c hc).2
  --> t3 : VR a c ≤ ↑(VN a c)
  have t4 := And.intro (ka_rf F hb fun _ => 1) (And.intro (ka_rf F ha fun _ => 1) (ka_rf F hc fun _ => 1))
  --> t4 : ∑ j ∈ range 4, ka (rf b) j * 1 = ∑ j ∈ range 4, ka b j * 1 ∧ ∑ j ∈ range 4, ka (rf a) j * 1 = ∑ j ∈ range 4, ka a j * 1 ∧ ∑ j ∈ range 4, ka (rf c) j * 1 = ∑ j ∈ range 4, ka c j * 1
  push_cast at T
  simp only [Psi, Lap, gR, VR, cross_eq, sum_range_succ, sum_range_zero] at T L t1 t2 t3 t4 ⊢
  --> t3 : 4398046511104 * (max (Vb 0 8 (rf c) a) (Vb 0 8 (rf a) c) + 20) ≤ ↑(VN a c)
  --> t1 : ↑(gN b (rf c)) ≤ 4398046511104 * (Eup / 2 + 8458 + 2 * (0 + ka (rf c) 0 + ka (rf c) 1 + ka (rf c) 2 + ka (rf c) 3) + (0 + ka b 0 + ka b 1 + ka b 2 + ka b 3) + Numerics.val (rf c) b)
  --> t2 : ↑(gN (rf b) (rf a)) ≤ 4398046511104 * (Eup / 2 + 8458 + 2 * (0 + ka (rf a) 0 + ka (rf a) 1 + ka (rf a) 2 + ka (rf a) 3) + (0 + ka (rf b) 0 + ka (rf b) 1 + ka (rf b) 2 + ka (rf b) 3) + Numerics.val (rf a) (rf b))
  --> t4 : 0 + ka (rf b) 0 * 1 + ka (rf b) 1 * 1 + ka (rf b) 2 * 1 + ka (rf b) 3 * 1 = 0 + ka b 0 * 1 + ka b 1 * 1 + ka b 2 * 1 + ka b 3 * 1 ∧ 0 + ka (rf a) 0 * 1 + ka (rf a) 1 * 1 + ka (rf a) 2 * 1 + ka (rf a) 3 * 1 = 0 + ka a 0 * 1 + ka a 1 * 1 + ka a 2 * 1 + ka a 3 * 1 ∧ 0 + ka (rf c) 0 * 1 + ka (rf c) 1 * 1 + ka (rf c) 2 * 1 + ka (rf c) 3 * 1 = 0 + ka c 0 * 1 + ka c 1 * 1 + ka c 2 * 1 + ka c 3 * 1
  --> ⊢ (long)
  linarith only [T, L, t1, t2, t3, t4.1, t4.2.1, t4.2.2, g1, g2]
lemma Psi_le (ha : a < 1444) (hb : b < 1444) (hc : c < 1444) : Psi a b c ≤ Eup := by
  by_cases h : b%38 < 19
  --> h : b % 38 < 19
  · exact Psi_half F ha hb hc h
  --> h : ¬b % 38 < 19
  refine le_of_eq_of_le ?_ (Psi_half F hc (rf_lt hb) ha (by rw [(rf_div b).2]; /-> ⊢ 37 - b % 38 < 19 -/ omega))
  --> ⊢ Psi a b c = Psi c (rf b) a
  rw [Psi, Psi, Lap_rf F hb (H := fun b => log (ZZ c b a)) (G := fun b => log (ZZ a b c)) fun _ h => congrArg log (ZZ_rf F h), max_comm]
  simp only [ZZ_rf F hb, rf_rf, sum_range_succ, sum_range_zero]; ring
end He
end

/-! ## The upper bound -/
noncomputable section
open MeasureTheory Real Finset Filter Topology
namespace He
open Numerics Function
abbrev Cl := Fin 1444
variable (F : Facts) {N n : ℕ} {E : ℝ}
def ell (u a b c : ℕ) : ℝ := lf 0 u a+lf 1 u b+lf 0 (rf u) (rf c)-log (ZZ a b (rf c))
def elC (u a b c : Cl) : ℝ := ell u a b c
def kp (u a b c : Cl) : ℝ := exp (elC u a b c)*ms u
def nbC (u : Cl) (j : ℕ) : Cl := ⟨nb u j, nb_lt u.2 j⟩
def vE (e : ℕ × ℕ) (w : ℤ → ℤ → Cl) : ℝ := Vb e.1 e.2 (w 0 0) (w (eI2 e) (e.1-eI2 e))
def eloc (w : ℤ → ℤ → Cl) : ℝ := bd (w 0 0)+∑ s, -kinS elC (fun u => ka u) nbC s w+∑ e ∈ LL, vE e w
def cpos (n : ℕ) (q : Co N) : ℝ := if q.2 = 0 then 1.69999*(tt n q.1+1) else 2.94447*(ss n q.1+1)
def dec : (Fin N → Cl) ≃ (Co N → Fin 38) where
  toFun ω q := ⟨if q.2 = 0 then (ω q.1).1/38 else (ω q.1).1%38, by split_ifs <;> omega⟩
  invFun ω i := ⟨(ω (i,0)).1*38+(ω (i,1)).1, by omega⟩
  left_inv ω := by ext; simp; /-> x✝ : Fin N  ⊢ ↑(ω x✝) / 38 * 38 + ↑(ω x✝) % 38 = ↑(ω x✝) -/ omega
  right_inv ω := by ext ⟨i, k⟩; /-> i : Fin N;  k : Fin 2  ⊢ ↑((fun ω q => ⟨if q.2 = 0 then ↑(ω q.1) / 38 else ↑(ω q.1) % 38, ⋯⟩) ((fun ω i => ⟨↑(ω (i, 0)) * 38 + ↑(ω (i, 1)), ⋯⟩) ω) (i, k)) = ↑(ω (i, k)) -/ fin_cases k <;> simp <;> omega
lemma dec_val (ω : Fin N → Cl) (q) : (dec ω q).1 = if q.2 = 0 then (ω q.1).1/38 else (ω q.1).1%38 := rfl
def FarL : Finset (ℕ × ℕ) := {e ∈ range 11 ×ˢ range 13 | isfar e.1 e.2 = 1}
lemma LL_eq : FarL ⊆ LL ∧ LL \ FarL = {(1,7), (1,5), (2,6), (0,8)} := by decide +kernel
include F
lemma kp_av (H : ℕ → ℝ) (a b c : Cl) : ∑ u, kp u a b c*H u = av H a b (rf c) := by
  rw [av, NN, sum_div, sum_range]; refine sum_congr rfl fun u _ => ?_
  --> u : Cl;  x✝ : u ∈ univ
  --> ⊢ kp u a b c * H ↑u = ms ↑u * (f1 ↑u ↑a * f2 ↑u ↑b * f1 (rf ↑u) (rf ↑c)) * H ↑u / ZZ (↑a) (↑b) (rf ↑c)
  simp only [kp, elC, ell, lf, if_true, one_ne_zero, if_false, exp_sub, exp_add, exp_log (ZZ_pos F a.2 b.2 (rf_lt c.2)), exp_log (f_posU F u.2 a.2).1, exp_log (f_posU F u.2 b.2).2, exp_log (f_posU F (rf_lt u.2) (rf_lt c.2)).1]; /-> ⊢ f1 ↑u ↑a * f2 ↑u ↑b * f1 (rf ↑u) (rf ↑c) / ZZ (↑a) (↑b) (rf ↑c) * ms ↑u * H ↑u = … -/ ring
lemma kp_av' (H : ℕ → ℝ) (a b c : Cl) : ∑ u, kp u a b c*H (rf u) = av H (rf c) (rf b) a := by
  rw [kp_av F fun u => H (rf u), av, av, NN_rf F b.2, ZZ_rf F b.2]
lemma kern : Kern kp := ⟨fun u _ _ _ => mul_nonneg (exp_pos _).le (ms_pos F u.2).le, fun a b c => by
  --> ⊢ ∑ u, kp u a b c = 1
  simpa only [mul_one, av, ← ZZ.eq_1, div_self (ZZ_pos F a.2 b.2 (rf_lt c.2)).ne'] using kp_av F (fun _ => 1) a b c⟩
lemma kin_eq (w : ℤ → ℤ → Cl) : ∑ s, kinS elC (fun u => ka u) nbC s w = on4 (fun u a b c : Cl => lap 0 u a+lap 0 (rf u) (rf c)+lap 1 u b-
    Lap (fun a => log (ZZ a b (rf c))) a-Lap (fun b => log (ZZ a b (rf c))) b-Lap (fun c => log (ZZ a b c)) (rf c)) w := by
  simp only [kinS, slot, on4, Fin.sum_univ_four, sI4, sJ4, Matrix.cons_val, one_ne_zero, zero_ne_one, and_true, and_false, if_true, if_false]
  generalize w 0 0 = u, w 1 0 = a, w 1 1 = b, w 0 1 = c
  --> u a b c : Cl
  --> ⊢ ∑ j ∈ range 4, ka (↑u) j * (elC (nbC u j) a b c - elC u a b c) + ∑ j ∈ range 4, ka (↑a) j * (elC u (nbC a j) b c - elC u a b c) + ∑ j ∈ range 4, ka (↑b) j * (elC u a (nbC b j) c - elC u a b c) + ∑ j ∈ range 4, ka (↑c) j * (elC u a b (nbC c j) - elC u a b c) = …
  rw [Lap_rf F c.2 fun _ _ => rfl]
  --> ⊢ … = … - Lap (fun x => log (ZZ (↑a) (↑b) (rf x))) ↑c
  simp only [lap, Lap, ka_rf F u.2 (lf 0 · (rf c)-lf 0 (rf u) (rf c)), ka_rf F c.2 (lf 0 (rf u) ·-lf 0 (rf u) (rf c)), elC, ell, nbC]
  simp only [← sum_add_distrib, ← sum_sub_distrib]; exact sum_congr rfl fun _ _ => by ring
/-- The bootstrap: the mean local energy is at most `Eup`. -/
lemma boot : Ng kp fun w => eloc w-Eup := by
  have K := kern F
  --> K : Kern kp
  have z1 := K.tower (fun u w => G1 u (w 1 0)+G2 u (w 1 1)) fun _ _ => by simp
  --> z1 : Ng kp fun w => G1 ↑(w 0 0) ↑(w 1 0) + G2 ↑(w 0 0) ↑(w 1 1) - ∑ u, kp u (w 1 0) (w 1 1) (w 0 1) * (G1 ↑u ↑(w 1 0) + G2 ↑u ↑(w 1 1))
  have z2 := K.tower (fun u w => G1 (rf u) (rf (w 0 1))+G2 (rf u) (rf (w 1 1))) fun _ _ => by simp
  --> z2 : Ng kp fun w => G1 (rf ↑(w 0 0)) (rf ↑(w 0 1)) + G2 (rf ↑(w 0 0)) (rf ↑(w 1 1)) - ∑ u, kp u (w 1 0) (w 1 1) (w 0 1) * (G1 (rf ↑u) (rf ↑(w 0 1)) + G2 (rf ↑u) (rf ↑(w 1 1)))
  have z3 := K.shift (fun w => Numerics.val (w 0 0) (w 1 0)) (fun _ => rfl) 0 1
  --> z3 : Ng kp fun w => Numerics.val ↑((fun i j => w (i + 0) (j + 1)) 0 0) ↑((fun i j => w (i + 0) (j + 1)) 1 0) - Numerics.val ↑(w 0 0) ↑(w 1 0)
  have z4 := K.shift (fun w => Numerics.val (rf (w 0 0)) (rf (w 0 1))) (fun _ => rfl) 1 0
  --> z4 : Ng kp fun w => Numerics.val (rf ↑((fun i j => w (i + 1) (j + 0)) 0 0)) (rf ↑((fun i j => w (i + 1) (j + 0)) 0 1)) - Numerics.val (rf ↑(w 0 0)) (rf ↑(w 0 1))
  have z5 := Ng.sum fun e h => K.shift (fun w => fb e.1 e.2 (w 0 0)) (pair_loc (fun (u _ : Cl) => fb e.1 e.2 u) (e := e) (LL_eq.1 h)) (eI2 e) (e.1-eI2 e)
  --> z5 : Ng kp fun w => ∑ i ∈ FarL, (fb i.1 i.2 ↑((fun i_1 j => w (i_1 + eI2 i) (j + (↑i.1 - eI2 i))) 0 0) - fb i.1 i.2 ↑(w 0 0))
  have z6 := Ng.sum fun k (_ : k ∈ range 4) => K.cross (fun u a => (-1)^k*mm k a u) fun u c => mm k (rf c) (rf u)
  --> z6 : Ng kp fun w => ∑ i ∈ range 4, (2 * ((-1) ^ i * mm i ↑(w 1 1) ↑(w 0 1) * mm i (rf ↑(w 1 1)) (rf ↑(w 1 0))) - (∑ u, kp u (w 1 0) (w 1 1) (w 0 1) * ((-1) ^ i * mm i ↑(w 1 0) ↑u)) ^ 2 - (∑ u, kp u (w 1 0) (w 1 1) (w 0 1) * mm i (rf ↑(w 0 1)) (rf ↑u)) ^ 2)
  refine ((((((z1.add z2).add z3).add z4).add z5).add z6).add (K.shift (fun w => Vb 0 8 (w 0 1) (w 1 0)) (fun _ => rfl) 0 (-1))).le fun w => ?_
  --> w : ℤ → ℤ → Cl  ⊢ (long)
  clear z1 z2 z3 z4 z5 z6
  have far : ∑ e ∈ FarL, vE e w ≤ ∑ e ∈ FarL, (fa e.1 e.2 (w 0 0)+fb e.1 e.2 (w (eI2 e) (e.1-eI2 e))) := sum_le_sum fun e h => by
    --> e : ℕ × ℕ;  h : e ∈ FarL  ⊢ vE e w ≤ fa e.1 e.2 ↑(w 0 0) + fb e.1 e.2 ↑(w (eI2 e) (↑e.1 - eI2 e))
    simp only [FarL, mem_filter, mem_product, mem_range] at h
    --> h : (e.1 < 11 ∧ e.2 < 13) ∧ isfar e.1 e.2 = 1
    exact (F.pairs _ (Fin.is_lt _) _ h.1.1 _ h.1.2).neg_resolve_left h.2 _ (Fin.is_lt _)
  have near : ∑ e ∈ LL \ FarL, vE e w = Vb 1 7 (w 0 0) (w 1 0)+(Vb 1 5 (w 0 0) (w 0 1)+(Vb 2 6 (w 0 0) (w 1 1)+Vb 0 8 (w 0 0) (w 1 (-1)))) := by rw [LL_eq.2]; /-> ⊢ ∑ e ∈ {(1, 7), (1, 5), (2, 6), (0, 8)}, vE e w = … -/ simp [vE, eI2]
  rw [eloc, sum_neg_distrib, kin_eq F, on4, ← sum_sdiff LL_eq.1, near, kp_av F fun u => G1 u (w 1 0)+G2 u (w 1 1), kp_av' F fun u => G1 u (rf (w 0 1))+G2 u (rf (w 1 1))]
  simp only [mul_left_comm (kp ..), ← mul_sum, kp_av F, kp_av' F, zero_add, add_zero, Int.reduceAdd, Int.reduceNeg, sum_sub_distrib (s := FarL), sum_add_distrib] at far ⊢
  --> far : ∑ e ∈ FarL, vE e w ≤ ∑ x ∈ FarL, fa x.1 x.2 ↑(w 0 0) + ∑ x ∈ FarL, fb x.1 x.2 ↑(w (eI2 x) (↑x.1 - eI2 x))
  --> ⊢ (long)
  generalize w 0 0 = u, w 1 0 = a, w 1 1 = b, w 0 1 = c at far ⊢
  --> u a b c : Cl
  --> far : ∑ e ∈ FarL, vE e w ≤ ∑ x ∈ FarL, fa x.1 x.2 ↑u + ∑ x ∈ FarL, fb x.1 x.2 ↑(w (eI2 x) (↑x.1 - eI2 x))
  --> ⊢ (long)
  have P := Psi_le F a.2 b.2 (rf_lt c.2)
  --> P : Psi (↑a) (↑b) (rf ↑c) ≤ Eup  ⊢ (long)
  have e : lap 1 (rf u) (rf b) = lap 1 u b := by
    simp only [lap, ka_rf F u.2 (lf 1 · (rf b)-lf 1 (rf u) (rf b)), ka_rf F b.2 (lf 1 (rf u) ·-lf 1 (rf u) (rf b))]
    --> ⊢ ∑ j ∈ range 4, ka (↑u) j * (lf 1 (rf (nb (↑u) j)) (rf ↑b) - lf 1 (rf ↑u) (rf ↑b)) + ∑ j ∈ range 4, ka (↑b) j * (lf 1 (rf ↑u) (rf (nb (↑b) j)) - lf 1 (rf ↑u) (rf ↑b)) = ∑ j ∈ range 4, ka (↑u) j * (lf 1 (nb (↑u) j) ↑b - lf 1 ↑u ↑b) + ∑ j ∈ range 4, ka (↑b) j * (lf 1 (↑u) (nb (↑b) j) - lf 1 ↑u ↑b)
    simp only [lf, one_ne_zero, if_false, f2_rf F u.2 b.2, f2_rf F (nb_lt u.2 _) b.2, f2_rf F u.2 (nb_lt b.2 _)]
  have o : Numerics.one u = bd u+∑ e ∈ FarL, (fa e.1 e.2 u+fb e.1 e.2 u) := by rw [FarL, sum_filter, sum_product, Numerics.one]
  rw [sum_add_distrib] at o
  --> o : one ↑u = bd ↑u + (∑ x ∈ FarL, fa x.1 x.2 ↑u + ∑ x ∈ FarL, fb x.1 x.2 ↑u)  ⊢ (long)
  rw [G1, G1, G2, G2]
  simp only [Psi, rf_rf, sum_range_succ, sum_range_zero] at P ⊢
  linarith only [P, e, o, far, le_max_left (Vb 1 7 u a) (Vb 1 5 (rf u) (rf a)), le_max_right (Vb 1 7 (rf u) (rf c)) (Vb 1 5 u c), le_max_left (Vb 0 8 c a) (Vb 0 8 (rf a) (rf c)),
    le_max_left (Vb 2 6 u b+Numerics.one u) (Vb 2 6 (rf u) (rf b)+Numerics.one (rf u)), le_max_right (Vb 2 6 (rf u) (rf b)+Numerics.one (rf u)) (Vb 2 6 u b+Numerics.one u)]
lemma claim_bound (h : Claim E) : ∀ᶠ n : ℕ in atTop, Bound (2*n^2*E) (cpos n) (cube (2*n^2)) := by
  filter_upwards [h, tendsto_natCast_atTop_atTop.eventually_ge_atTop (1e7:ℝ)] with n h n0 φ c s p z
  --> n : ℕ
  --> h : ∀ (ψ : (Fin (2 * n ^ 2) → Space) → ℝ), IsState (2 * n ^ 2) (n ^ 2) ψ → support ψ ⊆ _root_.box (2 * n ^ 2) !₂[3.4 * ↑n, 3.4 * √3 * ↑n] → 2 * ↑n ^ 2 * E ≤ energy potential ψ
  --> n0 : 1e7 ≤ ↑n;  φ : (Fin (2 * n ^ 2) → Space) → ℝ;  c : ContDiff ℝ (↑⊤) φ;  s : HasCompactSupport φ
  --> p : ∀ (x : Fin (2 * n ^ 2) → Space), 0 ≤ φ x
  --> z : ∀ (x : Fin (2 * n ^ 2) → Space), φ x ≠ 0 → (chart (cpos n)) x ∈ cube (2 * n ^ 2)
  --> ⊢ 0 ≤ ∫ (x : Fin (2 * n ^ 2) → Space), dens (2 * ↑n ^ 2 * E) φ x
  obtain ⟨τ, sp⟩ := spins n
  --> τ : Equiv.Perm (Fin (2 * n ^ 2));  sp : ∀ (k : Fin (2 * n ^ 2)), ↑(τ k) < n ^ 2 ↔ ss n ↑k % 2 = 0
  have m := fun x h => cube_mem F (z x h)
  --> m : ∀ (x : Fin (2 * n ^ 2) → Space), φ x ≠ 0 → ∀ (i : Fin (2 * n ^ 2)), -1.695 ≤ (chart (cpos n)) x (i, 0) ∧ (chart (cpos n)) x (i, 0) ≤ 1.695 ∧ -2 ≤ (chart (cpos n)) x (i, 1) ∧ (chart (cpos n)) x (i, 1) ≤ 2
  simp only [chart_ap, cpos, if_true, one_ne_zero, if_false] at m
  --> m : ∀ (x : Fin (2 * n ^ 2) → Space), φ x ≠ 0 → ∀ (i : Fin (2 * n ^ 2)), -1.695 ≤ (x i).ofLp 0 - 1.69999 * (↑(tt n ↑i) + 1) ∧ (x i).ofLp 0 - 1.69999 * (↑(tt n ↑i) + 1) ≤ 1.695 ∧ -2 ≤ (x i).ofLp 1 - 2.94447 * (↑(ss n ↑i) + 1) ∧ (x i).ofLp 1 - 2.94447 * (↑(ss n ↑i) + 1) ≤ 2
  refine antisym h τ c s p (fun x h i => ?_) fun x y i j a b e l => ?_
  --> x : Fin (2 * n ^ 2) → Space;  h : x ∈ support φ;  i : Fin (2 * n ^ 2)
  --> ⊢ ∀ (k : Fin 2), (x i).ofLp k ∈ Set.Icc 0 (!₂[3.4 * ↑n, 3.4 * √3 * ↑n].ofLp k)
  · obtain ⟨m1, m2, m3, m4⟩ := m x h i
    --> m1 : -1.695 ≤ (x i).ofLp 0 - 1.69999 * (↑(tt n ↑i) + 1)
    --> m2 : (x i).ofLp 0 - 1.69999 * (↑(tt n ↑i) + 1) ≤ 1.695
    --> m3 : -2 ≤ (x i).ofLp 1 - 2.94447 * (↑(ss n ↑i) + 1)
    --> m4 : (x i).ofLp 1 - 2.94447 * (↑(ss n ↑i) + 1) ≤ 2
    have a := tt_lt i.2
    --> a : tt n ↑i < 2 * n
    have b : ss n i ≤ 2*n+11 := by have := site n i; /-> this : 2 * ↑i = 2 * (n * tt n ↑i) + tt n ↑i + rw0 n ↑i ∧ rw0 n ↑i ≤ 2 * n ∧ (rw0 n ↑i = 2 * n ∧ ss n ↑i = 2 * n + 11 ∨ rw0 n ↑i < 2 * n ∧ ss n ↑i = rw0 n ↑i) -/ omega
    have : 1.73205*n ≤ √3*n := by gcongr; /-> ⊢ 1.73205 ≤ √3 -/ exact le_sqrt_of_sq_le (by norm_num)
    rify at a b
    --> a : ↑(tt n ↑i) < 2 * ↑n;  b : ↑(ss n ↑i) ≤ 2 * ↑n + 11
    simp only [Fin.forall_fin_two, Matrix.cons_val, Set.mem_Icc]
    --> ⊢ (0 ≤ (x i).ofLp 0 ∧ (x i).ofLp 0 ≤ 3.4 * ↑n) ∧ 0 ≤ (x i).ofLp 1 ∧ (x i).ofLp 1 ≤ 3.4 * √3 * ↑n
    and_intros <;> linarith only [m1, m2, m3, m4, a, b, this, n0, (tt n i).cast_nonneg (α := ℝ), (ss n i).cast_nonneg (α := ℝ)]
  --> x y : Fin (2 * n ^ 2) → Space;  i j : Fin (2 * n ^ 2);  a : φ x ≠ 0;  b : φ y ≠ 0
  --> e : ↑(τ i) < n ^ 2 ↔ ↑(τ j) < n ^ 2;  l : x i = y j  ⊢ i = j
  obtain ⟨m1, m2, m3, m4⟩ := l ▸ m x a i
  --> m1 : -1.695 ≤ (y j).ofLp 0 - 1.69999 * (↑(tt n ↑i) + 1)
  --> m2 : (y j).ofLp 0 - 1.69999 * (↑(tt n ↑i) + 1) ≤ 1.695
  --> m3 : -2 ≤ (y j).ofLp 1 - 2.94447 * (↑(ss n ↑i) + 1)
  --> m4 : (y j).ofLp 1 - 2.94447 * (↑(ss n ↑i) + 1) ≤ 2
  obtain ⟨m5, m6, m7, m8⟩ := m y b j
  --> m5 : -1.695 ≤ (y j).ofLp 0 - 1.69999 * (↑(tt n ↑j) + 1)
  --> m6 : (y j).ofLp 0 - 1.69999 * (↑(tt n ↑j) + 1) ≤ 1.695
  --> m7 : -2 ≤ (y j).ofLp 1 - 2.94447 * (↑(ss n ↑j) + 1)
  --> m8 : (y j).ofLp 1 - 2.94447 * (↑(ss n ↑j) + 1) ≤ 2
  rw [sp, sp] at e
  --> e : ss n ↑i % 2 = 0 ↔ ss n ↑j % 2 = 0
  have : tt n i < tt n j+2 ∧ tt n j < tt n i+2 ∧ ss n i < ss n j+2 ∧ ss n j < ss n i+2 := by rify; /-> ⊢ ↑(tt n ↑i) < ↑(tt n ↑j) + 2 ∧ ↑(tt n ↑j) < ↑(tt n ↑i) + 2 ∧ ↑(ss n ↑i) < ↑(ss n ↑j) + 2 ∧ ↑(ss n ↑j) < ↑(ss n ↑i) + 2 -/ and_intros <;> linarith only [m1, m2, m3, m4, m5, m6, m7, m8]
  have u := site n i; have v := site n j
  --> u : 2 * ↑i = 2 * (n * tt n ↑i) + tt n ↑i + rw0 n ↑i ∧ rw0 n ↑i ≤ 2 * n ∧ (rw0 n ↑i = 2 * n ∧ ss n ↑i = 2 * n + 11 ∨ rw0 n ↑i < 2 * n ∧ ss n ↑i = rw0 n ↑i)
  --> v : 2 * ↑j = 2 * (n * tt n ↑j) + tt n ↑j + rw0 n ↑j ∧ rw0 n ↑j ≤ 2 * n ∧ (rw0 n ↑j = 2 * n ∧ ss n ↑j = 2 * n + 11 ∨ rw0 n ↑j < 2 * n ∧ ss n ↑j = rw0 n ↑j)
  clear * - u v this e
  rw [show tt n i = tt n j by omega] at u
  --> u : 2 * ↑i = 2 * (n * tt n ↑j) + tt n ↑j + rw0 n ↑i ∧ …
  omega
lemma pot_le (ω : Fin N → Cl) (k : Fin N) : ∑ j ∈ Iio k, ∫ y, PI (cpos n) (dec ω) k j y ≤ (∏ q, m1 q.2 (dec ω q))*∑ e ∈ LL, if ∃ j < k.1, Disp n k j e then vE e (vw n ω k) else 0 := by
  trans (∏ q, m1 q.2 (dec ω q))*∑ j ∈ Iio k, ∑ e ∈ LL, if Disp n k j e then vE e (vw n ω k) else 0
  --> ⊢ … ≤ (∏ q, m1 ↑q.2 ↑(dec ω q)) * ∑ j < k, ∑ e ∈ LL, if Disp n (↑k) (↑j) e then vE e (vw n ω ↑↑k) else 0
  · rw [mul_sum]; refine sum_le_sum fun j hj => ?_
    --> j : Fin N;  hj : j ∈ Iio k  ⊢ … ≤ (∏ q, m1 ↑q.2 ↑(dec ω q)) * …
    rw [mem_Iio] at hj
    --> hj : j < k
    by_cases h : ∃ e ∈ LL, Disp n k j e
    --> h : ∃ e ∈ LL, Disp n (↑k) (↑j) e
    · obtain ⟨e, he, d⟩ := h
      --> e : ℕ × ℕ;  he : e ∈ LL;  d : Disp n (↑k) (↑j) e
      rw [sum_eq_single_of_mem e he fun f _ o => if_neg fun g => o (by cases d; cases g; ext <;> omega), if_pos d, vE, vw_zero, vw, d.idx he, rd_fin]
      --> ⊢ ∫ (y : Co N → ℝ), PI (cpos n) (dec ω) k j y ≤ (∏ q, m1 ↑q.2 ↑(dec ω q)) * Vb e.1 e.2 ↑(ω k) ↑(ω j)
      have l := (mem_LL.1 he).2.2.2
      --> l : ↑e.1 ^ 2 + 3 * (↑e.2 - 6) ^ 2 ≤ 100
      obtain ⟨a, b⟩ := d
      --> a : tt n ↑k = tt n ↑j + e.1;  b : ss n ↑k + 6 = ss n ↑j + e.2
      rify at a b l
      --> a : ↑(tt n ↑k) = ↑(tt n ↑j) + ↑e.1;  b : ↑(ss n ↑k) + 6 = ↑(ss n ↑j) + ↑e.2
      refine (PI_near F _ hj.ne' e.1 e.2 (by simp only [cpos, if_true]; linarith only [a]) (by simp only [cpos, one_ne_zero, if_false]; linarith only [b]) l).trans_eq ?_
      --> ⊢ (∏ q, m1 ↑q.2 ↑(dec ω q)) * ∑ g ∈ range vn, vc g * (I1 0 e.1 (↑(dec ω (k, 0))) (↑(dec ω (j, 0))) g * I1 1 e.2 (↑(dec ω (k, 1))) (↑(dec ω (j, 1))) g) = …
      simp only [Vb, I0, mul_assoc, dec_val, if_true, one_ne_zero, if_false]
    --> h : ¬∃ e ∈ LL, Disp n (↑k) (↑j) e
    · rw [sum_eq_zero fun e he => if_neg fun d => h ⟨e, he, d⟩, mul_zero]
      --> ⊢ ∫ (y : Co N → ℝ), PI (cpos n) (dec ω) k j y ≤ 0
      exact PI_far F _ _ _ (by simp only [cpos, if_true]; ring) (by simp only [cpos, one_ne_zero, if_false]; ring) (le_of_not_ge (mt (disp_far hj) h))
  --> ⊢ ((∏ q, m1 ↑q.2 ↑(dec ω q)) * ∑ j < k, ∑ e ∈ LL, if Disp n (↑k) (↑j) e then vE e (vw n ω ↑↑k) else 0) ≤ …
  rw [sum_comm]; refine le_of_eq (congrArg _ (sum_congr rfl fun e he => ?_))
  --> e : ℕ × ℕ;  he : e ∈ LL  ⊢ (∑ x < k, if Disp n (↑k) (↑x) e then vE e (vw n ω ↑↑k) else 0) = …
  split_ifs with h
  --> h : ∃ j < ↑k, Disp n (↑k) j e
  --> ⊢ (∑ x < k, if Disp n (↑k) (↑x) e then vE e (vw n ω ↑↑k) else 0) = vE e (vw n ω ↑↑k)
  · obtain ⟨j, l, d⟩ := h
    --> j : ℕ;  l : j < ↑k;  d : Disp n (↑k) j e
    rw [sum_eq_single_of_mem (⟨j, l.trans k.2⟩ : Fin N) (mem_Iio.2 l) fun i _ o => if_neg fun g => o (Fin.ext (Int.ofNat_inj.1 ((g.idx he).symm.trans (d.idx he)))), if_pos d]
  --> h : ¬∃ j < ↑k, Disp n (↑k) j e  ⊢ (∑ x < k, if Disp n (↑k) (↑x) e then vE e (vw n ω ↑↑k) else 0) = 0
  · exact sum_eq_zero fun j l => if_neg fun d => h ⟨j, Fin.lt_def.1 (mem_Iio.1 l), d⟩
omit F in
lemma kin_dec (l : (Fin N → Cl) → ℝ) (ω i) : ∑ k, kin1 k (fun n => l (dec.symm (update (dec ω) (i,k) n))) (dec ω (i,k)) =
    bd (ω i)-∑ j ∈ range 4, ka (ω i) j*(l (update ω i (nbC (ω i) j))-l ω) := by
  have e : ∀ k, ∀ e < 2, update (dec ω) (i,k) (nx (dec ω (i,k)) e) = dec (update ω i (nbC (ω i) (2*k.1+e))) := fun k e h => by
    --> k : Fin 2;  e : ℕ;  h : e < 2
    --> ⊢ update (dec ω) (i, k) (nx (dec ω (i, k)) e) = dec (update ω i (nbC (ω i) (2 * ↑k + e)))
    ext ⟨j, m⟩
    --> j : Fin N;  m : Fin 2
    --> ⊢ ↑(update (dec ω) (i, k) (nx (dec ω (i, k)) e) (j, m)) = ↑(dec (update ω i (nbC (ω i) (2 * ↑k + e))) (j, m))
    rcases eq_or_ne j i with rfl | o
    --> ⊢ ↑(update (dec ω) (j, k) (nx (dec ω (j, k)) e) (j, m)) = ↑(dec (update ω j (nbC (ω j) (2 * ↑k + e))) (j, m))
    · fin_cases k <;> fin_cases m <;> interval_cases e <;> simp [dec_val, nx, nbC, nb, n1] <;> omega
    --> o : j ≠ i
    · simp [dec_val, o]
  simp only [kin1, sum_range_succ, e _ 0 two_pos, e _ 1 one_lt_two, update_eq_self, Equiv.symm_apply_apply]
  simp [dec_val, bd, ka]; ring
theorem upper (h : Eup < E) : ¬ Claim E := fun c => by
  --> ⊢ False
  obtain ⟨A, A0, a⟩ := masked univ (fun s w => -kinS elC (fun u => ka u) nbC s w) fun s _ w => congrArg Neg.neg (kinS_loc _ _ _ s w)
  --> A : ℝ;  A0 : 0 ≤ A
  --> a : ∀ (w : ℤ → ℤ → Cl) (P : Fin 4 → Prop) [inst : DecidablePred P] (n k : ℕ), (¬Bad n k → ∀ i ∈ univ, P i) → (∑ i, if P i then -kinS elC (fun u => ka ↑u) nbC i w else 0) ≤ ∑ i, -kinS elC (fun u => ka ↑u) nbC i w + if Bad n k then A else 0
  obtain ⟨B, B0, b⟩ := masked LL vE fun e h => pair_loc (fun u a : Cl => Vb e.1 e.2 u a) h
  --> B : ℝ;  B0 : 0 ≤ B
  --> b : ∀ (w : ℤ → ℤ → Cl) (P : ℕ × ℕ → Prop) [inst : DecidablePred P] (n k : ℕ), (¬Bad n k → ∀ i ∈ LL, P i) → (∑ i ∈ LL, if P i then vE i w else 0) ≤ ∑ i ∈ LL, vE i w + if Bad n k then B else 0
  refine (sub_pos.2 h).not_ge ((kern F).limit (f := fun w => eloc w-E) ((boot F).le fun _ => by linarith only []) (add_nonneg A0 B0) ?_)
  --> ⊢ ∀ᶠ (n : ℕ) in atTop, 0 ≤ ∑ ω, QQ kp n (2 * n ^ 2) ω * ∑ k ∈ range (2 * n ^ 2), (eloc (vw n ω ↑k) - E + if Bad n k then A + B else 0)
  filter_upwards [claim_bound F c, eventually_ge_atTop 13] with n H n0
  --> n : ℕ;  H : Bound (2 * ↑n ^ 2 * E) (cpos n) (cube (2 * n ^ 2));  n0 : 13 ≤ n
  rw [show (2*n^2:ℝ) = (2*n^2:ℕ) by simp] at H
  --> H : Bound (↑(2 * n ^ 2) * E) (cpos n) (cube (2 * n ^ 2))
  generalize 2*n^2 = N at *
  --> N : ℕ;  H : Bound (↑N * E) (cpos n) (cube N)
  --> ⊢ 0 ≤ ∑ ω, QQ kp n N ω * ∑ k ∈ range N, (eloc (vw n ω ↑k) - E + if Bad n k then A + B else 0)
  let l := fun ω : Fin N → Cl => ∑ k : Fin N, on4 elC (vw n ω k)
  refine (H.discrete F (fun ω => l (dec.symm ω)) (fun ω => ∑ k : Fin N, ∑ e ∈ LL, if ∃ j < k.1, Disp n k j e then vE e (vw n (dec.symm ω) k) else 0) fun ω => ?_).trans ?_
  --> ω : Co N → Fin 38
  --> ⊢ ∫ (y : Co N → ℝ), potential ((chart (cpos n)).symm y) * TT clamp ω y ≤ (∏ q, m1 ↑q.2 ↑(ω q)) * ∑ k, ∑ e ∈ LL, if ∃ j < ↑k, Disp n (↑k) j e then vE e (vw n (dec.symm ω) ↑↑k) else 0
  · rw [mul_sum]
    --> ⊢ … ≤ ∑ i, (∏ q, m1 ↑q.2 ↑(ω q)) * ∑ e ∈ LL, if ∃ j < ↑i, Disp n (↑i) j e then vE e (vw n (dec.symm ω) ↑↑i) else 0
    refine le_of_eq_of_le ?_ (sum_le_sum fun k _ => by have := pot_le (n := n) F (dec.symm ω) k; rw [Equiv.apply_symm_apply] at this; exact this) (b := ∑ k, ∑ j ∈ Iio k, ∫ y, PI (cpos n) ω k j y)
    --> ⊢ … = ∑ k, ∑ j < k, ∫ (y : Co N → ℝ), PI (cpos n) ω k j y
    simp only [← integral_finset_sum _ fun j _ => PI_int F ω _ j]
    --> ⊢ … = ∑ x, ∫ (a : Co N → ℝ), ∑ i < x, PI (cpos n) ω x i a
    rw [← integral_finset_sum _ fun k _ => integrable_finset_sum _ fun j _ => PI_int F ω k j]; /-> ⊢ … = ∫ (a : Co N → ℝ), ∑ i, ∑ i_1 < i, PI (cpos n) ω i i_1 a -/ simp only [potential, PI, sum_mul]
  --> ⊢ ∑ ω, rexp (l (dec.symm ω)) * ((∏ q, m1 ↑q.2 ↑(ω q)) * (∑ q, kin1 q.2 (fun n => l (dec.symm (update ω q n))) (ω q) + ((∑ k, ∑ e ∈ LL, if ∃ j < ↑k, Disp n (↑k) j e then vE e (vw n (dec.symm ω) ↑↑k) else 0) - ↑N * E))) ≤ …
  rw [← dec.sum_comp]; refine sum_le_sum fun ω _ => ?_
  --> ω : Fin N → Cl;  x✝ : ω ∈ univ
  --> ⊢ rexp (l (dec.symm (dec ω))) * ((∏ q, m1 ↑q.2 ↑(dec ω q)) * (∑ q, kin1 q.2 (fun n => l (dec.symm (update (dec ω) q n))) (dec ω q) + ((∑ k, ∑ e ∈ LL, if ∃ j < ↑k, Disp n (↑k) j e then vE e (vw n (dec.symm (dec ω)) ↑↑k) else 0) - ↑N * E))) ≤ …
  have e : exp (l ω)*∏ q, m1 q.2 (dec ω q) = QQ kp n N ω := by
    simp only [l, QQ, prod_range, on4, kp, vw_zero, ms, exp_sum, Fintype.prod_prod_type, Fin.prod_univ_two, dec_val, prod_mul_distrib, if_true, one_ne_zero, if_false, Fin.val_zero, Fin.val_one]
  rw [Equiv.symm_apply_apply, ← mul_assoc, e]
  --> ⊢ QQ kp n N ω * (… + ((∑ k, ∑ e ∈ LL, if ∃ j < ↑k, Disp n (↑k) j e then vE e (vw n ω ↑↑k) else 0) - ↑N * E)) ≤ …
  refine mul_le_mul_of_nonneg_left ?_ (prod_nonneg fun _ _ => (kern F).pos ..)
  --> ⊢ ∑ q, kin1 q.2 (fun n => l (dec.symm (update (dec ω) q n))) (dec ω q) + ((∑ k, ∑ e ∈ LL, if ∃ j < ↑k, Disp n (↑k) j e then vE e (vw n ω ↑↑k) else 0) - ↑N * E) ≤ ∑ k ∈ range N, (eloc (vw n ω ↑k) - E + if Bad n k then A + B else 0)
  simp only [Fintype.sum_prod_type, kin_dec l, sum_sub_distrib]
  --> ⊢ ∑ x, bd ↑(ω x) - ∑ x, ∑ j ∈ range 4, ka (↑(ω x)) j * (l (update ω x (nbC (ω x) j)) - l ω) + … ≤ …
  have e : ∑ i, ∑ j ∈ range 4, ka (ω i) j*(l (update ω i (nbC (ω i) j))-l ω) = _ := Eq.trans (by
    --> ⊢ ∑ i, ∑ j ∈ range 4, ka (↑(ω i)) j * (l (update ω i (nbC (ω i) j)) - l ω) = ∑ k, ∑ q, ∑ j ∈ range 4, ka (↑(ω q)) j * (on4 elC (vw n (update ω q (nbC (ω q) j)) ↑↑k) - on4 elC (vw n ω ↑↑k))
    simp only [l, ← sum_sub_distrib, mul_sum]; exact (sum_congr rfl fun _ _ => sum_comm).trans sum_comm) (sum_congr rfl fun k (_ : k ∈ univ) => kin_sum (n := n) elC (fun u => ka u) nbC (by omega) ω k)
  --> e : ∑ i, ∑ j ∈ range 4, ka (↑(ω i)) j * (l (update ω i (nbC (ω i) j)) - l ω) = ∑ k, ∑ s, if 0 ≤ ↑↑k - (sI4 s + (sI4 s + sJ4 s) * ↑n) then kinS elC (fun u => ka ↑u) nbC s (vw n ω ↑↑k) else 0
  rw [e, show N*E = ∑ _ : Fin N, E by simp, sum_range]; simp only [← sum_sub_distrib, ← sum_add_distrib]
  --> ⊢ ∑ x, ((bd ↑(ω x) - ∑ s, if 0 ≤ ↑↑x - (sI4 s + (sI4 s + sJ4 s) * ↑n) then kinS elC (fun u => ka ↑u) nbC s (vw n ω ↑↑x) else 0) + ((∑ e ∈ LL, if ∃ j < ↑x, Disp n (↑x) j e then vE e (vw n ω ↑↑x) else 0) - E)) ≤ ∑ i, (eloc (vw n ω ↑↑i) - E + if Bad n ↑i then A + B else 0)
  refine sum_le_sum fun k _ => ?_
  --> k : Fin N;  x✝ : k ∈ univ
  --> ⊢ (bd ↑(ω k) - ∑ s, if 0 ≤ ↑↑k - (sI4 s + (sI4 s + sJ4 s) * ↑n) then kinS elC (fun u => ka ↑u) nbC s (vw n ω ↑↑k) else 0) + ((∑ e ∈ LL, if ∃ j < ↑k, Disp n (↑k) j e then vE e (vw n ω ↑↑k) else 0) - E) ≤ eloc (vw n ω ↑↑k) - E + if Bad n ↑k then A + B else 0
  have u := a (vw n ω k) (fun s => 0 ≤ k-(sI4 s+(sI4 s+sJ4 s)*n)) n k fun h s _ => by
    --> h : ¬Bad n ↑k;  s : Fin 4;  x✝ : s ∈ univ  ⊢ 0 ≤ ↑↑k - (sI4 s + (sI4 s + sJ4 s) * ↑n)
    have := (site n k).1; have := Nat.mul_le_mul_left n (not_lt.1 (not_or.1 h).1)
    --> this✝ : 2 * ↑k = 2 * (n * tt n ↑k) + tt n ↑k + rw0 n ↑k;  this : n * 12 ≤ n * tt n ↑k
    fin_cases s <;> simp [sI4, sJ4] <;> omega
  --> u : (∑ i, if 0 ≤ ↑↑k - (sI4 i + (sI4 i + sJ4 i) * ↑n) then -kinS elC (fun u => ka ↑u) nbC i (vw n ω ↑↑k) else 0) ≤ ∑ i, -kinS elC (fun u => ka ↑u) nbC i (vw n ω ↑↑k) + if Bad n ↑k then A else 0
  have v := b (vw n ω k) (fun e => ∃ j < k.1, Disp n k j e) n k fun h _ => disp_ex n0 h
  --> v : (∑ i ∈ LL, if ∃ j < ↑k, Disp n (↑k) j i then vE i (vw n ω ↑↑k) else 0) ≤ ∑ i ∈ LL, vE i (vw n ω ↑↑k) + if Bad n ↑k then B else 0
  rw [eloc, vw_zero, ite_add_zero]
  --> ⊢ … ≤ bd ↑(ω k) + ∑ s, -kinS elC (fun u => ka ↑u) nbC s (vw n ω ↑↑k) + ∑ e ∈ LL, vE e (vw n ω ↑↑k) - E + ((if Bad n ↑k then A else 0) + if Bad n ↑k then B else 0)
  rw [← neg_neg (∑ s : Fin 4, ite ..), ← sum_neg_distrib]; simp only [neg_ite, neg_zero]
  --> ⊢ (bd ↑(ω k) - -∑ x, if 0 ≤ ↑↑k - (sI4 x + (sI4 x + sJ4 x) * ↑n) then -kinS elC (fun u => ka ↑u) nbC x (vw n ω ↑↑k) else 0) + … ≤ …
  linarith only [u, v]
end He
end

theorem main : Facts → Claim (2.9233) ∧ ¬Claim (17.204) :=
  fun F => ⟨He.lower F F.low, He.upper F F.high⟩
```
